# H₄O²⁺: mean of 4 levels: bounds proved in Lean

## Problem

I want rigorous lower and upper bounds on the mean of the 4 lowest energy levels, in hartree, of the cluster H₄O²⁺ with one O–H bond stretched to about 1.5 times its length, among states with total spin 0 and a wave function that is even under (x, y, z) → (x, z, y). Levels are counted with their spatial degeneracy, and each spin multiplet counts once. The Hamiltonian is the nonrelativistic Coulomb one, with fixed point nuclei, and the energy includes their repulsion. The Lean file below gives their positions in bohr.

## Result

The exact value is between -76.73741 and -76.1255. The bounds differ by 0.8% of the size of the lower one.

## The claim in Lean 4

```lean
import Mathlib

open MeasureTheory

abbrev Space := EuclideanSpace ℝ (Fin 3)

/-- `N` quantum particles: their masses, their potential energy, and a condition on their wave function. -/
structure Particles (N : ℕ) where
  mass : Fin N → ℝ
  potential : (Fin N → Space) → ℝ
  Allowed : ((Fin N → Space) → ℝ) → Prop

def Particles.IsState {N : ℕ} (S : Particles N) (ψ : (Fin N → Space) → ℝ) : Prop :=
  ContDiff ℝ (⊤ : ℕ∞) ψ ∧ HasCompactSupport ψ ∧ S.Allowed ψ ∧ ∫ x, ψ x ^ 2 = 1

noncomputable def kinetic {N : ℕ} (mass : Fin N → ℝ) (ψ : (Fin N → Space) → ℝ)
    (x : Fin N → Space) : ℝ :=
  ∑ i, ∑ k, fderiv ℝ ψ x (Pi.single i (EuclideanSpace.single k 1)) ^ 2 / (2 * mass i)

noncomputable def Particles.energy {N : ℕ} (S : Particles N) (ψ : (Fin N → Space) → ℝ) : ℝ :=
  ∫ x, (kinetic S.mass ψ x + S.potential x * ψ x ^ 2)

noncomputable def Particles.groundEnergy {N : ℕ} (S : Particles N) : ℝ :=
  sInf (S.energy '' {ψ | S.IsState ψ})

/-- The Pauli principle for electrons, of which the first `up` have spin up and the rest spin down. -/
def Pauli {N : ℕ} (up : ℕ) (ψ : (Fin N → Space) → ℝ) : Prop :=
  ∀ i j : Fin N, i ≠ j → (i.val < up ↔ j.val < up) → ∀ x, ψ (x ∘ Equiv.swap i j) = -ψ x

/-- The Coulomb energy of electrons at `x`, among nuclei given as (charge, position). -/
noncomputable def coulomb {N : ℕ} (nuclei : List (ℝ × Space)) (x : Fin N → Space) : ℝ :=
  ∑ i, ((∑ j ∈ Finset.Iio i, 1 / ‖x i - x j‖) - (nuclei.map fun n => n.1 / ‖x i - n.2‖).sum)

/-- The Coulomb repulsion of the nuclei, with each pair counted once. -/
noncomputable def nuclearRepulsion : List (ℝ × Space) → ℝ
  | [] => 0
  | n :: rest => (rest.map fun m => n.1 * m.1 / ‖n.2 - m.2‖).sum + nuclearRepulsion rest

/-- `N` electrons, `up` of them with spin up, among fixed nuclei. -/
noncomputable def molecule (N up : ℕ) (nuclei : List (ℝ × Space)) : Particles N where
  mass _ := 1
  potential x := coulomb nuclei x + nuclearRepulsion nuclei
  Allowed := Pauli up

/-- The same particles, with a further condition on their wave function. -/
def Particles.restrict {N : ℕ} (S : Particles N) (P : ((Fin N → Space) → ℝ) → Prop) : Particles N :=
  { S with Allowed := fun ψ => S.Allowed ψ ∧ P ψ }

/-- The same particles, with `V` added to their potential energy. -/
def Particles.perturb {N : ℕ} (S : Particles N) (V : (Fin N → Space) → ℝ) : Particles N :=
  { S with potential := fun x => S.potential x + V x }

/-- The energy levels, by the min-max principle. They are counted from 0, with multiplicity. -/
noncomputable def Particles.level {N : ℕ} (S : Particles N) (k : ℕ) : ℝ :=
  sInf {E | ∃ ψ : Fin (k + 1) → (Fin N → Space) → ℝ, ∀ c : Fin (k + 1) → ℝ, ∑ a, c a ^ 2 = 1 →
    S.IsState (∑ a, c a • ψ a) ∧ S.energy (∑ a, c a • ψ a) ≤ E}

noncomputable def mean {N : ℕ} (f ψ : (Fin N → Space) → ℝ) : ℝ :=
  ∫ x, f x * ψ x ^ 2

/-- The value of `A` in the ground state, or its least value if there are several: the lower limit of
`A ψ` as the energy of `ψ` tends to the lowest. -/
noncomputable def Particles.groundValue {N : ℕ} (S : Particles N) (A : ((Fin N → Space) → ℝ) → ℝ) : ℝ :=
  sSup {a | ∃ ε > 0, ∀ ψ, S.IsState ψ → S.energy ψ ≤ S.groundEnergy + ε → a ≤ A ψ}

/-- Fock's condition that the spin can't be raised. With `Pauli up`, it makes the total spin exactly `up - N / 2`. -/
def PureSpin {N : ℕ} (up : ℕ) (ψ : (Fin N → Space) → ℝ) : Prop :=
  ∀ j : Fin N, up ≤ j.val → ∀ x, ψ x = ∑ i : Fin N with i.val < up, ψ (x ∘ Equiv.swap i j)

/-- Applying `g` to all the positions at once multiplies `ψ` by `s`. -/
def HasSign {N : ℕ} (g : Space → Space) (s : ℝ) (ψ : (Fin N → Space) → ℝ) : Prop :=
  ∀ x, ψ (g ∘ x) = s * ψ x

noncomputable def nuclei : List (ℝ × Space) :=
  [(8, !₂[-0.048, -0.048, -0.048]), (1, !₂[-1.2, 1.104, -1.2]), (1, !₂[1.104, -1.2, -1.2]),
   (1, !₂[1.68, 1.68, 1.68]), (1, !₂[-1.2, -1.2, 1.104])]

noncomputable def states : Particles 10 :=
  (molecule 10 5 nuclei).restrict fun ψ =>
    PureSpin 5 ψ ∧
    HasSign (fun r => !₂[r 0, r 2, r 1]) 1 ψ

noncomputable def quantity : ℝ :=
  (∑ k ∈ Finset.range 4, states.level k) / 4

def Claim (bound : ℝ) : Prop :=
  bound ≤ quantity
```

## Numerical facts

These assertions were checked in ball arithmetic. The proof assumes them, as the proposition `Facts` about exact real numbers, with their definitions in the namespace `Numerics`. A body of `...` stands for an array in the certificate.

```python
# Left out here: 64 repetitive lines, which define qm_gauss_derivative, qm_gauss_coefficient, qm_boys_down, qm_hermite_coulomb, qm_expansion, qm_product, qm_overlap, qm_slopes, qm_triple.

def NX(A: Nat, k: Nat) -> Real:
    return real(-0.048) if A == 0 else (real(1.68) if A == 3 else (real(1.104) if (A == 1 and k == 1) or (A == 2 and k == 0) or (A == 4 and k == 2) else real(-1.2)))

def NZ(A: Nat) -> Real:
    return real(8) if A == 0 else real(1)

ENN = sum(NZ(a) * NZ(b) / sqrt(sum((NX(a, k) - NX(b, k)) ** 2 for k in range(3))) for a in range(5) for b in range(a))

def dl(i: Nat, j: Nat) -> Real:
    return 1 if i == j else 0

def dn(i: Nat, j: Nat) -> Nat:
    return 1 if i == j else 0

# The soft part of the repulsion, and the screening potential that Onsager's inequality gives.
def kk(j: Nat) -> Real: ...
def kg(j: Nat) -> Real: ...
def rho() -> Real: ...

def kb(j: Nat) -> Real:
    return 1 / (kg(j) + 1.6)

def kv(j: Nat) -> Real:
    return 10 * kk(j) * sqrt(kg(j)) ** 3 / sqrt(kg(j) + 1.6) ** 3

assert all(0 < kk(j) and 0 < kg(j) for j in range(2))

# Integrals of Cartesian Gaussians, and of (T + 1/2) applied to them.
def nS() -> Nat: ...
def nG() -> Nat: ...
def sa(s: Nat) -> Real: ...
def sn(s: Nat) -> Nat: ...
def gs(i: Nat) -> Nat: ...
def gl(i: Nat, k: Nat) -> Nat: ...
def lTop() -> Nat: ...
# Ragged tables. A lookup compares its key, so the layout needs no proof.
def nKey(t: Nat) -> Nat: ...
def key(t: Nat, j: Nat, c: Nat) -> Nat: ...
def offM(s: Nat, t: Nat, n: Nat) -> Nat: ...
def offC(w: Nat, s: Nat, l: Nat, t: Nat, m: Nat) -> Nat: ...

assert all(0 < sa(gs(i)) for i in range(nG()))

def zn(z: Nat) -> Nat:
    return z if z < 5 else 0

def zb(z: Nat) -> Real:
    return 0 if z < 5 else (kb(0) if z == 5 else (kb(1) if z == 6 else (kb(0) + kb(0) if z == 7 else (kb(0) + kb(1) if z == 8 else kb(1) + kb(1)))))

def cmono(l: Nat, n: Nat, u: Real) -> Real:
    return choose(l, n) * u ** (l - n)

def cline(a: Real, u: Real, l: Nat, d: Nat, n: Nat) -> Real:
    return cmono(l, n, u) if d == 0 else (1 / 6 + a * (2 * real(l) + 1)) * cmono(l, n, u) - 2 * a ** 2 * cmono(l + 2, n, u) - real(l) * (real(l) - 1) / 2 * cmono(l - 2, n, u)

@table(5, 3, nS(), lTop() + 1, 2, lTop() + 3)
def cpoly(A: Nat, k: Nat, s: Nat, l: Nat, d: Nat, n: Nat) -> Real:
    return cline(sa(s), NX(A, k) - NX(sn(s), k), l, d, n)

@table(10, nS(), nS())
def cp(z: Nat, s: Nat, t: Nat) -> Real:
    return sa(s) + sa(t) + zb(z)

@table(10, nS(), nS(), 3)
def cd(z: Nat, s: Nat, t: Nat, k: Nat) -> Real:
    return (sa(s) * (NX(sn(s), k) - NX(zn(z), k)) + sa(t) * (NX(sn(t), k) - NX(zn(z), k))) / cp(z, s, t)

@table(5, 5)
def nd(A: Nat, B: Nat) -> Real:
    return (NX(A, 0) - NX(B, 0)) ** 2 + (NX(A, 1) - NX(B, 1)) ** 2 + (NX(A, 2) - NX(B, 2)) ** 2

@table(10, nS(), nS())
def cK(z: Nat, s: Nat, t: Nat) -> Real:
    return exp(-(sa(s) * sa(t) * nd(sn(s), sn(t)) + sa(s) * zb(z) * nd(sn(s), zn(z)) + sa(t) * zb(z) * nd(sn(t), zn(z))) / cp(z, s, t))

@table(10, nS(), nS())
def cX(z: Nat, s: Nat, t: Nat) -> Real:
    return cp(z, s, t) * (cd(z, s, t, 0) ** 2 + cd(z, s, t, 1) ** 2 + cd(z, s, t, 2) ** 2)

@table(10, nS(), nS(), 2 * lTop() + 13)
def cB(z: Nat, s: Nat, t: Nat, j: Nat) -> Real:
    return boys(j, cX(z, s, t))

@table(40, 40)
def cAlt(n: Nat, j: Nat) -> Real:
    return choose(n, j) * (-1) ** j

@table(2, 10, nS(), nS(), 2 * lTop() + 13)
def cF(w: Nat, z: Nat, s: Nat, t: Nat, n: Nat) -> Real:
    return cK(z, s, t) * (sqrt(pi / cp(z, s, t)) ** 3 if w == 0 else 2 * pi / cp(z, s, t) * sum(cAlt(n, j) * cB(z, s, t, j) for j in range(n + 1)))

@table(2 * lTop() + 7, 2 * lTop() + 7)
def cH(n: Nat, i: Nat) -> Real:
    return qm_gauss_coefficient(n, i, 1)

def cmom0(z: Nat, k: Nat, s: Nat, t: Nat, n: Nat, i: Nat) -> Real:
    return cH(n, i) * (2 * cp(z, s, t) * cd(z, s, t, k)) ** (2 * i - n) / (2 * cp(z, s, t)) ** i

@table(10, 3, nKey(0))
def cmomT(z: Nat, k: Nat, j: Nat) -> Real:
    return cmom0(z, k, key(0, j, 0), key(0, j, 1), key(0, j, 2), key(0, j, 3))

def cmom(z: Nat, k: Nat, s: Nat, t: Nat, n: Nat, i: Nat) -> Real:
    j = offM(s, t, n) + i
    return cmomT(z, k, j) if key(0, j, 0) == s and key(0, j, 1) == t and key(0, j, 2) == n and key(0, j, 3) == i else cmom0(z, k, s, t, n, i)

def cco0(z: Nat, k: Nat, d: Nat, e: Nat, r: Nat, s: Nat, l: Nat, t: Nat, m: Nat, i: Nat) -> Real:
    return sum(cpoly(zn(z), k, s, l, d, a) * sum(0 if a + b + 2 * r < i or 2 * i < a + b + 2 * r else cpoly(zn(z), k, t, m, e, b) * cmom(z, k, s, t, a + b + 2 * r, i) for b in range(m + 2 * e + 1)) for a in range(l + 2 * d + 1))

@table(10, 3, 2, 2, 2, nKey(1))
def ccoT(z: Nat, k: Nat, d: Nat, e: Nat, r: Nat, j: Nat) -> Real:
    return cco0(z, k, d, e, r, key(1, j, 0), key(1, j, 1), key(1, j, 2), key(1, j, 3), key(1, j, 4)) if (z < 5 or e == 0) and key(1, j, 4) <= key(1, j, 1) + key(1, j, 3) + 2 * (d + e + r) else 0

def cco(z: Nat, k: Nat, d: Nat, e: Nat, r: Nat, s: Nat, l: Nat, t: Nat, m: Nat, i: Nat) -> Real:
    j = offC(0, s, l, t, m) + i
    return ccoT(z, k, d, e, r, j) if key(1, j, 0) == s and key(1, j, 1) == l and key(1, j, 2) == t and key(1, j, 3) == m and key(1, j, 4) == i and (z < 5 or e == 0) and i <= l + m + 2 * (d + e + r) else cco0(z, k, d, e, r, s, l, t, m, i)

def cz0(w: Nat, z: Nat, d: Nat, e: Nat, r: Nat, s: Nat, l: Nat, t: Nat, m: Nat, n: Nat) -> Real:
    return sum(cco(z, 2, d, e, r, s, l, t, m, i) * cF(w, z, s, t, n + i) for i in range(l + m + 2 * (d + e + r) + 1))

@table(10, 2, 2, 2, nKey(2))
def czT(z: Nat, d: Nat, e: Nat, r: Nat, j: Nat) -> Real:
    return cz0(1, z, d, e, r, key(2, j, 0), key(2, j, 1), key(2, j, 2), key(2, j, 3), key(2, j, 4)) if z < 5 or e == 0 else 0

def cz(w: Nat, z: Nat, d: Nat, e: Nat, r: Nat, s: Nat, l: Nat, t: Nat, m: Nat, n: Nat) -> Real:
    j = offC(1, s, l, t, m) + n
    return czT(z, d, e, r, j) if key(2, j, 0) == s and key(2, j, 1) == l and key(2, j, 2) == t and key(2, j, 3) == m and key(2, j, 4) == n and w == 1 and (z < 5 or e == 0) else cz0(w, z, d, e, r, s, l, t, m, n)

def ctrip(w: Nat, z: Nat, i: Nat, j: Nat, d: Nat, e: Nat, r: Nat) -> Real:
    return sum(cco(z, 0, dn(d, 0), dn(e, 0), dn(r, 0), gs(i), gl(i, 0), gs(j), gl(j, 0), a) * sum(
        cco(z, 1, dn(d, 1), dn(e, 1), dn(r, 1), gs(i), gl(i, 1), gs(j), gl(j, 1), b) * cz(w, z, dn(d, 2), dn(e, 2), dn(r, 2), gs(i), gl(i, 2), gs(j), gl(j, 2), a + b)
        for b in range(gl(i, 1) + gl(j, 1) + 2 * (dn(d, 1) + dn(e, 1) + dn(r, 1)) + 1)) for a in range(gl(i, 0) + gl(j, 0) + 2 * (dn(d, 0) + dn(e, 0) + dn(r, 0)) + 1))

# 0: T + 1/2.  1: the smooth potential U.  2: r U^2.  3 + A: 1 / r_A.  8 + A: (T + 1/2) r_A (T + 1/2).
def cU0() -> Real:
    return 1 / 2 + rho()

def cmat0(w: Nat, i: Nat, j: Nat) -> Real:
    return sum(ctrip(0, 0, i, j, d, 3, 3) for d in range(3)) if w == 0 else (
        cU0() * ctrip(0, 0, i, j, 3, 3, 3) - kv(0) * ctrip(0, 5, i, j, 3, 3, 3) - kv(1) * ctrip(0, 6, i, j, 3, 3, 3) if w == 1 else (
        cU0() ** 2 * sum(ctrip(1, 0, i, j, 3, 3, r) for r in range(3)) - 2 * cU0() * kv(0) * sum(ctrip(1, 5, i, j, 3, 3, r) for r in range(3))
        - 2 * cU0() * kv(1) * sum(ctrip(1, 6, i, j, 3, 3, r) for r in range(3)) + kv(0) ** 2 * sum(ctrip(1, 7, i, j, 3, 3, r) for r in range(3))
        + 2 * kv(0) * kv(1) * sum(ctrip(1, 8, i, j, 3, 3, r) for r in range(3)) + kv(1) ** 2 * sum(ctrip(1, 9, i, j, 3, 3, r) for r in range(3)) if w == 2 else (
        ctrip(1, w - 3, i, j, 3, 3, 3) if w < 8 else sum(ctrip(1, w - 8, i, j, d, e, r) for d in range(3) for e in range(3) for r in range(3)))))

@table(13, nG(), nG())
def cmatT(w: Nat, i: Nat, j: Nat) -> Real:
    return cmat0(w, i, j) if j <= i else 0

@table(13, nG(), nG())
def cmat(w: Nat, i: Nat, j: Nat) -> Real:
    return cmatT(w, i, j) if j <= i else cmatT(w, j, i)

@table(nG(), nG())
def cDU(i: Nat, j: Nat) -> Real:
    return cU0() * sum(ctrip(1, 0, i, j, d, 3, r) for d in range(3) for r in range(3)) - kv(0) * sum(ctrip(1, 5, i, j, d, 3, r) for d in range(3) for r in range(3)) - kv(1) * sum(ctrip(1, 6, i, j, d, 3, r) for d in range(3) for r in range(3))

# The Green function of T + 1/2 between unit Gaussian charges of total width s, divided by exp(s / 4).
def yz(s: Real, d: Real) -> Real:
    q = sqrt(s)
    return (2 * exp(-s / 4) / (sqrt(pi) * q) - (1 - erf(q / 2)) if d == 0 else (exp(-d) * (1 - erf(q / 2 - d / q)) - exp(d) * (1 - erf(q / 2 + d / q))) / (2 * d)) / (2 * pi)

# Two-electron integrals of spherical Gaussians. Basis 0, for the lower bound, has the kernel r + a r^2 + b r^3 + c r^4.
# Basis 1, for the upper bound, has 1 / r. The molecule's symmetry group saves work.
def nB() -> Nat: ...
def nF() -> Nat: ...
def nP(z: Nat) -> Nat: ...
def nD(z: Nat) -> Nat: ...
def fa(z: Nat, f: Nat) -> Real: ...
def fx(z: Nat, f: Nat, k: Nat) -> Real: ...
def mc(z: Nat, p: Nat, m: Nat) -> Real: ...
def kc(j: Nat) -> Real: ...
def gp(z: Nat, g: Nat, f: Nat) -> Nat: ...
def gk(g: Nat, k: Nat) -> Nat: ...
def gD(z: Nat, g: Nat, p: Nat, t: Nat) -> Real: ...
def gT(z: Nat, p: Nat, t: Nat) -> Nat: ...
def gS(z: Nat, p: Nat) -> Real: ...
def nJob() -> Nat: ...
def job(j: Nat, c: Nat) -> Nat: ...
def jobE(z: Nat, a: Nat, b: Nat, c: Nat) -> Nat: ...
def dp(z: Nat, a: Nat) -> Nat: ...
def dq(z: Nat, a: Nat) -> Nat: ...
def didx(z: Nat, p: Nat, q: Nat) -> Nat: ...

def nU() -> Nat: ...

def nN(z: Nat) -> Nat:
    return nB() if z == 0 else min(nU(), nB())

assert nB() <= nF() and all(0 < fa(z, f) for z in range(2) for f in range(nF()))
assert all(all(gk(g, k) < 3 and all(gk(g, k) != gk(g, l) or k == l for l in range(3)) for k in range(3))
    and all(gp(z, g, m) < nN(z) and all(gp(z, g, m) != gp(z, g, n) or m == n for n in range(nN(z))) for m in range(nN(z)))
    and all(fa(z, gp(z, g, f)) == fa(z, f) and all(fx(z, gp(z, g, f), k) == fx(z, f, gk(g, k)) for k in range(3)) for f in range(nF()))
    and all(0 < gS(z, p) and gS(z, p) * mc(z, p, gp(z, g, m)) == sum(gD(z, g, p, t) * mc(z, gT(z, p, t), m) for t in range(2)) for p in range(nN(z)) for m in range(nN(z)))
    for z in range(2) for g in range(6))

rootPi = sqrt(pi)
tiny = 1 / real(10) ** 12

def kerF(z: Nat, s: Real, x: Real) -> Real:
    y = sqrt(x)
    F = boys(0, x) if x < tiny else rootPi * erf(y) / (2 * y)
    return sqrt(s) / rootPi * ((1 + kc(1) * s * (x + 5 / 2)) * exp(-x) + (2 * x + 1 + kc(1) * s * ((2 * x + 6) * x + 3 / 2)) * F) + s * (kc(0) * (x + 3 / 2) + kc(2) * s * ((x + 5) * x + 15 / 4)) if z == 0 else 2 * F / (rootPi * sqrt(s))

def pS(z: Nat, f: Nat, g: Nat) -> Real:
    return 1 / (fa(z, f) + fa(z, g))

def pC(z: Nat, f: Nat, g: Nat, k: Nat) -> Real:
    return (fa(z, f) * fx(z, f, k) + fa(z, g) * fx(z, g, k)) / (fa(z, f) + fa(z, g))

def pW(z: Nat, f: Nat, g: Nat) -> Real:
    return sqrt(pi / (fa(z, f) + fa(z, g))) ** 3 * exp(-(fa(z, f) * fa(z, g) / (fa(z, f) + fa(z, g))) * sum((fx(z, f, k) - fx(z, g, k)) ** 2 for k in range(3)))

def prim(z: Nat, a: Nat, b: Nat, c: Nat, d: Nat) -> Real:
    s = pS(z, a, b) + pS(z, c, d)
    return pW(z, a, b) * pW(z, c, d) * kerF(z, s, sum((pC(z, a, b, k) - pC(z, c, d, k)) ** 2 for k in range(3)) / s)

@table(2, nF(), nB())
def pST(z: Nat, f: Nat, g: Nat) -> Real:
    return pS(z, f, g)

@table(2, nF(), nB(), 3)
def pCT(z: Nat, f: Nat, g: Nat, k: Nat) -> Real:
    return pC(z, f, g, k)

@table(2, nF(), nB())
def pWT(z: Nat, f: Nat, g: Nat) -> Real:
    return pW(z, f, g)

def primT(z: Nat, a: Nat, b: Nat, c: Nat, d: Nat) -> Real:
    s = pST(z, a, b) + pST(z, c, d)
    return pWT(z, a, b) * pWT(z, c, d) * kerF(z, s, sum((pCT(z, a, b, k) - pCT(z, c, d, k)) ** 2 for k in range(3)) / s)

def raw0(z: Nat, c: Nat, a: Nat, b: Nat, m: Nat, n: Nat) -> Real:
    return primT(z, a, b, m, n) if c == 0 else primT(z, a, m, b, n)

@table(nJob(), nB(), nB())
def rawT(j: Nat, m: Nat, n: Nat) -> Real:
    return 0 if (job(j, 1) == 0 and m < n) or nN(job(j, 0)) <= m else raw0(job(j, 0), job(j, 1), job(j, 2), job(j, 3), m, n)

@table(nJob(), nP(1), nB())
def quarter(j: Nat, q: Nat, m: Nat) -> Real:
    z = job(j, 0)
    c = job(j, 1)
    return sum(mc(z, q, n) * rawT(j, n, m) if c == 0 and m < n else mc(z, q, n) * rawT(j, m, n) for n in range(nN(job(j, 0)))) if q < nP(job(j, 0)) and m < nN(job(j, 0)) else 0

def half0(z: Nat, c: Nat, a: Nat, b: Nat, p: Nat, q: Nat) -> Real:
    return sum(mc(z, p, m) * sum(mc(z, q, n) * raw0(z, c, a, b, m, n) for n in range(nN(z))) for m in range(nN(z)))

@table(nJob(), nP(1), nB())
def halfT(j: Nat, q: Nat, p: Nat) -> Real:
    return sum(mc(job(j, 0), p, m) * quarter(j, q, m) for m in range(nN(job(j, 0)))) if q < nP(job(j, 0)) and q <= p + 1 and (p < nP(job(j, 0)) or q + 6 * job(j, 0) < 6) else 0

def halfJ(j: Nat, p: Nat, q: Nat) -> Real:
    return halfT(j, q, p) if q < nP(job(j, 0)) and q <= p + 1 and (p < nP(job(j, 0)) or q + 6 * job(j, 0) < 6) else half0(job(j, 0), job(j, 1), job(j, 2), job(j, 3), p, q)

def half(z: Nat, c: Nat, a: Nat, b: Nat, p: Nat, q: Nat, j: Nat, g: Nat) -> Real:
    return sum(gD(z, g, p, t) * sum(gD(z, g, q, u) * halfJ(j, gT(z, p, t), gT(z, q, u)) for u in range(2)) for t in range(2)) / (gS(z, p) * gS(z, q)) if (
        job(j, 0) == z and job(j, 1) == c and gp(z, g, job(j, 2)) == a and gp(z, g, job(j, 3)) == b and z < 2 and g < 6 and p < nN(z) and q < nN(z) and job(j, 2) < nF() and job(j, 3) < nF()) else half0(z, c, a, b, p, q)

@table(2, max(nD(0), nD(1)), nB(), nB())
def halfE(z: Nat, i: Nat, a: Nat, b: Nat) -> Real:
    return 0 if nN(z) <= a or nN(z) <= b else half(z, 0, a, b, dp(z, i), dq(z, i), jobE(z, a, b, 0), jobE(z, a, b, 1)) if jobE(z, a, b, 2) == 0 else half(z, 0, b, a, dp(z, i), dq(z, i), jobE(z, a, b, 0), jobE(z, a, b, 1))

def third0(z: Nat, i: Nat, s: Nat, a: Nat) -> Real:
    return sum(mc(z, s, b) * halfE(z, i, a, b) for b in range(nN(z)))

@table(2, max(nD(0), nD(1)), nP(1), nB())
def thirdT(z: Nat, i: Nat, s: Nat, a: Nat) -> Real:
    return third0(z, i, s, a) if (i < nD(z) and s < nP(z)) and a < nN(z) else 0

@table(2, 21, nB(), nB())
def thirdO(z: Nat, i: Nat, s: Nat, a: Nat) -> Real:
    return third0(z, i, s, a)

def four0(z: Nat, p: Nat, q: Nat, r: Nat, s: Nat) -> Real:
    i = didx(z, p, q)
    return (sum(mc(z, r, a) * thirdT(z, i, s, a) for a in range(nN(z))) if i < nD(z) and s < nP(z) else sum(mc(z, r, a) * thirdO(z, i, s, a) for a in range(nN(z)))
        ) if dp(z, i) == p and dq(z, i) == q else sum(mc(z, r, a) * sum(mc(z, s, b) * half0(z, 0, a, b, p, q) for b in range(nN(z))) for a in range(nN(z)))

def four(z: Nat, p: Nat, q: Nat, r: Nat, s: Nat) -> Real:
    return four0(z, max(p, q), min(p, q), max(r, s), min(r, s)) if didx(z, p, q) <= didx(z, r, s) else four0(z, max(r, s), min(r, s), max(p, q), min(p, q))

@table(2, nF(), nB())
def fm(z: Nat, f: Nat, p: Nat) -> Real:
    return sum(mc(z, p, m) * pWT(z, f, m) for m in range(nN(z)))

@table(2, nB(), nB())
def mm(z: Nat, p: Nat, q: Nat) -> Real:
    return sum(mc(z, p, m) * fm(z, m, q) for m in range(nN(z)))

# Sixty orthonormal orbitals for the upper bound, and their integrals.
def upar(p: Nat) -> Nat: ...

@table(60, 60)
def uS(p: Nat, q: Nat) -> Real:
    return mm(1, p, q) if upar(p) == upar(q) else 0

@table(60, 60)
def uW(i: Nat, j: Nat) -> Real:
    return 0 if j < i else uS(j, i) - sum(uW(k, j) * uW(k, i) / uW(k, k) for k in range(i))

@table(60, 60)
def uU(i: Nat, p: Nat) -> Real:
    return (dl(i, p) - sum(uW(k, i) / sqrt(uW(k, k)) * uU(k, p) for k in range(i))) / sqrt(uW(i, i))

assert all(0 < uW(i, i) and upar(i) < 2 and all((upar(i) == upar(p) and p <= i) or uU(i, p) == 0 for p in range(60))
    and all(mc(1, i, gp(1, 3, m)) == (-1) ** upar(i) * mc(1, i, m) for m in range(nN(1))) for i in range(60))
assert gk(3, 0) == 0 and gk(3, 1) == 2 and gk(3, 2) == 1

@table(nN(1), nN(1))
def uh0(a: Nat, b: Nat) -> Real:
    return sum(prod(qm_slopes(fa(1, a), fx(1, a, j), 0, fa(1, b), fx(1, b, j), 0) if j == k else qm_overlap(fa(1, a), fx(1, a, j), 0, fa(1, b), fx(1, b, j), 0) for j in range(3)) / 2 for k in range(3)) - sum(
        NZ(A) * (pW(1, a, b) * kerF(1, 1 / (fa(1, a) + fa(1, b)), (fa(1, a) + fa(1, b)) * sum((pC(1, a, b, k) - NX(A, k)) ** 2 for k in range(3)))) for A in range(5))

@table(60, 60)
def uh1(p: Nat, q: Nat) -> Real:
    return sum(mc(1, p, a) * uh0(a, b) * mc(1, q, b) for a in range(nN(1)) for b in range(nN(1)))

@table(60, 60)
def uh(p: Nat, q: Nat) -> Real:
    return sum(uU(p, a) * uh1(a, b) * uU(q, b) for a in range(60) for b in range(60))

@table(1830, 1830)
def ug0(i: Nat, j: Nat) -> Real:
    return four(1, dp(1, i), dq(1, i), dp(1, j), dq(1, j))

@table(1830, 60, 60)
def ug1(i: Nat, s: Nat, a: Nat) -> Real:
    return sum(uU(s, b) * ug0(i, didx(1, a, b)) for b in range(s + 1))

@table(1830, 1830)
def ug2(j: Nat, i: Nat) -> Real:
    return sum(uU(dp(1, j), a) * ug1(i, dq(1, j), a) for a in range(dp(1, j) + 1))

@table(1830, 60, 60)
def ug3(j: Nat, s: Nat, a: Nat) -> Real:
    return sum(uU(s, b) * ug2(j, didx(1, a, b)) for b in range(s + 1))

@table(1830, 1830)
def ug(i: Nat, j: Nat) -> Real:
    return sum(uU(dp(1, i), a) * ug3(j, dq(1, i), a) for a in range(dp(1, i) + 1))

assert all(dp(1, didx(1, p, q)) == max(p, q) and dq(1, didx(1, p, q)) == min(p, q) for p in range(60) for q in range(60))

# Four orthogonal singlets with whole coefficients. A determinant is stored at the slot that its hash gives.
def nDet() -> Nat: ...
def dstr(d: Nat, s: Nat) -> Nat: ...
def ustr(a: Nat, i: Nat) -> Nat: ...
def ucb(b: Nat, k: Nat, d: Nat) -> Nat: ...
def ukey(p: Nat) -> Nat: ...
def udisp(b: Nat) -> Nat: ...
def uslot(b: Nat, j: Nat) -> Nat: ...
def uNorm() -> Real: ...

@table(nDet() + 1, 10)
def occ(d: Nat, i: Nat) -> Nat:
    return ustr(dstr(d, i // 5), i % 5) + 60 * (i // 5)

@table(nDet() + 1, 4)
def uc(d: Nat, k: Nat) -> Real:
    z = ucb(0, k, d) + 256 * ucb(1, k, d) + 65536 * ucb(2, k, d)
    return real(z // 2) if z % 2 == 0 else -real(z // 2)

@table(524288)
def uslotT(j: Nat) -> Nat:
    return uslot(0, j) + 256 * uslot(1, j) + 65536 * uslot(2, j)

def upos(h: Nat) -> Nat:
    return (h // 65536 + udisp(h % 65536)) % 524288

@table(3, 120)
def uw(c: Nat, p: Nat) -> Nat:
    return ukey(p) if c == 0 else (2 ** (p % 60) if p // 60 + 1 == c else 0)

@table(nDet() + 1, 3)
def uhash(d: Nat, c: Nat) -> Nat:
    return sum(uw(c, occ(d, i)) for i in range(10))

@table(524288)
def uhashAt(j: Nat) -> Nat:
    return uhash(uslotT(j), 0)

def uhit(h: Nat) -> Nat:
    return 1 if uhashAt(upos(h)) == h else 0

def ulook(k: Nat, h: Nat, a: Nat, b: Nat) -> Real:
    e = uslotT(upos(h))
    return uc(e, k) if uhash(e, 0) == h and uhash(e, 1) == a and uhash(e, 2) == b and e < nDet() else 0

def ubelow(d: Nat, t: Nat) -> Nat:
    return sum(1 if occ(d, i) < t else 0 for i in range(10))

def umem(d: Nat, t: Nat) -> Nat:
    return sum(1 if occ(d, i) == t else 0 for i in range(10))

def ult(a: Nat, b: Nat) -> Nat:
    return 1 if a < b else 0

# w = 0 is the Hamiltonian, and w = 1 the exchange of opposite spins.
def uop(w: Nat, p: Nat, q: Nat, r: Nat, s: Nat) -> Real:
    return ug(didx(1, p % 60, q), didx(1, r % 60, s)) + (uh(p % 60, q) / 9 if r % 60 == s else 0) + (uh(r % 60, s) / 9 if p % 60 == q else 0) if w == 0 else (
        1 if q == r % 60 and s == p % 60 and p // 60 != r // 60 else 0)

def uamp(d: Nat, p: Nat, q: Nat, r: Nat, s: Nat) -> Real:
    def H(c: Nat) -> Nat:
        return uhash(d, c) - uw(c, p) - uw(c, r) + uw(c, q) + uw(c, s)
    x = H(0)
    y = H(1)
    z = H(2)
    t = uc(d, 0) * ulook(0, x, y, z) + uc(d, 1) * ulook(1, x, y, z) + uc(d, 2) * ulook(2, x, y, z) + uc(d, 3) * ulook(3, x, y, z)
    return 0 if (s != r and s != p and umem(d, s) != 0) or q == s or (q != r and q != p and umem(d, q) != 0) else (
        t if (ubelow(d, p) + ubelow(d, r) + ubelow(d, s) + ubelow(d, q) + ult(p, r) + ult(p, s) + ult(r, s) + ult(p, q) + ult(r, q) + ult(s, q)) % 2 == 0 else -t)

def urow(w: Nat, d: Nat, p: Nat, q: Nat, r: Nat) -> Real:
    b = uhash(d, 0) - uw(0, p) - uw(0, r) + uw(0, p // 60 * 60 + q)
    o = r // 60 * 60
    return 0 if (w != 0 and q != r % 60) or sum(uhit(b + uw(0, o + s)) for s in range(60)) == 0 else sum(
        0 if sum(uhit(b + uw(0, o + (u * 10 + t))) for t in range(10)) == 0 else sum(
        0 if uhit(b + uw(0, o + (u * 10 + t))) == 0 else uop(w, p, q, r, u * 10 + t) * uamp(d, p, p // 60 * 60 + q, r, o + (u * 10 + t)) for t in range(10)) for u in range(6))

def utotal(w: Nat) -> Real:
    return sum(urow(w, d, occ(d, i), q, occ(d, j)) for d in range(nDet()) for i in range(10) for j in range(i) for q in range(60))

assert all(uslotT(upos(uhash(d, 0))) == d and sum(upar(occ(d, i) % 60) for i in range(10)) % 2 == 0
    and all(occ(d, i) // 60 == i // 5 and all(occ(d, j) < occ(d, i) for j in range(i)) for i in range(10)) for d in range(nDet()))
assert 0 < uNorm() and all(sum(uc(d, k) * uc(d, l) for d in range(nDet())) == (uNorm() if k == l else 0) for k in range(4) for l in range(4))
assert utotal(1) == 20 * uNorm()
upperValue = ENN + utotal(0) / (4 * uNorm())

# Matrices indexed by pairs of modes, stored as symmetry blocks of whole numbers.
def coT(k: Nat, p: Nat, q: Nat, t: Nat) -> Real: ...
def coI(k: Nat, p: Nat, q: Nat, t: Nat) -> Nat: ...
def coB(k: Nat, p: Nat, q: Nat, t: Nat) -> Nat: ...
def coSize(k: Nat, b: Nat) -> Nat: ...
def coOff(k: Nat, c: Nat, b: Nat, t: Nat) -> Nat: ...
def coScale(i: Nat) -> Real: ...
def coByte(b: Nat, i: Nat) -> Nat: ...
def coLen() -> Nat: ...
def nQ() -> Nat: ...

@table(coLen())
def coNum(i: Nat) -> Real:
    z = coByte(0, i) + 256 * coByte(1, i) + 65536 * coByte(2, i) + 16777216 * coByte(3, i)
    return real(z // 2) if z % 2 == 0 else -real(z // 2)

def coVal(k: Nat, c: Nat, b: Nat, i: Nat, j: Nat) -> Real:
    return coNum(coOff(k, c, b, 0) + max(i, j) * (max(i, j) + 1) // 2 + min(i, j))

@table(15, 7, nB(), nB(), 2)
def coW(k: Nat, c: Nat, p: Nat, q: Nat, t: Nat) -> Real:
    return coT(k, p, q, t) * coScale(coOff(k, c, coB(k, p, q, t), 1) + coI(k, p, q, t))

def cone(k: Nat, c: Nat, X: Nat, Y: Nat, p: Nat, q: Nat, r: Nat, s: Nat) -> Real:
    return sum(coW(k, min(c, 6), p, q, t) * coVal(k, min(c, 6), coB(k, p, q, t), coI(k, p, q, t), coI(k, r, s, u)) * coW(k, min(c, 6), r, s, u)
        if coB(k, p, q, t) == coB(k, r, s, u) else 0 for t in range(2) for u in range(2)) if (p < X and q < Y) and (r < X and s < Y) else 0

assert all(all(psd(coSize(k, b), lambda i, j: coVal(k, c, b, i, j)) for c in range(7) for b in range(4))
    and all(coB(k, p, q, t) < 4 and coI(k, p, q, t) < coSize(k, coB(k, p, q, t)) for p in range(nB()) for q in range(nB()) for t in range(2)) for k in range(13))

# Radial inequalities. Kind 0 is the oxygen, and kind 1 a hydrogen.
def theta() -> Real: ...
def rSig(k: Nat) -> Real: ...
def rCapH() -> Real: ...
def rDel() -> Real: ...
def rT(k: Nat) -> Real: ...
def rL(k: Nat) -> Nat: ...
def rN() -> Nat: ...
def rr(k: Nat, l: Nat, i: Nat) -> Real: ...
def rW(k: Nat, l: Nat, i: Nat) -> Real: ...
def rEps(k: Nat, l: Nat) -> Real: ...
def rHar(k: Nat, l: Nat) -> Real: ...
def rNC(k: Nat, l: Nat) -> Nat: ...
def rNT(k: Nat, l: Nat) -> Nat: ...
def rta(k: Nat, l: Nat, t: Nat) -> Real: ...
def rtn(k: Nat, l: Nat, t: Nat) -> Nat: ...
def rtc(k: Nat, l: Nat, j: Nat, t: Nat) -> Real: ...
def nEnv() -> Nat: ...
def envD(j: Nat, c: Nat) -> Real: ...

def env(r: Real) -> Real:
    return 0.1 + sum(envD(j, 0) * max(0, min(envD(j, 1) - r, envD(j, 2))) for j in range(nEnv()))

def rZ(k: Nat) -> Real:
    return NZ(k) + rSig(k)

def rCap(k: Nat) -> Real:
    return 0 if k == 0 else rCapH()

def rSmooth(k: Nat, r: Real, R: Real) -> Real:
    return kv(0) * exp(-kb(0) * R ** 2) + kv(1) * exp(-kb(1) * R ** 2) - (env(r) + rho() + theta() / 2 + 4 * rDel()) if k == 0 else rDel()

def rA(k: Nat, l: Nat) -> Real:
    return rT(k) * (real(l) * (real(l) + 1) + rHar(k, l) / 4) / 2

def rTau(k: Nat, l: Nat) -> Real:
    return rT(k) * (1 - rHar(k, l))

def rue(k: Nat, l: Nat, u: Nat) -> Nat:
    return l + 2 * (rtn(k, l, u // 3) + u % 3 - 1) + 1

def rcf(a: Real, l: Nat, n: Nat, c: Nat) -> Real:
    return -(real(n) * (2 * real(l) + 2 * real(n) + 1)) if c == 0 else (1 / 2 + a * (2 * real(l) + 4 * real(n) + 3) if c == 1 else -(2 * a ** 2))

def ruc(k: Nat, l: Nat, j: Nat, u: Nat) -> Real:
    return rtc(k, l, j, u // 3) * rcf(rta(k, l, u // 3), l, rtn(k, l, u // 3), u % 3)

def rm0(e: Nat, a: Real, r: Real, R: Real) -> Real:
    return R ** e * exp(-a * r ** 2)

def rm1(e: Nat, a: Real, s: Real, r: Real, R: Real) -> Real:
    return real(e) * rm0(e - 1, a, r, R) + s * 2 * a * rm0(e + 1, a, r, R)

def rm2(e: Nat, a: Real, s: Real, r: Real, R: Real) -> Real:
    return real(e) * rm1(e - 1, a, s, r, R) + s * 2 * a * rm1(e + 1, a, s, r, R)

def ry(k: Nat, l: Nat, j: Nat, r: Real) -> Real:
    return sum(ruc(k, l, j, u) * rm0(rue(k, l, u), rta(k, l, u // 3), r, r) for u in range(rNT(k, l) * 3))

def rh(k: Nat, l: Nat, i: Nat) -> Real:
    return rr(k, l, i + 1) - rr(k, l, i)

def rmid(k: Nat, l: Nat, i: Nat) -> Real:
    return (rr(k, l, i) + rr(k, l, i + 1)) / 2

@table(2, 12, rN(), 10)
def rY(k: Nat, l: Nat, i: Nat, j: Nat) -> Real:
    return ry(k, l, j, rmid(k, l, i))

def rd(k: Nat, l: Nat, i: Nat, j: Nat) -> Real:
    return (abs(sum(ruc(k, l, j, u) * rm1(rue(k, l, u), rta(k, l, u // 3), -1, rmid(k, l, i), rmid(k, l, i)) for u in range(rNT(k, l) * 3)))
        + sum(abs(ruc(k, l, j, u)) * rm2(rue(k, l, u), rta(k, l, u // 3), 1, rr(k, l, i), rr(k, l, i + 1)) for u in range(rNT(k, l) * 3)) * (rh(k, l, i) / 2)) * (rh(k, l, i) / 2)

@table(2, 12, rN())
def rq(k: Nat, l: Nat, i: Nat) -> Real:
    return (-(rZ(k) ** 2 / (4 * rA(k, l))) if i == 0 else rA(k, l) / rr(k, l, i + 1) ** 2 - max(rZ(k) / rr(k, l, i) - rCap(k), 0)) + rSmooth(k, rr(k, l, i), rr(k, l, i + 1)) - rW(k, l, i)

def rkap(k: Nat, l: Nat, i: Nat) -> Real:
    return rq(k, l, i) + 2 * rEps(k, l) * rTau(k, l) / rh(k, l, i) ** 2

def rqT(k: Nat, l: Nat) -> Real:
    return (-(env(rr(k, l, rN())) + rho() + theta() / 2 + 4 * rDel()) if k == 0 else rDel()) - max(rZ(k) / rr(k, l, rN()) - rCap(k), 0)

def ryT(k: Nat, l: Nat, j: Nat) -> Real:
    return sum(abs(ruc(k, l, j, u)) * rm0(rue(k, l, u), rta(k, l, u // 3), rr(k, l, rN()), rr(k, l, rN())) for u in range(rNT(k, l) * 3))

def rcost(k: Nat, l: Nat, i: Nat) -> Real:
    return rh(k, l, i) * (sum(rY(k, l, i, j) ** 2 for j in range(rNC(k, l))) / rkap(k, l, i) + sum(rd(k, l, i, j) ** 2 for j in range(rNC(k, l))) / rW(k, l, i))

@table(2, 12)
def rC(k: Nat, l: Nat) -> Real:
    return sum(rcost(k, l, i) for i in range(rN())) + sum(ryT(k, l, j) ** 2 for j in range(rNC(k, l))) / rqT(k, l) + 1 / 1000000

@table(2, 12, rN(), 10)
def rp(k: Nat, l: Nat, i: Nat, j: Nat) -> Real:
    return rh(k, l, i) * (1 - rq(k, l, i) / rkap(k, l, i)) * rY(k, l, i, j) / 2

@table(2, 12, rN() + 1, 10)
def rP(k: Nat, l: Nat, i: Nat, j: Nat) -> Real:
    return (rp(k, l, i, j) if i < rN() else 0) + (0 if i == 0 else rp(k, l, i - 1, j))

def rMass(k: Nat, l: Nat, i: Nat) -> Real:
    return rh(k, l, i) * (rq(k, l, i) - rq(k, l, i) ** 2 / rkap(k, l, i)) / 4

def rStiff(k: Nat, l: Nat, i: Nat) -> Real:
    return (1 - rEps(k, l)) * rTau(k, l) / (2 * rh(k, l, i))

def rDiag(k: Nat, l: Nat, i: Nat) -> Real:
    return (rMass(k, l, i) + rStiff(k, l, i) if i < rN() else 0) + (1000000000 if i == 0 else rMass(k, l, i - 1) + rStiff(k, l, i - 1))

def rMat(k: Nat, l: Nat, a: Nat, b: Nat) -> Real:
    return (rDiag(k, l, a) if a == b else 0) + (2 * (rMass(k, l, a) - rStiff(k, l, a)) if a + 1 == b else 0) + sum(rP(k, l, a, j) * rP(k, l, b, j) for j in range(rNC(k, l))) / rC(k, l)

assert 0 < theta() and 0 < rCapH() and all(0 <= envD(j, 0) for j in range(nEnv())) and all(0 < rSig(k) and 0 < rT(k) for k in range(2))
assert all(rNC(k, rL(k)) == 0 for k in range(2))
assert all(0 < rHar(k, l) and rHar(k, l) < 1 and 0 < rEps(k, l) and rEps(k, l) < 1 and rr(k, l, 0) == 0 and 0 < rr(k, l, rN()) and 0 < rqT(k, l) and 0 < rC(k, l)
    and all((i == 0 or 0 < rr(k, l, i)) and 0 < rh(k, l, i) and 0 < rW(k, l, i) and 0 < rkap(k, l, i) for i in range(rN()))
    and all(0 < rta(k, l, u // 3) and real(rue(k, l, u)) / rr(k, l, rN()) + 1 <= 2 * rta(k, l, u // 3) * rr(k, l, rN()) for u in range(rNT(k, l) * 3))
    and psd(rN() + 1, lambda a, b: rMat(k, l, a, b)) for k in range(2) for l in range(rL(k) + 1))

# The one-electron inequality.
def gidx(s: Nat, a: Nat, b: Nat, c: Nat) -> Nat: ...
def rts(A: Nat, l: Nat, t: Nat) -> Nat: ...
def nBox() -> Nat: ...
def box(i: Nat) -> Real: ...
def gperm(g: Nat, i: Nat) -> Nat: ...
def fitRow(A: Nat, a: Nat, c: Nat) -> Nat: ...
def fitD(a: Nat, i: Nat) -> Real: ...

def kind(A: Nat) -> Nat:
    return 0 if A == 0 else 1

assert all(0 < rta(kind(A), l, t) and sa(rts(A, l, t)) == rta(kind(A), l, t) and sn(rts(A, l, t)) == A and l + 2 * rtn(kind(A), l, t) < 11 and all(
    l + 2 * rtn(kind(A), l, t) < a + b + c or (gidx(rts(A, l, t), a, b, c) < nG() and gs(gidx(rts(A, l, t), a, b, c)) == rts(A, l, t)
    and gl(gidx(rts(A, l, t), a, b, c), 0) == a and gl(gidx(rts(A, l, t), a, b, c), 1) == b and gl(gidx(rts(A, l, t), a, b, c), 2) == c)
    for a in range(11) for b in range(11) for c in range(11)) for A in range(5) for l in range(rL(kind(A))) for t in range(rNT(kind(A), l)))

@table(5, 3, nBox())
def boxNear(A: Nat, k: Nat, i: Nat) -> Real:
    return max(0, max(box(i) - NX(A, k), NX(A, k) - box(i + 1))) ** 2

@table(3, nBox())
def boxFar(k: Nat, i: Nat) -> Real:
    return max(box(i + 1) - NX(0, k), NX(0, k) - box(i)) ** 2

capR = rZ(1) / rCapH()
capZ = rZ(1)
assert box(0) <= -62 and 62 <= box(nBox()) and rZ(1) <= 1.5
assert all(sum(capZ / max(capR, sqrt(boxNear(A + 1, 0, i) + boxNear(A + 1, 1, j) + boxNear(A + 1, 2, k))) for A in range(4))
    <= env(sqrt(boxFar(0, i) + boxFar(1, j) + boxFar(2, k))) for i in range(nBox()) for j in range(nBox()) for k in range(nBox()))
assert psd(nG(), lambda i, j: cmat(0, i, j) - (1 / real(10) ** 30 if i == j else 0))

def fitB(A: Nat, a: Nat, i: Nat) -> Real:
    return fitD(fitRow(A, a, 0), gperm(fitRow(A, a, 1), i))

@table(5, nG(), nG())
def fitC(A: Nat, a: Nat, i: Nat) -> Real:
    return fitB(A, a, i)

@table(5, nG(), nG())
def fitT(A: Nat, a: Nat, i: Nat) -> Real:
    return sum(cmat(8 + A, i, j) * fitC(A, a, j) for j in range(nG())) - 2 * NZ(A) * cmat(0, i, a) - 2 * dl(A, 0) * cDU(i, a)

def piece(A: Nat, a: Nat, b: Nat) -> Real:
    return (NZ(A) + NZ(A) ** 2 / rSig(kind(A))) * cmat(3 + A, a, b) + dl(A, 0) * (1 + 2 * NZ(A) / rSig(kind(A))) * cmat(1, a, b) + dl(A, 0) ** 2 / rSig(kind(A)) * cmat(2, a, b) + 1 / rSig(kind(A)) * sum(fitC(A, a, i) * fitT(A, b, i) for i in range(nG()))

@table(nG(), nG())
def oneH(a: Nat, b: Nat) -> Real:
    return cmat(0, a, b) - sum(piece(A, a, b) for A in range(5))

assert sum(rT(kind(A)) for A in range(5)) + theta() <= 1

# The sources are the modes, and then nT Gaussians less their parts in the first nP(0) modes.
def nT() -> Nat: ...
def bigRow(a: Nat, c: Nat) -> Nat: ...
def bigG(w: Nat, a: Nat, i: Nat) -> Real: ...
def bigM(w: Nat, a: Nat, i: Nat) -> Real: ...
def oneF(p: Nat, q: Nat) -> Real: ...

nK = nB() + nT()
nR = nB() + nG()
assert nK == nF() and 6 <= nP(0) and nP(0) <= nB()

@table(nK)
def yAmp(f: Nat) -> Real:
    return (sqrt(pi) * sqrt(1 / fa(0, f))) ** 3 / exp(-(1 / fa(0, f)) / 4)

def yRaw(f: Nat, g: Nat) -> Real:
    return yAmp(f) * yz(1 / fa(0, f) + 1 / fa(0, g), sqrt(sum((fx(0, f, k) - fx(0, g, k)) ** 2 for k in range(3)))) * yAmp(g)

def ovLine(a: Real, A: Real, b: Real, B: Real, l: Nat) -> Real:
    return exp(-(a * b / (a + b)) * (A - B) ** 2) * qm_gauss_derivative(l, -1 / (4 * (a + b)), 2 * (a + b) * (a * (A - B) / (a + b))) * sqrt(pi / (a + b))

@table(nG(), nK)
def sig0(i: Nat, f: Nat) -> Real:
    return prod(ovLine(fa(0, f), fx(0, f, k), sa(gs(i)), NX(sn(gs(i)), k), gl(i, k)) for k in range(3))

@table(nG(), nB())
def sig1(i: Nat, p: Nat) -> Real:
    return sum(mc(0, p, m) * sig0(i, m) for m in range(nB()))

@table(nG(), nK)
def sig(i: Nat, k: Nat) -> Real:
    return sig1(i, k) if k < nB() else sig0(i, k) - sum(fm(0, k, p) * sig1(i, p) for p in range(nP(0)))

@table(nK, nB())
def yk0(f: Nat, m: Nat) -> Real:
    return yRaw(f, m)

@table(nK, nB())
def yk1(f: Nat, p: Nat) -> Real:
    return sum(mc(0, p, m) * yk0(f, m) for m in range(nB()))

def yk2(f: Nat, k: Nat) -> Real:
    return yk1(f, k) if k < nB() else yRaw(f, k) - sum(fm(0, k, p) * yk1(f, p) for p in range(nP(0)))

@table(nK, nB())
def yk3(k: Nat, m: Nat) -> Real:
    return yk2(m, k)

@table(nK, nB())
def yk4(k: Nat, p: Nat) -> Real:
    return sum(mc(0, p, m) * yk3(k, m) for m in range(nB()))

def yuk(a: Nat, b: Nat) -> Real:
    return yk4(b, a) if a < nB() else yk2(a, b) - sum(fm(0, a, p) * yk4(b, p) for p in range(nP(0)))

@table(nK, nR)
def feat(k: Nat, i: Nat) -> Real:
    return yuk(i, k) if i < nB() else sig(i - nB(), k)

def big0(w: Nat, i: Nat, j: Nat) -> Real:
    return bigM(w, j, i) if j < nB() else bigG(w, bigRow(i - nB(), 0), gperm(bigRow(i - nB(), 1), j - nB()))

@table(2, nR, nR)
def big(w: Nat, i: Nat, j: Nat) -> Real:
    return big0(w, max(i, j), min(i, j))

@table(nK, nR)
def featL(k: Nat, i: Nat) -> Real:
    return sum(big(0, i, j) * feat(k, j) for j in range(nR))

def metric0(a: Nat, b: Nat) -> Real:
    return yuk(a, b) / theta() + sum(feat(a, i) * featL(b, i) for i in range(nR)) + (tiny ** 3 if a == b else 0)

@table(nK, nK)
def metricT(a: Nat, b: Nat) -> Real:
    return metric0(a, b) if b <= a else 0

def metric(a: Nat, b: Nat) -> Real:
    return metricT(a, b) if b <= a else metricT(b, a)

@table(nR, nR)
def gramN(i: Nat, j: Nat) -> Real:
    return (yuk(i, j) if j < nB() else sig(j - nB(), i)) if i < nB() else (sig(i - nB(), j) if j < nB() else cmat(0, i - nB(), j - nB()))

@table(nR, nR)
def gramB(a: Nat, i: Nat) -> Real:
    return sum(gramN(i, j) * big(1, a, j) for j in range(nR))

def gramG(a: Nat, b: Nat) -> Real:
    return 2 * big(1, a, b) - theta() * sum(big(1, a, i) * gramB(b, i) for i in range(nR))

# The variables are the features (nR), then v (nB), then the coefficients a (nG).
@table(nR + nR, nB())
def zMap(i: Nat, p: Nat) -> Real:
    return dl(i, p) / theta() if i < nR else (-dl(i - nR, p) / theta() if i - nR < nB() else sig(i - nR - nB(), p))

@table(nR + nR, nB())
def zF(i: Nat, p: Nat) -> Real:
    return sum(oneF(p, q) * zMap(i, q) for q in range(nB()))

def vPos(i: Nat) -> Nat:
    return i if i < nR else i - nR

def vOn(i: Nat) -> Nat:
    return (0 if i < nB() else 1) if i < nR else (1 if i - nR < nB() else 0)

def slackA(i: Nat, j: Nat) -> Real:
    return (big(0, i, j) if j < nR else (0 if i < nB() else -2 * dl(i, j - nR))) if i < nR else (0 if j < nR or i - nR < nB() or j - nR < nB() else oneH(i - nR - nB(), j - nR - nB()))

def slackV(i: Nat, j: Nat) -> Real:
    return 0 if vOn(i) == 0 or vOn(j) == 0 else gramG(vPos(i), vPos(j))

assert psd(nR + nR, lambda i, j: slackA(i, j) + slackV(i, j) - sum(zMap(i, p) * zF(j, p) for p in range(nB())))

# 1 / r is at least a soft kernel plus 1 / R, and 1 / R is at least 2 Y - Y R Y for any Y.
def mate(f: Nat) -> Nat: ...
def jobX(f: Nat, c: Nat) -> Nat: ...
def wv(e: Nat, a: Nat, f: Nat) -> Real: ...
def yTop(e: Nat, a: Nat, b: Nat) -> Real: ...
def yLo(a: Nat) -> Nat: ...
def yLen(a: Nat) -> Nat: ...
def kEps() -> Real: ...

def soft(r: Real) -> Real:
    return sum(kk(j) * exp(-r ** 2 / kg(j)) for j in range(2))

def kN(r: Real) -> Real:
    return kc(0) + kc(1) * r + kc(2) * r ** 2

def kR(i: Nat) -> Real:
    return (real(i) / 40000) ** 2

assert 0 < kc(0) and 0 < kc(1) and 0 < kc(2) and soft(kR(480000)) <= kEps()
assert all(soft(kR(i)) - kEps() <= kN(kR(i)) / (1 + kR(i + 1) * kN(kR(i + 1))) for i in range(480000))
assert 21 <= nD(0) and all(21 <= yLo(a) and yLo(a) + yLen(a) <= nD(0) for a in range(nD(0)))
assert all(mate(f) < nT() and mate(mate(f)) == f for f in range(nT()))
softConst = -sum(5 * kk(j) + 50 * kk(j) * sqrt(kg(j)) ** 3 / sqrt(kg(j) + 3.2) ** 3 for j in range(2)) - 45 * kEps()

def sgn(e: Nat) -> Real:
    return 1 if e == 0 else -1

@table(2, nD(0), nD(0))
def gemR(x: Nat, a: Nat, b: Nat) -> Real:
    return four(0, dp(0, a), dp(0, b), dq(0, a), dq(0, b)) if x == 0 else four(0, dp(0, a), dq(0, b), dq(0, a), dp(0, b))

@table(nD(0), nT())
def crossR(b: Nat, f: Nat) -> Real:
    return half(0, 1, nB() + f, nB() + mate(f), dp(0, b), dq(0, b), jobX(f, 0), jobX(f, 1))

@table(nT(), nT())
def thcT(f: Nat, g: Nat) -> Real:
    return prim(0, nB() + f, nB() + g, nB() + mate(f), nB() + mate(g)) if g <= f else 0

def thcR(f: Nat, g: Nat) -> Real:
    return thcT(f, g) if g <= f else thcT(g, f)

@table(2, 21, nT())
def thcW(e: Nat, a: Nat, f: Nat) -> Real:
    return sum(wv(e, a, g) * ((thcR(g, f) + sgn(e) * thcR(g, mate(f))) / 2) for g in range(nT()))

def crossW(e: Nat, a: Nat, b: Nat) -> Real:
    return sum(wv(e, a, f) * ((crossR(b, f) + sgn(e) * crossR(b, mate(f))) / 2 if b < nD(0) else thcW(e, b - nD(0), f)) for f in range(nT()))

@table(2, nD(0) + 21, nD(0) + 21)
def allR(e: Nat, a: Nat, b: Nat) -> Real:
    return ((gemR(0, a, b) + sgn(e) * gemR(1, a, b)) / 2 if b < nD(0) else crossW(e, b - nD(0), a)) if a < nD(0) else crossW(e, a - nD(0), b)

@table(2, nD(0), nD(0))
def yMat(e: Nat, a: Nat, b: Nat) -> Real:
    return (yTop(e, a, b) if a < 21 else cone(13 + e, 0, nB(), nB(), dp(0, a), dq(0, a), dp(0, b), dq(0, b))) if b < 21 or (yLo(a) <= b and b < yLo(a) + yLen(a)) else 0

@table(2, nD(0), nD(0) + 21)
def yR(e: Nat, a: Nat, b: Nat) -> Real:
    return sum(yMat(e, a, t) * allR(e, b, t) for t in range(21)) + sum(yMat(e, a, yLo(a) + t) * allR(e, b, yLo(a) + t) for t in range(yLen(a))) + (allR(e, b, nD(0) + a) if a < 21 else 0)

@table(2, nD(0), nD(0))
def yRy(e: Nat, a: Nat, b: Nat) -> Real:
    return sum(yMat(e, a, t) * yR(e, b, t) for t in range(21)) + sum(yMat(e, a, yLo(a) + t) * yR(e, b, yLo(a) + t) for t in range(yLen(a))) + (yR(e, b, nD(0) + a) if a < 21 else 0) if b <= a else 0

def pairW(e: Nat, a: Nat, b: Nat) -> Real:
    return 2 * yMat(e, a, b) - (yRy(e, a, b) if b <= a else yRy(e, b, a))

# The many-electron certificate: a sum of squares for each number n of holes.
def tauD(i: Nat, j: Nat, q: Nat, a: Nat) -> Real: ...
def parT() -> Real: ...
def parS() -> Real: ...
def freeQ(n: Nat, r: Nat, s: Nat, p: Nat, q: Nat) -> Real: ...
def freeE(n: Nat, p: Nat, q: Nat) -> Real: ...
def freeH(p: Nat, q: Nat) -> Real: ...
def freeT(n: Nat) -> Real: ...
def multN(n: Nat) -> Real: ...
def lowE() -> Real: ...
def lowGap() -> Real: ...
def lowGap2() -> Real: ...

def core(p: Nat) -> Nat:
    return 1 if p < 5 else 0

@table(6, 6, nT())
def wij(i: Nat, j: Nat, f: Nat) -> Real:
    return sum(wv(e, a, f) * ((dl(dp(0, a), i) * dl(dq(0, a), j) + sgn(e) * (dl(dq(0, a), i) * dl(dp(0, a), j))) / 2) for e in range(2) for a in range(21))

def nu(a: Nat) -> Real:
    return 1 / 2 if dp(0, a) == dq(0, a) else 1

assert all(wij(j, i, mate(f)) == wij(i, j, f) for i in range(6) for j in range(6) for f in range(nT()))
assert all(dp(0, a) < 6 and dq(0, a) < 6 for a in range(21)) and all(dp(0, a) < nB() and dq(0, a) < nB() for a in range(nD(0)))
assert all(sum(nu(a) * (dl(dp(0, a), p) * dl(dq(0, a), q) + dl(dq(0, a), p) * dl(dp(0, a), q)) for a in range(nD(0))) == (1 if (p < nP(0) and q < nP(0)) or p < 6 or q < 6 else real(0))
    for p in range(nB()) for q in range(nB()))
assert psd(nB(), lambda p, q: dl(p, q) - mm(0, p, q)) and psd(nP(0), lambda p, q: dl(p, q) - mm(0, p, q))

def tauM(i: Nat, j: Nat, q: Nat, a: Nat) -> Real:
    return tauD(i, j, q, a) if a < nP(0) or q < 6 else 0

@table(6, 6, nP(0), nK)
def tau(i: Nat, j: Nat, q: Nat, a: Nat) -> Real:
    return tauM(i, j, q, a) if a < nB() else 2 * wij(i, j, a - nB()) * fm(0, nB() + mate(a - nB()), q)

@table(6, 6, nP(0), nK)
def tauU(i: Nat, j: Nat, q: Nat, a: Nat) -> Real:
    return sum(metricT(a, b) * tau(i, j, q, b) for b in range(a)) + metricT(a, a) * tau(i, j, q, a) / 2

@table(6, 6, nP(0), nK)
def tauV(i: Nat, j: Nat, q: Nat, a: Nat) -> Real:
    return 2 * tauU(i, j, q, a) - tauU(j, i, q, a)

def tauK(i: Nat, j: Nat, q: Nat, k: Nat, l: Nat, r: Nat) -> Real:
    return sum(tau(i, j, q, a) * tauU(k, l, r, a) for a in range(nK))

@table(nP(0), 6, nP(0), 6)
def exA(q: Nat, j: Nat, r: Nat, l: Nat) -> Real:
    return sum(sum(tau(i, j, q, a) * tauV(i, l, r, a) for a in range(nK)) - tauK(j, i, q, i, l, r) for i in range(6))

@table(nP(0), 6, nP(0), 6)
def exB(q: Nat, j: Nat, r: Nat, l: Nat) -> Real:
    return sum(tauK(j, i, q, l, i, r) for i in range(6))

def outS(f: Nat, g: Nat) -> Real:
    return pW(0, nB() + mate(f), nB() + mate(g)) - sum(fm(0, nB() + mate(f), p) * fm(0, nB() + mate(g), p) for p in range(nP(0)))

@table(2, nT(), nT())
def had(x: Nat, f: Nat, g: Nat) -> Real:
    return metric(nB() + f, nB() + g) * (outS(f, g) if x == 0 else metric(nB() + mate(f), nB() + mate(g)))

@table(2, 6, 6, nT())
def hadW(x: Nat, i: Nat, j: Nat, f: Nat) -> Real:
    return sum(had(x, f, g) * wij(i, j, g) for g in range(nT()))

def hadK(x: Nat, i: Nat, j: Nat, k: Nat, l: Nat) -> Real:
    return sum(wij(i, j, f) * hadW(x, k, l, f) for f in range(nT()))

kappa = sum(9 / 2 * hadK(1, i, j, i, j) + 4 * hadK(1, j, i, j, i) - 3 * hadK(1, i, j, j, i) - 3 * hadK(1, j, i, i, j) for i in range(6) for j in range(6))
assert 0 < parT() and 0 < parS() and 4 * parT() ** 2 + (1 + 1 / parS()) * show(kappa) <= 4 * parT()

@table(6, 6, nB(), nP(0))
def finT(i: Nat, j: Nat, a: Nat, q: Nat) -> Real:
    return (sum(wij(i, j, f) * fm(0, nB() + f, a) * fm(0, nB() + mate(f), q) for f in range(nT())) if a < nP(0) else 0) - tauM(i, j, q, a) - (
        (sum(tauK(i, j, r, a, q, r) + tauK(a, q, r, i, j, r) for r in range(nP(0))) + hadK(0, i, j, a, q)) / (4 * parT()) if a < 6 and q < 6 else 0)

exC = (1 + parS()) / (4 * parT())

def zG(e: Nat, c: Nat, p: Nat, q: Nat, r: Nat, s: Nat) -> Real:
    return cone(e, c, nB(), 6, p, q, r, s) + cone(e + 2, c, nP(0), nP(0), p, q, r, s)

def zA(n: Nat, p: Nat, q: Nat, r: Nat, s: Nat) -> Real:
    return zG(0, n + (core(p) + 1 - core(q)), p, q, r, s) - zG(1, n + (core(p) + 1 - core(q)), p, q, r, s) + (exC * (exA(p, q, r, s) + exA(r, s, p, q)) if p < nP(0) and q < 6 and r < nP(0) and s < 6 else 0) - (
        lowGap2() / 2 if n == 1 and p == 5 and q == 2 and r == 5 and s == 2 else 0)

def zB(n: Nat, p: Nat, q: Nat, r: Nat, s: Nat) -> Real:
    return 2 * zG(1, n + (core(p) + 1 - core(q)), p, q, r, s) + (exC * (exB(p, q, r, s) + exB(r, s, p, q)) if p < nP(0) and q < 6 and r < nP(0) and s < 6 else 0)

def zQ(n: Nat, p: Nat, q: Nat, r: Nat, s: Nat) -> Real:
    return cone(4, n + (2 - core(r) - core(s)), min(nQ(), nP(0)), min(nQ(), nP(0)), r, s, p, q) + (freeQ(n, r, s, p, q) if n < 2 and r < 5 and s < 5 and ((p < nP(0) and q < nP(0)) or p < 6 or q < 6) else 0)

# Conditions with one index: 0-2 and 3-5 contract equal and opposite spins, 6-7 count holes, 8-12 are the rest.
def oX(u: Nat) -> Nat:
    return nP(0) if u % 3 == 0 else (6 if u % 3 == 1 else nB())

def oI(u: Nat) -> Nat:
    return 5 if u == 8 else (nP(0) if u % 3 == 0 else (nB() if u % 3 == 1 else 6))

def oC(u: Nat, i: Nat) -> Real:
    return (12 if i == 2 else (-1 if i == 3 else dl(i, 4))) if u < 3 else ((15 if i == 2 else (-2 if i == 3 else -dl(i, 4))) if u < 6 else (
        (20 if i == 0 else (-2 if i == 1 else (-9 if i == 2 else dl(i, 3)))) if u < 8 else (dl(i, 3) if u == 8 else (
        2 * dl(i, 0) - dl(i, 2) if u == 10 else (dl(i, 3) - 18 * dl(i, 2) if u == 12 else dl(i, 2))))))

@table(13, 11, nB(), nB())
def oZ(u: Nat, n: Nat, a: Nat, b: Nat) -> Real:
    return cone(5 + u, n + core(a), oX(u), 1, a, 0, b, 0) if u < 6 else (cone(5 + u, n + (1 - core(b)), oX(u), 1, b, 0, a, 0) if u < 8 else (
        freeE(n, a, b) if u == 8 else (-(10 - real(n) - core(a)) * freeE(n, a, b) if u == 9 else ((freeH(a, b) if n == 0 and b < 5 else 0) if u == 10 else (
        (dl(a, b) * freeT(n) if a < 5 else 0) if u == 11 else (dl(a, b) * multN(n) if a < nP(0) else 0))))))

def co0(n: Nat) -> Real:
    return sum(4 * zQ(n, p, q, p, q) - 2 * zQ(n, p, q, q, p) for p in range(nB()) for q in range(nB())) + sum(oC(u, 0) * sum(oZ(u, n, a, a) for a in range(nB())) for u in range(13))

def co1(n: Nat, p: Nat, r: Nat) -> Real:
    return sum(zA(n, p, q, r, q) for q in range(nB())) + sum(2 * zB(n, p, q, r, q) for q in range(nB())) + sum(
        zQ(n, q, p, r, q) + zQ(n, p, q, q, r) - 2 * zQ(n, q, p, q, r) - 2 * zQ(n, p, q, r, q) for q in range(nB())) + sum(
        (oC(u, 1) * sum(oZ(u, n, a, a) for a in range(nB())) if p == r and p < oI(u) else 0) + oC(u, 2) * oZ(u, n, p, r) for u in range(13))

def co2(n: Nat, p: Nat, q: Nat, r: Nat, s: Nat) -> Real:
    return zA(n, p, r, s, q) - zB(n, p, s, r, q) + zQ(n, p, q, r, s) + (0 if q != s and q != r else sum(
        (oC(u, 3) * oZ(u, n, p, r) if q == s and q < oI(u) else 0) + (oC(u, 4) * oZ(u, n, p, s) if q == r and q < oI(u) else 0) for u in range(13)))

def rest2(n: Nat, p: Nat, q: Nat, r: Nat, s: Nat) -> Real:
    return (finT(p, q, r, s) if p < 6 and q < 6 and s < nP(0) else 0) - co2(n, p, q, r, s)

def restD(e: Nat, n: Nat, a: Nat, b: Nat) -> Real:
    p = dp(0, a)
    q = dq(0, a)
    r = dp(0, b)
    s = dq(0, b)
    return pairW(e, a, b) / 2 + nu(a) * nu(b) * (rest2(n, p, q, r, s) + rest2(n, q, p, s, r) + sgn(e) * (rest2(n, q, p, r, s) + rest2(n, p, q, s, r)))

assert (0 <= lowGap2() and lowGap2() <= lowGap()) and all(0 <= multN(n) for n in range(11))
assert all(psd(nB(), lambda p, q: oneF(p, q) - co1(c + 1 - core(p), p, q)) for c in range(10))
assert all(psd(nD(0), lambda a, b: restD(e, c + 2 - (core(dp(0, a)) + core(dq(0, a))), a, b) + (dl(a, b) if e == 1 and dp(0, b) == dq(0, b) else 0)) for e in range(2) for c in range(9))
assert all(lowE() <= show(ENN + softConst + 10 * rho() + dl(n, 0) * lowGap() - (co0(n) + 90 * multN(n) - (10 - real(n)) * freeT(n))) for n in range(11))

assert lowE() <= 0 and -76.73741 <= show(lowE() - (lowGap() + lowGap2()) / 4) and show(upperValue) < -76.1255
```

## Proof

Comments that start with `-->` or `/->` are Lean's own output: what is new in the first goal and its hypotheses before the next tactic, apart from very long entries. In them, … is a subterm that hasn't changed since that goal or hypothesis was last shown.

```lean
-- Left out here: 1366 repetitive declarations (Config, unit, unitOf, …, Facts).
section
noncomputable section
namespace HO
open QM Numerics Finset Real

def nuc (A : ℕ) : Space := !₂[NX A 0, NX A 1, NX A 2]
theorem nuc_apply (A : ℕ) (k : Fin 3) : nuc A k = NX A k := by fin_cases k <;> rfl
theorem nuclei_eq : nuclei = nucleiOf 5 NZ NX := by
  simp [nuclei, nucleiOf, List.range_succ, NZ, NX]
theorem enn_eq : nuclearRepulsion nuclei = ENN := by rw [nuclei_eq, nuclearRepulsion_nucleiOf]; rfl
theorem nsq (x : Space) : ‖x‖ ^ 2 = x 0 ^ 2 + x 1 ^ 2 + x 2 ^ 2 := by
  simp [EuclideanSpace.norm_sq_eq, Fin.sum_univ_three]
theorem nsq' (x y : Space) : ‖x - y‖ ^ 2 = (x 0 - y 0) ^ 2 + (x 1 - y 1) ^ 2 + (x 2 - y 2) ^ 2 := nsq _
def Vn (x : Space) : ℝ := -∑ A ∈ range 5, NZ A * (1 / ‖x - nuc A‖)
theorem Vn_eq (x : Space) : -(nuclei.map fun n => n.1 / ‖x - n.2‖).sum = Vn x := by
  rw [nuclei_eq, sum_nucleiOf]; /-> ⊢ -∑ a ∈ range 5, (NZ a, !₂[NX a 0, NX a 1, NX a 2]).1 / ‖x - (NZ a, !₂[NX a 0, NX a 1, NX a 2]).2‖ = Vn x -/ simp [Vn, nuc, div_eq_mul_inv]
@[fun_prop] theorem weight_Vn : Weight Vn := by unfold Vn; fun_prop
def VK (r : ℝ) : ℝ := kv 0 * exp (-kb 0 * r ^ 2) + kv 1 * exp (-kb 1 * r ^ 2)
theorem kpos (h : Base.Facts) {j : ℕ} (hj : j < 2) : 0 < kk j ∧ 0 < kg j ∧ 0 < kb j ∧ 0 < kv j := by
  obtain ⟨a, b⟩ := h.1 j (by simpa using hj)
  --> a : 0 < kk j;  b : 0 < kg j
  refine ⟨a, b, ?_, ?_⟩
  --> ⊢ 0 < kb j
  · unfold kb; /-> ⊢ 0 < 1 / (kg j + 1.6) -/ positivity
  --> ⊢ 0 < kv j
  · unfold kv; /-> ⊢ 0 < 10 * kk j * √(kg j) ^ 3 / √(kg j + 1.6) ^ 3 -/ positivity
theorem trial_VK (h : Base.Facts) (C : Space) : Trial fun x : Space => VK ‖x - C‖ := by
  have := (kpos h (j := 0) (by omega)).2.2.1
  --> this : 0 < kb 0
  have := (kpos h (j := 1) (by omega)).2.2.1
  --> this : 0 < kb 1
  unfold VK; /-> ⊢ Trial fun x => kv 0 * rexp (-kb 0 * ‖x - C‖ ^ 2) + kv 1 * rexp (-kb 1 * ‖x - C‖ ^ 2) -/ fun_prop (disch := assumption)
def Ve (x : Space) : ℝ := Vn x + VK ‖x - nuc 0‖ - rho
theorem weight_Ve (h : Base.Facts) : Weight Ve := by
  have := (kpos h (j := 0) (by omega)).2.2.1
  --> this : 0 < kb 0
  have := (kpos h (j := 1) (by omega)).2.2.1
  --> this : 0 < kb 1
  unfold Ve VK; /-> ⊢ Weight fun x => Vn x + (kv 0 * rexp (-kb 0 * ‖x - nuc 0‖ ^ 2) + kv 1 * rexp (-kb 1 * ‖x - nuc 0‖ ^ 2)) - rho -/ fun_prop (disch := positivity)
theorem dl_eq (i j : ℕ) : dl i j = if i = j then 1 else 0 := by simp [dl]
theorem dl_comm (i j : ℕ) : dl i j = dl j i := by simp [dl_eq, eq_comm]

theorem scg {M : Type*} [AddCommMonoid M] {n : ℕ} {f g : ℕ → M} (h : ∀ i < n, f i = g i) :
    ∑ i ∈ range n, f i = ∑ i ∈ range n, g i := sum_congr rfl fun i hi => h i (mem_range.1 hi)
theorem sle {n : ℕ} {f g : ℕ → ℝ} (h : ∀ i < n, f i ≤ g i) :
    ∑ i ∈ range n, f i ≤ ∑ i ∈ range n, g i := sum_le_sum fun i hi => h i (mem_range.1 hi)
macro "sring" : tactic => `(tactic| ((repeat (refine Finset.sum_congr rfl fun _ _ => ?_)); ring))

/-- The form of `T + 1/2`, and the operator. -/
def Df (f g : Space → ℝ) : ℝ := form₁ (fun _ => 1 / 2) f g
def Dop (f : Space → ℝ) (x : Space) : ℝ := (f x - lap f x) / 2
theorem Df_comm (f g) : Df f g = Df g f := form₁_comm
theorem Df_nonneg (f) : 0 ≤ Df f f := integral_nonneg fun x => by
  --> ⊢ 0 x ≤ ∑ k, pd (unit k) f x * pd (unit k) f x / 2 + (fun x => 1 / 2) x * (f x * f x)
  simp only [← sq, Pi.zero_apply]; /-> ⊢ 0 ≤ ∑ x_1, pd (unit x_1) f x ^ 2 / 2 + 1 / 2 * f x ^ 2 -/ positivity
theorem Df_gto {a : ℝ} (ha : 0 < a) (A l) {v : Space → ℝ} (hv : Trial v) :
    Df (gto a A l) v = ∫ x, Dop (gto a A l) x * v x := by
  have h2 (k : Fin 3) : Rapid (pd (unit k) (pd (unit k) (gto a A l))) := by
    have := trial_pd_gto (A := A) (l := l) ha k
    --> this : Trial (pd (unit k) (gto a A l))
    generalize pd (unit k) (gto a A l) = g at *
    --> g : Space → ℝ;  this : Trial g  ⊢ Rapid (pd (unit k) g)
    fun_prop
  have h0 := trial_gto (A := A) (l := l) ha
  --> h0 : Trial (gto a A l)
  have h1 (k : Fin 3) := by_parts (trial_pd_gto (A := A) (l := l) ha k).tempered hv (unit k)
  --> h1 : ∀ (k : Fin 3), ∫ (x : Space), pd (unit k) (gto a A l) x * pd (unit k) v x = -∫ (x : Space), pd (unit k) (pd (unit k) (gto a A l)) x * v x
  rw [Df, form₁_eq (by fun_prop) h0 hv]
  --> ⊢ ∑ k, (∫ (x : Space), pd (unit k) (gto a A l) x * pd (unit k) v x) / 2 + ∫ (x : Space), 1 / 2 * (gto a A l x * v x) = …
  simp only [h1, Dop, lap, div_mul_eq_mul_div, sub_mul, sum_mul, integral_div, one_mul]
  --> ⊢ ∑ x, (-∫ (x_1 : Space), pd (unit x) (pd (unit x) (gto a A l)) x_1 * v x_1) / 2 + (∫ (a_1 : Space), gto a A l a_1 * v a_1) / 2 = (∫ (a_1 : Space), gto a A l a_1 * v a_1 - ∑ i, pd (unit i) (pd (unit i) (gto a A l)) a_1 * v a_1) / 2
  rw [integral_sub (by fun_prop) (by fun_prop), integral_finsetSum _ (fun k _ => by fun_prop)]
  --> ⊢ … = ((∫ (a_1 : Space), gto a A l a_1 * v a_1) - ∑ i, ∫ (a_1 : Space), …) / 2
  simp only [Fin.sum_univ_three]; ring
@[fun_prop] theorem trial_Dop {a : ℝ} (ha : 0 < a) (A l) : Trial (Dop (gto a A l)) := by
  unfold Dop; /-> ⊢ Trial fun x => (gto a A l x - lap (gto a A l) x) / 2 -/ fun_prop (disch := assumption)
theorem gto_zero (a : ℝ) (A x : Space) : gto a A 0 x = exp (-a * ‖x - A‖ ^ 2) := by simp [gto]

def comb (n : ℕ) (f : ℕ → Space → ℝ) (c : ℕ → ℝ) (x : Space) : ℝ := ∑ i ∈ range n, c i * f i x
theorem trial_comb {n f} (h : ∀ i < n, Trial (f i)) (c) : Trial (comb n f c) :=
  Trial.sum _ fun i hi => (h i (mem_range.1 hi)).const_mul _
def bil (n m : ℕ) (A : ℕ → ℕ → ℝ) (x y : ℕ → ℝ) : ℝ := ∑ i ∈ range n, ∑ j ∈ range m, x i * A i j * y j
theorem bil_self (n A x) : bil n n A x x = quad n A x := rfl
theorem int_comb {n f} (h : ∀ i < n, Trial (f i)) (c) {V : Space → ℝ} (hV : Weight V) :
    ∫ x, comb n f c x * V x = ∑ i ∈ range n, c i * ∫ x, f i x * V x := by
  simp only [comb, sum_mul, mul_assoc, ← integral_const_mul]
  --> ⊢ ∫ (x : Space), ∑ x_1 ∈ range n, c x_1 * (f x_1 x * V x) = ∑ x ∈ range n, ∫ (a : Space), c x * (f x a * V a)
  exact integral_finsetSum _ fun i hi => by have := h i (mem_range.1 hi); /-> i : ℕ;  hi : i ∈ range n;  this : Trial (f i)  ⊢ Integrable (fun x => c i * (f i x * V x)) volume -/ fun_prop
theorem int_comb2 {n m f g} {A : ℕ → ℕ → ℝ} {V : Space → ℝ} (hf : ∀ i < n, Trial (f i)) (hg : ∀ i < m, Trial (g i))
    (hV : Weight V) (h : ∀ i < n, ∀ j < m, A i j = ∫ x, V x * (f i x * g j x)) (c d) :
    ∫ x, V x * (comb n f c x * comb m g d x) = bil n m A c d := by
  have := integral_sum_mul_sum (μ := volume) (u := fun i x => V x * f i x) (w := g) (range n) (range m) c d
    (fun i hi j hj => by have := hf i (mem_range.1 hi); have := hg j (mem_range.1 hj); /-> i : ℕ;  hi : i ∈ range n;  j : ℕ;  hj : j ∈ range m;  this✝ : Trial (f i);  this : Trial (g j)  ⊢ Integrable (fun x => V x * f i x * g j x) volume -/ fun_prop)
  --> this : ∫ (x : Space), (∑ i ∈ range n, c i * (V x * f i x)) * ∑ j ∈ range m, d j * g j x = ∑ i ∈ range n, ∑ j ∈ range m, (c i * ∫ (x : Space), V x * f i x * g j x) * d j
  convert this using 1
  --> ⊢ … = ∫ (x : Space), (∑ i ∈ range n, c i * (V x * f i x)) * ∑ j ∈ range m, d j * g j x
  · congr 1; ext x; rw [← mul_assoc]; congr 1; simp only [comb, mul_sum]; /-> x : Space  ⊢ ∑ i ∈ range n, V x * (c i * f i x) = ∑ i ∈ range n, c i * (V x * f i x) -/ sring
  --> ⊢ bil n m A c d = ∑ i ∈ range n, ∑ j ∈ range m, (c i * ∫ (x : Space), V x * f i x * g j x) * d j
  · exact scg fun i hi => scg fun j hj => by rw [h i hi j hj]; /-> i : ℕ;  hi : i < n;  j : ℕ;  hj : j < m  ⊢ (c i * ∫ (x : Space), V x * (f i x * g j x)) * d j = (c i * ∫ (x : Space), V x * f i x * g j x) * d j -/ simp only [mul_assoc]
theorem int_comb1 {n m f g} {A : ℕ → ℕ → ℝ} (hf : ∀ i < n, Trial (f i)) (hg : ∀ i < m, Trial (g i))
    (h : ∀ i < n, ∀ j < m, A i j = ∫ x, f i x * g j x) (c d) :
    ∫ x, comb n f c x * comb m g d x = bil n m A c d := by
  simpa using int_comb2 (V := fun _ => 1) (A := A) hf hg (by fun_prop) (by simpa using h) c d
theorem ae_ne (C : Space) : ∀ᵐ x : Space, 0 < ‖x - C‖ := by
  filter_upwards [(Set.countable_singleton C).ae_notMem volume] with x hx
  simpa [sub_eq_zero] using hx
end HO
end
end

-- Module Cart
def Cart.Facts : Prop :=
  (∀ «i» : ℕ, «i» < (Numerics.«nG») → ((0 : ℝ) < (Numerics.«sa» (Numerics.«gs» «i»)))) ∧
  True
section
noncomputable section
namespace HO
open QM Numerics Finset Real HermiteGaussian

theorem gd_zero (p x : ℝ) : qm_gauss_derivative 0 p x = 1 := by rw [qm_gauss_derivative]; simp
theorem gd_succ (t : ℕ) (p x : ℝ) : qm_gauss_derivative (t + 1) p x =
    -2 * p * (x * qm_gauss_derivative t p x + t * qm_gauss_derivative (t - 1) p x) := by
  have := D_succ t p x
  simp only [D] at this
  apply mul_right_cancel₀ (exp_ne_zero (-p * x ^ 2)); linear_combination this
@[fun_prop] theorem gd_cont (t : ℕ) (x : ℝ) : Continuous fun p => qm_gauss_derivative t p x := by
  induction t using two_steps with
  --> ⊢ Continuous fun p => qm_gauss_derivative 0 p x
  | zero => simp only [gd_zero]; /-> ⊢ Continuous fun p => 1 -/ fun_prop
  --> a : Continuous fun p => qm_gauss_derivative t p x
  --> b : Continuous fun p => qm_gauss_derivative (t - 1) p x
  --> ⊢ Continuous fun p => qm_gauss_derivative (t + 1) p x
  | succ t a b => simp only [gd_succ]; /-> ⊢ Continuous fun p => -2 * p * (x * qm_gauss_derivative t p x + ↑t * qm_gauss_derivative (t - 1) p x) -/ fun_prop
theorem gc_pow (n i : ℕ) (x : ℝ) : qm_gauss_coefficient n i x = cH n i * x ^ (2 * i - n) := …  -- left out, as it's proved elsewhere

def Lfun (h u v : ℝ) (n : ℕ) (φ : ℕ → ℝ) : ℝ := ∑ t ∈ range (n + 1), qm_expansion 0 n t h u v * φ t
theorem Lfun_zero (h u v φ) : Lfun h u v 0 φ = φ 0 := by
  simp only [Lfun, zero_add, sum_range_one]; rw [qm_expansion]; /-> ⊢ (if 0 + 0 < 0 then 0 else if 0 > 0 then (if 0 = 0 then 0 else h * qm_expansion (0 - 1) 0 (0 - 1) h u v) + u * qm_expansion (0 - 1) 0 0 h u v + ↑(0 + 1) * qm_expansion (0 - 1) 0 (0 + 1) h u v else if 0 > 0 then (if 0 = 0 then 0 else h * qm_expansion 0 (0 - 1) (0 - 1) h u v) + v * qm_expansion 0 (0 - 1) 0 h u v + ↑(0 + 1) * qm_expansion 0 (0 - 1) (0 + 1) h u v else 1) * φ 0 = φ 0 -/ simp
theorem Lfun_succ (h u v n φ) : Lfun h u v (n + 1) φ =
    h * Lfun h u v n (fun t => φ (t + 1)) + v * Lfun h u v n φ + Lfun h u v n fun t => t * φ (t - 1) := by
  simp only [Lfun, Gaussian.expansion_right, Gaussian.raise, add_mul _ _ (φ _), sum_add_distrib, mul_sum]
  --> ⊢ ∑ x ∈ range (n + 1 + 1), (if x = 0 then 0 else h * qm_expansion 0 n (x - 1) h u v) * φ x + ∑ x ∈ range (n + 1 + 1), v * qm_expansion 0 n x h u v * φ x + ∑ x ∈ range (n + 1 + 1), (↑x + 1) * qm_expansion 0 n (x + 1) h u v * φ x = ∑ i ∈ range (n + 1), h * (qm_expansion 0 n i h u v * φ (i + 1)) + ∑ i ∈ range (n + 1), v * (qm_expansion 0 n i h u v * φ i) + ∑ x ∈ range (n + 1), qm_expansion 0 n x h u v * (↑x * φ (x - 1))
  congr 1; congr 1
  --> ⊢ ∑ x ∈ range (n + 1 + 1), (if x = 0 then 0 else h * qm_expansion 0 n (x - 1) h u v) * φ x = ∑ i ∈ range (n + 1), h * (qm_expansion 0 n i h u v * φ (i + 1))
  · rw [sum_range_succ']; /-> ⊢ ∑ k ∈ range (n + 1), (if k + 1 = 0 then 0 else h * qm_expansion 0 n (k + 1 - 1) h u v) * φ (k + 1) + (if 0 = 0 then 0 else h * qm_expansion 0 n (0 - 1) h u v) * φ 0 = … -/ simp [mul_assoc]
  --> ⊢ ∑ x ∈ range (n + 1 + 1), v * qm_expansion 0 n x h u v * φ x = ∑ i ∈ range (n + 1), v * (qm_expansion 0 n i h u v * φ i)
  · rw [sum_range_succ, Gaussian.expansion_eq_zero (t := n + 1) (by omega)]; /-> ⊢ ∑ x ∈ range (n + 1), v * qm_expansion 0 n x h u v * φ x + v * 0 * φ (n + 1) = … -/ simp [mul_assoc]
  --> ⊢ ∑ x ∈ range (n + 1 + 1), (↑x + 1) * qm_expansion 0 n (x + 1) h u v * φ x = ∑ x ∈ range (n + 1), qm_expansion 0 n x h u v * (↑x * φ (x - 1))
  · rw [sum_range_succ, sum_range_succ, sum_range_succ', Gaussian.expansion_eq_zero (t := n + 1) (by omega),
      Gaussian.expansion_eq_zero (t := n + 1 + 1) (by omega)]
    --> ⊢ ∑ x ∈ range n, … + (↑n + 1) * 0 * φ n + (↑(n + 1) + 1) * 0 * φ (n + 1) = ∑ k ∈ range n, qm_expansion 0 n (k + 1) h u v * (↑(k + 1) * φ (k + 1 - 1)) + qm_expansion 0 n 0 h u v * (↑0 * φ (0 - 1))
    simp; /-> ⊢ … = ∑ x ∈ range n, qm_expansion 0 n (x + 1) h u v * ((↑x + 1) * φ x) -/ sring
theorem Lfun_lin (h u v n) (a b : ℝ) (φ ψ χ : ℕ → ℝ) (e : ∀ t, χ t = a * φ t + b * ψ t) :
    Lfun h u v n χ = a * Lfun h u v n φ + b * Lfun h u v n ψ := by
  simp only [Lfun, e, mul_sum, ← sum_add_distrib]; /-> ⊢ ∑ x ∈ range (n + 1), qm_expansion 0 n x h u v * (a * φ x + b * ψ x) = ∑ x ∈ range (n + 1), (a * (qm_expansion 0 n x h u v * φ x) + b * (qm_expansion 0 n x h u v * ψ x)) -/ sring
theorem Lfun_num (h u v n) (φ : ℕ → ℝ) : Lfun h u v n (fun t => t * φ (t - 1)) = n * h * Lfun h u v (n - 1) φ := by
  induction n generalizing φ with
  --> ⊢ (Lfun h u v 0 fun t => ↑t * φ (t - 1)) = ↑0 * h * Lfun h u v (0 - 1) φ
  | zero => simp [Lfun_zero]
  | succ n ih =>
    --> ih : ∀ (φ : ℕ → ℝ), (Lfun h u v n fun t => ↑t * φ (t - 1)) = ↑n * h * Lfun h u v (n - 1) φ
    --> ⊢ (Lfun h u v (n + 1) fun t => ↑t * φ (t - 1)) = ↑(n + 1) * h * Lfun h u v (n + 1 - 1) φ
    rw [Lfun_succ, Lfun_lin h u v n 1 1 φ (fun t => t * φ (t - 1 + 1)) _ (fun t => by
      --> t : ℕ  ⊢ ↑(t + 1) * φ (t + 1 - 1) = 1 * φ t + 1 * (↑t * φ (t - 1 + 1))
      rcases t with _ | t <;> simp; ring), ih fun t => φ (t + 1), ih φ, ih fun t => t * φ (t - 1)]
    --> ⊢ (h * (1 * Lfun h u v n φ + 1 * (↑n * h * Lfun h u v (n - 1) fun t => φ (t + 1))) + v * (↑n * h * Lfun h u v (n - 1) φ) + ↑n * h * Lfun h u v (n - 1) fun t => ↑t * φ (t - 1)) = …
    rcases n with _ | n
    --> ih : ∀ (φ : ℕ → ℝ), (Lfun h u v 0 fun t => ↑t * φ (t - 1)) = ↑0 * h * Lfun h u v (0 - 1) φ
    --> ⊢ (h * (1 * Lfun h u v 0 φ + 1 * (↑0 * h * Lfun h u v (0 - 1) fun t => φ (t + 1))) + v * (↑0 * h * Lfun h u v (0 - 1) φ) + ↑0 * h * Lfun h u v (0 - 1) fun t => ↑t * φ (t - 1)) = ↑(0 + 1) * h * Lfun h u v (0 + 1 - 1) φ
    · simp
    --> ih : ∀ (φ : ℕ → ℝ), (Lfun h u v (n + 1) fun t => ↑t * φ (t - 1)) = ↑(n + 1) * h * Lfun h u v (n + 1 - 1) φ
    --> ⊢ (h * (1 * Lfun h u v (n + 1) φ + 1 * (↑(n + 1) * h * Lfun h u v (n + 1 - 1) fun t => φ (t + 1))) + v * (↑(n + 1) * h * Lfun h u v (n + 1 - 1) φ) + ↑(n + 1) * h * Lfun h u v (n + 1 - 1) fun t => ↑t * φ (t - 1)) = ↑(n + 1 + 1) * h * Lfun h u v (n + 1 + 1 - 1) φ
    · simp only [Nat.add_sub_cancel, Lfun_succ]; push_cast; /-> ⊢ (h * (1 * ((h * Lfun h u v n fun t => φ (t + 1)) + v * Lfun h u v n φ + Lfun h u v n fun t => ↑t * φ (t - 1)) + 1 * ((↑n + 1) * h * Lfun h u v n fun t => φ (t + 1))) + v * ((↑n + 1) * h * Lfun h u v n φ) + (↑n + 1) * h * Lfun h u v n fun t => ↑t * φ (t - 1)) = (↑n + 1 + 1) * h * ((h * Lfun h u v n fun t => φ (t + 1)) + v * Lfun h u v n φ + Lfun h u v n fun t => ↑t * φ (t - 1)) -/ ring
def Mom (p X : ℝ) (n : ℕ) (z : ℝ) : ℝ := qm_gauss_derivative n (-z / (4 * p)) (2 * p * X)
@[fun_prop] theorem Mom_cont (p X n) : Continuous (Mom p X n) := (gd_cont n _).comp (by fun_prop)
theorem Lfun_gd {p : ℝ} (hp : p ≠ 0) (u X q : ℝ) (n : ℕ) :
    Lfun (1 / (2 * p)) u X n (qm_gauss_derivative · q X) = Mom p X n (1 - q / p) := by
  induction n using two_steps with
  --> ⊢ (Lfun (1 / (2 * p)) u X 0 fun x => qm_gauss_derivative x q X) = Mom p X 0 (1 - q / p)
  | zero => simp [Lfun_zero, Mom, gd_zero]
  | succ n a b =>
    --> a : (Lfun (1 / (2 * p)) u X n fun x => qm_gauss_derivative x q X) = Mom p X n (1 - q / p)
    --> b : (Lfun (1 / (2 * p)) u X (n - 1) fun x => qm_gauss_derivative x q X) = Mom p X (n - 1) (1 - q / p)
    --> ⊢ (Lfun (1 / (2 * p)) u X (n + 1) fun x => qm_gauss_derivative x q X) = Mom p X (n + 1) (1 - q / p)
    rw [Lfun_succ, Lfun_lin _ _ _ n (-2 * q * X) (-2 * q) (qm_gauss_derivative · q X)
      (fun t => t * qm_gauss_derivative (t - 1) q X) _ (fun t => by rw [gd_succ]; /-> t : ℕ  ⊢ -2 * q * (X * qm_gauss_derivative t q X + ↑t * qm_gauss_derivative (t - 1) q X) = -2 * q * X * qm_gauss_derivative t q X + -2 * q * (↑t * qm_gauss_derivative (t - 1) q X) -/ ring),
      Lfun_num _ _ _ n (qm_gauss_derivative · q X), a, b]
    --> ⊢ 1 / (2 * p) * (-2 * q * X * Mom p X n (1 - q / p) + -2 * q * (↑n * (1 / (2 * p)) * Mom p X (n - 1) (1 - q / p))) + X * Mom p X n (1 - q / p) + ↑n * (1 / (2 * p)) * Mom p X (n - 1) (1 - q / p) = Mom p X (n + 1) (1 - q / p)
    simp only [Mom, gd_succ]; field_simp; ring

def Wk (w : ℕ) (C x : Space) : ℝ := if w = 0 then 1 else 1 / ‖x - C‖
@[fun_prop] theorem weight_Wk (w C) : Weight (Wk w C) := by
  unfold Wk; /-> ⊢ Weight fun x => if w = 0 then 1 else 1 / ‖x - C‖ -/ by_cases h : w = 0 <;> simp only [h, if_true, if_false] <;> fun_prop
def ze (w : ℕ) (t : ℝ) : ℝ := (if w = 0 then 0 else 1) * t ^ 2
def om (w : ℕ) (p D t : ℝ) : ℝ := (if w = 0 then √(π / p) ^ 3 else 2 * π / p) * exp (-(p * ze w t) * D)
@[fun_prop] theorem ze_cont (w) : Continuous (ze w) := by unfold ze; /-> ⊢ Continuous fun t => (if w = 0 then 0 else 1) * t ^ 2 -/ fun_prop
@[fun_prop] theorem om_cont (w p D) : Continuous (om w p D) := by unfold om; /-> ⊢ Continuous fun t => (if w = 0 then √(π / p) ^ 3 else 2 * π / p) * rexp (-(p * ze w t) * D) -/ fun_prop

theorem isum {ι : Type*} (s : Finset ι) (c : ι → ℝ) (f : ι → ℝ → ℝ) (h : ∀ i, Continuous (f i)) :
    ∑ i ∈ s, c i * ∫ t in (0 : ℝ)..1, f i t = ∫ t in (0 : ℝ)..1, ∑ i ∈ s, c i * f i t := by
  rw [intervalIntegral.integral_finsetSum fun i _ => ((h i).intervalIntegrable _ _).const_mul _]
  --> ⊢ ∑ i ∈ s, c i * ∫ (t : ℝ) in 0..1, f i t = ∑ i ∈ s, ∫ (x : ℝ) in 0..1, c i * f i x
  simp only [intervalIntegral.integral_const_mul]
theorem isum3 (n0 n1 n2 : ℕ) (a b c : ℕ → ℝ) (f g h : ℕ → ℝ → ℝ) (o : ℝ → ℝ) (hf : ∀ i, Continuous (f i))
    (hg : ∀ i, Continuous (g i)) (hh : ∀ i, Continuous (h i)) (ho : Continuous o) :
    ∑ i ∈ range n0, a i * ∑ j ∈ range n1, b j * ∑ k ∈ range n2, c k * ∫ t in (0 : ℝ)..1, o t * (f i t * g j t * h k t) =
    ∫ t in (0 : ℝ)..1, o t * ((∑ i ∈ range n0, a i * f i t) * (∑ i ∈ range n1, b i * g i t) * ∑ i ∈ range n2, c i * h i t) := by
  simp (disch := fun_prop) only [isum]
  --> ⊢ ∫ (t : ℝ) in 0..1, ∑ i ∈ range n0, a i * ∑ i_1 ∈ range n1, b i_1 * ∑ i_2 ∈ range n2, c i_2 * (o t * (f i t * g i_1 t * h i_2 t)) = …
  congr 1; ext t
  --> t : ℝ
  --> ⊢ ∑ i ∈ range n0, a i * ∑ i_1 ∈ range n1, b i_1 * ∑ i_2 ∈ range n2, c i_2 * (o t * (f i t * g i_1 t * h i_2 t)) = o t * (((∑ i ∈ range n0, a i * f i t) * ∑ i ∈ range n1, b i * g i t) * ∑ i ∈ range n2, c i * h i t)
  simp only [mul_assoc, sum_mul]; simp only [mul_sum]; /-> ⊢ ∑ x ∈ range n0, ∑ x_1 ∈ range n1, ∑ i ∈ range n2, a x * (b x_1 * (c i * (o t * (f x t * (g x_1 t * h i t))))) = ∑ x ∈ range n0, ∑ x_1 ∈ range n1, ∑ i ∈ range n2, o t * (a x * (f x t * (b x_1 * (g x_1 t * (c i * h i t))))) -/ sring

theorem herm_int (w : ℕ) {p : ℝ} (hp : 0 < p) (l) (P C : Space) : ∫ x, Wk w C x * hermiteGauss p l (P - x) =
    ∫ t in (0 : ℝ)..1, om w p (‖P - C‖ ^ 2) t * ∏ k, qm_gauss_derivative (l k) (p * ze w t) (P k - C k) := by
  by_cases h : w = 0
  --> h : w = 0
  · have := hermiteGauss_gaussian (l := l) (P := P) (C := C) hp le_rfl
    --> this : ∫ (x : Space), rexp (-0 * ‖x - C‖ ^ 2) * hermiteGauss p l (P - x) = √(π / (p + 0)) ^ 3 * hermiteGauss (p * 0 / (p + 0)) l (P - C)
    simpa [Wk, om, ze, h, hermiteGauss] using this
  --> h : ¬w = 0
  · simp only [Wk, h, if_false, hermiteGauss_coulomb hp, hermiteCoulomb, ← intervalIntegral.integral_const_mul]
    --> ⊢ ∫ (x : ℝ) in 0..1, 2 * π / p * ((-2 * (p * x ^ 2)) ^ 0 * hermiteGauss (p * x ^ 2) l (P - C)) = ∫ (t : ℝ) in 0..1, om w p (‖P - C‖ ^ 2) t * ∏ x, qm_gauss_derivative (l x) (p * ze w t) (P.ofLp x - C.ofLp x)
    congr 1; ext t; simp [om, ze, h, hermiteGauss]; /-> t : ℝ  ⊢ 2 * π / p * ((∏ k, qm_gauss_derivative (l k) (p * t ^ 2) (P.ofLp k - C.ofLp k)) * rexp (-(p * t ^ 2 * ‖P - C‖ ^ 2))) = 2 * π / p * rexp (-(p * t ^ 2 * ‖P - C‖ ^ 2)) * ∏ x, qm_gauss_derivative (l x) (p * t ^ 2) (P.ofLp x - C.ofLp x) -/ ring

theorem mono_int (w : ℕ) {p : ℝ} (hp : 0 < p) (n) (P C : Space) : ∫ x, Wk w C x * (gto p P 0 x * gto 0 C n x) =
    ∫ t in (0 : ℝ)..1, om w p (‖P - C‖ ^ 2) t * ∏ k, Mom p (P k - C k) (n k) (1 - ze w t) := by
  have hP : productCentre p P 0 C = P := by ext k; /-> k : Fin 3  ⊢ (productCentre p P 0 C).ofLp k = P.ofLp k -/ simp [productCentre, hp.ne']
  have hE (A B : ℝ) (n t) : qm_product p A 0 0 B n t = qm_expansion 0 n t (1 / (2 * p)) 0 (A - B) := by
    simp [qm_product, hp.ne']
  rw [gto_potential (by linarith) (weight_Wk w C)]
  --> ⊢ (hermiteSum p P 0 0 C n fun t => ∫ (x : Space), Wk w C x * hermiteGauss (p + 0) t (productCentre p P 0 C - x)) = …
  simp only [hP, add_zero, herm_int w hp, hermiteSum, Fin.prod_univ_three, Pi.zero_apply, zero_add, hE]
  have c (X i) : Continuous fun t => qm_gauss_derivative i (p * ze w t) X := (gd_cont i X).comp (by fun_prop)
  refine (isum3 _ _ _ _ _ _ _ _ _ _ (c _) (c _) (c _) (om_cont _ _ _)).trans ?_
  congr 1; ext t
  --> t : ℝ  ⊢ (long)
  have := fun X n => Lfun_gd hp.ne' 0 X (p * ze w t) n
  --> this : ∀ (X : ℝ) (n : ℕ), (Lfun (1 / (2 * p)) 0 X n fun x => qm_gauss_derivative x (p * ze w t) X) = Mom p X n (1 - p * ze w t / p)
  --> ⊢ (long)
  simp only [Lfun, mul_div_cancel_left₀ _ hp.ne'] at this
  --> this : ∀ (X : ℝ) (n : ℕ), ∑ x ∈ range (n + 1), qm_expansion 0 n x (1 / (2 * p)) 0 X * … = Mom p X n (1 - ze w t)
  --> ⊢ (long)
  simp only [this]

theorem poly_int {ι : Type} [DecidableEq ι] (w : ℕ) {p : ℝ} (hp : 0 < p) (S : Fin 3 → Finset ι) (c : Fin 3 → ι → ℝ) (e : Fin 3 → ι → ℕ)
    (P C : Space) : ∫ x, Wk w C x * (gto p P 0 x * ∏ k, ∑ a ∈ S k, c k a * (x k - C k) ^ e k a) =
    ∫ t in (0 : ℝ)..1, om w p (‖P - C‖ ^ 2) t * ∏ k, ∑ a ∈ S k, c k a * Mom p (P k - C k) (e k a) (1 - ze w t) := by
  simp only [prod_univ_sum, prod_mul_distrib, mul_sum]
  --> ⊢ ∫ (x : Space), ∑ i ∈ Fintype.piFinset S, Wk w C x * (gto p P 0 x * ((∏ x, c x (i x)) * ∏ x_1, (x.ofLp x_1 - C.ofLp x_1) ^ e x_1 (i x_1))) = ∫ (t : ℝ) in 0..1, ∑ i ∈ Fintype.piFinset S, om w p (‖P - C‖ ^ 2) t * ((∏ x, c x (i x)) * ∏ x, Mom p (P.ofLp x - C.ofLp x) (e x (i x)) (1 - ze w t))
  trans ∑ a ∈ Fintype.piFinset S, (∏ k, c k (a k)) * ∫ x, Wk w C x * (gto p P 0 x * gto 0 C (fun k => e k (a k)) x)
  --> ⊢ … = ∑ a ∈ Fintype.piFinset S, (∏ k, c k (a k)) * ∫ (x : Space), Wk w C x * (gto p P 0 x * gto 0 C (fun k => e k (a k)) x)
  · simp only [← integral_const_mul]
    --> ⊢ … = ∑ x ∈ Fintype.piFinset S, ∫ (a : Space), (∏ k, c k (x k)) * (Wk w C a * (gto p P 0 a * gto 0 C (fun k => e k (x k)) a))
    rw [← integral_finsetSum _ fun a _ => by
      --> a : Fin 3 → ι;  x✝ : a ∈ Fintype.piFinset S
      --> ⊢ Integrable (fun a_1 => (∏ k, c k (a k)) * (Wk w C a_1 * (gto p P 0 a_1 * gto 0 C (fun k => e k (a k)) a_1))) volume
      have := tempered_gto (A := C) (l := fun k => e k (a k)) le_rfl
      --> this : Tempered (gto 0 C fun k => e k (a k))
      have := trial_gto (A := P) (l := 0) hp
      --> this : Trial (gto p P 0)
      fun_prop]
    --> ⊢ … = ∫ (a : Space), ∑ i ∈ Fintype.piFinset S, (∏ k, c k (i k)) * (Wk w C a * (gto p P 0 a * gto 0 C (fun k => e k (i k)) a))
    congr 1; ext x; refine sum_congr rfl fun a _ => ?_
    --> x : Space;  a : Fin 3 → ι;  x✝ : a ∈ Fintype.piFinset S
    --> ⊢ Wk w C x * (gto p P 0 x * ((∏ x, c x (a x)) * ∏ x_1, (x.ofLp x_1 - C.ofLp x_1) ^ e x_1 (a x_1))) = (∏ k, c k (a k)) * (Wk w C x * (gto p P 0 x * gto 0 C (fun k => e k (a k)) x))
    simp [gto]; /-> ⊢ Wk w C x * (rexp (-(p * ‖x - P‖ ^ 2)) * …) = (∏ x, c x (a x)) * (Wk w C x * (rexp (-(p * ‖x - P‖ ^ 2)) * ∏ x_1, (x.ofLp x_1 - C.ofLp x_1) ^ e x_1 (a x_1))) -/ ring
  --> ⊢ ∑ a ∈ Fintype.piFinset S, (∏ k, c k (a k)) * ∫ (x : Space), Wk w C x * (gto p P 0 x * gto 0 C (fun k => e k (a k)) x) = …
  · simp only [mono_int w hp]
    --> ⊢ ∑ x ∈ Fintype.piFinset S, (∏ k, c k (x k)) * ∫ (t : ℝ) in 0..1, om w p (‖P - C‖ ^ 2) t * ∏ x_1, Mom p (P.ofLp x_1 - C.ofLp x_1) (e x_1 (x x_1)) (1 - ze w t) = …
    rw [isum _ _ _ fun a => by fun_prop]
    --> ⊢ ∫ (t : ℝ) in 0..1, ∑ i ∈ Fintype.piFinset S, (∏ k, c k (i k)) * (om w p (‖P - C‖ ^ 2) t * …) = ∫ (t : ℝ) in 0..1, ∑ i ∈ Fintype.piFinset S, om w p (‖P - C‖ ^ 2) t * ((∏ x, c x (i x)) * ∏ x, Mom p (P.ofLp x - C.ofLp x) (e x (i x)) (1 - ze w t))
    congr 1; ext t; /-> t : ℝ  ⊢ ∑ i ∈ Fintype.piFinset S, (∏ k, c k (i k)) * (om w p (‖P - C‖ ^ 2) t * ∏ x, Mom p (P.ofLp x - C.ofLp x) (e x (i x)) (1 - ze w t)) = ∑ i ∈ Fintype.piFinset S, om w p (‖P - C‖ ^ 2) t * ((∏ x, c x (i x)) * ∏ x, Mom p (P.ofLp x - C.ofLp x) (e x (i x)) (1 - ze w t)) -/ sring

def pline (a : ℝ) (l d : ℕ) (y : ℝ) : ℝ :=
  if d = 0 then y ^ l else (1 / 6 + a * (2 * l + 1)) * y ^ l - 2 * a ^ 2 * y ^ (l + 2) - l * (l - 1) / 2 * y ^ (l - 2)
theorem cmono_sum {l N : ℕ} (h : l < N) (u y : ℝ) : ∑ n ∈ range N, cmono l n u * y ^ n = (y + u) ^ l := by
  rw [add_pow, ← sum_subset (range_mono (Nat.succ_le_of_lt h))]
  --> ⊢ ∑ x ∈ range l.succ, cmono l x u * y ^ x = ∑ m ∈ range (l + 1), y ^ m * u ^ (l - m) * ↑(l.choose m)
  · simp only [cmono]; /-> ⊢ ∑ x ∈ range l.succ, ↑(l.choose x) * u ^ (l - x) * y ^ x = … -/ sring
  --> ⊢ ∀ x ∈ range N, x ∉ range l.succ → cmono l x u * y ^ x = 0
  · intro n _ hn; /-> n : ℕ;  a✝ : n ∈ range N;  hn : n ∉ range l.succ  ⊢ cmono l n u * y ^ n = 0 -/ simp [cmono, Nat.choose_eq_zero_of_lt (show l < n by simpa using hn)]
theorem cline_sum (a u y : ℝ) (l d : ℕ) : ∑ n ∈ range (l + 2 * d + 1), cline a u l d n * y ^ n = pline a l d (y + u) := by
  by_cases h : d = 0
  --> h : d = 0
  · simp only [cline, pline, h, if_true]; /-> ⊢ ∑ x ∈ range (l + 2 * 0 + 1), cmono l x u * y ^ x = (y + u) ^ l -/ exact cmono_sum (by omega) _ _
  --> h : ¬d = 0
  · simp only [cline, pline, h, if_false]
    --> ⊢ ∑ x ∈ range (l + 2 * d + 1), ((1 / 6 + a * (2 * ↑l + 1)) * cmono l x u - 2 * a ^ 2 * cmono (l + 2) x u - ↑l * (↑l - 1) / 2 * cmono (l - 2) x u) * y ^ x = (1 / 6 + a * (2 * ↑l + 1)) * (y + u) ^ l - 2 * a ^ 2 * (y + u) ^ (l + 2) - ↑l * (↑l - 1) / 2 * (y + u) ^ (l - 2)
    rw [← cmono_sum (l := l) (N := l + 2 * d + 1) (by omega), ← cmono_sum (l := l + 2) (N := l + 2 * d + 1) (by omega),
      ← cmono_sum (l := l - 2) (N := l + 2 * d + 1) (by omega)]
    --> ⊢ … = (1 / 6 + a * (2 * ↑l + 1)) * ∑ n ∈ range (l + 2 * d + 1), cmono l n u * y ^ n - 2 * a ^ 2 * ∑ n ∈ range (l + 2 * d + 1), cmono (l + 2) n u * y ^ n - ↑l * (↑l - 1) / 2 * ∑ n ∈ range (l + 2 * d + 1), cmono (l - 2) n u * y ^ n
    simp only [mul_sum, ← sum_sub_distrib]; /-> ⊢ … = ∑ x ∈ range (l + 2 * d + 1), ((1 / 6 + a * (2 * ↑l + 1)) * (cmono l x u * y ^ x) - 2 * a ^ 2 * (cmono (l + 2) x u * y ^ x) - ↑l * (↑l - 1) / 2 * (cmono (l - 2) x u * y ^ x)) -/ sring

theorem cmom_eq (z k s t n i) : cmom z k s t n i = cmom0 z k s t n i := by
  simp only [cmom, cmomT]; /-> ⊢ (if key 0 (offM s t n + i) 0 = s ∧ key 0 (offM s t n + i) 1 = t ∧ key 0 (offM s t n + i) 2 = n ∧ key 0 (offM s t n + i) 3 = i then cmom0 z k (key 0 (offM s t n + i) 0) (key 0 (offM s t n + i) 1) (key 0 (offM s t n + i) 2) (key 0 (offM s t n + i) 3) else cmom0 z k s t n i) = cmom0 z k s t n i -/ split_ifs with h <;> simp_all
theorem cco_eq (z k d e r s l t m i) : cco z k d e r s l t m i = cco0 z k d e r s l t m i := by
  simp only [cco]; split_ifs with h
  --> h : key 1 (offC 0 s l t m + i) 0 = s ∧ key 1 (offC 0 s l t m + i) 1 = l ∧ key 1 (offC 0 s l t m + i) 2 = t ∧ key 1 (offC 0 s l t m + i) 3 = m ∧ key 1 (offC 0 s l t m + i) 4 = i ∧ (z < 5 ∨ e = 0) ∧ i ≤ l + m + 2 * (d + e + r)
  --> ⊢ ccoT z k d e r (offC 0 s l t m + i) = cco0 z k d e r s l t m i
  · simp only [ccoT, h, and_self, if_true]
  --> h : ¬(key 1 (offC 0 s l t m + i) 0 = s ∧ key 1 (offC 0 s l t m + i) 1 = l ∧ key 1 (offC 0 s l t m + i) 2 = t ∧ key 1 (offC 0 s l t m + i) 3 = m ∧ key 1 (offC 0 s l t m + i) 4 = i ∧ (z < 5 ∨ e = 0) ∧ i ≤ l + m + 2 * (d + e + r))
  --> ⊢ cco0 z k d e r s l t m i = cco0 z k d e r s l t m i
  · rfl
theorem cz_eq (w z d e r s l t m i) : cz w z d e r s l t m i = cz0 w z d e r s l t m i := by
  simp only [cz]; split_ifs with h
  --> h : key 2 (offC 1 s l t m + i) 0 = s ∧ key 2 (offC 1 s l t m + i) 1 = l ∧ key 2 (offC 1 s l t m + i) 2 = t ∧ key 2 (offC 1 s l t m + i) 3 = m ∧ key 2 (offC 1 s l t m + i) 4 = i ∧ w = 1 ∧ (z < 5 ∨ e = 0)
  --> ⊢ czT z d e r (offC 1 s l t m + i) = cz0 w z d e r s l t m i
  · simp only [czT, h, if_true]
  --> h : ¬(key 2 (offC 1 s l t m + i) 0 = s ∧ key 2 (offC 1 s l t m + i) 1 = l ∧ key 2 (offC 1 s l t m + i) 2 = t ∧ key 2 (offC 1 s l t m + i) 3 = m ∧ key 2 (offC 1 s l t m + i) 4 = i ∧ w = 1 ∧ (z < 5 ∨ e = 0))
  --> ⊢ cz0 w z d e r s l t m i = cz0 w z d e r s l t m i
  · rfl
theorem cmom_sum (z k s t) {n N : ℕ} (h : n < N) (y : ℝ) :
    Mom (cp z s t) (cd z s t k) n y = ∑ i ∈ range N, cmom0 z k s t n i * y ^ i := by
  have := D_eq_sum h (-y / (4 * cp z s t)) (2 * cp z s t * cd z s t k)
  --> this : D n (-y / (4 * cp z s t)) (2 * cp z s t * cd z s t k) = ∑ n_1 ∈ range N, qm_gauss_coefficient n n_1 (2 * cp z s t * cd z s t k) * ((-2 * (-y / (4 * cp z s t))) ^ n_1 * rexp (-(-y / (4 * cp z s t)) * (2 * cp z s t * cd z s t k) ^ 2))
  apply mul_right_cancel₀ (exp_ne_zero (-(-y / (4 * cp z s t)) * (2 * cp z s t * cd z s t k) ^ 2))
  --> ⊢ Mom (cp z s t) (cd z s t k) n y * rexp (-(-y / (4 * cp z s t)) * (2 * cp z s t * cd z s t k) ^ 2) = (∑ i ∈ range N, cmom0 z k s t n i * y ^ i) * rexp (-(-y / (4 * cp z s t)) * (2 * cp z s t * cd z s t k) ^ 2)
  refine this.trans ?_
  --> ⊢ ∑ n_1 ∈ range N, qm_gauss_coefficient n n_1 (2 * cp z s t * cd z s t k) * ((-2 * (-y / (4 * cp z s t))) ^ n_1 * …) = …
  simp only [sum_mul]
  --> ⊢ … = ∑ i ∈ range N, cmom0 z k s t n i * y ^ i * …
  refine scg fun i _ => ?_
  --> i : ℕ;  x✝ : i < N
  --> ⊢ qm_gauss_coefficient n i (2 * cp z s t * cd z s t k) * ((-2 * (-y / (4 * cp z s t))) ^ i * …) = …
  rw [gc_pow, cmom0, show -2 * (-y / (4 * cp z s t)) = y / (2 * cp z s t) by ring, div_pow]; /-> ⊢ cH n i * (2 * cp z s t * cd z s t k) ^ (2 * i - n) * (y ^ i / (2 * cp z s t) ^ i * …) = cH n i * (2 * cp z s t * cd z s t k) ^ (2 * i - n) / (2 * cp z s t) ^ i * y ^ i * … -/ ring
theorem cco_sum (z k d e r s l t m) (y : ℝ) :
    ∑ i ∈ range (l + m + 2 * (d + e + r) + 1), cco z k d e r s l t m i * y ^ i =
    ∑ a ∈ range (l + 2 * d + 1) ×ˢ range (m + 2 * e + 1), cpoly (zn z) k s l d a.1 * cpoly (zn z) k t m e a.2 *
      Mom (cp z s t) (cd z s t k) (a.1 + a.2 + 2 * r) y := by
  simp only [cco_eq, cco0, cmom_eq, sum_product, mul_sum, sum_mul]
  rw [sum_comm]; refine scg fun a ha => ?_
  --> a : ℕ;  ha : a < l + 2 * d + 1
  --> ⊢ ∑ x ∈ range (l + m + 2 * (d + e + r) + 1), ∑ i ∈ range (m + 2 * e + 1), (cpoly (zn z) k s l d a * if a + i + 2 * r < x ∨ 2 * x < a + i + 2 * r then 0 else cpoly (zn z) k t m e i * cmom0 z k s t (a + i + 2 * r) x) * y ^ x = ∑ x ∈ range (m + 2 * e + 1), cpoly (zn z) k s l d a * cpoly (zn z) k t m e x * Mom (cp z s t) (cd z s t k) (a + x + 2 * r) y
  rw [sum_comm]; refine scg fun b hb => ?_
  --> b : ℕ;  hb : b < m + 2 * e + 1
  --> ⊢ ∑ x ∈ range (l + m + 2 * (d + e + r) + 1), (cpoly (zn z) k s l d a * if a + b + 2 * r < x ∨ 2 * x < a + b + 2 * r then 0 else cpoly (zn z) k t m e b * cmom0 z k s t (a + b + 2 * r) x) * y ^ x = cpoly (zn z) k s l d a * cpoly (zn z) k t m e b * Mom (cp z s t) (cd z s t k) (a + b + 2 * r) y
  rw [cmom_sum z k s t (N := l + m + 2 * (d + e + r) + 1) (by omega), mul_sum]
  --> ⊢ … = ∑ i ∈ range (l + m + 2 * (d + e + r) + 1), … * (cmom0 z k s t (a + b + 2 * r) i * y ^ i)
  refine scg fun i _ => ?_
  --> i : ℕ;  x✝ : i < l + m + 2 * (d + e + r) + 1
  --> ⊢ (cpoly (zn z) k s l d a * if a + b + 2 * r < i ∨ 2 * i < a + b + 2 * r then 0 else cpoly (zn z) k t m e b * cmom0 z k s t (a + b + 2 * r) i) * y ^ i = …
  split_ifs with h
  --> h : a + b + 2 * r < i ∨ 2 * i < a + b + 2 * r  ⊢ cpoly (zn z) k s l d a * 0 * y ^ i = …
  · simp [cmom0, cH, coefficient_eq_zero h]
  --> h : ¬(a + b + 2 * r < i ∨ 2 * i < a + b + 2 * r)
  --> ⊢ cpoly (zn z) k s l d a * (cpoly (zn z) k t m e b * cmom0 z k s t (a + b + 2 * r) i) * y ^ i = …
  · ring
theorem cF_eq (w z s t n) : cF w z s t n = ∫ y in (0 : ℝ)..1,
    cK z s t * om w (cp z s t) (cd z s t 0 ^ 2 + cd z s t 1 ^ 2 + cd z s t 2 ^ 2) y * (1 - ze w y) ^ n := by
  by_cases h : w = 0
  --> h : w = 0
  · simp [cF, om, ze, h]
  --> h : ¬w = 0
  · simp only [cF, om, ze, h, if_false, cB, boys]
    rw [isum _ _ _ fun i => by fun_prop]
    --> ⊢ cK z s t * (2 * π / cp z s t * ∫ (t_1 : ℝ) in 0..1, ∑ i ∈ range (n + 1), cAlt n i * (t_1 ^ (2 * i) * rexp (-cX z s t * t_1 ^ 2))) = …
    simp only [← intervalIntegral.integral_const_mul]
    --> ⊢ ∫ (x : ℝ) in 0..1, cK z s t * (2 * π / cp z s t * ∑ i ∈ range (n + 1), cAlt n i * (x ^ (2 * i) * rexp (-cX z s t * x ^ 2))) = …
    congr 1; ext y
    --> y : ℝ
    --> ⊢ cK z s t * (2 * π / cp z s t * ∑ i ∈ range (n + 1), cAlt n i * (y ^ (2 * i) * rexp (-cX z s t * y ^ 2))) = …
    rw [show 1 - 1 * y ^ 2 = -1 * y ^ 2 + 1 by ring, add_pow]
    --> ⊢ … = … * ∑ m ∈ range (n + 1), (-1 * y ^ 2) ^ m * 1 ^ (n - m) * ↑(n.choose m)
    simp only [mul_sum, cAlt, cX, mul_pow, pow_mul, one_pow]
    --> ⊢ ∑ i ∈ range (n + 1), cK z s t * (2 * π / cp z s t * (↑(n.choose i) * (-1) ^ i * ((y ^ 2) ^ i * rexp (-(cp z s t * …) * y ^ 2)))) = ∑ i ∈ range (n + 1), cK z s t * (2 * π / cp z s t * rexp (-(cp z s t * (1 * y ^ 2)) * (cd z s t 0 ^ 2 + cd z s t 1 ^ 2 + cd z s t 2 ^ 2))) * ((-1) ^ i * (y ^ 2) ^ i * 1 * ↑(n.choose i))
    refine scg fun j _ => ?_
    --> j : ℕ;  x✝ : j < n + 1
    --> ⊢ cK z s t * (2 * π / cp z s t * (↑(n.choose j) * (-1) ^ j * ((y ^ 2) ^ j * …))) = … * ((-1) ^ j * (y ^ 2) ^ j * 1 * ↑(n.choose j))
    ring_nf

def chi (i : ℕ) : Space → ℝ := gto (sa (gs i)) (nuc (sn (gs i))) fun k => gl i k
def Fn (i d : ℕ) (x : Space) : ℝ :=
  (∏ k : Fin 3, pline (sa (gs i)) (gl i k) (dn d k) (x k - NX (sn (gs i)) k)) * exp (-sa (gs i) * ‖x - nuc (sn (gs i))‖ ^ 2)
theorem Fn_three (i) : Fn i 3 = chi i := by
  ext x; /-> x : Space  ⊢ Fn i 3 x = chi i x -/ simp [Fn, chi, gto, Fin.prod_univ_three, pline, dn, nuc_apply]
theorem Fn_sum (i x) : ∑ d ∈ range 3, Fn i d x = Dop (chi i) x := by
  simp only [Dop, chi, lap_gto]
  simp [Fn, gto, Fin.prod_univ_three, Fin.sum_univ_three, pline, dn, nuc_apply, sum_range_succ]; ring
theorem trial_Fn {i} (h : 0 < sa (gs i)) (d) : Trial (Fn i d) := by
  refine (Trial.gaussian (Proper.id.sub_const _) h).tempered_mul (Tempered.prod _ fun k _ => ?_)
  --> k : Fin 3;  x✝ : k ∈ univ
  --> ⊢ Tempered fun x => pline (sa (gs i)) (gl i ↑k) (dn d ↑k) (x.ofLp k - NX (sn (gs i)) ↑k)
  unfold pline; /-> ⊢ Tempered fun x => if dn d ↑k = 0 then (x.ofLp k - NX (sn (gs i)) ↑k) ^ gl i ↑k else (1 / 6 + sa (gs i) * (2 * ↑(gl i ↑k) + 1)) * (x.ofLp k - NX (sn (gs i)) ↑k) ^ gl i ↑k - 2 * sa (gs i) ^ 2 * (x.ofLp k - NX (sn (gs i)) ↑k) ^ (gl i ↑k + 2) - ↑(gl i ↑k) * (↑(gl i ↑k) - 1) / 2 * (x.ofLp k - NX (sn (gs i)) ↑k) ^ (gl i ↑k - 2) -/ by_cases e : dn d k = 0 <;> simp only [e, if_true, if_false] <;> fun_prop
def Gz (z : ℕ) (x : Space) : ℝ := exp (-zb z * ‖x - nuc (zn z)‖ ^ 2)
theorem zb_nonneg (h : Base.Facts) (z) : 0 ≤ zb z := by
  have := (kpos h (j := 0) (by omega)).2.2.1
  --> this : 0 < kb 0
  have := (kpos h (j := 1) (by omega)).2.2.1
  --> this : 0 < kb 1
  unfold zb; /-> ⊢ 0 ≤ if z < 5 then 0 else if z = 5 then kb 0 else if z = 6 then kb 1 else if z = 7 then kb 0 + kb 0 else if z = 8 then kb 0 + kb 1 else kb 1 + kb 1 -/ split_ifs <;> positivity
theorem tempered_Gz (h : Base.Facts) (z) : Tempered (Gz z) := by
  convert tempered_gto (A := nuc (zn z)) (l := 0) (zb_nonneg h z); ext; /-> x✝ : Space  ⊢ Gz z x✝ = gto (zb z) (nuc (zn z)) 0 x✝ -/ simp [Gz, gto]

theorem ctrip_eq (h : Base.Facts) {i j} (hi : 0 < sa (gs i)) (hj : 0 < sa (gs j)) (w z d e r) : ctrip w z i j d e r =
    ∫ x, Wk w (nuc (zn z)) x * (∏ k : Fin 3, (x k - NX (zn z) k) ^ (2 * dn r k)) * Gz z x * (Fn i d x * Fn j e x) := by
  have hp : 0 < cp z (gs i) (gs j) := by have := zb_nonneg h z; unfold cp; /-> this : 0 ≤ zb z  ⊢ 0 < sa (gs i) + sa (gs j) + zb z -/ positivity
  let P : Space := .toLp 2 fun k => NX (zn z) k + cd z (gs i) (gs j) k
  have hP (k : Fin 3) : P k - nuc (zn z) k = cd z (gs i) (gs j) k := by simp [P, nuc_apply]
  have key := congrArg (cK z (gs i) (gs j) * ·) <| poly_int w hp (fun k => range (gl i k + 2 * dn d k + 1) ×ˢ range (gl j k + 2 * dn e k + 1))
    (fun k a => cpoly (zn z) k (gs i) (gl i k) (dn d k) a.1 * cpoly (zn z) k (gs j) (gl j k) (dn e k) a.2)
    (fun k a => a.1 + a.2 + 2 * dn r k) P (nuc (zn z))
  simp only [hP, nsq' P, ← cco_sum, ← integral_const_mul, ← intervalIntegral.integral_const_mul] at key
  refine Eq.trans ?_ (key.symm.trans ?_)
  --> ⊢ ctrip w z i j d e r = ∫ (x : ℝ) in 0..1, cK z (gs i) (gs j) * (om w (cp z (gs i) (gs j)) (cd z (gs i) (gs j) ↑0 ^ 2 + cd z (gs i) (gs j) ↑1 ^ 2 + cd z (gs i) (gs j) ↑2 ^ 2) x * ∏ x_1, ∑ i_1 ∈ range (gl i ↑x_1 + gl j ↑x_1 + 2 * (dn d ↑x_1 + dn e ↑x_1 + dn r ↑x_1) + 1), cco z (↑x_1) (dn d ↑x_1) (dn e ↑x_1) (dn r ↑x_1) (gs i) (gl i ↑x_1) (gs j) (gl j ↑x_1) i_1 * (1 - ze w x) ^ i_1)
  · simp only [ctrip, cz_eq, cz0, cF_eq, pow_add]
    have c (i : ℕ) : Continuous fun t => (1 - ze w t) ^ i := by fun_prop
    refine (isum3 _ _ _ _ _ _ _ _ _ _ c c c (by fun_prop)).trans ?_
    simp only [Fin.prod_univ_three, mul_assoc (cK _ _ _)]; rfl
  --> ⊢ ∫ (a : Space), cK z (gs i) (gs j) * (Wk w (nuc (zn z)) a * (gto (cp z (gs i) (gs j)) P 0 a * ∏ x, ∑ x_1 ∈ range (gl i ↑x + 2 * dn d ↑x + 1) ×ˢ range (gl j ↑x + 2 * dn e ↑x + 1), cpoly (zn z) (↑x) (gs i) (gl i ↑x) (dn d ↑x) x_1.1 * cpoly (zn z) (↑x) (gs j) (gl j ↑x) (dn e ↑x) x_1.2 * (a.ofLp x - (nuc (zn z)).ofLp x) ^ (x_1.1 + x_1.2 + 2 * dn r ↑x))) = …
  · congr 1; ext x
    --> x : Space
    --> ⊢ cK z (gs i) (gs j) * (Wk w (nuc (zn z)) x * (gto (cp z (gs i) (gs j)) P 0 x * ∏ x_1, ∑ x_2 ∈ range (gl i ↑x_1 + 2 * dn d ↑x_1 + 1) ×ˢ range (gl j ↑x_1 + 2 * dn e ↑x_1 + 1), cpoly (zn z) (↑x_1) (gs i) (gl i ↑x_1) (dn d ↑x_1) x_2.1 * cpoly (zn z) (↑x_1) (gs j) (gl j ↑x_1) (dn e ↑x_1) x_2.2 * (x.ofLp x_1 - (nuc (zn z)).ofLp x_1) ^ (x_2.1 + x_2.2 + 2 * dn r ↑x_1))) = …
    have e1 : cK z (gs i) (gs j) * gto (cp z (gs i) (gs j)) P 0 x = Gz z x *
        exp (-sa (gs i) * ‖x - nuc (sn (gs i))‖ ^ 2) * exp (-sa (gs j) * ‖x - nuc (sn (gs j))‖ ^ 2) := by
      simp only [gto_zero, cK, Gz, ← exp_add]; congr 1
      --> ⊢ -(sa (gs i) * sa (gs j) * nd (sn (gs i)) (sn (gs j)) + sa (gs i) * zb z * nd (sn (gs i)) (zn z) + sa (gs j) * zb z * nd (sn (gs j)) (zn z)) / cp z (gs i) (gs j) + -cp z (gs i) (gs j) * ‖x - P‖ ^ 2 = -zb z * ‖x - nuc (zn z)‖ ^ 2 + -sa (gs i) * ‖x - nuc (sn (gs i))‖ ^ 2 + -sa (gs j) * ‖x - nuc (sn (gs j))‖ ^ 2
      simp only [nsq', nuc_apply, P, cd, nd, Fin.val_zero, Fin.val_one, Fin.val_two]
      field_simp; simp only [cp]; ring
    have e2 (k : Fin 3) : ∑ a ∈ range (gl i k + 2 * dn d k + 1) ×ˢ range (gl j k + 2 * dn e k + 1),
        cpoly (zn z) k (gs i) (gl i k) (dn d k) a.1 * cpoly (zn z) k (gs j) (gl j k) (dn e k) a.2 *
          (x k - nuc (zn z) k) ^ (a.1 + a.2 + 2 * dn r k) = (x k - NX (zn z) k) ^ (2 * dn r k) *
          (pline (sa (gs i)) (gl i k) (dn d k) (x k - NX (sn (gs i)) k) * pline (sa (gs j)) (gl j k) (dn e k) (x k - NX (sn (gs j)) k)) := by
      rw [← sub_add_sub_cancel (x k) (NX (zn z) k) (NX (sn (gs i)) k), ← sub_add_sub_cancel (x k) (NX (zn z) k) (NX (sn (gs j)) k),
        ← cline_sum, ← cline_sum, sum_mul_sum]
      --> ⊢ … = … * ∑ i_1 ∈ range (gl i ↑k + 2 * dn d ↑k + 1), ∑ j_1 ∈ range (gl j ↑k + 2 * dn e ↑k + 1), cline (sa (gs i)) (NX (zn z) ↑k - NX (sn (gs i)) ↑k) (gl i ↑k) (dn d ↑k) i_1 * (x.ofLp k - NX (zn z) ↑k) ^ i_1 * (cline (sa (gs j)) (NX (zn z) ↑k - NX (sn (gs j)) ↑k) (gl j ↑k) (dn e ↑k) j_1 * (x.ofLp k - NX (zn z) ↑k) ^ j_1)
      simp only [sum_product, mul_sum, cpoly, nuc_apply, pow_add]; sring
    simp only [e2, prod_mul_distrib, Fn]
    have (a b c d e f g h k : ℝ) (H : a * c = g * h * k) : a * (b * (c * (d * (e * f)))) = b * d * g * (e * h * (f * k)) := by
      linear_combination b * d * e * f * H
    exact this _ _ _ _ _ _ _ _ _ e1

def US (x : Space) : ℝ := cU0 - kv 0 * Gz 5 x - kv 1 * Gz 6 x
theorem US_eq (x) : US x = 1 / 2 + rho - VK ‖x - nuc 0‖ := by simp [US, cU0, Gz, zb, zn, VK]; /-> ⊢ 2⁻¹ + rho - kv 0 * rexp (-(kb 0 * ‖x - nuc 0‖ ^ 2)) - kv 1 * rexp (-(kb 1 * ‖x - nuc 0‖ ^ 2)) = 2⁻¹ + rho - (kv 0 * rexp (-(kb 0 * ‖x - nuc 0‖ ^ 2)) + kv 1 * rexp (-(kb 1 * ‖x - nuc 0‖ ^ 2))) -/ ring
theorem tempered_US (h : Base.Facts) : Tempered US := by have := tempered_Gz h; unfold US; /-> this : ∀ (z : ℕ), Tempered (Gz z)  ⊢ Tempered fun x => cU0 - kv 0 * Gz 5 x - kv 1 * Gz 6 x -/ fun_prop
theorem Gz_one {z} (h : z < 5) (x) : Gz z x = 1 := by simp [Gz, zb, h]
section
variable (h : Base.Facts) {i j : ℕ} (hi : 0 < sa (gs i)) (hj : 0 < sa (gs j))
include h hi hj
theorem ctrip_plain (w z d e) : ctrip w z i j d e 3 = ∫ x, Wk w (nuc (zn z)) x * Gz z x * (Fn i d x * Fn j e x) := by
  rw [ctrip_eq h hi hj]; /-> ⊢ ∫ (x : Space), (Wk w (nuc (zn z)) x * ∏ k, (x.ofLp k - NX (zn z) ↑k) ^ (2 * dn 3 ↑k)) * Gz z x * (Fn i d x * Fn j e x) = … -/ simp [Fin.prod_univ_three, dn]
theorem ctrip_r (z d e) : ∑ r ∈ range 3, ctrip 1 z i j d e r = ∫ x, ‖x - nuc (zn z)‖ * Gz z x * (Fn i d x * Fn j e x) := by
  have := tempered_Gz h z; have := trial_Fn hi d; have := trial_Fn hj e
  --> this✝¹ : Tempered (Gz z);  this✝ : Trial (Fn i d);  this : Trial (Fn j e)
  simp only [ctrip_eq h hi hj, Fin.prod_univ_three]
  --> ⊢ ∑ x ∈ range 3, ∫ (x_1 : Space), Wk 1 (nuc (zn z)) x_1 * ((x_1.ofLp 0 - NX (zn z) ↑0) ^ (2 * dn x ↑0) * (x_1.ofLp 1 - NX (zn z) ↑1) ^ (2 * dn x ↑1) * (x_1.ofLp 2 - NX (zn z) ↑2) ^ (2 * dn x ↑2)) * Gz z x_1 * (Fn i d x_1 * Fn j e x_1) = …
  rw [← integral_finsetSum _ fun r _ => by fun_prop]
  --> ⊢ ∫ (a : Space), ∑ i_1 ∈ range 3, Wk 1 (nuc (zn z)) a * ((a.ofLp 0 - NX (zn z) ↑0) ^ (2 * dn i_1 ↑0) * (a.ofLp 1 - NX (zn z) ↑1) ^ (2 * dn i_1 ↑1) * (a.ofLp 2 - NX (zn z) ↑2) ^ (2 * dn i_1 ↑2)) * Gz z a * (Fn i d a * Fn j e a) = …
  refine integral_congr_ae ((ae_ne (nuc (zn z))).mono fun x hx => ?_)
  --> x : Space;  hx : 0 < ‖x - nuc (zn z)‖  ⊢ (fun a => …) x = (fun x => …) x
  simp only [← sum_mul, ← mul_sum]; congr 2
  --> ⊢ Wk 1 (nuc (zn z)) x * ∑ i ∈ range 3, (x.ofLp 0 - NX (zn z) ↑0) ^ (2 * dn i ↑0) * (x.ofLp 1 - NX (zn z) ↑1) ^ (2 * dn i ↑1) * (x.ofLp 2 - NX (zn z) ↑2) ^ (2 * dn i ↑2) = ‖x - nuc (zn z)‖
  have := nsq' x (nuc (zn z))
  --> this : ‖x - nuc (zn z)‖ ^ 2 = (x.ofLp 0 - (nuc (zn z)).ofLp 0) ^ 2 + (x.ofLp 1 - (nuc (zn z)).ofLp 1) ^ 2 + (x.ofLp 2 - (nuc (zn z)).ofLp 2) ^ 2
  simp [nuc_apply] at this
  --> this : ‖x - nuc (zn z)‖ ^ 2 = (x.ofLp 0 - NX (zn z) 0) ^ 2 + (x.ofLp 1 - NX (zn z) 1) ^ 2 + (x.ofLp 2 - NX (zn z) 2) ^ 2
  simp [sum_range_succ, dn, Wk, ← this]; /-> ⊢ ‖x - nuc (zn z)‖⁻¹ * ‖x - nuc (zn z)‖ ^ 2 = ‖x - nuc (zn z)‖ -/ field_simp
theorem cmat0_0 : cmat0 0 i j = Df (chi i) (chi j) := by
  have := trial_Fn hi; have := trial_Fn hj 3
  --> this✝ : ∀ (d : ℕ), Trial (Fn i d);  this : Trial (Fn j 3)
  simp only [cmat0, if_true, ctrip_plain h hi hj, Wk, Gz_one (z := 0) (by omega), one_mul]
  --> ⊢ ∑ x ∈ range 3, ∫ (x_1 : Space), Fn i x x_1 * Fn j 3 x_1 = Df (chi i) (chi j)
  rw [← integral_finsetSum _ fun r _ => by fun_prop]
  --> ⊢ ∫ (a : Space), ∑ i_1 ∈ range 3, Fn i i_1 a * Fn j 3 a = Df (chi i) (chi j)
  simp only [← sum_mul, Fn_sum, Fn_three]; /-> ⊢ ∫ (a : Space), Dop (chi i) a * chi j a = Df (chi i) (chi j) -/ exact (Df_gto hi _ _ (trial_gto hj)).symm
theorem cmat0_1 : cmat0 1 i j = ∫ x, US x * (chi i x * chi j x) := by
  have : Trial (chi i) := trial_gto hi
  have : Trial (chi j) := trial_gto hj
  have := tempered_Gz h
  --> this : ∀ (z : ℕ), Tempered (Gz z)
  simp only [cmat0, if_true, one_ne_zero, if_false, ctrip_plain h hi hj, Wk, Gz_one (z := 0) (by omega), one_mul, Fn_three, ← integral_const_mul]
  --> ⊢ ((∫ (a : Space), cU0 * (chi i a * chi j a)) - ∫ (a : Space), kv 0 * (Gz 5 a * (chi i a * chi j a))) - ∫ (a : Space), kv 1 * (Gz 6 a * (chi i a * chi j a)) = …
  simp (disch := fun_prop) only [← integral_sub]
  --> ⊢ ∫ (a : Space), cU0 * (chi i a * chi j a) - … - … = …
  congr 1; ext x; unfold US; /-> x : Space  ⊢ cU0 * (chi i x * chi j x) - kv 0 * (Gz 5 x * (chi i x * chi j x)) - kv 1 * (Gz 6 x * (chi i x * chi j x)) = (cU0 - kv 0 * Gz 5 x - kv 1 * Gz 6 x) * (chi i x * chi j x) -/ ring
theorem cmat0_2 : cmat0 2 i j = ∫ x, ‖x - nuc 0‖ * US x ^ 2 * (chi i x * chi j x) := by
  have : Trial (chi i) := trial_gto hi
  have : Trial (chi j) := trial_gto hj
  have := tempered_Gz h
  --> this : ∀ (z : ℕ), Tempered (Gz z)
  rw [cmat0, if_neg (by omega), if_neg (by omega), if_pos rfl]
  --> ⊢ cU0 ^ 2 * ∑ r ∈ range 3, ctrip 1 0 i j 3 3 r - 2 * cU0 * kv 0 * ∑ r ∈ range 3, ctrip 1 5 i j 3 3 r - 2 * cU0 * kv 1 * ∑ r ∈ range 3, ctrip 1 6 i j 3 3 r + kv 0 ^ 2 * ∑ r ∈ range 3, ctrip 1 7 i j 3 3 r + 2 * kv 0 * kv 1 * ∑ r ∈ range 3, ctrip 1 8 i j 3 3 r + kv 1 ^ 2 * ∑ r ∈ range 3, ctrip 1 9 i j 3 3 r = …
  simp only [ctrip_r h hi hj, Fn_three, ← integral_const_mul]
  simp (disch := fun_prop) only [← integral_sub, ← integral_add]
  --> ⊢ ∫ (a : Space), cU0 ^ 2 * (‖a - nuc (zn 0)‖ * Gz 0 a * (chi i a * chi j a)) - 2 * cU0 * kv 0 * (‖a - nuc (zn 5)‖ * Gz 5 a * (chi i a * chi j a)) - 2 * cU0 * kv 1 * (‖a - nuc (zn 6)‖ * Gz 6 a * (chi i a * chi j a)) + kv 0 ^ 2 * (‖a - nuc (zn 7)‖ * Gz 7 a * (chi i a * chi j a)) + 2 * kv 0 * kv 1 * (‖a - nuc (zn 8)‖ * Gz 8 a * (chi i a * chi j a)) + kv 1 ^ 2 * (‖a - nuc (zn 9)‖ * Gz 9 a * (chi i a * chi j a)) = …
  congr 1; ext x; simp [US, Gz, zb, zn, add_mul, exp_add]; ring
theorem cmat0_C {A} (hA : A < 5) : cmat0 (3 + A) i j = ∫ x, 1 / ‖x - nuc A‖ * (chi i x * chi j x) := by
  rw [cmat0, if_neg (by omega), if_neg (by omega), if_neg (by omega), if_pos (by omega)]
  --> ⊢ ctrip 1 (3 + A - 3) i j 3 3 3 = ∫ (x : Space), 1 / ‖x - nuc A‖ * (chi i x * chi j x)
  simp [ctrip_plain h hi hj, Wk, Gz_one hA, zn, hA, Fn_three]
theorem cmat0_R {A} (hA : A < 5) : cmat0 (8 + A) i j = ∫ x, ‖x - nuc A‖ * (Dop (chi i) x * Dop (chi j) x) := by
  have := trial_Fn hi; have := trial_Fn hj
  --> this✝ : ∀ (d : ℕ), Trial (Fn i d);  this : ∀ (d : ℕ), Trial (Fn j d)
  rw [cmat0, if_neg (by omega), if_neg (by omega), if_neg (by omega), if_neg (by omega)]
  --> ⊢ ∑ d ∈ range 3, ∑ e ∈ range 3, ∑ r ∈ range 3, ctrip 1 (8 + A - 8) i j d e r = …
  simp only [ctrip_r h hi hj, Nat.add_sub_cancel_left, Gz_one hA, zn, hA, if_true, mul_one]
  --> ⊢ ∑ x ∈ range 3, ∑ x_1 ∈ range 3, ∫ (x_2 : Space), ‖x_2 - nuc A‖ * (Fn i x x_2 * Fn j x_1 x_2) = …
  simp (disch := fun_prop) only [← integral_finsetSum]
  --> ⊢ ∫ (a : Space), ∑ i_1 ∈ range 3, ∑ i_2 ∈ range 3, ‖a - nuc A‖ * (Fn i i_1 a * Fn j i_2 a) = …
  simp only [← mul_sum, ← sum_mul, Fn_sum]
theorem cDU_eq : cDU i j = ∫ x, ‖x - nuc 0‖ * US x * (Dop (chi i) x * chi j x) := by
  have := trial_Fn hi
  --> this : ∀ (d : ℕ), Trial (Fn i d)
  have : Trial (chi j) := trial_gto hj
  have := tempered_Gz h
  --> this : ∀ (z : ℕ), Tempered (Gz z)
  simp only [cDU, ctrip_r h hi hj, Fn_three]
  --> ⊢ ((cU0 * ∑ x ∈ range 3, ∫ (x_1 : Space), ‖x_1 - nuc (zn 0)‖ * Gz 0 x_1 * (Fn i x x_1 * chi j x_1)) - kv 0 * ∑ x ∈ range 3, ∫ (x_1 : Space), ‖x_1 - nuc (zn 5)‖ * Gz 5 x_1 * (Fn i x x_1 * chi j x_1)) - kv 1 * ∑ x ∈ range 3, ∫ (x_1 : Space), ‖x_1 - nuc (zn 6)‖ * Gz 6 x_1 * (Fn i x x_1 * chi j x_1) = …
  simp (disch := fun_prop) only [← integral_finsetSum, ← integral_const_mul, ← integral_sub]
  --> ⊢ ∫ (a : Space), cU0 * ∑ i_1 ∈ range 3, ‖a - nuc (zn 0)‖ * Gz 0 a * (Fn i i_1 a * chi j a) - kv 0 * ∑ i_1 ∈ range 3, ‖a - nuc (zn 5)‖ * Gz 5 a * (Fn i i_1 a * chi j a) - kv 1 * ∑ i_1 ∈ range 3, ‖a - nuc (zn 6)‖ * Gz 6 a * (Fn i i_1 a * chi j a) = …
  congr 1; ext x
  --> x : Space
  --> ⊢ cU0 * ∑ i_1 ∈ range 3, ‖x - nuc (zn 0)‖ * Gz 0 x * (Fn i i_1 x * chi j x) - kv 0 * ∑ i_1 ∈ range 3, ‖x - nuc (zn 5)‖ * Gz 5 x * (Fn i i_1 x * chi j x) - kv 1 * ∑ i_1 ∈ range 3, ‖x - nuc (zn 6)‖ * Gz 6 x * (Fn i i_1 x * chi j x) = …
  simp only [← mul_sum, ← sum_mul, Fn_sum]
  --> ⊢ cU0 * (‖x - nuc (zn 0)‖ * Gz 0 x * (Dop (chi i) x * chi j x)) - kv 0 * (‖x - nuc (zn 5)‖ * Gz 5 x * (Dop (chi i) x * chi j x)) - kv 1 * (‖x - nuc (zn 6)‖ * Gz 6 x * (Dop (chi i) x * chi j x)) = …
  simp [US, Gz_one, zn]; /-> ⊢ cU0 * (‖x - nuc 0‖ * (Dop (chi i) x * chi j x)) - kv 0 * (‖x - nuc 0‖ * Gz 5 x * (Dop (chi i) x * chi j x)) - kv 1 * (‖x - nuc 0‖ * Gz 6 x * (Dop (chi i) x * chi j x)) = ‖x - nuc 0‖ * (cU0 - kv 0 * Gz 5 x - kv 1 * Gz 6 x) * (Dop (chi i) x * chi j x) -/ ring
end
theorem cmat_eq (hc : Cart.Facts) {w} {F : ℕ → ℕ → ℝ} (h : ∀ i j, 0 < sa (gs i) → 0 < sa (gs j) → cmat0 w i j = F i j)
    (hs : ∀ i j, F i j = F j i) : ∀ i < nG, ∀ j < nG, cmat w i j = F i j := by
  intro i hi j hj
  --> i : ℕ;  hi : i < nG;  j : ℕ;  hj : j < nG
  have a := hc.1 i (by simpa using hi); have b := hc.1 j (by simpa using hj)
  --> a : 0 < sa (gs i);  b : 0 < sa (gs j)
  unfold cmat cmatT; split_ifs
  --> h✝ : j ≤ i  ⊢ cmat0 w i j = F i j
  · exact h i j a b
  --> h✝¹ : ¬j ≤ i;  h✝ : i ≤ j  ⊢ cmat0 w j i = F i j
  · rw [hs]; /-> ⊢ cmat0 w j i = F j i -/ exact h j i b a
  --> h✝¹ : ¬j ≤ i;  h✝ : ¬i ≤ j  ⊢ 0 = F i j
  · omega
end HO
end
end

-- Module Yuk
section
noncomputable section
namespace HO
open QM Numerics Finset Real Filter Topology

theorem erf_deriv (x : ℝ) : HasDerivAt erf (2 / √π * exp (-x ^ 2)) x := …  -- left out, as it's much like another proof
theorem erf_lim : Tendsto erf atTop (𝓝 1) := …  -- left out, as it's much like another proof
def hk (s d : ℝ) : ℝ := exp (-s / 4 - d ^ 2 / s) / (√π * √s) ^ 3
def hk' (s d : ℝ) : ℝ := (d ^ 2 / s ^ 2 - 3 / (2 * s) - 1 / 4) * hk s d
theorem hk_deriv {s : ℝ} (hs : 0 < s) (d) : HasDerivAt (hk · d) (hk' s d) s := by
  refine ((((hasDerivAt_neg' s).div_const 4).fun_sub ((hasDerivAt_const s (d ^ 2)).fun_div (hasDerivAt_id' s) hs.ne')).exp.fun_div
    (((hasDerivAt_sqrt hs.ne').const_mul √π).fun_pow 3) (by positivity)).congr_deriv ?_
  --> ⊢ (rexp (-s / 4 - d ^ 2 / s) * (-1 / 4 - (0 * s - d ^ 2 * 1) / s ^ 2) * (√π * √s) ^ 3 - rexp (-s / 4 - d ^ 2 / s) * (↑3 * (√π * √s) ^ (3 - 1) * (√π * (1 / (2 * √s))))) / ((√π * √s) ^ 3) ^ 2 = hk' s d
  unfold hk' hk; generalize exp (-s / 4 - d ^ 2 / s) = E
  --> E : ℝ
  --> ⊢ (E * … * (√π * √s) ^ 3 - E * …) / ((√π * √s) ^ 3) ^ 2 = (d ^ 2 / s ^ 2 - 3 / (2 * s) - 1 / 4) * (E / (√π * √s) ^ 3)
  obtain ⟨q, hq, rfl⟩ : ∃ q, 0 < q ∧ q ^ 2 = s := ⟨√s, by positivity, sq_sqrt hs.le⟩
  --> ⊢ (E * (-1 / 4 - (0 * q ^ 2 - d ^ 2 * 1) / (q ^ 2) ^ 2) * (√π * √(q ^ 2)) ^ 3 - E * (↑3 * (√π * √(q ^ 2)) ^ (3 - 1) * (√π * (1 / (2 * √(q ^ 2)))))) / ((√π * √(q ^ 2)) ^ 3) ^ 2 = (d ^ 2 / (q ^ 2) ^ 2 - 3 / (2 * q ^ 2) - 1 / 4) * (E / (√π * √(q ^ 2)) ^ 3)
  simp only [sqrt_sq hq.le]; norm_num; field_simp; /-> ⊢ E * ((-q ^ 4 - -(4 * d ^ 2)) * 2 - 4 * q ^ 2 * 3) = E * (4 * (d ^ 2 * 2 - q ^ 2 * 3) - q ^ 4 * 2) -/ ring
theorem yz_deriv {s : ℝ} (hs : 0 < s) (d) : HasDerivAt (yz · d) (-hk s d / 2) s := by
  have dq := hasDerivAt_sqrt hs.ne'
  --> dq : HasDerivAt (fun x => √x) (1 / (2 * √s)) s
  have q0 : 0 < √s := by positivity
  have p0 : 0 < √π := by positivity
  have q2 := sq_sqrt hs.le
  --> q2 : √s ^ 2 = s
  have p2 := sq_sqrt pi_pos.le
  --> p2 : √π ^ 2 = π
  have A (d : ℝ) : HasDerivAt (fun s => exp d * (1 - erf (√s / 2 + d / √s)))
      (exp (-s / 4 - d ^ 2 / s) * (d / √s ^ 3 - 1 / (2 * √s)) / √π) s := by
    refine ((((erf_deriv _).comp s ((dq.div_const 2).fun_add ((hasDerivAt_const s d).fun_div dq q0.ne'))).const_sub 1).const_mul _).congr_deriv ?_
    --> ⊢ rexp d * -(2 / √π * rexp (-(√s / 2 + d / √s) ^ 2) * (1 / (2 * √s) / 2 + (0 * √s - d * (1 / (2 * √s))) / √s ^ 2)) = … / √π
    generalize √s = q at *; subst q2
    --> q : ℝ;  q0 : 0 < q;  hs : 0 < q ^ 2;  dq : HasDerivAt (fun x => √x) (1 / (2 * q)) (q ^ 2)
    --> ⊢ rexp d * -(2 / √π * rexp (-(q / 2 + d / q) ^ 2) * (1 / (2 * q) / 2 + (0 * q - d * (1 / (2 * q))) / q ^ 2)) = rexp (-q ^ 2 / 4 - d ^ 2 / q ^ 2) * (d / q ^ 3 - 1 / (2 * q)) / √π
    rw [show -q ^ 2 / 4 - d ^ 2 / q ^ 2 = d + -(q / 2 + d / q) ^ 2 by field_simp; ring, exp_add]
    --> ⊢ … = rexp d * rexp (-(q / 2 + d / q) ^ 2) * (d / q ^ 3 - 1 / (2 * q)) / √π
    generalize exp (-(q / 2 + d / q) ^ 2) = E; field_simp; /-> E : ℝ  ⊢ -(E * (q ^ 2 + 2 * (2 * q ^ 2 * 0 - d))) = E * (2 * d - q ^ 2) -/ ring
  by_cases h : d = 0
  --> h : d = 0
  · subst h
    --> ⊢ HasDerivAt (fun x => yz x 0) (-hk s 0 / 2) s
    have := A 0
    --> this : HasDerivAt (fun s => rexp 0 * (1 - erf (√s / 2 + 0 / √s))) (rexp (-s / 4 - 0 ^ 2 / s) * (0 / √s ^ 3 - 1 / (2 * √s)) / √π) s
    simp only [exp_zero, one_mul, zero_div, add_zero] at this
    --> this : HasDerivAt (fun s => 1 - erf (√s / 2)) (rexp (-s / 4 - 0 ^ 2 / s) * (0 - 1 / (2 * √s)) / √π) s
    simp only [yz, if_true]
    --> ⊢ HasDerivAt (fun x => (2 * rexp (-x / 4) / (√π * √x) - (1 - erf (√x / 2))) / (2 * π)) (-hk s 0 / 2) s
    refine ((((((hasDerivAt_neg' s).div_const 4).exp.const_mul 2).fun_div (dq.const_mul √π) (by positivity)).fun_sub this).div_const _).congr_deriv ?_
    --> ⊢ ((2 * (rexp (-s / 4) * (-1 / 4)) * (√π * √s) - 2 * rexp (-s / 4) * (√π * (1 / (2 * √s)))) / (√π * √s) ^ 2 - rexp (-s / 4 - 0 ^ 2 / s) * (0 - 1 / (2 * √s)) / √π) / (2 * π) = -hk s 0 / 2
    simp only [hk, ne_eq, OfNat.ofNat_ne_zero, not_false_eq_true, zero_pow, zero_div, sub_zero]
    --> ⊢ (… - rexp (-s / 4) * (0 - 1 / (2 * √s)) / √π) / (2 * π) = -(rexp (-s / 4) / (√π * √s) ^ 3) / 2
    generalize √π = p at *; rw [← p2]; field_simp; /-> p : ℝ;  p0 : 0 < p;  p2 : p ^ 2 = π;  A : ∀ (d : ℝ), HasDerivAt … (… / p) s;  this : HasDerivAt (fun s => 1 - erf (√s / 2)) (rexp (-s / 4 - 0 ^ 2 / s) * (0 - 1 / (2 * √s)) / p) s  ⊢ 2 * (-(2 * √s ^ 2) - 4) - 4 * √s ^ 2 * (2 * √s * 0 - 1) = -(2 * 4) -/ ring
  --> h : ¬d = 0
  · have := A (-d)
    --> this : HasDerivAt (fun s => rexp (-d) * (1 - erf (√s / 2 + -d / √s))) (rexp (-s / 4 - (-d) ^ 2 / s) * (-d / √s ^ 3 - 1 / (2 * √s)) / √π) s
    simp only [neg_div (√_) d, ← sub_eq_add_neg, neg_sq] at this
    --> this : HasDerivAt (fun s => rexp (-d) * (1 - erf (√s / 2 - d / √s))) (rexp (-s / 4 - d ^ 2 / s) * (-d / √s ^ 3 - 1 / (2 * √s)) / √π) s
    simp only [yz, h, if_false]
    --> ⊢ HasDerivAt (fun x => (rexp (-d) * (1 - erf (√x / 2 - d / √x)) - rexp d * (1 - erf (√x / 2 + d / √x))) / (2 * d) / (2 * π)) (-hk s d / 2) s
    refine (((this.fun_sub (A d)).div_const _).div_const _).congr_deriv ?_
    --> ⊢ (rexp (-s / 4 - d ^ 2 / s) * (-d / √s ^ 3 - 1 / (2 * √s)) / √π - rexp (-s / 4 - d ^ 2 / s) * (d / √s ^ 3 - 1 / (2 * √s)) / √π) / (2 * d) / (2 * π) = -hk s d / 2
    unfold hk; generalize exp (-s / 4 - d ^ 2 / s) = E
    --> E : ℝ
    --> ⊢ (E * (-d / √s ^ 3 - 1 / (2 * √s)) / √π - E * (d / √s ^ 3 - 1 / (2 * √s)) / √π) / (2 * d) / (2 * π) = -(E / (√π * √s) ^ 3) / 2
    generalize √π = p at *; rw [← p2]; field_simp; /-> p : ℝ;  p0 : 0 < p;  p2 : p ^ 2 = π;  A : ∀ (d : ℝ), HasDerivAt … (… / p) s;  this : HasDerivAt … (… / p) s  ⊢ E * (-(d * 2) - √s ^ 2 - (d * 2 - √s ^ 2)) = -(E * d * 2 ^ 2) -/ ring
theorem lim_e4 : Tendsto (fun s : ℝ => exp (-s / 4)) atTop (𝓝 0) :=
  tendsto_exp_atBot.comp (tendsto_neg_atTop_atBot.atBot_div_const (by norm_num))
theorem yz_lim (d) : Tendsto (yz · d) atTop (𝓝 0) := by
  have A (d : ℝ) : Tendsto (fun s => 1 - erf (√s / 2 + d / √s)) atTop (𝓝 0) := by
    simpa using (erf_lim.comp ((tendsto_sqrt_atTop.atTop_div_const two_pos).atTop_add (tendsto_const_nhds (x := d).div_atTop tendsto_sqrt_atTop))).const_sub 1
  by_cases h : d = 0
  --> h : d = 0
  · simpa [yz, h] using (((lim_e4.const_mul 2).div_atTop (tendsto_sqrt_atTop.const_mul_atTop (sqrt_pos.2 pi_pos))).sub (A 0)).div_const (2 * π)
  --> h : ¬d = 0
  · simpa [yz, h, neg_div, ← sub_eq_add_neg] using ((((A (-d)).const_mul (exp (-d))).sub ((A d).const_mul (exp d))).div_const (2 * d)).div_const (2 * π)

def hg (s : ℝ) (C x : Space) : ℝ := hk s ‖x - C‖
theorem hg_eq (s C) : hg s C = fun x => exp (-s / 4) / (√π * √s) ^ 3 * gto s⁻¹ C 0 x := by
  ext x; rw [hg, hk, gto_zero, sub_eq_add_neg (-s / 4), exp_add]; /-> x : Space  ⊢ rexp (-s / 4) * rexp (-(‖x - C‖ ^ 2 / s)) / (√π * √s) ^ 3 = rexp (-s / 4) / (√π * √s) ^ 3 * rexp (-s⁻¹ * ‖x - C‖ ^ 2) -/ ring_nf
theorem trial_hg {s} (hs : 0 < s) (C) : Trial (hg s C) := by rw [hg_eq]; /-> ⊢ Trial fun x => rexp (-s / 4) / (√π * √s) ^ 3 * gto s⁻¹ C 0 x -/ exact (trial_gto (inv_pos.2 hs)).const_mul _
theorem gauss_ovl {a b : ℝ} (ha : 0 < a) (hb : 0 < b) (A B : Space) :
    ∫ x, gto a A 0 x * gto b B 0 x = √(π / (a + b)) ^ 3 * exp (-(a * b / (a + b)) * ‖A - B‖ ^ 2) := by
  have g (p x) : qm_gauss_derivative 0 p x = 1 := by rw [qm_gauss_derivative]; simp
  have := hermiteGauss_overlap (l := 0) (m := 0) (P := A) (Q := B) ha hb.le
  --> this : ∫ (x : Space), hermiteGauss a 0 (A - x) * hermiteGauss b 0 (B - x) = (-1) ^ (0 0 + 0 1 + 0 2) * √(π / (a + b)) ^ 3 * hermiteGauss (a * b / (a + b)) (0 + 0) (A - B)
  have e (a A x) : gto a A 0 x = exp (-a * ‖A - x‖ ^ 2) := by rw [gto_zero, norm_sub_rev]
  simpa [hermiteGauss, g, e] using this
theorem hg_ovl {s t} (hs : 0 < s) (ht : 0 < t) (A B) : ∫ x, hg s A x * hg t B x = hk (s + t) ‖A - B‖ := by
  simp only [hg_eq, mul_mul_mul_comm _ (gto _ _ _ _), integral_const_mul, gauss_ovl (inv_pos.2 hs) (inv_pos.2 ht), hk]
  --> ⊢ rexp (-s / 4) / (√π * √s) ^ 3 * (rexp (-t / 4) / (√π * √t) ^ 3) * (√(π / (s⁻¹ + t⁻¹)) ^ 3 * rexp (-(s⁻¹ * t⁻¹ / (s⁻¹ + t⁻¹)) * ‖A - B‖ ^ 2)) = rexp (-(s + t) / 4 - ‖A - B‖ ^ 2 / (s + t)) / (√π * √(s + t)) ^ 3
  rw [show π / (s⁻¹ + t⁻¹) = π * s * t / (s + t) by field_simp; ring, sqrt_div (by positivity), sqrt_mul (by positivity), sqrt_mul pi_pos.le,
    show -(s + t) / 4 - ‖A - B‖ ^ 2 / (s + t) = -s / 4 + -t / 4 + -(s⁻¹ * t⁻¹ / (s⁻¹ + t⁻¹)) * ‖A - B‖ ^ 2 by field_simp; ring, exp_add, exp_add]
  --> ⊢ … * ((√π * √s * √t / √(s + t)) ^ 3 * …) = rexp (-s / 4) * rexp (-t / 4) * rexp (-(s⁻¹ * t⁻¹ / (s⁻¹ + t⁻¹)) * ‖A - B‖ ^ 2) / (√π * √(s + t)) ^ 3
  field_simp
theorem hk_le {a s : ℝ} (ha : 0 < a) (h : a ≤ s) (d) : |hk s d| ≤ exp (-s / 4) / (√π * √a) ^ 3 := by
  have := ha.trans_le h
  --> this : 0 < s
  unfold hk; rw [abs_of_nonneg (by positivity)]; gcongr; /-> ⊢ -s / 4 - d ^ 2 / s ≤ -s / 4 -/ exact sub_le_self _ (by positivity)
theorem hg_deriv {s} (hs : 0 < s) (C) {v : Space → ℝ} (hv : Trial v) :
    HasDerivAt (fun s => ∫ x, hg s C x * v x) (-Df (hg s C) v / 2) s := by
  have cv := hv.continuous
  --> cv : Continuous v
  have th := trial_hg hs C
  --> th : Trial (hg s C)
  refine (hasDerivAt_integral_of_dominated_loc_of_deriv_le (F' := fun s x => hk' s ‖x - C‖ * v x) (Ioi_mem_nhds (half_lt_self hs))
    (bound := fun x => |(‖x - C‖ ^ 2 / (s / 2) ^ 2 + 3 / (2 * (s / 2)) + 1 / 4) * (1 / (√π * √(s / 2)) ^ 3) * v x|)
    (.of_forall fun s => Continuous.aestronglyMeasurable (by unfold hk; fun_prop)) (show Integrable fun x => hg s C x * v x by fun_prop)
    (Continuous.aestronglyMeasurable (by unfold hk' hk; fun_prop)) (ae_of_all _ fun x t (ht : _ < t) => ?_) (Integrable.abs (by fun_prop))
    (ae_of_all _ fun x t (ht : _ < t) => (hk_deriv (by linarith) _).mul_const _)).2.congr_deriv ?_
  --> x : Space;  t : ℝ;  ht : s / 2 < t
  --> ⊢ ‖hk' t ‖x - C‖ * v x‖ ≤ |(‖x - C‖ ^ 2 / (s / 2) ^ 2 + 3 / (2 * (s / 2)) + 1 / 4) * (1 / (√π * √(s / 2)) ^ 3) * v x|
  · have t0 : 0 < t := by linarith
    rw [Real.norm_eq_abs, abs_mul, abs_mul _ (v x)]
    --> ⊢ |hk' t ‖x - C‖| * |v x| ≤ |…| * |v x|
    refine mul_le_mul_of_nonneg_right (le_trans ?_ (le_abs_self _)) (abs_nonneg _)
    --> ⊢ |hk' t ‖x - C‖| ≤ (‖x - C‖ ^ 2 / (s / 2) ^ 2 + 3 / (2 * (s / 2)) + 1 / 4) * (1 / (√π * √(s / 2)) ^ 3)
    rw [hk', abs_mul]; gcongr ?_ * ?_
    --> ⊢ |‖x - C‖ ^ 2 / t ^ 2 - 3 / (2 * t) - 1 / 4| ≤ ‖x - C‖ ^ 2 / (s / 2) ^ 2 + 3 / (2 * (s / 2)) + 1 / 4
    · refine (abs_sub _ _).trans (add_le_add ((abs_sub _ _).trans ?_) (by norm_num))
      --> ⊢ |‖x - C‖ ^ 2 / t ^ 2| + |3 / (2 * t)| ≤ ‖x - C‖ ^ 2 / (s / 2) ^ 2 + 3 / (2 * (s / 2))
      rw [abs_of_nonneg (by positivity), abs_of_nonneg (by positivity)]; /-> ⊢ ‖x - C‖ ^ 2 / t ^ 2 + 3 / (2 * t) ≤ ‖x - C‖ ^ 2 / (s / 2) ^ 2 + 3 / (2 * (s / 2)) -/ gcongr
    --> ⊢ |hk t ‖x - C‖| ≤ 1 / (√π * √(s / 2)) ^ 3
    · refine (hk_le (half_pos hs) ht.le _).trans ?_; gcongr; /-> ⊢ rexp (-t / 4) ≤ 1 -/ exact exp_le_one_iff.2 (by linarith)
  --> ⊢ ∫ (a : Space), hk' s ‖a - C‖ * v a ∂volume = -Df (hg s C) v / 2
  · have e (x) := congrFun (hg_eq s C) x
    --> e : ∀ (x : Space), hg s C x = rexp (-s / 4) / (√π * √s) ^ 3 * gto s⁻¹ C 0 x
    simp only [hg] at e
    --> e : ∀ (x : Space), hk s ‖x - C‖ = rexp (-s / 4) / (√π * √s) ^ 3 * gto s⁻¹ C 0 x
    rw [hg_eq, Df, form₁_const_mul, ← Df, Df_gto (inv_pos.2 hs) _ _ hv, ← integral_const_mul, ← integral_neg, ← integral_div]
    --> ⊢ … = ∫ (a : Space), -(rexp (-s / 4) / (√π * √s) ^ 3 * (Dop (gto s⁻¹ C 0) a * v a)) / 2
    congr 1; ext x
    --> x : Space  ⊢ hk' s ‖x - C‖ * v x = -(rexp (-s / 4) / (√π * √s) ^ 3 * (Dop (gto s⁻¹ C 0) x * v x)) / 2
    simp only [hk', e, Dop, lap_gto, gto]; generalize exp (-s⁻¹ * ‖x - C‖ ^ 2) = E
    --> E : ℝ  ⊢ (long)
    simp [Fin.sum_univ_three, Fin.prod_univ_three, nsq']; ring

/-- Two uses of the mean value theorem turn a bound on derivatives into one on differences. -/
theorem kernel_diff {B B' Q Q' Q'' : ℝ → ℝ} {D R : ℝ} (hR : 0 < R) (hB : ∀ t ≥ 0, HasDerivAt B (B' t) t)
    (hQ : ∀ t ≥ 0, HasDerivAt Q (Q' t) t) (hQ' : ∀ t ≥ 0, HasDerivAt Q' (Q'' t) t) (cQ : ∀ t ≥ 0, ContinuousAt Q'' t)
    (H : ∀ n (c t : Fin n → ℝ) (a : ℝ), (∀ i, 0 ≤ t i) → 0 ≤ a ^ 2 * D + 2 * a * ∑ i, c i * B' (t i) + ∑ i, ∑ j, c i * Q'' (t i + t j) * c j) :
    0 ≤ D + 2 * (B R - B 0) + (Q (R + R) - 2 * Q R + Q 0) := by
  let p (t : ℝ) := max 0 (min R t)
  have p0 (t) : 0 ≤ p t := le_max_left _ _
  have p1 (t) : p t ≤ R := max_le hR.le (min_le_left _ _)
  have cp : Continuous p := by fun_prop
  obtain ⟨M, hM⟩ := (isCompact_Icc (a := 0) (b := R + R)).exists_bound_of_continuousOn fun t ht => (cQ t ht.1).continuousWithinAt
  --> M : ℝ;  hM : ∀ x ∈ Set.Icc 0 (R + R), ‖Q'' x‖ ≤ M
  have bQ (s t) : |Q'' (p s + p t)| ≤ M := hM _ ⟨add_nonneg (p0 s) (p0 t), add_le_add (p1 s) (p1 t)⟩
  have bB (t) : |B' (p t)| ≤ (D + M) / 2 := by
    have a := H 1 (fun _ => 1) (fun _ => p t) 1 fun _ => p0 t
    --> a : 0 ≤ 1 ^ 2 * D + 2 * 1 * ∑ i, 1 * B' (p t) + ∑ i, ∑ j, 1 * Q'' (p t + p t) * 1
    have b := H 1 (fun _ => 1) (fun _ => p t) (-1) fun _ => p0 t
    --> b : 0 ≤ (-1) ^ 2 * D + 2 * -1 * ∑ i, 1 * B' (p t) + ∑ i, ∑ j, 1 * Q'' (p t + p t) * 1
    simp at a b; have := (abs_le.1 (bQ t t)).2; /-> a : 0 ≤ D + 2 * B' (p t) + Q'' (p t + p t);  b : 0 ≤ D + -(2 * B' (p t)) + Q'' (p t + p t);  this : Q'' (p t + p t) ≤ M -/ exact abs_le.2 ⟨by linarith, by linarith⟩
  have mB : Measurable fun t => B' (p t) := by
    simp only [← (hB _ (p0 _)).deriv]; /-> ⊢ Measurable fun t => deriv B (p t) -/ exact (measurable_deriv B).comp cp.measurable
  have mQ : Continuous fun z : ℝ × ℝ => Q'' (p z.1 + p z.2) :=
    continuous_iff_continuousAt.2 fun z => (cQ _ (add_nonneg (p0 z.1) (p0 z.2))).comp (f := fun z : ℝ × ℝ => p z.1 + p z.2) (by fun_prop)
  let K (s t : ℝ) := D / R ^ 2 + B' (p s) / R + B' (p t) / R + Q'' (p s + p t)
  have PK : PosKernel K := ⟨fun s t => by simp only [K, add_comm (p s)]; ring, fun n c x =>
    (H n c (p ∘ x) ((∑ i, c i) / R) fun _ => p0 _).trans_eq (by
      --> n : ℕ;  c x : Fin n → ℝ
      --> ⊢ ((∑ i, c i) / R) ^ 2 * D + 2 * ((∑ i, c i) / R) * ∑ i, c i * B' ((p ∘ x) i) + ∑ i, ∑ j, c i * Q'' ((p ∘ x) i + (p ∘ x) j) * c j = ∑ i, ∑ j, c i * K (x i) (x j) * c j
      have this (i j) : c i * K (x i) (x j) * c j = c i * c j * (D / R ^ 2) + (c i * B' (p (x i))) * c j * R⁻¹ +
        c i * (c j * B' (p (x j))) * R⁻¹ + c i * Q'' (p (x i) + p (x j)) * c j := by simp only [K]; /-> ⊢ c i * (D / R ^ 2 + B' (p (x i)) / R + B' (p (x j)) / R + Q'' (p (x i) + p (x j))) * c j = … -/ ring
      simp only [this, sum_add_distrib, ← sum_mul, ← mul_sum, Function.comp]; /-> ⊢ ((∑ i, c i) / R) ^ 2 * D + 2 * ((∑ i, c i) / R) * ∑ x_1, c x_1 * B' (p (x x_1)) + ∑ x_1, ∑ x_2, c x_1 * Q'' (p (x x_1) + p (x x_2)) * c x_2 = ((∑ i, c i) * ∑ i, c i) * (D / R ^ 2) + ((∑ x_1, c x_1 * B' (p (x x_1))) * ∑ i, c i) * R⁻¹ + ((∑ i, c i) * ∑ x_1, c x_1 * B' (p (x x_1))) * R⁻¹ + ∑ x_1, ∑ x_2, c x_1 * Q'' (p (x x_1) + p (x x_2)) * c x_2 -/ ring)⟩
  have I := PK.integral_nonneg (m := volume.restrict (Set.Ioc 0 R)) (σ := fun _ => 1) (C := |D / R ^ 2| + (D + M) / 2 / |R| + (D + M) / 2 / |R| + M)
    (((measurable_const.add ((mB.comp measurable_fst).div_const R)).add ((mB.comp measurable_snd).div_const R)).add mQ.measurable)
    (fun s t => (abs_add_le _ _).trans (add_le_add ((abs_add_three _ _ _).trans (by
      --> s t : ℝ
      --> ⊢ |D / R ^ 2| + |B' (p s) / R| + |B' (p t) / R| ≤ |D / R ^ 2| + (D + M) / 2 / |R| + (D + M) / 2 / |R|
      rw [abs_div (B' _), abs_div (B' _)]; gcongr <;> exact bB _)) (bQ s t))) (integrable_const _)
  --> I : 0 ≤ ∫ (y : ℝ) in Set.Ioc 0 R, 1 * ∫ (z : ℝ) in Set.Ioc 0 R, K y z * 1
  simp only [one_mul, mul_one, ← intervalIntegral.integral_of_le hR.le] at I
  --> I : 0 ≤ ∫ (y : ℝ) (z : ℝ) in 0..R, K y z
  have pe (t) (h : t ∈ Set.uIcc 0 R) : p t = t ∧ 0 ≤ t := by rw [Set.uIcc_of_le hR.le] at h; /-> h : t ∈ Set.Icc 0 R -/ simp [p, h.1, h.2]
  have iB : IntervalIntegrable (fun t => B' (p t)) volume 0 R :=
    (intervalIntegrable_const (c := (D + M) / 2)).mono_fun' mB.aestronglyMeasurable (ae_of_all _ bB)
  have e1 (s) : ∫ t in 0..R, K s t = D / R + (B R - B 0) / R + B' (p s) + (Q' (p s + R) - Q' (p s + 0)) := by
    rw [intervalIntegral.integral_eq_sub_of_hasDerivAt (f := fun t => (D / R ^ 2 + B' (p s) / R) * t + B t / R + Q' (p s + t))]
    --> ⊢ (D / R ^ 2 + B' (p s) / R) * R + B R / R + Q' (p s + R) - ((D / R ^ 2 + B' (p s) / R) * 0 + B 0 / R + Q' (p s + 0)) = …
    · field_simp; /-> ⊢ R * (D + R * B' (p s) + B R + R * Q' (p s + R)) - ((D + R * B' (p s)) * 0 + R * B 0 + R ^ 2 * Q' (p s + 0)) = R * (D + (B R - B 0) + R * B' (p s) + R * (Q' (p s + R) - Q' (p s + 0))) -/ ring
    --> ⊢ ∀ x ∈ Set.uIcc 0 R, HasDerivAt (fun t => (D / R ^ 2 + B' (p s) / R) * t + B t / R + Q' (p s + t)) (K s x) x
    · intro t ht
      --> t : ℝ;  ht : t ∈ Set.uIcc 0 R
      --> ⊢ HasDerivAt (fun t => (D / R ^ 2 + B' (p s) / R) * t + B t / R + Q' (p s + t)) (K s t) t
      exact ((((hasDerivAt_id' t).const_mul _).add ((hB t (pe t ht).2).div_const R)).add
        ((hQ' _ (add_nonneg (p0 s) (pe t ht).2)).comp_const_add _ _)).congr_deriv (by simp only [K, (pe t ht).1, mul_one])
    --> ⊢ IntervalIntegrable (K s) volume 0 R
    · exact (intervalIntegrable_const.add (iB.div_const R)).add ((mQ.comp (Continuous.prodMk_right s)).intervalIntegrable _ _)
  have c1 (a : ℝ) (ha : 0 ≤ a) : Continuous fun s => Q' (p s + a) :=
    continuous_iff_continuousAt.2 fun z => (hQ' _ (add_nonneg (p0 z) ha)).continuousAt.comp (f := fun s => p s + a) (by fun_prop)
  simp only [e1] at I
  --> I : 0 ≤ ∫ (y : ℝ) in 0..R, D / R + (B R - B 0) / R + B' (p y) + (Q' (p y + R) - Q' (p y + 0))
  rw [intervalIntegral.integral_eq_sub_of_hasDerivAt (f := fun t => (D / R + (B R - B 0) / R) * t + B t + (Q (t + R) - Q t))] at I
  --> I : 0 ≤ (D / R + (B R - B 0) / R) * R + B R + (Q (R + R) - Q R) - ((D / R + (B R - B 0) / R) * 0 + B 0 + (Q (0 + R) - Q 0))
  · refine I.trans_eq ?_; simp only [zero_add]; generalize Q (R + R) = z; field_simp; /-> z : ℝ  ⊢ R * (D + (B R - B 0) + B R + (z - Q R)) - ((D + (B R - B 0)) * 0 + R * B 0 + R * (Q R - Q 0)) = R * (D + (B R - B 0) * 2 + (z - Q R * 2 + Q 0)) -/ ring
  --> ⊢ ∀ x ∈ Set.uIcc 0 R, HasDerivAt (fun t => (D / R + (B R - B 0) / R) * t + B t + (Q (t + R) - Q t)) (D / R + (B R - B 0) / R + B' (p x) + (Q' (p x + R) - Q' (p x + 0))) x
  · intro t ht
    --> t : ℝ;  ht : t ∈ Set.uIcc 0 R
    --> ⊢ HasDerivAt … (D / R + (B R - B 0) / R + B' (p t) + (Q' (p t + R) - Q' (p t + 0))) t
    exact ((((hasDerivAt_id' t).const_mul _).add (hB t (pe t ht).2)).add
      (((hQ _ (add_nonneg (pe t ht).2 hR.le)).comp_add_const _ _).sub (hQ t (pe t ht).2))).congr_deriv (by simp only [(pe t ht).1, mul_one, add_zero])
  --> ⊢ IntervalIntegrable (fun y => D / R + (B R - B 0) / R + B' (p y) + (Q' (p y + R) - Q' (p y + 0))) volume 0 R
  · exact (intervalIntegrable_const.add iB).add (((c1 R hR.le).sub (c1 0 le_rfl)).intervalIntegrable _ _)

theorem yukawa {N} (s c : ℕ → ℝ) (C : ℕ → Space) (hs : ∀ i < N, 0 < s i) {v : Space → ℝ} (hv : Trial v) :
    2 * ∑ i ∈ range N, c i * ∫ x, hg (s i) (C i) x * v x ≤ Df v v + quad N (fun i j => yz (s i + s j) ‖C i - C j‖) c := by
  have s1 {i} (hi : i ∈ range N) {t : ℝ} (ht : 0 ≤ t) : 0 < s i + t := by linarith [hs i (mem_range.1 hi)]
  have s2 {i j} (hi : i ∈ range N) (hj : j ∈ range N) {t : ℝ} (ht : 0 ≤ t) : 0 < s i + s j + t := by linarith [s1 hi ht, s1 hj le_rfl]
  let B (t : ℝ) := ∑ i ∈ range N, c i * ∫ x, hg (s i + t) (C i) x * v x
  let Q (f : ℝ → ℝ → ℝ) (t : ℝ) := ∑ i ∈ range N, ∑ j ∈ range N, c i * f (s i + s j + t) ‖C i - C j‖ * c j
  have dQ {f g : ℝ → ℝ → ℝ} (h : ∀ s, 0 < s → ∀ d, HasDerivAt (f · d) (g s d) s) (t) (ht : t ≥ 0) : HasDerivAt (Q f) (Q g t) t :=
    .fun_sum fun i hi => .fun_sum fun j hj => (((h _ (s2 hi hj ht) _).comp_const_add _ _).const_mul _).mul_const _
  have w : Weight fun _ : Space => (1 / 2 : ℝ) := by fun_prop
  --> w : Weight fun x => 1 / 2
  have main (R) (hR : 0 < R) := kernel_diff (B := B) (D := Df v v) hR
    (fun t ht => HasDerivAt.fun_sum fun i hi => ((hg_deriv (s1 hi ht) (C i) hv).comp_const_add _ _).const_mul (c i))
    (dQ (f := yz) fun _ => yz_deriv) (dQ fun _ h d => (hk_deriv h d).fun_neg.div_const 2)
    (fun t ht => tendsto_finsetSum _ fun i hi => tendsto_finsetSum _ fun j hj => ContinuousAt.tendsto (by
      --> R : ℝ;  hR : 0 < R;  t : ℝ;  ht : t ≥ 0;  i : ℕ;  hi : i ∈ range N;  j : ℕ;  hj : j ∈ range N
      --> ⊢ ContinuousAt (fun t => c i * (fun x d => -hk' x d / 2) (s i + s j + t) ‖C i - C j‖ * c j) t
      have := s2 hi hj ht; unfold hk' hk; /-> this : 0 < s i + s j + t  ⊢ ContinuousAt (fun t => c i * (fun x d => -((d ^ 2 / x ^ 2 - 3 / (2 * x) - 1 / 4) * (rexp (-x / 4 - d ^ 2 / x) / (√π * √x) ^ 3)) / 2) (s i + s j + t) ‖C i - C j‖ * c j) t -/ fun_prop (disch := positivity)))
    (fun n d t a ht => by
      --> R : ℝ;  hR : 0 < R;  n : ℕ;  d t : Fin n → ℝ;  a : ℝ;  ht : ∀ (i : Fin n), 0 ≤ t i
      --> ⊢ 0 ≤ a ^ 2 * Df v v + 2 * a * ∑ i, d i * ∑ i_1 ∈ range N, c i_1 * (-Df (hg (s i_1 + t i) (C i_1)) v / 2) + ∑ i, ∑ j, d i * Q (fun x d => -hk' x d / 2) (t i + t j) * d j
      let E (k : Fin n) (x : Space) := ∑ i ∈ range N, -c i / 2 * hg (s i + t k) (C i) x
      have th (k) (i) (hi : i ∈ range N) := trial_hg (s1 hi (ht k)) (C i)
      --> th : ∀ (k : Fin n), ∀ i ∈ range N, Trial (hg (s i + t k) (C i))
      have tE (k) : Trial (E k) := Trial.sum _ fun i hi => (th k i hi).const_mul _
      have e1 (k) : Df (E k) v = ∑ i ∈ range N, c i * (-Df (hg (s i + t k) (C i)) v / 2) :=
        (form₁_sum w _ _ (th k) hv).trans (by unfold Df; /-> k : Fin n  ⊢ ∑ i ∈ range N, -c i / 2 * form₁ (fun x => 1 / 2) (hg (s i + t k) (C i)) v = ∑ i ∈ range N, c i * (-form₁ (fun x => 1 / 2) (hg (s i + t k) (C i)) v / 2) -/ sring)
      have e2 (k l) : Df (E k) (E l) = Q (fun s d => -hk' s d / 2) (t k + t l) := by
        refine (form₁_sum_sum w _ _ _ _ (th k) (th l)).trans (sum_congr rfl fun i hi => sum_congr rfl fun j hj => ?_)
        --> i : ℕ;  hi : i ∈ range N;  j : ℕ;  hj : j ∈ range N
        --> ⊢ -c i / 2 * form₁ (fun x => 1 / 2) (hg (s i + t k) (C i)) (hg (s j + t l) (C j)) * (-c j / 2) = c i * (fun s d => -hk' s d / 2) (s i + s j + (t k + t l)) ‖C i - C j‖ * c j
        have := (hg_deriv (s1 hi (ht k)) (C i) (th l j hj)).unique
          (((hk_deriv (add_pos (s1 hi (ht k)) (s1 hj (ht l))) ‖C i - C j‖).comp_add_const _ _).congr_of_eventuallyEq
            ((eventually_gt_nhds (s1 hi (ht k))).mono fun z hz => hg_ovl hz (s1 hj (ht l)) _ _))
        --> this : -Df (hg (s i + t k) (C i)) (hg (s j + t l) (C j)) / 2 = hk' (s i + t k + (s j + t l)) ‖C i - C j‖
        rw [add_add_add_comm]; beta_reduce; rw [← this, Df]; /-> ⊢ … = c i * (-(-form₁ (fun x => 1 / 2) (hg (s i + t k) (C i)) (hg (s j + t l) (C j)) / 2) / 2) * c j -/ ring
      have tF (k) (_ : k ∈ univ) : Trial ((Fin.cons v E : Fin (n + 1) → Space → ℝ) k) := Fin.cases hv tE k
      have := (Df_nonneg _).trans_eq (form₁_sum_sum w univ univ (Fin.cons a d) (Fin.cons a d) tF tF)
      --> this : 0 ≤ ∑ i, ∑ j, Fin.cons a d i * form₁ (fun x => 1 / 2) (Fin.cons v E i) (Fin.cons v E j) * Fin.cons a d j
      simp only [Fin.sum_univ_succ, Fin.cons_zero, Fin.cons_succ, ← Df.eq_1, Df_comm v (E _), sum_add_distrib, mul_assoc a, ← mul_sum, ← sum_mul,
        mul_comm (Df _ v)] at this
      --> this : 0 ≤ (a * Df v v + ∑ x, d x * Df (E x) v) * a + (a * ∑ i, d i * Df (E i) v + ∑ x, ∑ x_1, d x * Df (E x) (E x_1) * d x_1)
      simp only [← e1, ← e2]; /-> ⊢ 0 ≤ a ^ 2 * Df v v + 2 * a * ∑ x, d x * Df (E x) v + ∑ x, ∑ x_1, d x * Df (E x) (E x_1) * d x_1 -/ linarith)
  --> main : ∀ (R : ℝ), 0 < R → 0 ≤ Df v v + 2 * (B R - B 0) + (Q yz (R + R) - 2 * Q yz R + Q yz 0)
  have lQ : Tendsto (Q yz) atTop (𝓝 0) := by
    simpa using tendsto_finsetSum (range N) fun i _ => tendsto_finsetSum (range N) fun j _ =>
      (((yz_lim ‖C i - C j‖).comp (tendsto_atTop_add_const_left _ (s i + s j) tendsto_id)).const_mul (c i)).mul_const (c j)
  have l1 (C) : Tendsto (fun s => ∫ x, hg s C x * v x) atTop (𝓝 0) := by
    refine squeeze_zero_norm' ((eventually_ge_atTop 1).mono fun s hs => norm_integral_le_of_norm_le (g := fun x => exp (-s / 4) / (√π * √1) ^ 3 * |v x|)
      ((Integrable.abs (by fun_prop)).const_mul _) (ae_of_all _ fun x => ?_)) ?_
    --> hs✝ : ∀ i < N, 0 < s✝ i;  s1 : ∀ {i : ℕ}, i ∈ range N → ∀ {t : ℝ}, 0 ≤ t → 0 < s✝ i + t
    --> s2 : ∀ {i j : ℕ}, i ∈ range N → j ∈ range N → ∀ {t : ℝ}, 0 ≤ t → 0 < s✝ i + s✝ j + t;  s : ℝ
    --> hs : 1 ≤ s;  x : Space  ⊢ ‖hg s C x * v x‖ ≤ rexp (-s / 4) / (√π * √1) ^ 3 * |v x|
    · rw [Real.norm_eq_abs, abs_mul]; gcongr; /-> ⊢ |hg s C x| ≤ rexp (-s / 4) / (√π * √1) ^ 3 -/ exact hk_le one_pos hs _
    --> ⊢ Tendsto (fun s => ∫ (x : Space), rexp (-s / 4) / (√π * √1) ^ 3 * |v x|) atTop (𝓝 0)
    · simp only [integral_const_mul]; /-> ⊢ Tendsto (fun s => rexp (-s / 4) / (√π * √1) ^ 3 * ∫ (a : Space), |v a|) atTop (𝓝 0) -/ simpa using (lim_e4.div_const _).mul_const _
  have lB : Tendsto B atTop (𝓝 0) := by
    simpa using tendsto_finsetSum (range N) fun i _ => ((l1 (C i)).comp (tendsto_atTop_add_const_left _ (s i) tendsto_id)).const_mul (c i)
  have := ge_of_tendsto ((((lB.sub_const (B 0)).const_mul 2).const_add (Df v v)).add
    (((lQ.comp (tendsto_id.atTop_add_atTop tendsto_id)).sub (lQ.const_mul 2)).add_const (Q yz 0))) ((eventually_gt_atTop 0).mono main)
  --> this : 0 ≤ Df v v + 2 * (0 - B 0) + (0 - 2 * 0 + Q yz 0)
  simp only [B, Q, add_zero] at this; unfold quad; /-> this : 0 ≤ Df v v + 2 * (0 - ∑ x ∈ range N, c x * ∫ (x_1 : Space), hg (s x) (C x) x_1 * v x_1) + (0 - 2 * 0 + ∑ x ∈ range N, ∑ x_1 ∈ range N, c x * yz (s x + s x_1) ‖C x - C x_1‖ * c x_1)  ⊢ … ≤ Df v v + ∑ i ∈ range N, ∑ j ∈ range N, c i * … i j * c j -/ linarith
end HO
end
end

-- Module SG
def SG.Facts : Prop :=
  (((Numerics.«nB») ≤ (Numerics.«nF»)) ∧ (∀ «z» : ℕ, «z» < (2 : ℕ) → (∀ «f» : ℕ, «f» < (Numerics.«nF») → ((0 : ℝ) < (Numerics.«fa» «z» «f»))))) ∧
  (∀ «z» : ℕ, «z» < (2 : ℕ) → (∀ «g» : ℕ, «g» < (6 : ℕ) → ((∀ «k» : ℕ, «k» < (3 : ℕ) → (((Numerics.«gk» «g» «k») < (3 : ℕ)) ∧ (∀ … (the rest restates the numerics in Lean)
section
noncomputable section
namespace HO
open QM Numerics Finset Real

def Rk (r : ℝ) : ℝ := r + kc 0 * r ^ 2 + kc 1 * r ^ 3 + kc 2 * r ^ 4
def Ker (z : ℕ) (x : Space) : ℝ := if z = 0 then Rk ‖x‖ else 1 / ‖x‖
theorem weight_Ker (z) : Weight (Ker z) := by
  unfold Ker Rk; /-> ⊢ Weight fun x => if z = 0 then ‖x‖ + kc 0 * ‖x‖ ^ 2 + kc 1 * ‖x‖ ^ 3 + kc 2 * ‖x‖ ^ 4 else 1 / ‖x‖ -/ by_cases h : z = 0 <;> simp only [h, if_true, if_false] <;> fun_prop
theorem boys_if (x : ℝ) : (if x < tiny then boys 0 x else rootPi * erf √x / (2 * √x)) = boys 0 x := by
  split_ifs with h; /-> h : x < tiny  ⊢ boys 0 x = boys 0 x -/ rfl
  --> h : ¬x < tiny  ⊢ rootPi * erf √x / (2 * √x) = boys 0 x
  have x0 : 0 < x := lt_of_lt_of_le (by unfold tiny; positivity) (not_lt.1 h)
  have := softCoulomb_eq_erf 1 (sqrt_pos.2 x0).ne'
  --> this : softCoulomb 1 √x = erf (1 * √x) / √x
  rw [softCoulomb_eq_boys, sq_sqrt x0.le, one_pow, one_mul] at this
  --> this : 2 * 1 / √π * boys 0 x = erf (1 * √x) / √x
  unfold rootPi; field_simp at this ⊢; /-> this : 2 * boys 0 x * √x = √π * erf √x  ⊢ √π * erf √x = 2 * boys 0 x * √x -/ linarith
theorem ker_int (z) {p : ℝ} (hp : 0 < p) (P Q : Space) :
    ∫ x, Ker z (x - Q) * gto p P 0 x = √(π / p) ^ 3 * kerF z (1 / p) (p * ‖P - Q‖ ^ 2) := by
  have tg := trial_gto (A := P) (l := 0) hp
  --> tg : Trial (gto p P 0)
  have c1 : √(π / p) ^ 3 = π / p * (√π / √p) := by rw [pow_succ, sq_sqrt (by positivity), sqrt_div pi_pos.le]
  have c2 : √(1 / p) = 1 / √p := by simp
  simp only [kerF, boys_if]
  by_cases h : z = 0; swap
  --> h : ¬z = 0  ⊢ (long)
  · have := hermiteGauss_coulomb (l := ![0, 0, 0]) (P := P) (C := Q) hp
    --> this : ∫ (x : Space), 1 / ‖x - Q‖ * hermiteGauss p ![0, 0, 0] (P - x) = 2 * π / p * hermiteCoulomb 0 p ![0, 0, 0] (P - Q)
    --> ⊢ (long)
    rw [hermiteCoulomb_zero, ← nsq] at this
    --> this : … = 2 * π / p * ((-2 * p) ^ 0 * boys 0 (p * ‖P - Q‖ ^ 2))  ⊢ (long)
    refine Eq.trans ?_ (this.trans ?_)
    --> ⊢ ∫ (x : Space), Ker z (x - Q) * gto p P 0 x = ∫ (x : Space), 1 / ‖x - Q‖ * hermiteGauss p ![0, 0, 0] (P - x)
    · congr 1; ext x; rw [gto_zero, norm_sub_rev x P]; /-> x : Space  ⊢ Ker z (x - Q) * rexp (-p * ‖P - x‖ ^ 2) = 1 / ‖x - Q‖ * hermiteGauss p ![0, 0, 0] (P - x) -/ simp [Ker, h, hermiteGauss, Fin.prod_univ_three, gd_zero]
    · rw [if_neg h, c1, c2, rootPi]; /-> ⊢ 2 * π / p * ((-2 * p) ^ 0 * boys 0 (p * ‖P - Q‖ ^ 2)) = π / p * (√π / √p) * (2 * boys 0 (p * ‖P - Q‖ ^ 2) / (√π * (1 / √p))) -/ field_simp
  --> h : z = 0  ⊢ (long)
  have mom (w : ℕ) {ι : Type} [Fintype ι] (n : ι → Fin 3 → ℕ) : ∫ x, Wk w Q x * (gto p P 0 x * ∑ i, gto 0 Q (n i) x) =
      ∫ t in (0 : ℝ)..1, om w p (‖P - Q‖ ^ 2) t * ∑ i, ∏ k, Mom p (P k - Q k) (n i k) (1 - ze w t) := by
    simp only [mul_sum]
    --> ⊢ ∫ (x : Space), ∑ i, Wk w Q x * (gto p P 0 x * gto 0 Q (n i) x) = ∫ (t : ℝ) in 0..1, ∑ i, om w p (‖P - Q‖ ^ 2) t * ∏ x, Mom p (P.ofLp x - Q.ofLp x) (n i x) (1 - ze w t)
    rw [integral_finsetSum _ fun i _ => by have := tempered_gto (A := Q) (l := n i) le_rfl; /-> i : ι;  x✝ : i ∈ univ;  this : Tempered (gto 0 Q (n i))  ⊢ Integrable (fun x => Wk w Q x * (gto p P 0 x * gto 0 Q (n i) x)) volume -/ fun_prop,
      intervalIntegral.integral_finsetSum fun i _ => Continuous.intervalIntegrable (by fun_prop) _ _]
    --> ⊢ ∑ i, ∫ (a : Space), Wk w Q a * (gto p P 0 a * gto 0 Q (n i) a) = ∑ i, ∫ (x : ℝ) in 0..1, om w p (‖P - Q‖ ^ 2) x * ∏ x_1, Mom p (P.ofLp x_1 - Q.ofLp x_1) (n i x_1) (1 - ze w x)
    simp only [mono_int w hp]
  let m (a b y : ℝ) := a * (y ^ 2 * ‖P - Q‖ ^ 2 + 3 * y / (2 * p)) + b * (y ^ 4 * (‖P - Q‖ ^ 2) ^ 2 + 5 * y ^ 3 * ‖P - Q‖ ^ 2 / p + 15 * y ^ 2 / (4 * p ^ 2))
  have both (w : ℕ) (a b : ℝ) : ∫ x, Wk w Q x * (gto p P 0 x * (a * ‖x - Q‖ ^ 2 + b * (‖x - Q‖ ^ 2) ^ 2)) =
      ∫ t in (0 : ℝ)..1, om w p (‖P - Q‖ ^ 2) t * m a b (1 - ze w t) := by
    have A := mom w fun i k : Fin 3 => if i = k then 2 else 0
    --> A : ∫ (x : Space), Wk w Q x * (gto p P 0 x * ∑ i, gto 0 Q (fun k => if i = k then 2 else 0) x) = ∫ (t : ℝ) in 0..1, om w p (‖P - Q‖ ^ 2) t * ∑ i, ∏ k, Mom p (P.ofLp k - Q.ofLp k) (if i = k then 2 else 0) (1 - ze w t)
    have B := mom w fun (i : Fin 3 × Fin 3) k => (if i.1 = k then 2 else 0) + if i.2 = k then 2 else 0
    --> B : ∫ (x : Space), Wk w Q x * (gto p P 0 x * ∑ i, gto 0 Q (fun k => (if i.1 = k then 2 else 0) + if i.2 = k then 2 else 0) x) = ∫ (t : ℝ) in 0..1, om w p (‖P - Q‖ ^ 2) t * ∑ i, ∏ k, Mom p (P.ofLp k - Q.ofLp k) ((if i.1 = k then 2 else 0) + if i.2 = k then 2 else 0) (1 - ze w t)
    have C := congrArg₂ (a * · + b * ·) A B
    have := fun l => tempered_gto (A := Q) (l := l) le_rfl
    --> this : ∀ (l : Fin 3 → ℕ), Tempered (gto 0 Q l)
    simp only [← integral_const_mul, ← intervalIntegral.integral_const_mul] at C
    rw [← integral_add (by fun_prop) (by fun_prop), ← intervalIntegral.integral_add (Continuous.intervalIntegrable (by fun_prop) _ _)
      (Continuous.intervalIntegrable (by fun_prop) _ _)] at C
    refine Eq.trans ?_ (C.trans ?_) <;> congr 1 <;> ext x
    --> x : Space
    --> ⊢ … = a * (Wk w Q x * (gto p P 0 x * ∑ i, gto 0 Q (fun k => if i = k then 2 else 0) x)) + b * (Wk w Q x * (gto p P 0 x * ∑ i, gto 0 Q (fun k => (if i.1 = k then 2 else 0) + if i.2 = k then 2 else 0) x))
    · generalize gto p P 0 x = G; simp [gto, Fintype.sum_prod_type, Fin.sum_univ_three, Fin.prod_univ_three, nsq']; /-> G : ℝ  ⊢ (long) -/ ring
    --> x : ℝ
    --> ⊢ a * (om w p (‖P - Q‖ ^ 2) x * ∑ x_1, ∏ x_2, Mom p (P.ofLp x_2 - Q.ofLp x_2) (if x_1 = x_2 then 2 else 0) (1 - ze w x)) + b * (om w p (‖P - Q‖ ^ 2) x * ∑ x_1, ∏ x_2, Mom p (P.ofLp x_2 - Q.ofLp x_2) ((if x_1.1 = x_2 then 2 else 0) + if x_1.2 = x_2 then 2 else 0) (1 - ze w x)) = om w p (‖P - Q‖ ^ 2) x * m a b (1 - ze w x)
    · generalize om _ _ _ _ = G; generalize 1 - ze w x = y
      --> G y : ℝ
      --> ⊢ a * (G * ∑ x, ∏ x_1, Mom p (P.ofLp x_1 - Q.ofLp x_1) (if x = x_1 then 2 else 0) y) + b * (G * ∑ x, ∏ x_1, Mom p (P.ofLp x_1 - Q.ofLp x_1) ((if x.1 = x_1 then 2 else 0) + if x.2 = x_1 then 2 else 0) y) = G * m a b y
      simp [Fintype.sum_prod_type, Fin.sum_univ_three, Fin.prod_univ_three, nsq', m, Mom, gd_succ, gd_zero]; field_simp; ring
  trans (∫ x, Wk 1 Q x * (gto p P 0 x * (1 * ‖x - Q‖ ^ 2 + kc 1 * (‖x - Q‖ ^ 2) ^ 2))) +
    ∫ x, Wk 0 Q x * (gto p P 0 x * (kc 0 * ‖x - Q‖ ^ 2 + kc 2 * (‖x - Q‖ ^ 2) ^ 2))
  --> ⊢ … = (∫ (x : Space), Wk 1 Q x * (gto p P 0 x * (1 * ‖x - Q‖ ^ 2 + kc 1 * (‖x - Q‖ ^ 2) ^ 2))) + ∫ (x : Space), Wk 0 Q x * (gto p P 0 x * (kc 0 * ‖x - Q‖ ^ 2 + kc 2 * (‖x - Q‖ ^ 2) ^ 2))
  · rw [← integral_add (by fun_prop) (by fun_prop)]
    --> ⊢ … = ∫ (a : Space), Wk 1 Q a * (gto p P 0 a * (1 * ‖a - Q‖ ^ 2 + kc 1 * (‖a - Q‖ ^ 2) ^ 2)) + Wk 0 Q a * (gto p P 0 a * (kc 0 * ‖a - Q‖ ^ 2 + kc 2 * (‖a - Q‖ ^ 2) ^ 2))
    refine integral_congr_ae ((ae_ne Q).mono fun x hx => ?_)
    --> x : Space;  hx : 0 < ‖x - Q‖  ⊢ (fun x => Ker z (x - Q) * gto p P 0 x) x = (fun a => …) x
    simp [Ker, h, Rk, Wk]; field_simp; /-> ⊢ (1 + ‖x - Q‖ * kc 0 + ‖x - Q‖ ^ 2 * kc 1 + ‖x - Q‖ ^ 3 * kc 2) * gto p P 0 x = gto p P 0 x * (1 + ‖x - Q‖ ^ 2 * kc 1 + ‖x - Q‖ * (kc 0 + ‖x - Q‖ ^ 2 * kc 2)) -/ ring
  rw [both, both, if_pos h]; simp only [m]; generalize ‖P - Q‖ ^ 2 = D
  --> D : ℝ  ⊢ (long)
  rw [mul_add (√(π / p) ^ 3)]; congr 1; swap
  --> ⊢ ∫ (t : ℝ) in 0..1, om 0 p D t * (kc 0 * ((1 - ze 0 t) ^ 2 * D + 3 * (1 - ze 0 t) / (2 * p)) + kc 2 * ((1 - ze 0 t) ^ 4 * D ^ 2 + 5 * (1 - ze 0 t) ^ 3 * D / p + 15 * (1 - ze 0 t) ^ 2 / (4 * p ^ 2))) = √(π / p) ^ 3 * (1 / p * (kc 0 * (p * D + 3 / 2) + kc 2 * (1 / p) * ((p * D + 5) * (p * D) + 15 / 4)))
  · simp only [om, ze, if_true, zero_mul, mul_zero, neg_zero, exp_zero, intervalIntegral.integral_const, smul_eq_mul]; field_simp; /-> ⊢ (1 - 0) ^ 2 * (p * kc 0 * ((1 - 0) * p * D * 2 + 3) * 4 + (1 - 0) * 2 * kc 2 * ((1 - 0) * p * D * ((1 - 0) * p * D + 5) * 4 + 15)) = p * kc 0 * 4 * (p * D * 2 + 3) + 2 * kc 2 * (p * D * 4 * (p * D + 5) + 15) -/ ring
  --> ⊢ ∫ (t : ℝ) in 0..1, om 1 p D t * (1 * ((1 - ze 1 t) ^ 2 * D + 3 * (1 - ze 1 t) / (2 * p)) + kc 1 * ((1 - ze 1 t) ^ 4 * D ^ 2 + 5 * (1 - ze 1 t) ^ 3 * D / p + 15 * (1 - ze 1 t) ^ 2 / (4 * p ^ 2))) = √(π / p) ^ 3 * (√(1 / p) / rootPi * ((1 + kc 1 * (1 / p) * (p * D + 5 / 2)) * rexp (-(p * D)) + (2 * (p * D) + 1 + kc 1 * (1 / p) * ((2 * (p * D) + 6) * (p * D) + 3 / 2)) * boys 0 (p * D)))
  have c3 : √(π / p) ^ 3 * (√(1 / p) / rootPi) = π / p ^ 2 := by rw [c1, c2, rootPi]; field_simp; /-> ⊢ p = √p ^ 2 -/ rw [sq_sqrt hp.le]
  rw [← mul_assoc, c3]
  --> ⊢ … = π / p ^ 2 * …
  have dF (t) := (Continuous.integral_hasStrictDerivAt (f := fun t : ℝ => t ^ (2 * 0) * exp (-(p * D) * t ^ 2)) (by fun_prop) 0 t).hasDerivAt
  --> dF : ∀ (t : ℝ), HasDerivAt (fun u => ∫ (x : ℝ) in 0..u, x ^ (2 * 0) * rexp (-(p * D) * x ^ 2)) (t ^ (2 * 0) * rexp (-(p * D) * t ^ 2)) t
  have d (t : ℝ) := (((((((hasDerivAt_pow 1 t).const_mul (4 * kc 1 * D + 6 * kc 1 / p + 2)).fun_add ((hasDerivAt_pow 3 t).const_mul (-6 * kc 1 * D - 5 * kc 1 / p - 1))).fun_add
    ((hasDerivAt_pow 5 t).const_mul (4 * kc 1 * D + 3 / 2 * kc 1 / p))).fun_add ((hasDerivAt_pow 7 t).const_mul (-kc 1 * D))).fun_mul
    ((hasDerivAt_pow 2 t).const_mul (-(p * D))).exp).fun_add ((dF t).const_mul (2 * (p * D) + 1 + kc 1 / p * ((2 * (p * D) + 6) * (p * D) + 3 / 2)))).const_mul (π / p ^ 2)
  rw [intervalIntegral.integral_eq_sub_of_hasDerivAt (fun t _ => (d t).congr_deriv ?_) (Continuous.intervalIntegrable (by fun_prop) _ _)]
  · rw [← boys, intervalIntegral.integral_same]; simp only [one_pow, mul_one]; generalize boys _ _ = B; generalize exp (-(p * D)) = E; field_simp; /-> B E : ℝ  ⊢ (long) -/ ring
  --> t : ℝ;  x✝ : t ∈ Set.uIcc 0 1  ⊢ (long)
  · simp only [om, ze, one_ne_zero, if_false]
    rw [show -(p * (1 * t ^ 2)) * D = -(p * D) * t ^ 2 by ring]; generalize exp _ = E; norm_num; field_simp; /-> E : ℝ  ⊢ (long) -/ ring

def fc (z f : ℕ) : Space := .toLp 2 fun k : Fin 3 => fx z f k
def sg (z f : ℕ) : Space → ℝ := gto (fa z f) (fc z f) 0
def md (z p : ℕ) : Space → ℝ := comb (nN z) (sg z) (mc z p)
def II (z : ℕ) (a b c d : Space → ℝ) : ℝ := ∫ x, ∫ y, a x * b x * (c y * d y) * Ker z (x - y)
def pcen (z a b : ℕ) : Space := .toLp 2 fun k : Fin 3 => pC z a b k
theorem fc_dist (z a b) : ∑ k ∈ range 3, (fx z a k - fx z b k) ^ 2 = ‖fc z a - fc z b‖ ^ 2 := by simp [nsq', fc, sum_range_succ]
theorem pW_eq {z a b} (ha : 0 < fa z a) (hb : 0 < fa z b) : pW z a b = ∫ x, sg z a x * sg z b x := by
  rw [pW, fc_dist]; /-> ⊢ √(π / (fa z a + fa z b)) ^ 3 * rexp (-(fa z a * fa z b / (fa z a + fa z b)) * ‖fc z a - fc z b‖ ^ 2) = ∫ (x : Space), sg z a x * sg z b x -/ exact (gauss_ovl ha hb _ _).symm
theorem sg_mul {z a b} (ha : 0 < fa z a) (hb : 0 < fa z b) (x) :
    sg z a x * sg z b x = pW z a b / √(π / (fa z a + fa z b)) ^ 3 * gto (fa z a + fa z b) (pcen z a b) 0 x := by
  rw [pW, mul_div_cancel_left₀ _ (by positivity)]; simp only [sg, gto_zero, ← exp_add]; congr 1
  --> ⊢ -fa z a * ‖x - fc z a‖ ^ 2 + -fa z b * ‖x - fc z b‖ ^ 2 = -(fa z a * fa z b / (fa z a + fa z b)) * ∑ k ∈ range 3, (fx z a k - fx z b k) ^ 2 + -(fa z a + fa z b) * ‖x - pcen z a b‖ ^ 2
  simp [nsq', fc, pcen, pC, sum_range_succ]; field_simp; ring
theorem prim_eq {z a b c d} (ha : 0 < fa z a) (hb : 0 < fa z b) (hc : 0 < fa z c) (hd : 0 < fa z d) :
    prim z a b c d = II z (sg z a) (sg z b) (sg z c) (sg z d) := by
  have hp := add_pos ha hb; have hq := add_pos hc hd
  --> hp : 0 < fa z a + fa z b;  hq : 0 < fa z c + fa z d
  have e (p P x) : hermiteGauss p 0 (P - x) = gto p P 0 x := by rw [gto_zero, norm_sub_rev]; /-> ⊢ hermiteGauss p 0 (P - x) = rexp (-p * ‖P - x‖ ^ 2) -/ simp [hermiteGauss, gd_zero]
  have := hermiteGauss_interaction (l := 0) (m := 0) (P := pcen z a b) (Q := pcen z c d) hp hq (weight_Ker z)
  --> this : ∫ (x : Space) (y : Space), hermiteGauss (fa z a + fa z b) 0 (pcen z a b - x) * hermiteGauss (fa z c + fa z d) 0 (pcen z c d - y) * Ker z (x - y) = (-1) ^ (0 0 + 0 1 + 0 2) * √(π / (fa z a + fa z b + (fa z c + fa z d))) ^ 3 * ∫ (x : Space), Ker z (x - pcen z c d) * hermiteGauss ((fa z a + fa z b) * (fa z c + fa z d) / (fa z a + fa z b + (fa z c + fa z d))) (0 + 0) (pcen z a b - x)
  simp only [add_zero, e, Pi.zero_apply, pow_zero, one_mul] at this
  --> this : ∫ (x : Space) (y : Space), gto (fa z a + fa z b) (pcen z a b) 0 x * gto (fa z c + fa z d) (pcen z c d) 0 y * Ker z (x - y) = … * ∫ (x : Space), Ker z (x - pcen z c d) * gto … (pcen z a b) 0 x
  rw [ker_int z (by positivity)] at this
  --> this : … = … * (√(π / …) ^ 3 * kerF z (1 / ((fa z a + fa z b) * (fa z c + fa z d) / (fa z a + fa z b + (fa z c + fa z d)))) ((fa z a + fa z b) * (fa z c + fa z d) / (fa z a + fa z b + (fa z c + fa z d)) * ‖pcen z a b - pcen z c d‖ ^ 2))
  have r (a b c d e : ℝ) : a * b * (c * d) * e = a * c * (b * d * e) := by ring
  simp only [II, sg_mul ha hb, sg_mul hc hd, r (_ / _) (gto _ _ _ _), integral_const_mul, this, prim, pS]
  rw [show ∑ k ∈ range 3, (pC z a b k - pC z c d k) ^ 2 = ‖pcen z a b - pcen z c d‖ ^ 2 by simp [nsq', pcen, sum_range_succ]]
  generalize fa z a + fa z b = p at hp ⊢; generalize fa z c + fa z d = q at hq ⊢
  --> p : ℝ;  hp : 0 < p;  q : ℝ;  hq : 0 < q
  --> ⊢ pW z a b * pW z c d * kerF z (1 / p + 1 / q) (‖pcen z a b - pcen z c d‖ ^ 2 / (1 / p + 1 / q)) = pW z a b / √(π / p) ^ 3 * (pW z c d / √(π / q) ^ 3) * (√(π / (p + q)) ^ 3 * (√(π / (p * q / (p + q))) ^ 3 * kerF z (1 / (p * q / (p + q))) (p * q / (p + q) * ‖pcen z a b - pcen z c d‖ ^ 2)))
  rw [show p * q / (p + q) = (1 / p + 1 / q)⁻¹ by field_simp; ring, one_div (_⁻¹), inv_inv, inv_mul_eq_div]
  --> ⊢ … = … * (√(π / (p + q)) ^ 3 * (√(π / (1 / p + 1 / q)⁻¹) ^ 3 * kerF z (1 / p + 1 / q) (‖pcen z a b - pcen z c d‖ ^ 2 / (1 / p + 1 / q))))
  generalize kerF _ _ _ = k
  --> k : ℝ  ⊢ pW z a b * pW z c d * k = … * (√(π / (p + q)) ^ 3 * (√(π / (1 / p + 1 / q)⁻¹) ^ 3 * k))
  rw [← mul_assoc (√_ ^ 3), ← mul_pow, ← sqrt_mul (by positivity), show π / (p + q) * (π / (1 / p + 1 / q)⁻¹) = π / p * (π / q) by field_simp; /-> ⊢ q + p = p + q -/ ring,
    sqrt_mul (by positivity)]
  --> ⊢ pW z a b * pW z c d * k = … * ((√(π / p) * √(π / q)) ^ 3 * k)
  field_simp
theorem prim_swap (z a b c d) : prim z a b c d = prim z c d a b := by
  simp only [prim, add_comm (pS z a b), mul_comm (pW z a b), sub_sq_comm (pC z a b _)]
theorem prim_flip (z a b c d) : prim z a b c d = prim z a b d c := by
  have : pS z c d = pS z d c ∧ pW z c d = pW z d c ∧ ∀ k, pC z c d k = pC z d c k := by
    simp only [pS, pW, pC, add_comm (fa z c), mul_comm (fa z c) (fa z d), sub_sq_comm (fx z c _), add_comm (fa z c * _)]; /-> ⊢ True ∧ True ∧ ∀ (k : ℕ), True -/ simp
  simp only [prim, this]
theorem sum_perm {n} {g : ℕ → ℕ} (h : ∀ k < n, g k < n ∧ ∀ l < n, g k ≠ g l ∨ k = l) (f : ℕ → ℝ) : ∑ k ∈ range n, f (g k) = ∑ k ∈ range n, f k := by
  have i : Set.InjOn g (range n) := fun a ha b hb e => ((h a (by simpa using ha)).2 b (by simpa using hb)).resolve_left (not_not.2 e)
  rw [← sum_image i, eq_of_subset_of_card_le (s := image g (range n)) (t := range n) (by simpa [subset_iff] using fun k hk => (h k hk).1) (card_image_of_injOn i).ge]
theorem prim_sym (h : SG.Facts) {z g a b c d} (hz : z < 2) (hg : g < 6) (ha : a < nF) (hb : b < nF) (hc : c < nF) (hd : d < nF) :
    prim z (gp z g a) (gp z g b) (gp z g c) (gp z g d) = prim z a b c d := by
  obtain ⟨h1, -, h2, -⟩ := h.2.1 z hz g hg
  --> h1 : ∀ k < 3, gk g k < 3 ∧ ∀ l < 3, gk g k ≠ gk g l ∨ k = l
  --> h2 : ∀ f < nF, fa z (gp z g f) = fa z f ∧ ∀ k < 3, fx z (gp z g f) k = fx z f (gk g k)
  have A (f hf) := (h2 f hf).1
  --> A : ∀ f < nF, fa z (gp z g f) = fa z f
  have X (f hf) := (h2 f hf).2
  --> X : ∀ f < nF, ∀ k < 3, fx z (gp z g f) k = fx z f (gk g k)
  have W {a b} (ha : a < nF) (hb : b < nF) : pW z (gp z g a) (gp z g b) = pW z a b := by
    simp only [pW, A _ ha, A _ hb]; /-> ⊢ √(π / (fa z a + fa z b)) ^ 3 * rexp (-(fa z a * fa z b / (fa z a + fa z b)) * ∑ k ∈ range 3, (fx z (gp z g a) k - fx z (gp z g b) k) ^ 2) = √(π / (fa z a + fa z b)) ^ 3 * rexp (-(fa z a * fa z b / (fa z a + fa z b)) * ∑ k ∈ range 3, (fx z a k - fx z b k) ^ 2) -/ rw [← sum_perm h1 fun k => (fx z a k - fx z b k) ^ 2, scg fun k hk => by rw [X _ ha k hk, X _ hb k hk]]
  simp only [prim, W ha hb, W hc hd, pS, A _ ha, A _ hb, A _ hc, A _ hd]; congr 3
  --> ⊢ ∑ k ∈ range 3, (pC z (gp z g a) (gp z g b) k - pC z (gp z g c) (gp z g d) k) ^ 2 = ∑ k ∈ range 3, (pC z a b k - pC z c d k) ^ 2
  rw [← sum_perm h1 fun k => (pC z a b k - pC z c d k) ^ 2]
  --> ⊢ … = ∑ k ∈ range 3, (pC z a b (gk g k) - pC z c d (gk g k)) ^ 2
  exact scg fun k hk => by simp only [pC, A, X, ha, hb, hc, hd, hk]
theorem nN_le (h : SG.Facts) (z) : nN z ≤ nF := le_trans (by unfold nN; split_ifs <;> omega) h.1.1
theorem halfJ_eq (j p q) : halfJ j p q = half0 (job j 0) (job j 1) (job j 2) (job j 3) p q := by
  unfold halfJ halfT; split_ifs with h; swap; /-> h : ¬(q < nP (job j 0) ∧ q ≤ p + 1 ∧ (p < nP (job j 0) ∨ q + 6 * job j 0 < 6))  ⊢ half0 (job j 0) (job j 1) (job j 2) (job j 3) p q = half0 (job j 0) (job j 1) (job j 2) (job j 3) p q -/ rfl
  --> h : q < nP (job j 0) ∧ q ≤ p + 1 ∧ (p < nP (job j 0) ∨ q + 6 * job j 0 < 6)
  --> ⊢ ∑ m ∈ range (nN (job j 0)), mc (job j 0) p m * quarter j q m = …
  refine scg fun m hm => ?_; simp only [quarter]; rw [if_pos ⟨h.1, hm⟩]; congr 1; refine scg fun n hn => ?_
  --> m : ℕ;  hm : m < nN (job j 0);  n : ℕ;  hn : n < nN (job j 0)
  --> ⊢ (if job j 1 = 0 ∧ m < n then mc (job j 0) q n * rawT j n m else mc (job j 0) q n * rawT j m n) = mc (job j 0) q n * raw0 (job j 0) (job j 1) (job j 2) (job j 3) m n
  split_ifs with k
  --> k : job j 1 = 0 ∧ m < n
  --> ⊢ mc (job j 0) q n * rawT j n m = mc (job j 0) q n * raw0 (job j 0) (job j 1) (job j 2) (job j 3) m n
  · rw [rawT, if_neg (by omega)]; simp only [raw0, k.1, if_true]; congr 1; /-> ⊢ primT (job j 0) (job j 2) (job j 3) n m = primT (job j 0) (job j 2) (job j 3) m n -/ exact prim_flip ..
  --> k : ¬(job j 1 = 0 ∧ m < n)
  --> ⊢ mc (job j 0) q n * rawT j m n = mc (job j 0) q n * raw0 (job j 0) (job j 1) (job j 2) (job j 3) m n
  · rw [rawT, if_neg (by omega)]
theorem half_eq (h : SG.Facts) (z c a b p q j g) : half z c a b p q j g = half0 z c a b p q := by
  unfold half; split_ifs with k; swap; /-> k : ¬(job j 0 = z ∧ job j 1 = c ∧ gp z g (job j 2) = a ∧ gp z g (job j 3) = b ∧ z < 2 ∧ g < 6 ∧ p < nN z ∧ q < nN z ∧ job j 2 < nF ∧ job j 3 < nF)  ⊢ half0 z c a b p q = half0 z c a b p q -/ rfl
  --> k : job j 0 = z ∧ job j 1 = c ∧ gp z g (job j 2) = a ∧ gp z g (job j 3) = b ∧ z < 2 ∧ g < 6 ∧ p < nN z ∧ q < nN z ∧ job j 2 < nF ∧ job j 3 < nF
  --> ⊢ (∑ t ∈ range 2, gD z g p t * ∑ u ∈ range 2, gD z g q u * halfJ j (gT z p t) (gT z q u)) / (gS z p * gS z q) = half0 z c a b p q
  obtain ⟨e0, e1, rfl, rfl, hz, hg, hp, hq, ha, hb⟩ := k
  --> e0 : job j 0 = z;  e1 : job j 1 = c;  hz : z < 2;  hg : g < 6;  hp : p < nN z;  hq : q < nN z
  --> ha : job j 2 < nF;  hb : job j 3 < nF  ⊢ … = half0 z c (gp z g (job j 2)) (gp z g (job j 3)) p q
  obtain ⟨-, h1, -, h2⟩ := h.2.1 z hz g hg
  --> h1 : ∀ m < nN z, gp z g m < nN z ∧ ∀ n < nN z, gp z g m ≠ gp z g n ∨ m = n
  --> h2 : ∀ p < nN z, ∀ m < nN z, 0 < gS z p ∧ gS z p * mc z p (gp z g m) = ∑ t ∈ range 2, gD z g p t * mc z (gT z p t) m
  simp only [halfJ_eq, e0, e1]
  --> ⊢ (∑ x ∈ range 2, gD z g p x * ∑ x_1 ∈ range 2, gD z g q x_1 * half0 z c (job j 2) (job j 3) (gT z p x) (gT z q x_1)) / (gS z p * gS z q) = …
  rw [div_eq_iff (mul_pos (h2 p hp p hp).1 (h2 q hq q hq).1).ne']; symm
  --> ⊢ … * (gS z p * gS z q) = ∑ x ∈ range 2, gD z g p x * ∑ x_1 ∈ range 2, gD z g q x_1 * half0 z c (job j 2) (job j 3) (gT z p x) (gT z q x_1)
  trans ∑ m ∈ range (nN z), ∑ n ∈ range (nN z), gS z p * mc z p (gp z g m) * (gS z q * mc z q (gp z g n)) * raw0 z c (job j 2) (job j 3) m n
  --> ⊢ … = ∑ m ∈ range (nN z), ∑ n ∈ range (nN z), gS z p * mc z p (gp z g m) * (gS z q * mc z q (gp z g n)) * raw0 z c (job j 2) (job j 3) m n
  · rw [half0, ← sum_perm h1, sum_mul]; refine scg fun m hm => ?_
    --> m : ℕ;  hm : m < nN z
    --> ⊢ (mc z p (gp z g m) * ∑ n ∈ range (nN z), mc z q n * raw0 z c (gp z g (job j 2)) (gp z g (job j 3)) (gp z g m) n) * (gS z p * gS z q) = …
    rw [← sum_perm h1, mul_sum, sum_mul]; refine scg fun n hn => ?_
    --> n : ℕ;  hn : n < nN z
    --> ⊢ mc z p (gp z g m) * (mc z q (gp z g n) * raw0 z c (gp z g (job j 2)) (gp z g (job j 3)) (gp z g m) (gp z g n)) * (gS z p * gS z q) = …
    have hm := hm.trans_le (nN_le h _); have hn := hn.trans_le (nN_le h _)
    --> hm : m < nF;  hn : n < nF
    rw [show raw0 z c (gp z g (job j 2)) (gp z g (job j 3)) (gp z g m) (gp z g n) = raw0 z c (job j 2) (job j 3) m n by
      unfold raw0; split_ifs <;> apply prim_sym h <;> assumption]; /-> ⊢ mc z p (gp z g m) * (mc z q (gp z g n) * raw0 z c (job j 2) (job j 3) m n) * (gS z p * gS z q) = … -/ ring
  --> ⊢ ∑ m ∈ range (nN z), ∑ n ∈ range (nN z), gS z p * mc z p (gp z g m) * (gS z q * mc z q (gp z g n)) * raw0 z c (job j 2) (job j 3) m n = …
  · rw [scg fun m hm => scg fun n hn => by rw [(h2 p hp m hm).2, (h2 q hq n hn).2]]
    --> ⊢ ∑ i ∈ range (nN z), ∑ i_1 ∈ range (nN z), ((∑ t ∈ range 2, gD z g p t * mc z (gT z p t) i) * ∑ t ∈ range 2, gD z g q t * mc z (gT z q t) i_1) * raw0 z c (job j 2) (job j 3) i i_1 = …
    simp only [sum_range_succ, sum_range_zero, zero_add, half0, mul_sum, ← sum_add_distrib]; sring
def T4 (z p q r s : ℕ) : ℝ := ∑ i ∈ range (nN z) ×ˢ range (nN z), mc z p i.1 * mc z q i.2 *
  ∑ j ∈ range (nN z) ×ˢ range (nN z), mc z r j.1 * mc z s j.2 * prim z i.1 i.2 j.1 j.2
theorem T4_swap (z p q r s) : T4 z p q r s = T4 z r s p q := by
  simp only [T4, mul_sum]; rw [sum_comm]; refine sum_congr rfl fun _ _ => sum_congr rfl fun _ _ => ?_; rw [prim_swap]; /-> x✝³ : ℕ × ℕ;  x✝² : x✝³ ∈ range (nN z) ×ˢ range (nN z);  x✝¹ : ℕ × ℕ;  x✝ : x✝¹ ∈ range (nN z) ×ˢ range (nN z)  ⊢ mc z p x✝¹.1 * mc z q x✝¹.2 * (mc z r x✝³.1 * mc z s x✝³.2 * prim z x✝³.1 x✝³.2 x✝¹.1 x✝¹.2) = mc z r x✝³.1 * mc z s x✝³.2 * (mc z p x✝¹.1 * mc z q x✝¹.2 * prim z x✝³.1 x✝³.2 x✝¹.1 x✝¹.2) -/ ring
theorem four0_eq (h : SG.Facts) (z p q r s) : four0 z p q r s = T4 z r s p q := by
  have : T4 z r s p q = ∑ a ∈ range (nN z), mc z r a * ∑ b ∈ range (nN z), mc z s b * half0 z 0 a b p q := by
    simp only [T4, sum_product, mul_assoc, ← mul_sum]; /-> ⊢ ∑ x ∈ range (nN z), mc z r x * ∑ i ∈ range (nN z), mc z s i * ∑ x_1 ∈ range (nN z), mc z p x_1 * ∑ x_2 ∈ range (nN z), mc z q x_2 * prim z x i x_1 x_2 = … -/ rfl
  have e (i a b) (ha : a < nN z) (hb : b < nN z) : halfE z i a b = half0 z 0 a b (dp z i) (dq z i) := by
    have r (m n) : raw0 z 0 b a m n = raw0 z 0 a b m n := (prim_swap z b a m n).trans ((prim_flip ..).trans (prim_swap ..))
    rw [halfE, if_neg (by omega)]; /-> ⊢ (if jobE z a b 2 = 0 then half z 0 a b (dp z i) (dq z i) (jobE z a b 0) (jobE z a b 1) else half z 0 b a (dp z i) (dq z i) (jobE z a b 0) (jobE z a b 1)) = half0 z 0 a b (dp z i) (dq z i) -/ simp only [half_eq h, half0, r, ite_self]
  rw [this]; simp only [four0, thirdT, thirdO, third0]
  split_ifs with k l
  --> k : dp z (didx z p q) = p ∧ dq z (didx z p q) = q;  l : didx z p q < nD z ∧ s < nP z
  --> ⊢ (∑ a ∈ range (nN z), mc z r a * if (didx z p q < nD z ∧ s < nP z) ∧ a < nN z then ∑ b ∈ range (nN z), mc z s b * halfE z (didx z p q) a b else 0) = ∑ a ∈ range (nN z), mc z r a * ∑ b ∈ range (nN z), mc z s b * half0 z 0 a b p q
  · refine scg fun a ha => congrArg _ ?_; rw [if_pos ⟨l, ha⟩]; /-> a : ℕ;  ha : a < nN z  ⊢ ∑ b ∈ range (nN z), mc z s b * halfE z (didx z p q) a b = ∑ b ∈ range (nN z), mc z s b * half0 z 0 a b p q -/ exact scg fun b hb => by rw [e _ a b ha hb, k.1, k.2]
  --> k : dp z (didx z p q) = p ∧ dq z (didx z p q) = q;  l : ¬(didx z p q < nD z ∧ s < nP z)
  --> ⊢ ∑ a ∈ range (nN z), mc z r a * ∑ b ∈ range (nN z), mc z s b * halfE z (didx z p q) a b = ∑ a ∈ range (nN z), mc z r a * ∑ b ∈ range (nN z), mc z s b * half0 z 0 a b p q
  · exact scg fun a ha => congrArg _ (scg fun b hb => by rw [e _ a b ha hb, k.1, k.2])
  --> k : ¬(dp z (didx z p q) = p ∧ dq z (didx z p q) = q)
  --> ⊢ ∑ a ∈ range (nN z), mc z r a * ∑ b ∈ range (nN z), mc z s b * half0 z 0 a b p q = ∑ a ∈ range (nN z), mc z r a * ∑ b ∈ range (nN z), mc z s b * half0 z 0 a b p q
  · rfl
theorem fa_pos (h : SG.Facts) {z m} (hz : z < 2) (hm : m < (nN z)) : 0 < fa z m := h.1.2 z hz m (hm.trans_le (nN_le h _))
theorem trial_sg (h : SG.Facts) {z} (hz : z < 2) : ∀ m < (nN z), Trial (sg z m) := fun _ hm => trial_gto (fa_pos h hz hm)
theorem trial_md (h : SG.Facts) {z} (hz : z < 2) (p) : Trial (md z p) := trial_comb (trial_sg h hz) _
theorem II_sum {ι κ : Type} (z) (I : Finset ι) (J : Finset κ) (u : ι → ℝ) (v : κ → ℝ) (a b : ι → ℕ) (c d : κ → ℕ) {A B C D : Space → ℝ}
    (hI : ∀ i ∈ I, 0 < fa z (a i) ∧ 0 < fa z (b i)) (hJ : ∀ i ∈ J, 0 < fa z (c i) ∧ 0 < fa z (d i))
    (e1 : ∀ x, A x * B x = ∑ i ∈ I, u i * (sg z (a i) x * sg z (b i) x)) (e2 : ∀ x, C x * D x = ∑ i ∈ J, v i * (sg z (c i) x * sg z (d i) x)) :
    II z A B C D = ∑ i ∈ I, u i * ∑ j ∈ J, v j * prim z (a i) (b i) (c j) (d j) := by
  have r {a b} (h : 0 < fa z a ∧ 0 < fa z b) : Rapid fun x => sg z a x * sg z b x := by
    obtain ⟨_, _⟩ := h; unfold sg; /-> left✝ : 0 < fa z a;  right✝ : 0 < fa z b  ⊢ Rapid fun x => gto (fa z a) (fc z a) 0 x * gto (fa z b) (fc z b) 0 x -/ fun_prop (disch := assumption)
  simp only [II, e1, e2]
  --> ⊢ ∫ (x : Space) (y : Space), ((∑ i ∈ I, u i * (sg z (a i) x * sg z (b i) x)) * ∑ i ∈ J, v i * (sg z (c i) y * sg z (d i) y)) * Ker z (x - y) = …
  rw [interaction_sum_sum (weight_Ker z) _ _ _ _ (fun i hi => r (hI i hi)) fun i hi => r (hJ i hi)]
  --> ⊢ ∑ i ∈ I, u i * ∑ j ∈ J, v j * ∫ (x : Space) (y : Space), sg z (a i) x * sg z (b i) x * (sg z (c j) y * sg z (d j) y) * Ker z (x - y) = …
  refine sum_congr rfl fun i hi => congrArg _ (sum_congr rfl fun j hj => ?_)
  --> i : ι;  hi : i ∈ I;  j : κ;  hj : j ∈ J
  --> ⊢ v j * ∫ (x : Space) (y : Space), sg z (a i) x * sg z (b i) x * (sg z (c j) y * sg z (d j) y) * Ker z (x - y) = v j * prim z (a i) (b i) (c j) (d j)
  rw [prim_eq (hI i hi).1 (hI i hi).2 (hJ j hj).1 (hJ j hj).2]; /-> ⊢ … = v j * II z (sg z (a i)) (sg z (b i)) (sg z (c j)) (sg z (d j)) -/ rfl
theorem four_eq (h : SG.Facts) {z} (hz : z < 2) (p q r s) : four z p q r s = II z (md z p) (md z q) (md z r) (md z s) := by
  have ps : ∀ i ∈ range (nN z) ×ˢ range (nN z), 0 < fa z i.1 ∧ 0 < fa z i.2 := fun i hi => by
    --> i : ℕ × ℕ;  hi : i ∈ range (nN z) ×ˢ range (nN z)  ⊢ 0 < fa z i.1 ∧ 0 < fa z i.2
    simp only [mem_product, mem_range] at hi; /-> hi : i.1 < nN z ∧ i.2 < nN z -/ exact ⟨fa_pos h hz hi.1, fa_pos h hz hi.2⟩
  have e (p q x) : md z p x * md z q x = ∑ i ∈ range (nN z) ×ˢ range (nN z), mc z p i.1 * mc z q i.2 * (sg z i.1 x * sg z i.2 x) := by
    simp only [md, comb, sum_mul_sum, sum_product]; /-> ⊢ ∑ i ∈ range (nN z), ∑ j ∈ range (nN z), mc z p i * sg z i x * (mc z q j * sg z j x) = ∑ x_1 ∈ range (nN z), ∑ x_2 ∈ range (nN z), mc z p x_1 * mc z q x_2 * (sg z x_1 x * sg z x_2 x) -/ sring
  have t (p q r s) : II z (md z p) (md z q) (md z r) (md z s) = T4 z p q r s := II_sum z _ _ _ _ _ _ _ _ ps ps (e p q) (e r s)
  rw [four, four0_eq h, four0_eq h, T4_swap, ite_self, ← t]
  --> ⊢ II z (md z (max p q)) (md z (min p q)) (md z (max r s)) (md z (min r s)) = …
  have o (p q x) : md z (max p q) x * md z (min p q) x = md z p x * md z q x := by
    rcases le_total p q with h | h <;> simp [h, mul_comm]
  simp only [II, o]
theorem cross_eq (h : SG.Facts) {a b} (ha : a < nF) (hb : b < nF) (p q) : half0 0 1 a b p q = II 0 (sg 0 a) (md 0 p) (sg 0 b) (md 0 q) :=
  (II_sum 0 (range (nN 0)) (range (nN 0)) (mc 0 p) (mc 0 q) (fun _ => a) id (fun _ => b) id
    (fun i hi => ⟨h.1.2 0 two_pos a ha, fa_pos h two_pos (mem_range.1 hi)⟩) (fun i hi => ⟨h.1.2 0 two_pos b hb, fa_pos h two_pos (mem_range.1 hi)⟩)
    (fun x => by simp only [md, comb, mul_sum, id]; sring) (fun x => by simp only [md, comb, mul_sum, id]; sring)).symm
theorem wt {f : Space → ℝ} (h : Trial f) : Weight f := by fun_prop
theorem fm_eq (h : SG.Facts) {z f} (hz : z < 2) (hf : f < nF) (p) : fm z f p = ∫ x, sg z f x * md z p x := by
  simp only [mul_comm (sg z f _)]
  --> ⊢ fm z f p = ∫ (x : Space), md z p x * sg z f x
  rw [md, int_comb (trial_sg h hz) _ (wt (f := sg z f) (trial_gto (h.1.2 z hz f hf)))]
  --> ⊢ fm z f p = ∑ i ∈ range (nN z), mc z p i * ∫ (x : Space), sg z i x * sg z f x
  exact scg fun m hm => by rw [pWT, pW_eq (h.1.2 z hz f hf) (fa_pos h hz hm)]; /-> m : ℕ;  hm : m < nN z  ⊢ mc z p m * ∫ (x : Space), sg z f x * sg z m x = mc z p m * ∫ (x : Space), sg z m x * sg z f x -/ simp only [mul_comm (sg z f _)]
theorem mm_eq (h : SG.Facts) {z} (hz : z < 2) (p q) : mm z p q = ∫ x, md z p x * md z q x := by
  rw [md, int_comb (trial_sg h hz) _ (wt (trial_md h hz q))]
  --> ⊢ mm z p q = ∑ i ∈ range (nN z), mc z p i * ∫ (x : Space), sg z i x * md z q x
  exact scg fun m hm => by rw [fm_eq h hz (hm.trans_le (nN_le h _))]
end HO
end
end

-- Module Orb
def Orb.Facts : Prop :=
  (∀ «i» : ℕ, «i» < (60 : ℕ) → (((0 : ℝ) < (Numerics.«uW» «i» «i»)) ∧ (((Numerics.«upar» «i») < (2 : ℕ)) ∧ ((∀ «p» : ℕ, «p» < (60 : ℕ) → ((((Numerics.«upar» «i») = (Numerics.«upar» «p»)) ∧ («p» ≤ «i»)) ∨ ((Numerics.«uU» «i» «p») = (0 : ℝ)))) ∧ (∀ «m» : ℕ, «m» < (Numerics.«nN» (1 : ℕ)) → ((Numerics.«mc» (1 : ℕ) «i» (Numerics.«gp» (1 : ℕ) (3 : ℕ) «m»)) = (((-(1 : ℝ)) ^ (Numerics.«upar» «i»)) * (Numerics.«mc» (1 : ℕ) «i» «m»)))))))) ∧
  (((Numerics.«gk» (3 : ℕ) (0 : ℕ)) = (0 : ℕ)) ∧ (((Numerics.«gk» (3 : ℕ) (1 : ℕ)) = (2 : ℕ)) ∧ ((Numerics.«gk» (3 : ℕ) (2 : ℕ)) = (1 : ℕ)))) ∧
  (∀ «p» : ℕ, «p» < (60 : ℕ) → (∀ «q» : ℕ, «q» < (60 : ℕ) → (((Numerics.«dp» (1 : ℕ) (Numerics.«didx» (1 : ℕ) «p» «q»)) = (max «p» «q»)) ∧ ((Numerics.«dq» (1 : ℕ) (Numerics.«didx» (1 : ℕ) «p» «q»)) = (min «p» «q»))))) ∧
  True
section
noncomputable section
set_option maxHeartbeats 300000
namespace HO
open QM Numerics Finset Real

def mir (r : Space) : Space := !₂[r 0, r 2, r 1]
def orb : ℕ → Space → ℝ := combine 60 (md 1) uU
theorem int_mir (f : Space → ℝ) : ∫ x, f (mir x) = ∫ x, f x := by
  let e : Space ≃ₗᵢ[ℝ] Space := LinearIsometryEquiv.piLpCongrLeft 2 ℝ ℝ (Equiv.swap 1 2)
  rw [← e.measurePreserving.integral_comp e.toHomeomorph.measurableEmbedding f]
  congr 1; ext x; congr 1; ext k; fin_cases k <;> rfl
variable (h : SG.Facts) (ho : Orb.Facts)
include h ho
theorem md_mir {p} (hp : p < 60) (x) : md 1 p (mir x) = (-1) ^ upar p * md 1 p x := by
  obtain ⟨-, h1, h2, -⟩ := h.2.1 1 one_lt_two 3 (by omega)
  --> h1 : ∀ m < nN 1, gp 1 3 m < nN 1 ∧ ∀ n < nN 1, gp 1 3 m ≠ gp 1 3 n ∨ m = n
  --> h2 : ∀ f < nF, fa 1 (gp 1 3 f) = fa 1 f ∧ ∀ k < 3, fx 1 (gp 1 3 f) k = fx 1 f (gk 3 k)
  simp only [md, comb]; rw [← sum_perm h1, mul_sum]
  --> ⊢ ∑ k ∈ range (nN 1), mc 1 p (gp 1 3 k) * sg 1 (gp 1 3 k) (mir x) = ∑ i ∈ range (nN 1), (-1) ^ upar p * (mc 1 p i * sg 1 i x)
  refine scg fun m hm => ?_
  --> m : ℕ;  hm : m < nN 1
  --> ⊢ mc 1 p (gp 1 3 m) * sg 1 (gp 1 3 m) (mir x) = (-1) ^ upar p * (mc 1 p m * sg 1 m x)
  obtain ⟨a, b⟩ := h2 m (hm.trans_le (nN_le h _))
  --> a : fa 1 (gp 1 3 m) = fa 1 m;  b : ∀ k < 3, fx 1 (gp 1 3 m) k = fx 1 m (gk 3 k)
  rw [(ho.1 p hp).2.2.2 m hm, mul_assoc]; congr 2
  --> ⊢ sg 1 (gp 1 3 m) (mir x) = sg 1 m x
  simp only [sg, gto_zero, a]; congr 2; simp [nsq', mir, fc, b, ho.2.1]; /-> ⊢ (x.ofLp 0 - fx 1 m 0) ^ 2 + (x.ofLp 2 - fx 1 m 2) ^ 2 + (x.ofLp 1 - fx 1 m 1) ^ 2 = (x.ofLp 0 - fx 1 m 0) ^ 2 + (x.ofLp 1 - fx 1 m 1) ^ 2 + (x.ofLp 2 - fx 1 m 2) ^ 2 -/ ring
theorem orb_mir {p} (hp : p < 60) (x) : orb p (mir x) = (-1) ^ upar p * orb p x := by
  simp only [orb, combine, mul_sum]
  --> ⊢ ∑ p_1 ∈ range 60, uU p p_1 * md 1 p_1 (mir x) = ∑ i ∈ range 60, (-1) ^ upar p * (uU p i * md 1 i x)
  refine scg fun q hq => ?_
  --> q : ℕ;  hq : q < 60  ⊢ uU p q * md 1 q (mir x) = (-1) ^ upar p * (uU p q * md 1 q x)
  rcases (ho.1 p hp).2.2.1 q hq with e | e
  --> e : upar p = upar q ∧ q ≤ p
  · rw [md_mir h ho hq, e.1]; /-> ⊢ uU p q * ((-1) ^ upar q * md 1 q x) = (-1) ^ upar q * (uU p q * md 1 q x) -/ ring
  --> e : uU p q = 0
  · simp [e]
theorem orb_on : Orbitals 60 orb := by
  refine orbitals_of_gramSchmidt (fun p _ => trial_md h one_lt_two p) uS dl uW (fun p hp q hq => ?_) (fun j hj i hi => ?_)
    (fun i p => by rw [uU]) fun i hi => (ho.1 i hi).1
  --> p : ℕ;  hp : p < 60;  q : ℕ;  hq : q < 60  ⊢ ∫ (y : Space), md 1 p y * md 1 q y = uS p q
  · unfold uS; split_ifs with e
    --> e : upar p = upar q  ⊢ ∫ (y : Space), md 1 p y * md 1 q y = mm 1 p q
    · exact (mm_eq h one_lt_two p q).symm
    --> e : ¬upar p = upar q  ⊢ ∫ (y : Space), md 1 p y * md 1 q y = 0
    · have := int_mir fun x => md 1 p x * md 1 q x
      --> this : ∫ (x : Space), md 1 p (mir x) * md 1 q (mir x) = ∫ (x : Space), md 1 p x * md 1 q x
      have s : upar p + upar q = 1 := by have := (ho.1 p hp).2.1; have := (ho.1 q hq).2.1; /-> this✝ : upar p < 2;  this : upar q < 2 -/ omega
      simp only [md_mir h ho hp, md_mir h ho hq, mul_mul_mul_comm _ (md 1 p _), ← pow_add, s, integral_const_mul] at this
      --> this : (-1) ^ 1 * ∫ (a : Space), md 1 p a * md 1 q a = ∫ (x : Space), md 1 p x * md 1 q x
      linarith
  --> j : ℕ;  hj : j < 60;  i : ℕ;  hi : i ≤ j
  --> ⊢ uW i j = ∑ p ∈ range 60, dl j p * ∑ q ∈ range 60, uS p q * dl i q - ∑ k ∈ range i, uW k j * uW k i / uW k k
  · rw [uW, if_neg (by omega)]; /-> ⊢ uS j i - … = ∑ p ∈ range 60, dl j p * ∑ q ∈ range 60, uS p q * dl i q - ∑ k ∈ range i, uW k j * uW k i / uW k k -/ simp [dl_eq, hj, hi.trans_lt hj]
theorem uh_eq (p q) : uh p q = form₁ Vn (orb p) (orb q) := by
  have t (p) (_ : p ∈ range 60) := trial_md h one_lt_two p
  --> t : ∀ p ∈ range 60, Trial (md 1 p)
  have s (p) (hp : p ∈ range (nN 1)) := trial_sg h one_lt_two p (mem_range.1 hp)
  --> s : ∀ p ∈ range (nN 1), Trial (sg 1 p)
  refine Eq.trans (scg fun a _ => scg fun b _ => ?_) (form₁_sum_sum weight_Vn _ _ _ _ t t).symm
  --> a : ℕ;  x✝¹ : a < 60;  b : ℕ;  x✝ : b < 60
  --> ⊢ uU p a * uh1 a b * uU q b = uU p a * form₁ Vn (md 1 a) (md 1 b) * uU q b
  congr 2
  --> ⊢ uh1 a b = form₁ Vn (md 1 a) (md 1 b)
  refine Eq.trans (scg fun a ha => scg fun b hb => ?_) (form₁_sum_sum weight_Vn _ _ _ _ s s).symm
  --> x✝¹ : a✝ < 60;  x✝ : b✝ < 60;  ha : a < nN 1;  hb : b < nN 1
  --> ⊢ mc 1 a✝ a * uh0 a b * mc 1 b✝ b = mc 1 a✝ a * form₁ Vn (sg 1 a) (sg 1 b) * mc 1 b✝ b
  congr 2
  --> ⊢ uh0 a b = form₁ Vn (sg 1 a) (sg 1 b)
  have ta := trial_sg h one_lt_two a ha; have tb := trial_sg h one_lt_two b hb
  --> ta : Trial (sg 1 a);  tb : Trial (sg 1 b)
  have pa := fa_pos h one_lt_two ha; have pb := fa_pos h one_lt_two hb
  --> pa : 0 < fa 1 a;  pb : 0 < fa 1 b
  rw [form₁_eq weight_Vn ta tb, uh0, sub_eq_add_neg]; congr 1
  --> ⊢ ∑ k ∈ range 3, (∏ j ∈ range 3, if j = k then qm_slopes (fa 1 a) (fx 1 a j) 0 (fa 1 b) (fx 1 b j) 0 else qm_overlap (fa 1 a) (fx 1 a j) 0 (fa 1 b) (fx 1 b j) 0) / 2 = ∑ k, (∫ (x : Space), pd (unit k) (sg 1 a) x * pd (unit k) (sg 1 b) x) / 2
  · simp only [sg, gto_slopes (add_pos pa pb), sum_range, prod_range, Fin.val_inj]; /-> ⊢ ∑ x, (∏ x_1, if x_1 = x then qm_slopes (fa 1 a) (fx 1 a ↑x_1) 0 (fa 1 b) (fx 1 b ↑x_1) 0 else qm_overlap (fa 1 a) (fx 1 a ↑x_1) 0 (fa 1 b) (fx 1 b ↑x_1) 0) / 2 = ∑ x, (∏ x_1, if x_1 = x then qm_slopes (fa 1 a) ((fc 1 a).ofLp x_1) (0 x_1) (fa 1 b) ((fc 1 b).ofLp x_1) (0 x_1) else qm_overlap (fa 1 a) ((fc 1 a).ofLp x_1) (0 x_1) (fa 1 b) ((fc 1 b).ofLp x_1) (0 x_1)) / 2 -/ rfl
  --> ⊢ -∑ A ∈ range 5, NZ A * (pW 1 a b * kerF 1 (1 / (fa 1 a + fa 1 b)) ((fa 1 a + fa 1 b) * ∑ k ∈ range 3, (pC 1 a b k - NX A k) ^ 2)) = ∫ (x : Space), Vn x * (sg 1 a x * sg 1 b x)
  · simp only [Vn, neg_mul, integral_neg, sum_mul]; rw [integral_finsetSum _ fun A _ => by fun_prop]
    --> ⊢ … = -∑ i ∈ range 5, ∫ (a_1 : Space), NZ i * (1 / ‖a_1 - nuc i‖) * (sg 1 a a_1 * sg 1 b a_1)
    refine congrArg _ (scg fun A _ => ?_)
    --> A : ℕ;  x✝ : A < 5  ⊢ … = ∫ (a_1 : Space), NZ A * (1 / ‖a_1 - nuc A‖) * (sg 1 a a_1 * sg 1 b a_1)
    have := ker_int 1 (add_pos pa pb) (pcen 1 a b) (nuc A)
    --> this : ∫ (x : Space), Ker 1 (x - nuc A) * gto (fa 1 a + fa 1 b) (pcen 1 a b) 0 x = √(π / (fa 1 a + fa 1 b)) ^ 3 * kerF 1 (1 / (fa 1 a + fa 1 b)) ((fa 1 a + fa 1 b) * ‖pcen 1 a b - nuc A‖ ^ 2)
    simp only [Ker, one_ne_zero, if_false] at this
    --> this : ∫ (x : Space), 1 / ‖x - nuc A‖ * … = …
    simp only [sg_mul pa pb, mul_assoc (NZ A), mul_left_comm (1 / ‖_‖), integral_const_mul, this]
    --> ⊢ … = NZ A * (pW 1 a b / √(π / (fa 1 a + fa 1 b)) ^ 3 * (√(π / (fa 1 a + fa 1 b)) ^ 3 * kerF 1 (1 / (fa 1 a + fa 1 b)) ((fa 1 a + fa 1 b) * ‖pcen 1 a b - nuc A‖ ^ 2)))
    rw [show ∑ k ∈ range 3, (pC 1 a b k - NX A k) ^ 2 = ‖pcen 1 a b - nuc A‖ ^ 2 by simp [nsq', pcen, sum_range_succ, nuc_apply]]
    --> ⊢ NZ A * (pW 1 a b * …) = NZ A * (pW 1 a b / √(π / (fa 1 a + fa 1 b)) ^ 3 * (√(π / (fa 1 a + fa 1 b)) ^ 3 * kerF 1 (1 / (fa 1 a + fa 1 b)) ((fa 1 a + fa 1 b) * ‖pcen 1 a b - nuc A‖ ^ 2)))
    generalize kerF _ _ _ = k; /-> k : ℝ  ⊢ NZ A * (pW 1 a b * k) = NZ A * (pW 1 a b / √(π / (fa 1 a + fa 1 b)) ^ 3 * (√(π / (fa 1 a + fa 1 b)) ^ 3 * k)) -/ field_simp
theorem ug_eq {p q r s} (hp : p < 60) (hq : q < 60) (hr : r < 60) (hs : s < 60) :
    ug (didx 1 p q) (didx 1 r s) = ∫ y, ∫ z, (orb p * orb q) y * (orb r * orb s) z / ‖y - z‖ := by
  have o (f : ℕ → Space → ℝ) (p q) : f (max p q) * f (min p q) = f p * f q := by
    rcases le_total p q with h | h <;> simp [h, mul_comm]
  have ex {i} (hi : i < 60) (f : ℕ → ℝ) : ∑ a ∈ range (i + 1), uU i a * f a = ∑ a ∈ range 60, uU i a * f a :=
    sum_subset (range_mono hi) fun a ha hn => by
      --> i : ℕ;  hi : i < 60;  f : ℕ → ℝ;  a : ℕ;  ha : a ∈ range 60;  hn : a ∉ range (i + 1)
      --> ⊢ uU i a * f a = 0
      simp only [mem_range] at ha hn; /-> ha : a < 60;  hn : ¬a < i + 1 -/ rw [((ho.1 i hi).2.2.1 a ha).resolve_left (by omega), zero_mul]
  have I := ho.2.2.1
  --> I : ∀ p < 60, ∀ q < 60, dp 1 (didx 1 p q) = max p q ∧ dq 1 (didx 1 p q) = min p q
  rw [← o orb p q, ← o orb r s]
  --> ⊢ ug (didx 1 p q) (didx 1 r s) = ∫ (y : Space) (z : Space), (orb (max p q) * orb (min p q)) y * (orb (max r s) * orb (min r s)) z / ‖y - z‖
  refine Eq.trans ?_ ((elements_molecule 10 5 nuclei).two_combine (fun p _ => trial_md h one_lt_two p) _ _ _ _).symm
  --> ⊢ ug (didx 1 p q) (didx 1 r s) = ∑ p_1 ∈ range 60, ∑ q_1 ∈ range 60, ∑ r_1 ∈ range 60, ∑ s_1 ∈ range 60, (uU (max p q) p_1 * uU (min p q) q_1 * ∫ (y : Space) (z : Space), (md 1 p_1 * md 1 q_1) y * (md 1 r_1 * md 1 s_1) z / ‖y - z‖) * (uU (max r s) r_1 * uU (min r s) s_1)
  simp only [ug, ug3, ug2, ug1, I p hp q hq, I r hr s hs, ex (max_lt hp hq), ex (max_lt hr hs), ex ((min_le_left p q).trans_lt hp),
    ex ((min_le_left r s).trans_lt hr)]
  --> ⊢ ∑ a ∈ range 60, uU (max p q) a * ∑ a_1 ∈ range 60, uU (min p q) a_1 * ∑ a_2 ∈ range 60, uU (max r s) a_2 * ∑ a_3 ∈ range 60, uU (min r s) a_3 * ug0 (didx 1 a a_1) (didx 1 a_2 a_3) = …
  simp only [mul_sum]
  --> ⊢ ∑ x ∈ range 60, ∑ x_1 ∈ range 60, ∑ x_2 ∈ range 60, ∑ i ∈ range 60, uU (max p q) x * (uU (min p q) x_1 * (uU (max r s) x_2 * (uU (min r s) i * ug0 (didx 1 x x_1) (didx 1 x_2 i)))) = …
  refine scg fun a ha => scg fun b hb => scg fun c hc => scg fun d hd => ?_
  --> a : ℕ;  ha : a < 60;  b : ℕ;  hb : b < 60;  c : ℕ;  hc : c < 60;  d : ℕ;  hd : d < 60
  --> ⊢ uU (max p q) a * (uU (min p q) b * (uU (max r s) c * (uU (min r s) d * ug0 (didx 1 a b) (didx 1 c d)))) = (uU (max p q) a * uU (min p q) b * ∫ (y : Space) (z : Space), (md 1 a * md 1 b) y * (md 1 c * md 1 d) z / ‖y - z‖) * (uU (max r s) c * uU (min r s) d)
  rw [← o (md 1) a b, ← o (md 1) c d]
  --> ⊢ … = (uU (max p q) a * uU (min p q) b * ∫ (y : Space) (z : Space), (md 1 (max a b) * md 1 (min a b)) y * (md 1 (max c d) * md 1 (min c d)) z / ‖y - z‖) * (uU (max r s) c * uU (min r s) d)
  simp only [ug0, I a ha b hb, I c hc d hd, four_eq h one_lt_two, II, Ker, one_ne_zero, if_false, mul_one_div, Pi.mul_apply]; /-> ⊢ uU (max p q) a * (uU (min p q) b * (uU (max r s) c * (uU (min r s) d * ∫ (x : Space) (y : Space), md 1 (max a b) x * md 1 (min a b) x * (md 1 (max c d) y * md 1 (min c d) y) / ‖x - y‖))) = (uU (max p q) a * uU (min p q) b * ∫ (y : Space) (z : Space), md 1 (max a b) y * md 1 (min a b) y * (md 1 (max c d) z * md 1 (min c d) z) / ‖y - z‖) * (uU (max r s) c * uU (min r s) d) -/ ring
end HO
end
end

-- Module Sing
section
noncomputable section
namespace HO
open QM QM.CI Numerics Finset Real

def Ann (f : ℕ → ℝ) : Module.End ℝ Vec := ∑ p ∈ range 120, f p • ann p
def Lam : {n : ℕ} → (Fin n → ℕ → ℝ) → Vec →ₗ[ℝ] ℝ
  | 0, _ => .proj ∅
  | _ + 1, f => Lam (Fin.tail f) ∘ₗ Ann (f 0)
theorem Lam_ket {n} (f : Fin n → ℕ → ℝ) (a : Fin n → ℕ) (ha : ∀ i, a i < 120) : Lam f (ket a) = (Matrix.of fun i k => f i (a k)).det := by
  induction n with
  --> f : Fin 0 → ℕ → ℝ;  a : Fin 0 → ℕ;  ha : ∀ (i : Fin 0), a i < 120
  | zero => simp [Lam, ket, basis]
  | succ n ih =>
    --> ih : ∀ (f : Fin n → ℕ → ℝ) (a : Fin n → ℕ), (∀ (i : Fin n), a i < 120) → (Lam f) (ket a) = (Matrix.of fun i k => f i (a k)).det
    --> f : Fin (n + 1) → ℕ → ℝ;  a : Fin (n + 1) → ℕ;  ha : ∀ (i : Fin (n + 1)), a i < 120
    rw [Matrix.det_succ_row_zero]
    --> ⊢ (Lam f) (ket a) = ∑ j, (-1) ^ ↑j * Matrix.of (fun i k => f i (a k)) 0 j * ((Matrix.of fun i k => f i (a k)).submatrix Fin.succ j.succAbove).det
    simp only [Lam, Ann, LinearMap.comp_apply, LinearMap.sum_apply, LinearMap.smul_apply, ann_ket, smul_sum, smul_ite, smul_zero]
    --> ⊢ (Lam (Fin.tail f)) (∑ x ∈ range 120, ∑ x_1, if x = a x_1 then f 0 x • (-1) ^ ↑x_1 • ket (a ∘ x_1.succAbove) else 0) = …
    rw [sum_comm, map_sum]; refine sum_congr rfl fun i _ => ?_
    --> i : Fin (n + 1);  x✝ : i ∈ univ
    --> ⊢ (Lam (Fin.tail f)) (∑ x ∈ range 120, if x = a i then f 0 x • (-1) ^ ↑i • ket (a ∘ i.succAbove) else 0) = (-1) ^ ↑i * Matrix.of (fun i k => f i (a k)) 0 i * (… Fin.succ i.succAbove).det
    rw [sum_ite_eq', if_pos (mem_range.2 (ha i)), map_smul, map_smul, ih _ (a ∘ i.succAbove) fun _ => ha _]
    --> ⊢ f 0 (a i) • (-1) ^ ↑i • (Matrix.of fun i_1 k => Fin.tail f i_1 ((a ∘ i.succAbove) k)).det = …
    simp only [smul_eq_mul]; rw [mul_left_comm, ← mul_assoc]; /-> ⊢ (-1) ^ ↑i * f 0 (a i) * … = … -/ rfl
def Sp (v : Vec) : Vec := ∑ p ∈ range 60, cre p (ann (60 + p) v)
def rs (f : ℕ → ℝ) (p : ℕ) : ℝ := if p < 60 then 0 else f (p - 60)
theorem Ann_Sp (f v) : Ann f (Sp v) = Ann (rs f) v + Sp (Ann f v) := by
  have a : Ann (rs f) v = ∑ p ∈ range 60, f p • ann (60 + p) v := by
    rw [Ann, LinearMap.sum_apply, sum_range_add _ 60 60, sum_eq_zero fun p hp => by simp [rs, mem_range.1 hp]]; /-> ⊢ 0 + ∑ x ∈ range 60, (rs f (60 + x) • ann (60 + x)) v = ∑ p ∈ range 60, f p • (ann (60 + p)) v -/ simp [rs]
  rw [a, Sp, Sp, map_sum, ← sum_add_distrib]; refine scg fun p hp => ?_
  --> p : ℕ;  hp : p < 60
  --> ⊢ (Ann f) ((cre p) ((ann (60 + p)) v)) = f p • (ann (60 + p)) v + (cre p) ((ann (60 + p)) ((Ann f) v))
  simp only [Ann, LinearMap.sum_apply, LinearMap.smul_apply, ann_cre, smul_sub, sum_sub_distrib, map_sum, map_smul, smul_ite, smul_zero]
  --> ⊢ (∑ x ∈ range 120, if x = p then f x • (ann (60 + p)) v else 0) - ∑ x ∈ range 120, f x • (cre p) ((ann x) ((ann (60 + p)) v)) = f p • (ann (60 + p)) v + ∑ x ∈ range 120, f x • (cre p) ((ann (60 + p)) ((ann x) v))
  rw [sum_ite_eq', if_pos (mem_range.2 (by omega)), sub_eq_add_neg, ← sum_neg_distrib]
  --> ⊢ f p • (ann (60 + p)) v + ∑ x ∈ range 120, -(f x • …) = …
  exact congrArg _ (scg fun q _ => by rw [ann_ann]; /-> q : ℕ;  x✝ : q < 120  ⊢ -(f q • (cre p) (-(ann (60 + p)) ((ann q) v))) = f q • (cre p) ((ann (60 + p)) ((ann q) v)) -/ simp)
theorem Lam_Sp {n} (f : Fin n → ℕ → ℝ) (v) : Lam f (Sp v) = ∑ i, Lam (Function.update f i (rs (f i))) v := by
  induction n generalizing v with
  --> f : Fin 0 → ℕ → ℝ
  | zero => simp [Lam, Sp, cre_apply]
  | succ n ih =>
    --> ih : ∀ (f : Fin n → ℕ → ℝ) (v : Vec), (Lam f) (Sp v) = ∑ i, (Lam (Function.update f i (rs (f i)))) v
    --> f : Fin (n + 1) → ℕ → ℝ
    simp only [Lam, LinearMap.comp_apply, Ann_Sp, map_add, ih, Fin.sum_univ_succ, Fin.tail_update_zero, Fin.tail_update_succ, Function.update_self,
      Function.update_of_ne (Fin.succ_ne_zero _).symm]; /-> ⊢ (Lam (Fin.tail f)) ((Ann (rs (f 0))) v) + ∑ i, (Lam (Function.update (Fin.tail f) i (rs (Fin.tail f i)))) ((Ann (f 0)) v) = (Lam (Fin.tail f)) ((Ann (rs (f 0))) v) + ∑ x, (Lam (Function.update (Fin.tail f) x (rs (f x.succ)))) ((Ann (f 0)) v) -/ rfl
def spn (p : ℕ) : ℕ := if p < 60 then 0 else 1
theorem wave_singlet (φ : ℕ → Space → ℝ) {v} (hv : v ∈ sector 120 spn 5 5) (hS : Sp v = 0) :
    PureSpin 5 (wave 10 5 120 spn (fun p => φ (p % 60)) v) := by
  let row (s : ℕ) (y : Space) (p : ℕ) := if spn p = s then φ (p % 60) y else 0
  have ex (f : Fin 10 → ℕ → ℝ) : Lam f v = ∑ A : Listed 10 5 120 spn, v A.1 * ket A.2.choose A.1 * (Matrix.of fun i k => f i (A.2.choose k)).det := by
    conv_lhs => rw [← sum_ket (N := 10) hv rfl]
    --> ⊢ (Lam f) (∑ A, (v ↑A * ket ⋯.choose ↑A) • ket ⋯.choose) = …
    rw [map_sum]; /-> ⊢ ∑ x, (Lam f) ((v ↑x * ket ⋯.choose ↑x) • ket ⋯.choose) = … -/ exact sum_congr rfl fun A _ => by rw [map_smul, Lam_ket _ _ A.2.choose_spec.1.1]; /-> A : Listed 10 5 120 spn;  x✝ : A ∈ univ  ⊢ (v ↑A * ket ⋯.choose ↑A) • … = v ↑A * ket ⋯.choose ↑A * (Matrix.of fun i k => f i (⋯.choose k)).det -/ rfl
  let R (x : Config 10) (i : Fin 10) := row (if i.val < 5 then 0 else 1) (x i)
  have w (x) : wave 10 5 120 spn (fun p => φ (p % 60)) v x = Lam (R x) v / √(Slater.count 10 5) := by
    rw [ex, wave, sum_div]; refine sum_congr rfl fun A _ => ?_
    --> A : Listed 10 5 120 spn;  x✝ : A ∈ univ
    --> ⊢ v ↑A * ket ⋯.choose ↑A * slater 5 (fun i => φ (⋯.choose i % 60)) x = v ↑A * ket ⋯.choose ↑A * (Matrix.of fun i k => R x i (⋯.choose k)).det / √(Slater.count 10 5)
    rw [slater, mul_div_assoc]; congr 3; ext i k
    --> i k : Fin 10
    --> ⊢ Matrix.of (fun i k => sameSpin 5 i k * φ (⋯.choose k % 60) (x i)) i k = Matrix.of (fun i k => R x i (⋯.choose k)) i k
    simp only [Matrix.of_apply, R, row, A.2.choose_spec.1.2 k, sameSpin]
    --> ⊢ (if ↑i < 5 ↔ ↑k < 5 then 1 else 0) * φ (⋯.choose k % 60) (x i) = if (if ↑k < 5 then 0 else 1) = if ↑i < 5 then 0 else 1 then φ (⋯.choose k % 60) (x i) else 0
    by_cases a : i.val < 5 <;> by_cases b : k.val < 5 <;> simp [a, b]
  have sw (f : Fin 10 → ℕ → ℝ) {i j} (h : i ≠ j) : Lam (f ∘ Equiv.swap i j) v = -Lam f v := by
    rw [ex, ex, ← sum_neg_distrib]; refine sum_congr rfl fun A _ => ?_
    --> A : Listed 10 5 120 spn;  x✝ : A ∈ univ
    --> ⊢ v ↑A * ket ⋯.choose ↑A * (Matrix.of fun i_1 k => (f ∘ ⇑(Equiv.swap i j)) i_1 (⋯.choose k)).det = -(v ↑A * ket ⋯.choose ↑A * (Matrix.of fun i k => f i (⋯.choose k)).det)
    rw [← mul_neg]; congr 1
    --> ⊢ (Matrix.of fun i_1 k => (f ∘ ⇑(Equiv.swap i j)) i_1 (⋯.choose k)).det = -(Matrix.of fun i k => f i (⋯.choose k)).det
    exact (Matrix.det_permute (Equiv.swap i j) (Matrix.of fun i k => f i (A.2.choose k))).trans (by simp [h])
  have cg {f g : Fin 10 → ℕ → ℝ} (h : ∀ i, ∀ p < 120, f i p = g i p) : Lam f v = Lam g v := by
    rw [ex, ex]; /-> ⊢ ∑ A, v ↑A * ket ⋯.choose ↑A * (Matrix.of fun i k => f i (⋯.choose k)).det = ∑ A, v ↑A * ket ⋯.choose ↑A * (Matrix.of fun i k => g i (⋯.choose k)).det -/ exact sum_congr rfl fun A _ => by simp only [h _ _ (A.2.choose_spec.1.1 _)]
  have r1 (s y p) (hp : p < 120) : rs (row s y) p = if s = 0 then row 1 y p else 0 := by
    by_cases a : p < 60
    --> a : p < 60
    · simp [rs, row, spn, a]
    --> a : ¬p < 60
    · simp [rs, row, spn, a, show p - 60 < 60 by omega, show (p - 60) % 60 = p % 60 by omega, eq_comm]
  intro j hj x
  --> j : Fin 10;  hj : 5 ≤ ↑j;  x : Fin 10 → Space
  --> ⊢ wave 10 5 120 spn (fun p => φ (p % 60)) v x = ∑ i with ↑i < 5, wave 10 5 120 spn (fun p => φ (p % 60)) v (x ∘ ⇑(Equiv.swap i j))
  have key := Lam_Sp (Function.update (R x) j (row 0 (x j))) v
  --> key : (Lam (Function.update (R x) j (row 0 (x j)))) (Sp v) = ∑ i, (Lam (Function.update (Function.update (R x) j (row 0 (x j))) i (rs (Function.update (R x) j (row 0 (x j)) i)))) v
  rw [hS, map_zero, sum_congr rfl (g := fun i => (if i = j then Lam (R x) v else 0) - if i.val < 5 then Lam (R (x ∘ Equiv.swap i j)) v else 0)] at key
  --> key : 0 = ∑ i, ((if i = j then (Lam (R x)) v else 0) - if ↑i < 5 then (Lam (R (x ∘ ⇑(Equiv.swap i j)))) v else 0)
  · rw [sum_sub_distrib, sum_ite_eq', if_pos (mem_univ _), ← sum_filter] at key
    --> key : 0 = (Lam (R x)) v - ∑ a with ↑a < 5, (Lam (R (x ∘ ⇑(Equiv.swap a j)))) v
    simp only [w, ← sum_div]; congr 1; /-> ⊢ (Lam (R x)) v = ∑ i with ↑i < 5, (Lam (R (x ∘ ⇑(Equiv.swap i j)))) v -/ linarith
  --> key : 0 = ∑ i, (Lam (Function.update (Function.update (R x) j (row 0 (x j))) i (rs (Function.update (R x) j (row 0 (x j)) i)))) v
  --> ⊢ ∀ x_1 ∈ univ, (Lam (Function.update (Function.update (R x) j (row 0 (x j))) x_1 (rs (Function.update (R x) j (row 0 (x j)) x_1)))) v = (if x_1 = j then (Lam (R x)) v else 0) - if ↑x_1 < 5 then (Lam (R (x ∘ ⇑(Equiv.swap x_1 j)))) v else 0
  intro i _
  --> i : Fin 10;  a✝ : i ∈ univ
  --> ⊢ (Lam (Function.update … i (rs (Function.update (R x) j (row 0 (x j)) i)))) v = (if i = j then (Lam (R x)) v else 0) - if ↑i < 5 then (Lam (R (x ∘ ⇑(Equiv.swap i j)))) v else 0
  have nj : ¬j.val < 5 := by omega
  by_cases e : i = j
  --> e : i = j
  · subst e; rw [if_pos rfl, if_neg nj, sub_zero]
    --> hj : 5 ≤ ↑i
    --> key : 0 = ∑ i_1, (Lam (Function.update (Function.update (R x) i (row 0 (x i))) i_1 (rs (Function.update (R x) i (row 0 (x i)) i_1)))) v
    --> nj : ¬↑i < 5
    --> ⊢ (Lam (Function.update (Function.update (R x) i (row 0 (x i))) i (rs (Function.update (R x) i (row 0 (x i)) i)))) v = (Lam (R x)) v
    refine cg fun k p hp => ?_
    --> k : Fin 10;  p : ℕ;  hp : p < 120  ⊢ Function.update … i … k p = R x k p
    by_cases a : k = i <;> simp [a, r1 _ _ p hp, R, nj]
  --> e : ¬i = j
  rw [if_neg e, zero_sub]; split_ifs with u
  --> u : ↑i < 5  ⊢ … = -(Lam (R (x ∘ ⇑(Equiv.swap i j)))) v
  · rw [← sw _ e]; refine cg fun k p hp => ?_
    --> k : Fin 10;  p : ℕ;  hp : p < 120
    --> ⊢ Function.update … i … k p = (R (x ∘ ⇑(Equiv.swap i j)) ∘ ⇑(Equiv.swap i j)) k p
    by_cases a : k = i
    --> a : k = i
    · simp [a, e, r1 _ _ p hp, R, nj, u]
    --> a : ¬k = i
    by_cases b : k = j
    --> b : k = j
    · simp [b, Ne.symm e, R, u]
    --> b : ¬k = j
    · simp [a, b, R, Equiv.swap_apply_of_ne_of_ne a b]
  --> u : ¬↑i < 5
  --> ⊢ (Lam (Function.update (Function.update (R x) j (row 0 (x j))) i (rs (Function.update (R x) j (row 0 (x j)) i)))) v = -0
  · rw [ex, neg_zero]; refine sum_eq_zero fun A _ => mul_eq_zero_of_right _ (Matrix.det_eq_zero_of_row_eq_zero i fun k => ?_)
    --> A : Listed 10 5 120 spn;  x✝ : A ∈ univ;  k : Fin 10
    --> ⊢ Matrix.of (fun i_1 k => Function.update … i … i_1 (⋯.choose k)) i k = 0
    simp [e, R, u, r1 _ _ _ (A.2.choose_spec.1.1 k)]

theorem admits_states {ψ} (t : Trial ψ) (h : states.Allowed ψ) : Admits states.Allowed ψ :=
  ((smoothable_pauli 5).and ((smoothable_spin 5).and (smoothable_sign (g := fun r => !₂[r 0, r 2, r 1]) 1
    fun p q => by simp [Fin.sum_univ_three]; ring))).admits t h
theorem regular_states {ψ} (h : Admits states.Allowed ψ) (p : 0 < ∫ x, ψ x ^ 2) : Regular states :=
  (regular_molecule 10 5 nuclei).restrict h p fun t f g _ _ a b =>
    ⟨fun j hj x => by simp only [sum_add_distrib, ← mul_sum, ← a.1 j hj x, ← b.1 j hj x], fun x => by simp only [a.2 x, b.2 x]; /-> ⊢ t * (1 * f x) + 1 * g x = 1 * (t * f x + g x) -/ ring⟩

theorem ky_fan {u : Fin 4 → Config 10 → ℝ} {Z E : ℝ} (hZ : 0 < Z) (t : ∀ i, Trial (u i)) (al : ∀ i, states.Allowed (u i))
    (o : ∀ i j, ∫ x, u i x * u j x = if i = j then Z else 0) (hE : ∑ i, form states (u i) (u i) < 4 * E * Z) : quantity < E := by
  have ad (i) := admits_states (t i) (al i)
  --> ad : ∀ (i : Fin 4), Admits states.Allowed (u i)
  have R := regular_states (ad 0) (by simpa [sq, o] using hZ)
  --> R : Regular states
  let H : Matrix (Fin 4) (Fin 4) ℝ := .of fun i j => form states (u i) (u j)
  have hH : H.IsHermitian := by ext i j; /-> i j : Fin 4  ⊢ H.conjTranspose i j = H i j -/ simp [H, form, mul_comm]
  let s := Tuple.sort hH.eigenvalues
  let c (k) : Fin 4 → ℝ := hH.eigenvectorBasis (s k)
  have co (k l) : ∑ i, c k i * c l i = if k = l then 1 else 0 := by
    simpa [PiLp.inner_apply, mul_comm] using orthonormal_iff_ite.1 hH.eigenvectorBasis.orthonormal (s k) (s l)
  let w (k) (x) := ∑ i, c k i * u i x
  have w1 (k l) : ∫ x, w k x * w l x = Z * if k = l then 1 else 0 := by
    rw [integral_sum_mul_sum _ _ _ _ fun i _ j _ => by fun_prop, ← co, mul_sum]; simp [o]; /-> ⊢ ∑ x, c k x * Z * c l x = ∑ i, Z * (c k i * c l i) -/ sring
  have w2 (k l) : form states (w k) (w l) = hH.eigenvalues (s l) * if k = l then 1 else 0 := by
    rw [form_sum_sum R.weight _ _ _ _ (fun i _ => t i) fun i _ => t i, ← co, mul_sum]
    --> ⊢ ∑ i, ∑ j, c k i * form states (u i) (u j) * c l j = ∑ i, hH.eigenvalues (s l) * (c k i * c l i)
    refine sum_congr rfl fun i _ => ?_
    --> i : Fin 4;  x✝ : i ∈ univ
    --> ⊢ ∑ j, c k i * form states (u i) (u j) * c l j = hH.eigenvalues (s l) * (c k i * c l i)
    have : ∑ j, form states (u i) (u j) * c l j = hH.eigenvalues (s l) * c l i := congrFun (hH.mulVec_eigenvectorBasis (s l)) i
    simp only [mul_assoc, ← mul_sum, this]; /-> ⊢ c k i * (hH.eigenvalues (s l) * c l i) = hH.eigenvalues (s l) * (c k i * c l i) -/ ring
  have w3 (k) : Admits states.Allowed (w k) := admits_states (Trial.sum _ fun i _ => (t i).const_mul _)
    ⟨fun i j a b x => by simp [w, (al _).1 i j a b x], fun j hj x => by
      --> k : Fin 4;  j : Fin 10;  hj : 5 ≤ ↑j;  x : Fin 10 → Space
      --> ⊢ w k x = ∑ i with ↑i < 5, w k (x ∘ ⇑(Equiv.swap i j))
      simp only [w]; rw [sum_comm]; simp only [← mul_sum, ← (al _).2.1 j hj x], fun x => by simp only [w, (al _).2.2 x, one_mul]⟩
  have tr : ∑ i, form states (u i) (u i) = ∑ k, hH.eigenvalues (s k) := by
    rw [Equiv.sum_comp s]; /-> ⊢ ∑ i, form states (u i) (u i) = ∑ i, hH.eigenvalues i -/ exact hH.trace_eq_sum_eigenvalues
  obtain ⟨ε, h0, h1⟩ : ∃ ε, 0 < ε ∧ ∑ k, hH.eigenvalues (s k) + 4 * ε = 4 * E * Z := ⟨(4 * E * Z - ∑ k, hH.eigenvalues (s k)) / 4, by linarith, by ring⟩
  have lv (k : Fin 4) : states.level k < (hH.eigenvalues (s k) + ε) / Z := by
    refine (R.level_lt (u := fun i => w (Fin.ofNat 4 i)) (fun i _ => w3 _) h0 fun x => sum_nonneg fun i hi => sum_nonneg fun j hj => ?_).1
    --> x : ℕ → ℝ;  i : ℕ;  hi : i ∈ range (↑k + 1);  j : ℕ;  hj : j ∈ range (↑k + 1)
    --> ⊢ 0 ≤ x i * (fun i j => ((hH.eigenvalues (s k) + ε) / Z * ∫ (x : Config 10), w (Fin.ofNat 4 i) x * w (Fin.ofNat 4 j) x) - form states (w (Fin.ofNat 4 i)) (w (Fin.ofNat 4 j)) - if i = j then ε else 0) i j * x j
    simp only [mem_range] at hi hj
    --> hi : i < ↑k + 1;  hj : j < ↑k + 1
    have e : Fin.ofNat 4 i = Fin.ofNat 4 j ↔ i = j := by simp only [Fin.ext_iff, Fin.val_ofNat]; /-> ⊢ i % 4 = j % 4 ↔ i = j -/ omega
    simp only [w1, w2, e]; split_ifs with a
    --> a : i = j
    --> ⊢ 0 ≤ x i * ((hH.eigenvalues (s k) + ε) / Z * (Z * 1) - hH.eigenvalues (s (Fin.ofNat 4 j)) * 1 - ε) * x j
    · subst a
      --> hj : i < ↑k + 1;  e : Fin.ofNat 4 i = Fin.ofNat 4 i ↔ i = i
      --> ⊢ 0 ≤ x i * ((hH.eigenvalues (s k) + ε) / Z * (Z * 1) - hH.eigenvalues (s (Fin.ofNat 4 i)) * 1 - ε) * x i
      have : hH.eigenvalues (s (Fin.ofNat 4 i)) ≤ hH.eigenvalues (s k) := Tuple.monotone_sort hH.eigenvalues (by simp only [Fin.le_def, Fin.val_ofNat]; /-> ⊢ i % 4 ≤ ↑k -/ omega)
      rw [mul_one, div_mul_cancel₀ _ hZ.ne']; /-> ⊢ 0 ≤ x i * (hH.eigenvalues (s k) + ε - hH.eigenvalues (s (Fin.ofNat 4 i)) * 1 - ε) * x i -/ nlinarith [sq_nonneg (x i)]
    --> a : ¬i = j
    --> ⊢ 0 ≤ x i * ((hH.eigenvalues (s k) + ε) / Z * (Z * 0) - hH.eigenvalues (s (Fin.ofNat 4 j)) * 0 - 0) * x j
    · simp
  have := sum_lt_sum_of_nonempty univ_nonempty fun k _ => lv k
  --> this : ∑ i, states.level ↑i < ∑ i, (hH.eigenvalues (s i) + ε) / Z
  rw [← sum_div, sum_add_distrib, show ∑ _ : Fin 4, ε = 4 * ε by simp, h1, mul_div_cancel_right₀ _ hZ.ne'] at this
  --> this : ∑ i, states.level ↑i < 4 * E
  rw [quantity, sum_range]; /-> ⊢ (∑ i, states.level ↑i) / 4 < E -/ linarith
end HO
end
end

-- Module Up
def Up.Facts : Prop :=
  (∀ «d» : ℕ, «d» < (Numerics.«nDet») → (((Numerics.«uslotT» (Numerics.«upos» (Numerics.«uhash» «d» (0 : ℕ)))) = «d») ∧ ((((∑ «i» ∈ Finset.range (10 : ℕ), (Numerics.«upar» ((Numerics.«occ» «d» «i») % (60 : ℕ)))) % (2 : ℕ)) = (0 : ℕ)) ∧ (∀ «i» : ℕ, «i» < (10 : ℕ) → ((((Numerics.«occ» «d» «i») / (60 : ℕ)) = («i» / (5 : ℕ))) ∧ (∀ «j» : ℕ, «j» < «i» → ((Numerics.«occ» «d» «j») < (Numerics.«occ» «d» «i»)))))))) ∧
  (((0 : ℝ) < (Numerics.«uNorm»)) ∧ (∀ «k» : ℕ, «k» < (4 : ℕ) → (∀ «l» : ℕ, «l» < (4 : ℕ) → ((∑ «d» ∈ Finset.range (Numerics.«nDet»), ((Numerics.«uc» «d» «k») * (Numerics.«uc» «d» «l»))) = (if («k» = «l») then (Numerics.«uNorm») else (0 : ℝ)))))) ∧
  ((Numerics.«utotal» (1 : ℕ)) = ((20 : ℝ) * (Numerics.«uNorm»))) ∧
  True
section
noncomputable section
set_option maxHeartbeats 300000
namespace HO
open QM QM.CI Numerics Finset Real

theorem exists_dt (M : ℕ) : ∃ d : LinearMap.BilinForm ℝ Vec, ∃ S : Finset (Finset ℕ), dot M = d ∧ (∀ A, A ⊆ range M → A ∈ S) ∧ (∀ u v, d u v = ∑ A ∈ S, u A * v A) ∧
    (∀ p < M, ∀ u v, d (cre p u) v = d u (ann p v)) ∧ ∀ A ⊆ range M, ∀ v, d (basis A) v = v A :=
  ⟨_, _, rfl, fun _ => mem_powerset.2, dot_apply, fun _ => dot_cre, fun _ => dot_basis⟩
def dt := (exists_dt 120).choose
def allSets := (exists_dt 120).choose_spec.choose
theorem dt_eq : dot 120 = dt := (exists_dt 120).choose_spec.choose_spec.1
theorem mem_allSets {A} (h : A ⊆ range 120) : A ∈ allSets := (exists_dt 120).choose_spec.choose_spec.2.1 A h
theorem dt_apply (u v) : dt u v = ∑ A ∈ allSets, u A * v A := (exists_dt 120).choose_spec.choose_spec.2.2.1 u v
theorem dt_cre {p} (h : p < 120) (u v) : dt (cre p u) v = dt u (ann p v) := (exists_dt 120).choose_spec.choose_spec.2.2.2.1 p h u v
theorem dt_basis {A} (h : A ⊆ range 120) (v) : dt (basis A) v = v A := (exists_dt 120).choose_spec.choose_spec.2.2.2.2 A h v
theorem dt_comm (u v) : dt u v = dt v u := by simp only [dt_apply, mul_comm]
theorem element_dt {M d} (e : dot M = d) (spin c h g u v) : element M spin c h g u v = c * d u v +
    ∑ p ∈ range M, ∑ q ∈ range M, (if spin p = spin q then h p q else 0) * d (ann p u) (ann q v) +
    (∑ p ∈ range M, ∑ q ∈ range M, ∑ r ∈ range M, ∑ s ∈ range M,
      (if spin p = spin q ∧ spin r = spin s then g p q r s else 0) * d (ann r (ann p u)) (ann s (ann q v))) / 2 := by subst e; /-> ⊢ element M spin c h g u v = c * ((dot M) u) v + ∑ p ∈ range M, ∑ q ∈ range M, … * ((dot M) ((ann p) u)) ((ann q) v) + (∑ p ∈ range M, ∑ q ∈ range M, ∑ r ∈ range M, ∑ s ∈ range M, … * ((dot M) ((ann r) ((ann p) u))) ((ann s) ((ann q) v))) / 2 -/ rfl
def dset (d : ℕ) : Finset ℕ := (range 10).image (occ d)
def uvec (k : ℕ) : Vec := ∑ d ∈ range nDet, uc d k • basis (dset d)
def hsh (c : ℕ) (A : Finset ℕ) : ℕ := ∑ p ∈ A, uw c p
def G2 (v : Vec) (p q r s : ℕ) : ℝ := dt (ann r (ann p v)) (ann s (ann q v))
theorem G2_swap (v p q r s) : G2 v r s p q = G2 v p q r s := by rw [G2, ann_ann p, ann_ann q]; /-> ⊢ (dt (-(ann r) ((ann p) v))) (-(ann s) ((ann q) v)) = G2 v p q r s -/ simp [G2]
theorem hsh_inj {A B} (hA : A ⊆ range 120) (hB : B ⊆ range 120) (a : hsh 1 A = hsh 1 B) (b : hsh 2 A = hsh 2 B) : A = B := by
  have e {A} (hA : A ⊆ range 120) : ∑ p ∈ A, 2 ^ p = hsh 1 A + 2 ^ 60 * hsh 2 A := by
    simp only [hsh, mul_sum, ← sum_add_distrib]; refine sum_congr rfl fun p hp => ?_
    --> p : ℕ;  hp : p ∈ A  ⊢ 2 ^ p = uw 1 p + 2 ^ 60 * uw 2 p
    have := mem_range.1 (hA hp); clear hp
    --> this : p < 120
    simp only [uw, one_ne_zero, two_ne_zero, if_false]; revert p; /-> ⊢ ∀ p < 120, 2 ^ p = (if p / 60 + 1 = 1 then 2 ^ (p % 60) else 0) + 2 ^ 60 * if p / 60 + 1 = 2 then 2 ^ (p % 60) else 0 -/ decide +kernel
  exact geomSum_injective le_rfl ((e hA).trans (by rw [a, b, ← e hB]))
theorem count_dot (I : Finset ℕ) (hI : I ⊆ range 120) {u : Vec} {n : ℕ} (h : ∀ A, u A ≠ 0 → (I ∩ A).card = n) (w) :
    ∑ r ∈ I, dt (ann r u) (ann r w) = n * dt u w := by
  have e (r A) : cre r (ann r u) A = if r ∈ A then u A else 0 := by
    rw [cre_apply]; split_ifs with a
    --> a : r ∈ A  ⊢ phase r A * (ann r) u (A.erase r) = u A
    · simp [ann_apply, phase_erase a, insert_erase a, ← mul_assoc, phase_mul_self]
    --> a : r ∉ A  ⊢ 0 = 0
    · rfl
  rw [sum_congr rfl fun r hr => (dt_cre (mem_range.1 (hI hr)) _ _).symm]
  --> ⊢ ∑ r ∈ I, (dt ((cre r) ((ann r) u))) w = ↑n * (dt u) w
  simp only [dt_apply, e, mul_sum]; rw [sum_comm]; refine sum_congr rfl fun A _ => ?_
  --> A : Finset ℕ;  x✝ : A ∈ allSets  ⊢ ∑ x ∈ I, (if x ∈ A then u A else 0) * w A = ↑n * (u A * w A)
  by_cases z : u A = 0
  --> z : u A = 0
  · simp [z]
  --> z : ¬u A = 0
  · simp [h A z]
theorem spin_sum {p} (hp : p < 120) (f : ℕ → ℝ) : ∑ q ∈ range 120, (if spn p = spn q then f q else 0) = ∑ q ∈ range 60, f (p / 60 * 60 + q) := by
  rw [sum_range_add _ 60 60, ← sum_add_distrib]; refine scg fun q hq => ?_
  --> q : ℕ;  hq : q < 60
  --> ⊢ ((if spn p = spn q then f q else 0) + if spn p = spn (60 + q) then f (60 + q) else 0) = f (p / 60 * 60 + q)
  by_cases a : p < 60
  --> a : p < 60
  · simp [spn, a, hq, Nat.div_eq_of_lt a]
  --> a : ¬p < 60
  · simp [spn, a, hq, show p / 60 = 1 by omega]
def Tot (w : ℕ) (G : ℕ → ℕ → ℕ → ℕ → ℝ) (p r : ℕ) : ℝ :=
  ∑ q ∈ range 60, ∑ s ∈ range 60, uop w p q r s * G p (p / 60 * 60 + q) r (r / 60 * 60 + s)
theorem urow_eq (w d p r) : ∑ q ∈ range 60, urow w d p q r = Tot w (uamp d) p r := by
  refine scg fun q _ => ?_
  --> q : ℕ;  x✝ : q < 60
  --> ⊢ urow w d p q r = ∑ s ∈ range 60, uop w p q r s * uamp d p (p / 60 * 60 + q) r (r / 60 * 60 + s)
  have z (s) (h : uhit (uhash d 0 - uw 0 p - uw 0 r + uw 0 (p / 60 * 60 + q) + uw 0 s) = 0) : uamp d p (p / 60 * 60 + q) r s = 0 := by
    have l {x} (h : uhit x = 0) (k a b) : ulook k x a b = 0 := if_neg fun z => one_ne_zero ((if_pos z.1).symm.trans h)
    simp only [uamp, l h, mul_zero, add_zero, neg_zero, ite_self]
  simp only [urow]; split_ifs with a
  --> a : w ≠ 0 ∧ q ≠ r % 60 ∨ ∑ s ∈ range 60, uhit (uhash d 0 - uw 0 p - uw 0 r + uw 0 (p / 60 * 60 + q) + uw 0 (r / 60 * 60 + s)) = 0
  --> ⊢ 0 = ∑ s ∈ range 60, uop w p q r s * uamp d p (p / 60 * 60 + q) r (r / 60 * 60 + s)
  · refine (sum_eq_zero fun s hs => ?_).symm
    --> s : ℕ;  hs : s ∈ range 60  ⊢ uop w p q r s * uamp d p (p / 60 * 60 + q) r (r / 60 * 60 + s) = 0
    rcases a with a | a
    --> a : w ≠ 0 ∧ q ≠ r % 60
    · simp [uop, a]
    --> a : ∑ s ∈ range 60, uhit (uhash d 0 - uw 0 p - uw 0 r + uw 0 (p / 60 * 60 + q) + uw 0 (r / 60 * 60 + s)) = 0
    · rw [z _ (sum_eq_zero_iff.1 a s hs), mul_zero]
  --> a : ¬(w ≠ 0 ∧ q ≠ r % 60 ∨ ∑ s ∈ range 60, uhit (uhash d 0 - uw 0 p - uw 0 r + uw 0 (p / 60 * 60 + q) + uw 0 (r / 60 * 60 + s)) = 0)
  --> ⊢ (∑ u ∈ range 6, if ∑ t ∈ range 10, uhit (uhash d 0 - uw 0 p - uw 0 r + uw 0 (p / 60 * 60 + q) + uw 0 (r / 60 * 60 + (u * 10 + t))) = 0 then 0 else ∑ t ∈ range 10, if uhit (uhash d 0 - uw 0 p - uw 0 r + uw 0 (p / 60 * 60 + q) + uw 0 (r / 60 * 60 + (u * 10 + t))) = 0 then 0 else uop w p q r (u * 10 + t) * uamp d p (p / 60 * 60 + q) r (r / 60 * 60 + (u * 10 + t))) = …
  · have (f : ℕ → ℝ) : ∑ s ∈ range 60, f s = ∑ u ∈ range 6, ∑ t ∈ range 10, f (u * 10 + t) := by
      rw [← sum_range_div_mod]; /-> ⊢ ∑ s ∈ range 60, f s = ∑ p ∈ range (6 * 10), f (p / 10 * 10 + p % 10) -/ simp only [Nat.div_add_mod']
    rw [this]; refine scg fun u _ => ?_; split_ifs with b
    --> u : ℕ;  x✝ : u < 6
    --> b : ∑ t ∈ range 10, uhit (uhash d 0 - uw 0 p - uw 0 r + uw 0 (p / 60 * 60 + q) + uw 0 (r / 60 * 60 + (u * 10 + t))) = 0
    --> ⊢ 0 = ∑ t ∈ range 10, uop w p q r (u * 10 + t) * uamp d p (p / 60 * 60 + q) r (r / 60 * 60 + (u * 10 + t))
    · exact (sum_eq_zero fun s hs => by rw [z _ (sum_eq_zero_iff.1 b s hs), mul_zero]).symm
    --> u : ℕ;  x✝ : u < 6
    --> b : ¬∑ t ∈ range 10, uhit (uhash d 0 - uw 0 p - uw 0 r + uw 0 (p / 60 * 60 + q) + uw 0 (r / 60 * 60 + (u * 10 + t))) = 0
    --> ⊢ (∑ t ∈ range 10, …) = ∑ t ∈ range 10, uop w p q r (u * 10 + t) * uamp d p (p / 60 * 60 + q) r (r / 60 * 60 + (u * 10 + t))
    · refine scg fun t _ => ?_; split_ifs with c
      --> t : ℕ;  x✝ : t < 10
      --> c : uhit (uhash d 0 - uw 0 p - uw 0 r + uw 0 (p / 60 * 60 + q) + uw 0 (r / 60 * 60 + (u * 10 + t))) = 0
      --> ⊢ 0 = uop w p q r (u * 10 + t) * uamp d p (p / 60 * 60 + q) r (r / 60 * 60 + (u * 10 + t))
      · rw [z _ c, mul_zero]
      --> t : ℕ;  x✝ : t < 10
      --> c : ¬uhit (uhash d 0 - uw 0 p - uw 0 r + uw 0 (p / 60 * 60 + q) + uw 0 (r / 60 * 60 + (u * 10 + t))) = 0
      --> ⊢ uop w p q r (u * 10 + t) * uamp d p (p / 60 * 60 + q) r (r / 60 * 60 + (u * 10 + t)) = uop w p q r (u * 10 + t) * uamp d p (p / 60 * 60 + q) r (r / 60 * 60 + (u * 10 + t))
      · rfl
section
variable (h : Up.Facts)
include h
theorem occ_inj {d} (hd : d < nDet) : Set.InjOn (occ d) (range 10) :=
  StrictMonoOn.injOn fun j _ i hi l => ((h.1 d hd).2.2 i (by simpa using hi)).2 j l
theorem occ_lt {d i} (hd : d < nDet) (hi : i < 10) : occ d i < 120 := by have := ((h.1 d hd).2.2 i hi).1; /-> this : occ d i / 60 = i / 5 -/ omega
theorem dset_sub {d} (hd : d < nDet) : dset d ⊆ range 120 := image_subset_iff.2 fun i hi => mem_range.2 (occ_lt h hd (mem_range.1 hi))
theorem uhash_eq {d} (hd : d < nDet) (c) : uhash d c = hsh c (dset d) := (sum_image (occ_inj h hd)).symm
theorem uvec_mem (k) : uvec k ∈ sector 120 spn 5 5 := by
  refine Submodule.sum_mem _ fun d hd => Submodule.smul_mem _ _ (basis_mem ?_)
  --> d : ℕ;  hd : d ∈ range nDet
  --> ⊢ dset d ⊆ range 120 ∧ #(dset d) = 5 + 5 ∧ #({p ∈ dset d | spn p = 0}) = 5 ∧ #({p ∈ dset d | spn p = 1}) = 5
  rw [mem_range] at hd
  --> hd : d < nDet
  have e (s) : #{p ∈ dset d | spn p = s} = ∑ i ∈ range 10, if i / 5 = s then 1 else 0 := by
    rw [card_filter, dset, sum_image (occ_inj h hd)]; refine scg fun i hi => ?_
    --> i : ℕ;  hi : i < 10  ⊢ (if spn (occ d i) = s then 1 else 0) = if i / 5 = s then 1 else 0
    rw [show spn (occ d i) = i / 5 by have := ((h.1 d hd).2.2 i hi).1; unfold spn; /-> this : occ d i / 60 = i / 5  ⊢ (if occ d i < 60 then 0 else 1) = i / 5 -/ split_ifs <;> omega]
  exact ⟨dset_sub h hd, card_image_of_injOn (occ_inj h hd), e 0, e 1⟩
theorem uvec_at {d} (hd : d < nDet) (k) : uvec k (dset d) = uc d k := by
  rw [uvec, Finset.sum_apply, sum_eq_single_of_mem d (mem_range.2 hd)]; /-> ⊢ (uc d k • basis (dset d)) (dset d) = uc d k -/ simp [basis]
  --> ⊢ ∀ b ∈ range nDet, b ≠ d → (uc b k • basis (dset b)) (dset d) = 0
  intro e he ne; rw [mem_range] at he
  --> e : ℕ;  he : e < nDet;  ne : e ≠ d  ⊢ (uc e k • basis (dset e)) (dset d) = 0
  have : dset d ≠ dset e := fun z => ne (by rw [← (h.1 e he).1, uhash_eq h he, ← z, ← uhash_eq h hd, (h.1 d hd).1])
  simp [basis, this]
theorem uvec_supp {k A} (z : uvec k A ≠ 0) : ∃ d < nDet, A = dset d := by
  contrapose! z; rw [uvec, Finset.sum_apply]; /-> z : ∀ d < nDet, A ≠ dset d  ⊢ ∑ c ∈ range nDet, (uc c k • basis (dset c)) A = 0 -/ exact sum_eq_zero fun d hd => by simp [basis, z d (mem_range.1 hd)]
theorem ulook_eq (k) {A} (hA : A ⊆ range 120) : ulook k (hsh 0 A) (hsh 1 A) (hsh 2 A) = uvec k A := by
  simp only [ulook]; split_ifs with a
  --> a : uhash (uslotT (upos (hsh 0 A))) 0 = hsh 0 A ∧ uhash (uslotT (upos (hsh 0 A))) 1 = hsh 1 A ∧ uhash (uslotT (upos (hsh 0 A))) 2 = hsh 2 A ∧ uslotT (upos (hsh 0 A)) < nDet
  --> ⊢ uc (uslotT (upos (hsh 0 A))) k = uvec k A
  · obtain ⟨-, a, b, c⟩ := a
    --> a : uhash (uslotT (upos (hsh 0 A))) 1 = hsh 1 A;  b : uhash (uslotT (upos (hsh 0 A))) 2 = hsh 2 A
    --> c : uslotT (upos (hsh 0 A)) < nDet
    rw [uhash_eq h c] at a b; /-> a : hsh 1 (dset (uslotT (upos (hsh 0 A)))) = hsh 1 A;  b : hsh 2 (dset (uslotT (upos (hsh 0 A)))) = hsh 2 A -/ rw [← uvec_at h c, hsh_inj (dset_sub h c) hA a b]
  --> a : ¬(uhash (uslotT (upos (hsh 0 A))) 0 = hsh 0 A ∧ uhash (uslotT (upos (hsh 0 A))) 1 = hsh 1 A ∧ uhash (uslotT (upos (hsh 0 A))) 2 = hsh 2 A ∧ uslotT (upos (hsh 0 A)) < nDet)
  --> ⊢ 0 = uvec k A
  · by_contra z; obtain ⟨d, hd, rfl⟩ := uvec_supp h (Ne.symm z)
    --> d : ℕ;  hd : d < nDet;  hA : dset d ⊆ range 120
    --> a : ¬(uhash (uslotT (upos (hsh 0 (dset d)))) 0 = hsh 0 (dset d) ∧ uhash (uslotT (upos (hsh 0 (dset d)))) 1 = hsh 1 (dset d) ∧ uhash (uslotT (upos (hsh 0 (dset d)))) 2 = hsh 2 (dset d) ∧ uslotT (upos (hsh 0 (dset d))) < nDet)
    --> z : ¬0 = uvec k (dset d)  ⊢ False
    simp [← uhash_eq h hd, (h.1 d hd).1, hd] at a
theorem uamp_eq {d p q r s} (hd : d < nDet) (hp : p ∈ dset d) (hr : r ∈ (dset d).erase p) (hq : q < 120) (hs : s < 120) :
    uamp d p q r s = ∑ k ∈ range 4, uc d k * dt (ann r (ann p (basis (dset d)))) (ann s (ann q (uvec k))) := by
  have sub : ((dset d).erase p).erase r ⊆ range 120 := ((erase_subset _ _).trans (erase_subset _ _)).trans (dset_sub h hd)
  have m (t) : umem d t ≠ 0 ↔ t ∈ dset d := by simp [umem, dset]
  have ph (t) : phase t (dset d) = (-1) ^ ubelow d t := by
    rw [phase, dset, prod_image (occ_inj h hd), ubelow, ← prod_pow_eq_pow_sum]; /-> ⊢ (∏ x ∈ range 10, if occ d x < t then -1 else 1) = ∏ i ∈ range 10, (-1) ^ if occ d i < t then 1 else 0 -/ exact prod_congr rfl fun i _ => by split_ifs <;> simp
  have lt (a b) : (if a < b then -1 else 1 : ℝ) = (-1) ^ ult a b := by unfold ult; /-> ⊢ (if a < b then -1 else 1) = (-1) ^ if a < b then 1 else 0 -/ split_ifs <;> simp
  simp only [ann_basis, hp, hr, if_true, map_smul, LinearMap.smul_apply, dt_basis sub, smul_eq_mul, uamp, m, ← mem_erase, ← mem_insert]
  rw [sum_congr rfl fun k _ => by rw [ann_apply, ann_apply]]
  by_cases a : s ∈ ((dset d).erase p).erase r
  --> a : s ∈ ((dset d).erase p).erase r  ⊢ (long)
  · simp only [a, true_or, if_true, mul_zero, sum_const_zero]
  --> a : s ∉ ((dset d).erase p).erase r  ⊢ (long)
  by_cases b : q ∈ insert s (((dset d).erase p).erase r)
  --> b : q ∈ insert s (((dset d).erase p).erase r)  ⊢ (long)
  · simp only [b, or_true, if_true, mul_zero, ite_self, sum_const_zero]
  --> b : q ∉ insert s (((dset d).erase p).erase r)  ⊢ (long)
  have e (c) : uhash d c - uw c p - uw c r + uw c q + uw c s = hsh c (insert q (insert s (((dset d).erase p).erase r))) := by
    rw [uhash_eq h hd, hsh, hsh, sum_insert b, sum_insert a, ← add_sum_erase _ _ hp, ← add_sum_erase _ _ hr]; /-> ⊢ uw c p + (uw c r + ∑ x ∈ ((dset d).erase p).erase r, uw c x) - uw c p - uw c r + uw c q + uw c s = uw c q + (uw c s + ∑ x ∈ ((dset d).erase p).erase r, uw c x) -/ omega
  have sg (n : ℕ) (t : ℝ) : (if n % 2 = 0 then t else -t) = (-1) ^ n * t := by simp [neg_one_pow_eq_ite, Nat.even_iff]
  simp only [a, b, or_self, if_false, e, ulook_eq h _ (insert_subset (mem_range.2 hq) (insert_subset (mem_range.2 hs) sub)), sg,
    phase_insert a, phase_erase hr, phase_erase hp, ph, lt, sum_range_succ, sum_range_zero, pow_add]; ring
theorem uvec_dot {k l} (hk : k < 4) (hl : l < 4) : dt (uvec k) (uvec l) = if k = l then uNorm else 0 := by
  rw [← h.2.1.2 k hk l hl, uvec, map_sum, LinearMap.sum_apply]
  --> ⊢ ∑ d ∈ range nDet, (dt (uc d k • basis (dset d))) (uvec l) = ∑ d ∈ range nDet, uc d k * uc d l
  exact scg fun d hd => by rw [map_smul, LinearMap.smul_apply, dt_basis (dset_sub h hd), uvec_at h hd]; /-> d : ℕ;  hd : d < nDet  ⊢ uc d k • uc d l = uc d k * uc d l -/ rfl
theorem utotal_eq (w) (sym : ∀ p r, ∀ q < 60, ∀ s < 60, uop w r s p q = uop w p q r s) :
    ∑ k ∈ range 4, ∑ p ∈ range 120, ∑ r ∈ range 120, Tot w (G2 (uvec k)) p r = 2 * utotal w := by
  let G (d p q r s) := ∑ k ∈ range 4, uc d k * dt (ann r (ann p (basis (dset d)))) (ann s (ann q (uvec k)))
  have lin (n) (G : ℕ → ℕ → ℕ → ℕ → ℕ → ℝ) : ∑ k ∈ range n, ∑ p ∈ range 120, ∑ r ∈ range 120, Tot w (G k) p r =
      ∑ p ∈ range 120, ∑ r ∈ range 120, Tot w (fun p q r s => ∑ k ∈ range n, G k p q r s) p r := by
    induction n with
    --> ⊢ ∑ k ∈ range 0, … = ∑ p ∈ range 120, ∑ r ∈ range 120, Tot w (fun p q r s => ∑ k ∈ range 0, G k p q r s) p r
    | zero => simp [Tot]
    --> ih : ∑ k ∈ range n, ∑ p ∈ range 120, ∑ r ∈ range 120, Tot w (G k) p r = ∑ p ∈ range 120, ∑ r ∈ range 120, Tot w (fun p q r s => ∑ k ∈ range n, G k p q r s) p r
    --> ⊢ ∑ k ∈ range (n + 1), … = ∑ p ∈ range 120, ∑ r ∈ range 120, Tot w (fun p q r s => ∑ k ∈ range (n + 1), G k p q r s) p r
    | succ n ih => rw [sum_range_succ, ih]; /-> ⊢ ∑ p ∈ range 120, ∑ r ∈ range 120, Tot w (fun p q r s => ∑ k ∈ range n, G k p q r s) p r + ∑ p ∈ range 120, ∑ r ∈ range 120, Tot w (G n) p r = … -/ simp only [Tot, sum_range_succ _ n, mul_add, sum_add_distrib]
  trans ∑ d ∈ range nDet, ∑ p ∈ range 120, ∑ r ∈ range 120, Tot w (G d) p r
  --> ⊢ … = ∑ d ∈ range nDet, ∑ p ∈ range 120, ∑ r ∈ range 120, Tot w (G d) p r
  · rw [lin, lin]; refine scg fun _ _ => scg fun _ _ => ?_; congr 1; ext p q r s
    --> x✝² : x✝³ < 120;  x✝ : x✝¹ < 120;  p q r s : ℕ
    --> ⊢ ∑ k ∈ range 4, G2 (uvec k) p q r s = ∑ k ∈ range nDet, G k p q r s
    simp only [G]; rw [sum_comm]; refine scg fun k _ => ?_
    --> x✝³ : x✝⁴ < 120;  x✝¹ : x✝² < 120;  k : ℕ;  x✝ : k < 4
    --> ⊢ G2 (uvec k) p q r s = ∑ x ∈ range nDet, uc x k * (dt ((ann r) ((ann p) (basis (dset x))))) ((ann s) ((ann q) (uvec k)))
    rw [G2]; generalize ann s _ = y; /-> y : Vec  ⊢ (dt ((ann r) ((ann p) (uvec k)))) y = ∑ x ∈ range nDet, uc x k * (dt ((ann r) ((ann p) (basis (dset x))))) y -/ simp [uvec]
  --> ⊢ ∑ d ∈ range nDet, ∑ p ∈ range 120, ∑ r ∈ range 120, Tot w (G d) p r = 2 * utotal w
  rw [utotal, mul_sum]; refine scg fun d hd => ?_
  --> d : ℕ;  hd : d < nDet
  --> ⊢ … = 2 * ∑ i ∈ range 10, ∑ j ∈ range i, ∑ q ∈ range 60, urow w d (occ d i) q (occ d j)
  have sw (p r) : Tot w (G d) r p = Tot w (G d) p r := by
    rw [Tot, sum_comm]; refine scg fun q hq => scg fun s hs => ?_
    --> q : ℕ;  hq : q < 60;  s : ℕ;  hs : s < 60
    --> ⊢ uop w r s p q * G d r (r / 60 * 60 + s) p (p / 60 * 60 + q) = uop w p q r s * G d p (p / 60 * 60 + q) r (r / 60 * 60 + s)
    rw [sym p r q hq s hs]; congr 1; refine scg fun k _ => ?_; rw [ann_ann p, ann_ann (_ + q)]; /-> k : ℕ;  x✝ : k < 4  ⊢ uc d k * (dt (-(ann r) ((ann p) (basis (dset d))))) (-(ann (r / 60 * 60 + s)) ((ann (p / 60 * 60 + q)) (uvec k))) = uc d k * (dt ((ann r) ((ann p) (basis (dset d))))) ((ann (r / 60 * 60 + s)) ((ann (p / 60 * 60 + q)) (uvec k))) -/ simp
  have z (p r) (hp : p ∉ dset d) : Tot w (G d) p r = 0 := by simp [Tot, G, ann_basis, hp]
  have dg (p) : Tot w (G d) p p = 0 := by by_cases a : p ∈ dset d <;> simp [Tot, G, ann_basis, a]
  rw [← sum_subset (dset_sub h hd) fun p _ hp => sum_eq_zero fun r _ => z p r hp,
    sum_congr rfl fun p _ => (sum_subset (dset_sub h hd) fun r _ hr => (sw r p).trans (z r p hr)).symm]
  --> ⊢ ∑ p ∈ dset d, ∑ x ∈ dset d, Tot w (G d) p x = …
  simp only [dset, sum_image (occ_inj h hd), urow_eq]
  --> ⊢ ∑ x ∈ range 10, ∑ x_1 ∈ range 10, Tot w (G d) (occ d x) (occ d x_1) = 2 * ∑ x ∈ range 10, ∑ x_1 ∈ range x, Tot w (uamp d) (occ d x) (occ d x_1)
  have tri (n) : ∑ i ∈ range n, ∑ j ∈ range n, Tot w (G d) (occ d i) (occ d j) = 2 * ∑ i ∈ range n, ∑ j ∈ range i, Tot w (G d) (occ d i) (occ d j) := by
    induction n with
    --> ⊢ ∑ i ∈ range 0, ∑ j ∈ range 0, Tot w (G d) (occ d i) (occ d j) = 2 * ∑ i ∈ range 0, …
    | zero => simp
    --> ih : ∑ i ∈ range n, ∑ j ∈ range n, Tot w (G d) (occ d i) (occ d j) = 2 * ∑ i ∈ range n, ∑ j ∈ range i, Tot w (G d) (occ d i) (occ d j)
    --> ⊢ ∑ i ∈ range (n + 1), ∑ j ∈ range (n + 1), Tot w (G d) (occ d i) (occ d j) = 2 * ∑ i ∈ range (n + 1), …
    | succ n ih => simp only [sum_range_succ, sum_add_distrib, ih, dg]; rw [scg fun i _ => sw (occ d n) (occ d i)]; /-> ⊢ 2 * ∑ i ∈ range n, … + ∑ j ∈ range n, Tot w (G d) (occ d n) (occ d j) + (∑ i ∈ range n, Tot w (G d) (occ d n) (occ d i) + 0) = 2 * (∑ i ∈ range n, ∑ j ∈ range i, Tot w (G d) (occ d i) (occ d j) + ∑ j ∈ range n, Tot w (G d) (occ d n) (occ d j)) -/ ring
  rw [tri]; refine congrArg _ (scg fun i hi => scg fun j hj => scg fun q hq => scg fun s hs => ?_)
  --> i : ℕ;  hi : i < 10;  j : ℕ;  hj : j < i;  q : ℕ;  hq : q < 60;  s : ℕ;  hs : s < 60
  --> ⊢ uop w (occ d i) q (occ d j) s * G d (occ d i) (occ d i / 60 * 60 + q) (occ d j) (occ d j / 60 * 60 + s) = uop w (occ d i) q (occ d j) s * uamp d (occ d i) (occ d i / 60 * 60 + q) (occ d j) (occ d j / 60 * 60 + s)
  have := occ_lt h hd hi; have := occ_lt h hd (hj.trans hi)
  --> this✝ : occ d i < 120;  this : occ d j < 120
  rw [uamp_eq h hd (mem_image_of_mem _ (mem_range.2 hi)) (mem_erase.2 ⟨(((h.1 d hd).2.2 i hi).2 j hj).ne,
    mem_image_of_mem _ (mem_range.2 (hj.trans hi))⟩) (by omega) (by omega)]
theorem uvec_Sp {k} (hk : k < 4) : Sp (uvec k) = 0 := by
  have T := utotal_eq h 1 fun p r q _ s _ => by simp only [uop, one_ne_zero, if_false]; /-> p r q : ℕ;  x✝¹ : q < 60;  s : ℕ;  x✝ : s < 60  ⊢ ↑(if s = p % 60 ∧ q = r % 60 ∧ r / 60 ≠ p / 60 then 1 else 0) = ↑(if q = r % 60 ∧ s = p % 60 ∧ p / 60 ≠ r / 60 then 1 else 0) -/ split_ifs <;> first | rfl | omega
  --> T : ∑ k ∈ range 4, ∑ p ∈ range 120, ∑ r ∈ range 120, Tot 1 (G2 (uvec k)) p r = 2 * utotal 1
  have e (k) (hk : k < 4) : ∑ p ∈ range 120, ∑ r ∈ range 120, Tot 1 (G2 (uvec k)) p r = 10 * uNorm - 2 * dt (Sp (uvec k)) (Sp (uvec k)) := by
    have c := count_dot (Ico 60 120) (by intro x; simp) (u := uvec k) (n := 5) (fun A z => by
      --> A : Finset ℕ;  z : uvec k A ≠ 0  ⊢ #(Ico 60 120 ∩ A) = 5
      obtain ⟨a, -, -, b⟩ := mem_sector.1 (uvec_mem h k) A z
      --> a : A ⊆ range 120;  b : #({p ∈ A | spn p = 1}) = 5
      rw [← b]; congr 1; ext p; have := @a p; simp [spn] at this ⊢; tauto) (uvec k)
    --> c : ∑ r ∈ Ico 60 120, (dt ((ann r) (uvec k))) ((ann r) (uvec k)) = ↑5 * (dt (uvec k)) (uvec k)
    rw [uvec_dot h hk hk, if_pos rfl, sum_Ico_eq_sum_range] at c
    --> c : ∑ k_1 ∈ range (120 - 60), (dt ((ann (60 + k_1)) (uvec k))) ((ann (60 + k_1)) (uvec k)) = ↑5 * uNorm
    generalize uvec k = v at c ⊢
    --> v : Vec;  c : ∑ k ∈ range (120 - 60), (dt ((ann (60 + k)) v)) ((ann (60 + k)) v) = ↑5 * uNorm
    --> ⊢ ∑ p ∈ range 120, ∑ r ∈ range 120, Tot 1 (G2 v) p r = 10 * uNorm - 2 * (dt (Sp v)) (Sp v)
    have t (p r) : Tot 1 (G2 v) p r = if p / 60 = r / 60 then 0 else G2 v p (p / 60 * 60 + r % 60) r (r / 60 * 60 + p % 60) := by
      by_cases a : p / 60 = r / 60 <;> simp [Tot, uop, a, ite_and, Nat.mod_lt]
    have s : dt (Sp v) (Sp v) = 5 * uNorm - ∑ p ∈ range 60, ∑ r ∈ range 60, G2 v (60 + p) (60 + r) r p := by
      push_cast at c; rw [← c, ← sum_sub_distrib]; nth_rw 1 [Sp]; rw [map_sum, LinearMap.sum_apply]; refine scg fun p hp => ?_
      --> c : ∑ k ∈ range 60, (dt ((ann (60 + k)) v)) ((ann (60 + k)) v) = 5 * uNorm;  p : ℕ;  hp : p < 60
      --> ⊢ (dt ((cre p) ((ann (60 + p)) v))) (Sp v) = (dt ((ann (60 + p)) v)) ((ann (60 + p)) v) - …
      rw [dt_cre (by omega)]; simp only [Sp, map_sum (ann p), ann_cre, sum_sub_distrib, sum_ite_eq, mem_range, hp, if_true, map_sub]
      --> ⊢ … - (dt ((ann (60 + p)) v)) (∑ x ∈ range 60, (cre x) ((ann p) ((ann (60 + x)) v))) = (dt ((ann (60 + p)) v)) ((ann (60 + p)) v) - …
      rw [map_sum]; refine congrArg _ (scg fun r hr => ?_); rw [dt_comm, dt_cre (by omega), dt_comm]; /-> r : ℕ;  hr : r < 60  ⊢ (dt ((ann r) ((ann (60 + p)) v))) ((ann p) ((ann (60 + r)) v)) = G2 v (60 + p) (60 + r) r p -/ rfl
    rw [s]; trans ∑ p ∈ range 60, ∑ r ∈ range 60, (G2 v (60 + r) (60 + p) p r + G2 v (60 + p) (60 + r) r p)
    --> ⊢ … = ∑ p ∈ range 60, ∑ r ∈ range 60, (G2 v (60 + r) (60 + p) p r + G2 v (60 + p) (60 + r) r p)
    · rw [sum_range_add _ 60 60, ← sum_add_distrib]; refine scg fun p hp => ?_
      --> p : ℕ;  hp : p < 60
      --> ⊢ ∑ r ∈ range 120, Tot 1 (G2 v) p r + ∑ r ∈ range 120, Tot 1 (G2 v) (60 + p) r = …
      rw [← sum_add_distrib, sum_range_add _ 60 60, ← sum_add_distrib]; refine scg fun r hr => ?_
      --> r : ℕ;  hr : r < 60
      --> ⊢ Tot 1 (G2 v) p r + Tot 1 (G2 v) (60 + p) r + (Tot 1 (G2 v) p (60 + r) + Tot 1 (G2 v) (60 + p) (60 + r)) = G2 v (60 + r) (60 + p) p r + G2 v (60 + p) (60 + r) r p
      simp [t, Nat.div_eq_of_lt hp, Nat.div_eq_of_lt hr, Nat.mod_eq_of_lt hp, Nat.mod_eq_of_lt hr]; /-> ⊢ G2 v (60 + p) (60 + r) r p + G2 v p r (60 + r) (60 + p) = … -/ rw [G2_swap v p r, add_comm]
    --> ⊢ ∑ p ∈ range 60, ∑ r ∈ range 60, (G2 v (60 + r) (60 + p) p r + G2 v (60 + p) (60 + r) r p) = 10 * uNorm - 2 * (5 * uNorm - ∑ p ∈ range 60, ∑ r ∈ range 60, G2 v (60 + p) (60 + r) r p)
    · simp only [sum_add_distrib]; rw [sum_comm]; /-> ⊢ ∑ y ∈ range 60, ∑ x ∈ range 60, G2 v (60 + y) (60 + x) x y + ∑ x ∈ range 60, ∑ x_1 ∈ range 60, G2 v (60 + x) (60 + x_1) x_1 x = 10 * uNorm - 2 * (5 * uNorm - ∑ x ∈ range 60, ∑ x_1 ∈ range 60, G2 v (60 + x) (60 + x_1) x_1 x) -/ ring
  rw [scg e, h.2.2.1, sum_sub_distrib, ← mul_sum (a := (2 : ℝ)), sum_const, card_range, nsmul_eq_mul] at T
  --> T : ↑4 * (10 * uNorm) - 2 * ∑ i ∈ range 4, (dt (Sp (uvec i))) (Sp (uvec i)) = 2 * (20 * uNorm)
  have Z : ∑ k ∈ range 4, dt (Sp (uvec k)) (Sp (uvec k)) = 0 := by push_cast at T; /-> T : 4 * (10 * uNorm) - 2 * ∑ i ∈ range 4, (dt (Sp (uvec i))) (Sp (uvec i)) = 2 * (20 * uNorm) -/ linarith
  simp only [dt_apply] at Z
  --> Z : ∑ x ∈ range 4, ∑ A ∈ allSets, Sp (uvec x) A * Sp (uvec x) A = 0
  have Z := (sum_eq_zero_iff_of_nonneg fun _ _ => mul_self_nonneg _).1
    ((sum_eq_zero_iff_of_nonneg fun _ _ => sum_nonneg fun _ _ => mul_self_nonneg _).1 Z k (mem_range.2 hk))
  --> Z : ∀ i ∈ allSets, Sp (uvec k) i * Sp (uvec k) i = 0
  ext A; by_cases a : A ⊆ range 120
  --> A : Finset ℕ;  a : A ⊆ range 120  ⊢ Sp (uvec k) A = 0 A
  · exact mul_self_eq_zero.1 (Z A (mem_allSets a))
  --> A : Finset ℕ;  a : ¬A ⊆ range 120  ⊢ Sp (uvec k) A = 0 A
  · rw [Sp, Finset.sum_apply]; refine sum_eq_zero fun p hp => ?_
    --> p : ℕ;  hp : p ∈ range 60  ⊢ (cre p) ((ann (60 + p)) (uvec k)) A = 0
    have : uvec k (insert (60 + p) (A.erase p)) = 0 := by
      by_contra z; refine a fun x hx => ?_
      --> z : ¬uvec k (insert (60 + p) (A.erase p)) = 0;  x : ℕ;  hx : x ∈ A  ⊢ x ∈ range 120
      by_cases e : x = p
      --> e : x = p
      · simp only [mem_range] at hp ⊢; /-> hp : p < 60  ⊢ x < 120 -/ omega
      --> e : ¬x = p
      · exact (mem_sector.1 (uvec_mem h k) _ z).1 (by simp [e, hx])
    simp [cre_apply, ann_apply, this]

theorem upper (hs : SG.Facts) (ho : Orb.Facts) {E : ℝ} (hE : upperValue < E) : quantity < E := by
  have oo := orb_on hs ho
  --> oo : Orbitals 60 orb
  have m (p) : p % 60 < 60 := Nat.mod_lt _ (by omega)
  have so : CI.SpinOrbitals 120 spn fun p => orb (p % 60) := ⟨fun p _ => oo.trial _ (m p), fun p hp q hq e => by
    --> p : ℕ;  hp : p < 120;  q : ℕ;  hq : q < 120;  e : spn p = spn q
    --> ⊢ ∫ (y : Space), orb (p % 60) y * orb (q % 60) y = if p = q then 1 else 0
    rw [oo.overlap _ (m p) _ (m q)]; /-> ⊢ (if p % 60 = q % 60 then 1 else 0) = if p = q then 1 else 0 -/ exact if_congr (by unfold spn at e; split_ifs at e <;> omega) rfl rfl⟩
  refine ky_fan (u := fun k => wave 10 5 120 spn (fun p => orb (p % 60)) (uvec k)) h.2.1.1 (fun _ => trial_wave so)
    (fun k => ⟨pauli_wave, wave_singlet orb (uvec_mem h k) (uvec_Sp h k.2), wave_comp (R := mir) (fun p _ => orb_mir hs ho (m p)) fun A z => ?_⟩)
    (fun k l => ?_) ?_
  --> k : Fin 4;  A : Finset ℕ;  z : uvec (↑k) A ≠ 0  ⊢ ∏ p ∈ A, (-1) ^ upar (p % 60) = 1
  · obtain ⟨d, hd, rfl⟩ := uvec_supp h z
    --> d : ℕ;  hd : d < nDet;  z : uvec (↑k) (dset d) ≠ 0  ⊢ ∏ p ∈ dset d, (-1) ^ upar (p % 60) = 1
    rw [dset, prod_image (occ_inj h hd), prod_pow_eq_pow_sum]; /-> ⊢ (-1) ^ ∑ i ∈ range 10, upar (occ d i % 60) = 1 -/ exact (Nat.even_iff.2 (h.1 d hd).2.1).neg_one_pow
  --> k l : Fin 4
  --> ⊢ ∫ (x : Config 10), wave 10 5 120 spn (fun p => orb (p % 60)) (uvec ↑k) x * wave 10 5 120 spn (fun p => orb (p % 60)) (uvec ↑l) x = if k = l then uNorm else 0
  · rw [overlap_wave so rfl (uvec_mem h k) (uvec_mem h l), dt_eq, uvec_dot h k.2 l.2]; /-> ⊢ (if ↑k = ↑l then uNorm else 0) = if k = l then uNorm else 0 -/ simp only [Fin.val_inj]
  --> ⊢ ∑ i, form states (wave 10 5 120 spn (fun p => orb (p % 60)) (uvec ↑i)) (wave 10 5 120 spn (fun p => orb (p % 60)) (uvec ↑i)) < 4 * E * uNorm
  have T := utotal_eq h 0 fun p r q hq s hs' => by
    --> p r q : ℕ;  hq : q < 60;  s : ℕ;  hs' : s < 60  ⊢ uop 0 r s p q = uop 0 p q r s
    simp only [uop, if_true]
    --> ⊢ ((ug (didx 1 (r % 60) s) (didx 1 (p % 60) q) + if p % 60 = q then uh (r % 60) s / 9 else 0) + if r % 60 = s then uh (p % 60) q / 9 else 0) = (ug (didx 1 (p % 60) q) (didx 1 (r % 60) s) + if r % 60 = s then uh (p % 60) q / 9 else 0) + if p % 60 = q then uh (r % 60) s / 9 else 0
    rw [ug_eq hs ho (m r) hs' (m p) hq, ug_eq hs ho (m p) hq (m r) hs', add_right_comm]; congr 2
    --> ⊢ ∫ (y : Space) (z : Space), (orb (r % 60) * orb s) y * (orb (p % 60) * orb q) z / ‖y - z‖ = ∫ (y : Space) (z : Space), (orb (p % 60) * orb q) y * (orb (r % 60) * orb s) z / ‖y - z‖
    have := oo.trial _ (m p); have := oo.trial _ (m r); have := oo.trial _ hq; have := oo.trial _ hs'
    --> this✝² : Trial (orb (p % 60));  this✝¹ : Trial (orb (r % 60));  this✝ : Trial (orb q)
    --> this : Trial (orb s)
    have a : Rapid (orb (p % 60) * orb q) := by show Rapid fun x => _ * _; /-> ⊢ Rapid fun x => orb (p % 60) x * orb q x -/ fun_prop
    have b : Rapid (orb (r % 60) * orb s) := by show Rapid fun x => _ * _; /-> ⊢ Rapid fun x => orb (r % 60) x * orb s x -/ fun_prop
    generalize orb (p % 60) * orb q = f at a ⊢; generalize orb (r % 60) * orb s = g at b ⊢
    --> f : Space → ℝ;  a : Rapid f;  g : Space → ℝ;  b : Rapid g
    --> ⊢ ∫ (y : Space) (z : Space), g y * f z / ‖y - z‖ = ∫ (y : Space) (z : Space), f y * g z / ‖y - z‖
    rw [integral_integral_swap (show Integrable fun p : Space × Space => g p.1 * f p.2 / ‖p.1 - p.2‖ by fun_prop)]
    --> ⊢ ∫ (y : Space) (x : Space), g x * f y / ‖x - y‖ = ∫ (y : Space) (z : Space), f y * g z / ‖y - z‖
    congr 1; ext x; congr 1; ext y; /-> x y : Space  ⊢ g y * f x / ‖y - x‖ = f x * g y / ‖x - y‖ -/ rw [norm_sub_rev, mul_comm]
  --> T : ∑ k ∈ range 4, ∑ p ∈ range 120, ∑ r ∈ range 120, Tot 0 (G2 (uvec k)) p r = 2 * utotal 0
  have el (k) (hk : k < 4) : form states (wave 10 5 120 spn (fun p => orb (p % 60)) (uvec k)) (wave 10 5 120 spn (fun p => orb (p % 60)) (uvec k)) =
      ENN * uNorm + (∑ p ∈ range 120, ∑ r ∈ range 120, Tot 0 (G2 (uvec k)) p r) / 2 := by
    refine (element_wave (elements_molecule 10 5 nuclei) so rfl (uvec_mem h k) (uvec_mem h k)).trans ?_
    --> ⊢ element 120 spn (nuclearRepulsion nuclei) (fun p q => form₁ (fun y => -(List.map (fun n => n.1 / ‖y - n.2‖) nuclei).sum) (orb (p % 60)) (orb (q % 60))) (fun p q r s => ∫ (y : Space) (z : Space), (orb (p % 60) * orb (q % 60)) y * (orb (r % 60) * orb (s % 60)) z / ‖y - z‖) (uvec k) (uvec k) = …
    have c (p q) : ∑ r ∈ range 120, G2 (uvec k) p q r r = (9 : ℕ) * dt (ann p (uvec k)) (ann q (uvec k)) := count_dot _ subset_rfl (fun A z => by
      --> p q : ℕ;  A : Finset ℕ;  z : (ann p) (uvec k) A ≠ 0  ⊢ #(range 120 ∩ A) = 9
      rw [ann_apply] at z; split_ifs at z with a; /-> a : p ∈ A;  z : 0 ≠ 0 -/ exact absurd rfl z
      --> a : p ∉ A;  z : phase p A * uvec k (insert p A) ≠ 0
      obtain ⟨b, c, -⟩ := mem_sector.1 (uvec_mem h k) _ (right_ne_zero_of_mul z)
      --> b : insert p A ⊆ range 120;  c : #(insert p A) = 5 + 5
      rw [inter_eq_right.2 ((subset_insert _ _).trans b)]; rw [card_insert_of_notMem a] at c; omega) _
    rw [element_dt dt_eq, uvec_dot h hk hk, if_pos rfl, enn_eq, add_assoc]; congr 1
    --> ⊢ ∑ p ∈ range 120, ∑ q ∈ range 120, (if spn p = spn q then … else 0) * (dt ((ann p) (uvec k))) ((ann q) (uvec k)) + (∑ p ∈ range 120, ∑ q ∈ range 120, ∑ r ∈ range 120, ∑ s ∈ range 120, (if spn p = spn q ∧ spn r = spn s then … else 0) * (dt ((ann r) ((ann p) (uvec k)))) ((ann s) ((ann q) (uvec k)))) / 2 = …
    simp only [Vn_eq, ← uh_eq hs ho, ite_and, ite_mul, zero_mul, sum_ite_irrel, sum_const_zero, ← G2.eq_1]
    generalize uvec k = v at c ⊢
    --> v : Vec;  c : ∀ (p q : ℕ), ∑ r ∈ range 120, G2 v p q r r = ↑9 * (dt ((ann p) v)) ((ann q) v)
    --> ⊢ (long)
    have md (p) {q} (hq : q < 60) : (p * 60 + q) % 60 = q := by omega
    let X (p r) := ∑ q ∈ range 60, uh (p % 60) q / 9 * G2 v p (p / 60 * 60 + q) r r
    have t (p r) : Tot 0 (G2 v) p r = (∑ q ∈ range 60, ∑ s ∈ range 60, ug (didx 1 (p % 60) q) (didx 1 (r % 60) s) *
        G2 v p (p / 60 * 60 + q) r (r / 60 * 60 + s)) + X p r + X r p := by
      simp only [Tot, uop, if_true, add_mul, sum_add_distrib, ite_mul, zero_mul, sum_ite_irrel, sum_const_zero, sum_ite_eq, mem_range, m, Nat.div_add_mod', X]
      exact congrArg _ (scg fun _ _ => by rw [G2_swap])
    simp only [t, sum_add_distrib]; rw [sum_comm (f := fun p r => X r p), add_assoc, add_div, add_self_div_two, add_comm]
    congr 1
    · congr 1; refine scg fun p hp => ?_; rw [spin_sum hp, sum_comm]; refine scg fun r hr => scg fun q hq => ?_
      --> p : ℕ;  hp : p < 120;  r : ℕ;  hr : r < 120;  q : ℕ;  hq : q < 60
      --> ⊢ (∑ x ∈ range 120, if spn r = spn x then (∫ (y : Space) (z : Space), (orb (p % 60) * orb ((p / 60 * 60 + q) % 60)) y * (orb (r % 60) * orb (x % 60)) z / ‖y - z‖) * G2 v p (p / 60 * 60 + q) r x else 0) = ∑ s ∈ range 60, ug (didx 1 (p % 60) q) (didx 1 (r % 60) s) * G2 v p (p / 60 * 60 + q) r (r / 60 * 60 + s)
      rw [spin_sum hr]; refine scg fun s hs' => ?_; /-> s : ℕ;  hs' : s < 60  ⊢ (∫ (y : Space) (z : Space), … * (orb (r % 60) * orb ((r / 60 * 60 + s) % 60)) z / ‖y - z‖) * … = ug (didx 1 (p % 60) q) (didx 1 (r % 60) s) * G2 v p (p / 60 * 60 + q) r (r / 60 * 60 + s) -/ rw [md _ hq, md _ hs', ug_eq hs ho (m p) hq (m r) hs']
    --> ⊢ (∑ x ∈ range 120, ∑ x_1 ∈ range 120, if spn x = spn x_1 then uh (x % 60) (x_1 % 60) * (dt ((ann x) v)) ((ann x_1) v) else 0) = ∑ x ∈ range 120, ∑ x_1 ∈ range 120, X x x_1
    · refine scg fun p hp => ?_; rw [spin_sum hp]; simp only [X]; rw [sum_comm]; refine scg fun q hq => ?_
      --> p : ℕ;  hp : p < 120;  q : ℕ;  hq : q < 60
      --> ⊢ uh (p % 60) ((p / 60 * 60 + q) % 60) * (dt ((ann p) v)) ((ann (p / 60 * 60 + q)) v) = ∑ x ∈ range 120, uh (p % 60) q / 9 * G2 v p (p / 60 * 60 + q) x x
      rw [← mul_sum, c, md _ hq]; push_cast; /-> ⊢ uh (p % 60) q * … = uh (p % 60) q / 9 * (9 * (dt ((ann p) v)) ((ann (p / 60 * 60 + q)) v)) -/ ring
  rw [sum_range] at T
  --> T : ∑ i, ∑ p ∈ range 120, ∑ r ∈ range 120, Tot 0 (G2 (uvec ↑i)) p r = 2 * utotal 0
  simp only [el _ (Fin.is_lt _), sum_add_distrib, ← sum_div, T]
  --> ⊢ ∑ x, ENN * uNorm + 2 * utotal 0 / 2 < 4 * E * uNorm
  have Z := h.2.1.1
  --> Z : 0 < uNorm
  refine lt_of_eq_of_lt ?_ (show 4 * upperValue * uNorm < _ by gcongr)
  --> ⊢ ∑ x, ENN * uNorm + 2 * utotal 0 / 2 = 4 * upperValue * uNorm
  simp [upperValue]; /-> ⊢ 4 * (ENN * uNorm) + utotal 0 = 4 * (ENN + utotal 0 / (4 * uNorm)) * uNorm -/ field_simp
end
end HO
end
end

-- Module Cone
def Cone.Facts : Prop :=
  (∀ «k» : ℕ, «k» < (13 : ℕ) → ((∀ «c» : ℕ, «c» < (7 : ℕ) → (∀ «b» : ℕ, «b» < (4 : ℕ) → (Numerics.psd (Numerics.«coSize» «k» «b») fun «i» «j» : ℕ => (Numerics.«coVal» «k» «c» «b» «i» «j»)))) ∧ (∀ «p» : ℕ, «p» < (Numerics.«nB») → (∀ «q» : ℕ, «q» < (Numerics.«nB») → (∀ «t» : ℕ, «t» < (2 : ℕ) → (((Numerics.«coB» «k» «p» «q» «t») < (4 : ℕ)) ∧ ((Numerics.«coI» «k» «p» «q» «t») < (Numerics.«coSize» «k» (Numerics.«coB» «k» «p» «q» «t»))))))))) ∧
  True
section
noncomputable section
set_option maxHeartbeats 400000
namespace HO
open QM Numerics Finset
theorem cone_pos (h : Cone.Facts) {k X Y} (hk : k < 13) (hX : X ≤ nB) (hY : Y ≤ nB) (c) : PosKernel fun a b : ℕ × ℕ => cone k c X Y a.1 a.2 b.1 b.2 := by
  obtain ⟨p, ix⟩ := h.1 k hk
  --> p : ∀ c < 7, ∀ b < 4, psd (coSize k b) fun i j => coVal k c b i j
  --> ix : ∀ p < nB, ∀ q < nB, ∀ t < 2, coB k p q t < 4 ∧ coI k p q t < coSize k (coB k p q t)
  let u (t b i : ℕ) (a : ℕ × ℕ) := if coB k a.1 a.2 t = b then if coI k a.1 a.2 t = i then coW k (min c 6) a.1 a.2 t else 0 else 0
  have K (b) (hb : b ∈ range 4) := posKernel_of_psd (p (min c 6) (by omega) b (mem_range.1 hb)) (fun i _ j _ => by simp only [coVal, max_comm i, min_comm i])
    fun i (a : ℕ × ℕ) => if a.1 < X ∧ a.2 < Y then ∑ t ∈ range 2, u t b i a else 0
  --> K : ∀ b ∈ range 4, PosKernel fun x y => ∑ a ∈ range (coSize k b), ∑ b_1 ∈ range (coSize k b), (if x.1 < X ∧ x.2 < Y then ∑ t ∈ range 2, u t b a x else 0) * coVal k (min c 6) b a b_1 * if y.1 < X ∧ y.2 < Y then ∑ t ∈ range 2, u t b b_1 y else 0
  convert PosKernel.sum K using 3 with x y
  --> x y : ℕ × ℕ
  --> ⊢ cone k c X Y x.1 x.2 y.1 y.2 = ∑ a ∈ range 4, ∑ a_1 ∈ range (coSize k a), ∑ b ∈ range (coSize k a), (if x.1 < X ∧ x.2 < Y then ∑ t ∈ range 2, u t a a_1 x else 0) * coVal k (min c 6) a a_1 b * if y.1 < X ∧ y.2 < Y then ∑ t ∈ range 2, u t a b y else 0
  by_cases a : x.1 < X ∧ x.2 < Y; swap; /-> a : ¬(x.1 < X ∧ x.2 < Y) -/ simp only [cone, a, false_and, if_false, zero_mul, sum_const_zero]
  --> a : x.1 < X ∧ x.2 < Y
  by_cases b : y.1 < X ∧ y.2 < Y; swap; /-> b : ¬(y.1 < X ∧ y.2 < Y) -/ simp only [cone, b, and_false, if_false, mul_zero, sum_const_zero]
  --> b : y.1 < X ∧ y.2 < Y
  simp only [cone, a, b, and_self, if_true]
  --> ⊢ (∑ t ∈ range 2, ∑ u ∈ range 2, if coB k x.1 x.2 t = coB k y.1 y.2 u then coW k (min c 6) x.1 x.2 t * coVal k (min c 6) (coB k x.1 x.2 t) (coI k x.1 x.2 t) (coI k y.1 y.2 u) * coW k (min c 6) y.1 y.2 u else 0) = ∑ x_1 ∈ range 4, ∑ x_2 ∈ range (coSize k x_1), ∑ x_3 ∈ range (coSize k x_1), (∑ t ∈ range 2, u t x_1 x_2 x) * coVal k (min c 6) x_1 x_2 x_3 * ∑ t ∈ range 2, u t x_1 x_3 y
  trans ∑ t ∈ range 2, ∑ s ∈ range 2, ∑ b ∈ range 4, ∑ i ∈ range (coSize k b), ∑ j ∈ range (coSize k b), u t b i x * coVal k (min c 6) b i j * u s b j y
  --> ⊢ … = ∑ t ∈ range 2, ∑ s ∈ range 2, ∑ b ∈ range 4, ∑ i ∈ range (coSize k b), ∑ j ∈ range (coSize k b), u t b i x * coVal k (min c 6) b i j * u s b j y
  · refine scg fun t ht => scg fun s hs => ?_
    --> t : ℕ;  ht : t < 2;  s : ℕ;  hs : s < 2
    --> ⊢ (if coB k x.1 x.2 t = coB k y.1 y.2 s then coW k (min c 6) x.1 x.2 t * coVal k (min c 6) (coB k x.1 x.2 t) (coI k x.1 x.2 t) (coI k y.1 y.2 s) * coW k (min c 6) y.1 y.2 s else 0) = …
    obtain ⟨a1, a2⟩ := ix x.1 (by omega) x.2 (by omega) t ht
    --> a1 : coB k x.1 x.2 t < 4;  a2 : coI k x.1 x.2 t < coSize k (coB k x.1 x.2 t)
    obtain ⟨b1, b2⟩ := ix y.1 (by omega) y.2 (by omega) s hs
    --> b1 : coB k y.1 y.2 s < 4;  b2 : coI k y.1 y.2 s < coSize k (coB k y.1 y.2 s)
    split_ifs with e
    --> e : coB k x.1 x.2 t = coB k y.1 y.2 s
    --> ⊢ coW k (min c 6) x.1 x.2 t * coVal k (min c 6) (coB k x.1 x.2 t) (coI k x.1 x.2 t) (coI k y.1 y.2 s) * coW k (min c 6) y.1 y.2 s = ∑ b ∈ range 4, ∑ i ∈ range (coSize k b), ∑ j ∈ range (coSize k b), u t b i x * coVal k (min c 6) b i j * u s b j y
    · rw [e] at a2; /-> a2 : coI k x.1 x.2 t < coSize k (coB k y.1 y.2 s) -/ simp [u, e, a2, b1, b2]
    --> e : ¬coB k x.1 x.2 t = coB k y.1 y.2 s
    --> ⊢ 0 = ∑ b ∈ range 4, ∑ i ∈ range (coSize k b), ∑ j ∈ range (coSize k b), u t b i x * coVal k (min c 6) b i j * u s b j y
    · simp [u, e]
  --> ⊢ ∑ t ∈ range 2, ∑ s ∈ range 2, ∑ b ∈ range 4, ∑ i ∈ range (coSize k b), ∑ j ∈ range (coSize k b), u t b i x * coVal k (min c 6) b i j * u s b j y = …
  · simp only [sum_range_succ _ 1, sum_range_one, add_mul, mul_add, sum_add_distrib]; ring
theorem cone_zero {k c X Y p q r s} (h : ¬((p < X ∧ q < Y) ∧ r < X ∧ s < Y)) : cone k c X Y p q r s = 0 := if_neg h
end HO
end
end

-- Module Rad
def Rad.Facts : Prop :=
  (((0 : ℝ) < (Numerics.«theta»)) ∧ (((0 : ℝ) < (Numerics.«rCapH»)) ∧ ((∀ «j» : ℕ, «j» < (Numerics.«nEnv») → ((0 : ℝ) ≤ (Numerics.«envD» «j» (0 : ℕ)))) ∧ (∀ «k» : ℕ, «k» < (2 : ℕ) → (((0 : ℝ) < (Numerics.«rSig» «k»)) ∧ ((0 : ℝ) < (Numerics.«rT» «k»))))))) ∧
  (∀ «k» : ℕ, «k» … (the rest restates the numerics in Lean)
section
noncomputable section
namespace HO
open QM Numerics Finset Real

theorem rm0_deriv (e a r) : HasDerivAt (fun r => rm0 e a r r) (rm1 e a (-1) r r) r := by
  refine ((hasDerivAt_pow e r).mul ((hasDerivAt_pow 2 r).const_mul (-a)).exp).congr_deriv ?_
  --> ⊢ ↑e * r ^ (e - 1) * rexp (-a * r ^ 2) + r ^ e * (rexp (-a * r ^ 2) * (-a * (↑2 * r ^ (2 - 1)))) = rm1 e a (-1) r r
  simp [rm1, rm0]; /-> ⊢ ↑e * r ^ (e - 1) * rexp (-(a * r ^ 2)) + -(r ^ e * (rexp (-(a * r ^ 2)) * (a * (2 * r)))) = ↑e * (r ^ (e - 1) * rexp (-(a * r ^ 2))) + -(2 * a * (r ^ (e + 1) * rexp (-(a * r ^ 2)))) -/ ring
theorem rm1_deriv (e a r) : HasDerivAt (fun r => rm1 e a (-1) r r) (rm2 e a (-1) r r) r :=
  ((rm0_deriv _ a r).const_mul _).add ((rm0_deriv _ a r).const_mul _)
theorem rm2_le (e) {a r R x : ℝ} (ha : 0 < a) (hr : 0 ≤ r) (hx : x ∈ Set.Icc r R) : |rm2 e a (-1) x x| ≤ rm2 e a 1 r R := by
  obtain ⟨h1, h2⟩ := hx
  --> h1 : r ≤ x;  h2 : x ≤ R
  have h3 := hr.trans h1
  --> h3 : 0 ≤ x
  have h4 := h3.trans h2
  --> h4 : 0 ≤ R
  have h0 (e) : |rm0 e a x x| ≤ rm0 e a r R := by
    unfold rm0; rw [abs_of_nonneg (by positivity), neg_mul, neg_mul]; /-> ⊢ x ^ e * rexp (-(a * x ^ 2)) ≤ R ^ e * rexp (-(a * r ^ 2)) -/ gcongr
  have st (e : ℕ) {u v U V : ℝ} (h : |u| ≤ U) (k : |v| ≤ V) : |e * u + -1 * 2 * a * v| ≤ e * U + 1 * 2 * a * V := by
    refine (abs_add_le _ _).trans ?_
    --> ⊢ |↑e * u| + |-1 * 2 * a * v| ≤ ↑e * U + 1 * 2 * a * V
    simp only [abs_mul, abs_neg, abs_one, abs_two, abs_of_pos ha, Nat.abs_cast]; /-> ⊢ ↑e * |u| + 1 * 2 * a * |v| ≤ ↑e * U + 1 * 2 * a * V -/ gcongr
  exact st e (st _ (h0 _) (h0 _)) (st _ (h0 _) (h0 _))
theorem mvt_mid {f g : ℝ → ℝ} {r R B : ℝ} (h : ∀ x, HasDerivAt f (g x) x) (hB : ∀ x ∈ Set.Icc r R, |g x| ≤ B) :
    ∀ x ∈ Set.Icc r R, |f x - f ((r + R) / 2)| ≤ B * ((R - r) / 2) := by
  intro x hx
  --> x : ℝ;  hx : x ∈ Set.Icc r R
  have := (convex_Icc r R).norm_image_sub_le_of_norm_hasDerivWithin_le (fun x _ => (h x).hasDerivWithinAt) hB
    (x := (r + R) / 2) ⟨by linarith [hx.1, hx.2], by linarith [hx.1, hx.2]⟩ hx
  --> this : ‖f x - f ((r + R) / 2)‖ ≤ B * ‖x - (r + R) / 2‖
  exact this.trans (mul_le_mul_of_nonneg_left (abs_le.2 ⟨by linarith [hx.1], by linarith [hx.2]⟩) ((abs_nonneg _).trans (hB x hx)))
theorem abs_dot_le {n} {c f g : ℕ → ℝ} (h : ∀ u < n, |f u| ≤ g u) : |∑ u ∈ range n, c u * f u| ≤ ∑ u ∈ range n, |c u| * g u :=
  (abs_sum_le_sum_abs _ _).trans (sle fun u hu => by rw [abs_mul]; gcongr; exact h u hu)
theorem ry_cell {k l i} (j) (ha : ∀ u < rNT k l * 3, 0 < rta k l (u / 3)) (hr : 0 ≤ rr k l i) :
    ∀ x ∈ Set.Icc (rr k l i) (rr k l (i + 1)), |ry k l j x - rY k l i j| ≤ rd k l i j := by
  refine mvt_mid (f := ry k l j) (fun x => HasDerivAt.fun_sum fun u _ => (rm0_deriv _ _ x).const_mul _) fun x hx => ?_
  --> x : ℝ;  hx : x ∈ Set.Icc (rr k l i) (rr k l (i + 1))
  --> ⊢ |∑ i ∈ range (rNT k l * 3), ruc k l j i * rm1 (rue k l i) (rta k l (i / 3)) (-1) x x| ≤ |∑ u ∈ range (rNT k l * 3), ruc k l j u * rm1 (rue k l u) (rta k l (u / 3)) (-1) (rmid k l i) (rmid k l i)| + (∑ u ∈ range (rNT k l * 3), |ruc k l j u| * rm2 (rue k l u) (rta k l (u / 3)) 1 (rr k l i) (rr k l (i + 1))) * (rh k l i / 2)
  have := mvt_mid (fun x => HasDerivAt.fun_sum (u := range (rNT k l * 3)) fun u _ =>
    (rm1_deriv (rue k l u) (rta k l (u / 3)) x).const_mul (ruc k l j u))
    (fun x hx => abs_dot_le fun u hu => rm2_le _ (ha u hu) hr hx) x hx
  --> this : |∑ i ∈ range (rNT k l * 3), ruc k l j i * rm1 (rue k l i) (rta k l (i / 3)) (-1) x x - ∑ i_1 ∈ range (rNT k l * 3), ruc k l j i_1 * rm1 (rue k l i_1) (rta k l (i_1 / 3)) (-1) ((rr k l i + rr k l (i + 1)) / 2) ((rr k l i + rr k l (i + 1)) / 2)| ≤ (∑ u ∈ range (rNT k l * 3), |ruc k l j u| * rm2 (rue k l u) (rta k l (u / 3)) 1 (rr k l i) (rr k l (i + 1))) * ((rr k l (i + 1) - rr k l i) / 2)
  exact sub_le_iff_le_add'.1 ((abs_sub_abs_le_abs_sub _ _).trans this)
theorem rm0_tail {e : ℕ} {a R x : ℝ} (ha : 0 < a) (hR : 0 < R) (h : e / R + 1 ≤ 2 * a * R) (hx : R ≤ x) :
    |rm0 e a x x| ≤ rm0 e a R R * exp ((R - x) / 2) := by
  have h0 := hR.trans_le hx
  --> h0 : 0 < x
  have : x ≤ R * exp ((x - R) / R) := by
    calc x = R * ((x - R) / R + 1) := by field_simp; /-> ⊢ x = x - R + R -/ ring
      _ ≤ _ := by gcongr; /-> ⊢ (x - R) / R + 1 ≤ rexp ((x - R) / R) -/ exact add_one_le_exp _
  unfold rm0; rw [abs_of_nonneg (by positivity)]
  --> ⊢ x ^ e * rexp (-a * x ^ 2) ≤ R ^ e * rexp (-a * R ^ 2) * rexp ((R - x) / 2)
  calc _ ≤ (R * exp ((x - R) / R)) ^ e * exp (-a * x ^ 2) := by gcongr
    _ ≤ _ := by
      rw [mul_pow, ← exp_nat_mul, mul_assoc, mul_assoc, ← exp_add, ← exp_add]; gcongr _ * exp ?_
      --> ⊢ ↑e * ((x - R) / R) + -a * x ^ 2 ≤ -a * R ^ 2 + (R - x) / 2
      rw [show e * ((x - R) / R) = e / R * (x - R) by ring]
      --> ⊢ ↑e / R * (x - R) + -a * x ^ 2 ≤ -a * R ^ 2 + (R - x) / 2
      nlinarith [mul_nonneg ha.le (sq_nonneg (x - R))]
theorem young {w : ℝ} (hw : 0 < w) (a b : ℝ) : 0 ≤ w * b ^ 2 + 2 * a * b + a ^ 2 / w := by
  rw [show w * b ^ 2 + 2 * a * b + a ^ 2 / w = (w * b + a) ^ 2 / w by field_simp; ring]; /-> ⊢ 0 ≤ (w * b + a) ^ 2 / w -/ positivity
theorem dot_sq_le {n} (c : ℕ → ℝ) {f g : ℕ → ℝ} (h : ∀ u, |f u| ≤ g u) :
    (∑ u ∈ range n, c u * f u) ^ 2 ≤ (∑ u ∈ range n, c u ^ 2) * ∑ u ∈ range n, g u ^ 2 :=
  (sum_mul_sq_le_sq_mul_sq _ _ _).trans (mul_le_mul_of_nonneg_left
    (sle fun u _ => sq_le_sq.2 ((h u).trans (le_abs_self _))) (by positivity))
theorem diff_le {f g : ℝ → ℝ} (h : ∀ x, HasDerivAt f (g x) x) (hg : Continuous g) {a b : ℝ} (hab : a ≤ b) (c : ℝ) :
    2 * c * (f b - f a) - c ^ 2 * (b - a) ≤ ∫ x in a..b, g x ^ 2 := …  -- left out, as it's proved elsewhere
theorem cell_le {f g F : ℝ → ℝ} (h : ∀ x, HasDerivAt f (g x) x) (hg : Continuous g) (hF : Continuous F)
    {a b H τ ε q s c κ : ℝ} (eH : H = b - a) (hH : 0 < H) (hτ : 0 < τ) (h0 : 0 < ε) (h1 : ε < 1) (hκ : 0 < κ)
    (eκ : κ = q + 2 * ε * τ / H ^ 2) (hq : ∀ x ∈ Set.Ioo a b, q * f x ^ 2 + 2 * s * f x - c ≤ F x) :
    (1 - ε) * τ / (2 * H) * (f b - f a) ^ 2 + H * (q * ((f a + f b) / 2) ^ 2 + 2 * s * ((f a + f b) / 2) -
      (q * ((f a + f b) / 2) + s) ^ 2 / κ - c) ≤ ∫ x in a..b, (τ / 2 * g x ^ 2 + F x) := by
  have hab : a ≤ b := by linarith
  rw [intervalIntegral.integral_add (Continuous.intervalIntegrable (by fun_prop) _ _) (hF.intervalIntegrable _ _),
    intervalIntegral.integral_const_mul]
  --> ⊢ … ≤ (τ / 2 * ∫ (x : ℝ) in a..b, g x ^ 2) + ∫ (x : ℝ) in a..b, F x
  set E := ∫ x in a..b, g x ^ 2
  --> ⊢ … ≤ τ / 2 * E + ∫ (x : ℝ) in a..b, F x
  set m := (f a + f b) / 2 with hm
  --> ⊢ … + H * (q * m ^ 2 + 2 * s * m - (q * m + s) ^ 2 / κ - c) ≤ τ / 2 * E + ∫ (x : ℝ) in a..b, F x
  have e1 : (f b - f a) ^ 2 / H ≤ E :=
    le_of_eq_of_le (by rw [← eH]; field_simp; ring) (diff_le h hg hab ((f b - f a) / H))
  have e2 (x) (hx : x ∈ Set.Ioo a b) : 4 * (f x - m) ^ 2 / H ≤ E := by
    have := add_le_add (diff_le h hg hx.1.le (2 * (f x - m) / H)) (diff_le h hg hx.2.le (-2 * (f x - m) / H))
    --> this : 2 * (2 * (f x - m) / H) * (f x - f a) - (2 * (f x - m) / H) ^ 2 * (x - a) + (2 * (-2 * (f x - m) / H) * (f b - f x) - (-2 * (f x - m) / H) ^ 2 * (b - x)) ≤ (∫ (x : ℝ) in a..x, g x ^ 2) + ∫ (x : ℝ) in x..b, g x ^ 2
    rw [intervalIntegral.integral_add_adjacent_intervals (Continuous.intervalIntegrable (by fun_prop) _ _)
      (Continuous.intervalIntegrable (by fun_prop) _ _), show b - x = H - (x - a) by linarith] at this
    --> this : … + (… - (-2 * (f x - m) / H) ^ 2 * (H - (x - a))) ≤ ∫ (x : ℝ) in a..b, g x ^ 2
    exact le_of_eq_of_le (by rw [hm]; field_simp; ring) this
  have e3 := intervalIntegral.integral_mono_on_of_le_Ioo (μ := volume) hab
    (f := fun _ => q * m ^ 2 + 2 * s * m - (q * m + s) ^ 2 / κ - c - ε * τ / (2 * H) * E) intervalIntegrable_const
    (hF.intervalIntegrable _ _) (fun x hx => by
      --> x : ℝ;  hx : x ∈ Set.Ioo a b
      --> ⊢ q * m ^ 2 + 2 * s * m - (q * m + s) ^ 2 / κ - c - ε * τ / (2 * H) * E ≤ F x
      have a1 := mul_le_mul_of_nonneg_left (e2 x hx) (show 0 ≤ ε * τ / (2 * H) by positivity)
      --> a1 : ε * τ / (2 * H) * (4 * (f x - m) ^ 2 / H) ≤ ε * τ / (2 * H) * E
      rw [show ε * τ / (2 * H) * (4 * (f x - m) ^ 2 / H) = (κ - q) * (f x - m) ^ 2 by rw [eκ]; field_simp; ring] at a1
      --> a1 : (κ - q) * (f x - m) ^ 2 ≤ ε * τ / (2 * H) * E
      linarith [hq x hx, young hκ (q * m + s) (f x - m)])
  --> e3 : ∫ (u : ℝ) in a..b, q * m ^ 2 + 2 * s * m - (q * m + s) ^ 2 / κ - c - ε * τ / (2 * H) * E ≤ ∫ (u : ℝ) in a..b, F u
  rw [intervalIntegral.integral_const, ← eH, smul_eq_mul, mul_sub, show H * (ε * τ / (2 * H) * E) = ε * τ / 2 * E by field_simp] at e3
  --> e3 : H * (q * m ^ 2 + 2 * s * m - (q * m + s) ^ 2 / κ - c) - ε * τ / 2 * E ≤ ∫ (u : ℝ) in a..b, F u
  have := mul_le_mul_of_nonneg_left e1 (show 0 ≤ (1 - ε) * τ / 2 by have := sub_pos.2 h1; /-> this : 0 < 1 - ε -/ positivity)
  --> this : (1 - ε) * τ / 2 * ((f b - f a) ^ 2 / H) ≤ (1 - ε) * τ / 2 * E
  rw [show (1 - ε) * τ / (2 * H) * (f b - f a) ^ 2 = (1 - ε) * τ / 2 * ((f b - f a) ^ 2 / H) by ring]
  --> ⊢ (1 - ε) * τ / 2 * ((f b - f a) ^ 2 / H) + … ≤ τ / 2 * E + ∫ (x : ℝ) in a..b, F x
  linarith

def rv (k : ℕ) (r : ℝ) : ℝ := rSmooth k r r - max (rZ k / r - rCap k) 0
@[fun_prop] theorem env_cont : Continuous env := by unfold env; /-> ⊢ Continuous fun r => 0.1 + ∑ j ∈ range nEnv, envD j 0 * max 0 (min (envD j 1 - r) (envD j 2)) -/ fun_prop
theorem env_anti (h : Rad.Facts) : Antitone env := fun a b hab => by
  --> ⊢ env b ≤ env a
  unfold env; gcongr with j hj; /-> j : ℕ;  hj : j ∈ range nEnv  ⊢ 0 ≤ envD j 0 -/ exact h.1.2.2.1 j (mem_range.1 hj)
theorem env_ge (h : Rad.Facts) (r) : 0.1 ≤ env r :=
  le_add_of_nonneg_right (sum_nonneg fun j hj => mul_nonneg (h.1.2.2.1 j (mem_range.1 hj)) (le_max_left _ _))
theorem rSmooth_cont (k) : Continuous fun r => rSmooth k r r := by
  unfold rSmooth; /-> ⊢ Continuous fun r => if k = 0 then kv 0 * rexp (-kb 0 * r ^ 2) + kv 1 * rexp (-kb 1 * r ^ 2) - (env r + rho + theta / 2 + 4 * rDel) else rDel -/ by_cases h : k = 0 <;> simp only [h, if_true, if_false] <;> fun_prop
theorem rv_cont (k) : Continuous fun r => r ^ 2 * rv k r := by
  have := rSmooth_cont k
  --> this : Continuous fun r => rSmooth k r r
  have e (r : ℝ) : r ^ 2 * rv k r = r ^ 2 * rSmooth k r r - max (rZ k * r - rCap k * r ^ 2) 0 := by
    rw [rv, mul_sub, mul_max_of_nonneg _ _ (sq_nonneg r), mul_zero]; congr 2
    --> ⊢ r ^ 2 * (rZ k / r - rCap k) = rZ k * r - rCap k * r ^ 2
    by_cases h : r = 0
    --> h : r = 0
    · simp [h]
    --> h : ¬r = 0
    · field_simp
  simp only [e]; /-> ⊢ Continuous fun r => r ^ 2 * rSmooth k r r - max (rZ k * r - rCap k * r ^ 2) 0 -/ exact ((continuous_pow 2).mul this).sub (by fun_prop)
theorem shift_sum (N) (p g : ℕ → ℝ) (c : ℝ) :
    ∑ i ∈ range (N + 1), ((if i < N then p i else 0) + if i = 0 then c else p (i - 1)) * g i =
    c * g 0 + ∑ i ∈ range N, p i * (g i + g (i + 1)) := by
  simp only [add_mul, mul_add, sum_add_distrib]
  --> ⊢ ∑ x ∈ range (N + 1), (if x < N then p x else 0) * g x + ∑ x ∈ range (N + 1), (if x = 0 then c else p (x - 1)) * g x = c * g 0 + (∑ x ∈ range N, p x * g x + ∑ x ∈ range N, p x * g (x + 1))
  rw [sum_range_succ, sum_range_succ', scg (g := fun i => p i * g i) fun i hi => by rw [if_pos hi]]
  --> ⊢ ∑ i ∈ range N, p i * g i + (if N < N then p N else 0) * g N + (∑ k ∈ range N, (if k + 1 = 0 then c else p (k + 1 - 1)) * g (k + 1) + (if 0 = 0 then c else p (0 - 1)) * g 0) = …
  simp; /-> ⊢ ∑ i ∈ range N, p i * g i + (∑ x ∈ range N, p x * g (x + 1) + c * g 0) = c * g 0 + (∑ i ∈ range N, p i * g i + ∑ x ∈ range N, p x * g (x + 1)) -/ ring
theorem rMat_quad (k l) (x : ℕ → ℝ) (h : x 0 = 0) : quad (rN + 1) (rMat k l) x =
    ∑ i ∈ range rN, (rMass k l i * (x i + x (i + 1)) ^ 2 + rStiff k l i * (x (i + 1) - x i) ^ 2) +
    (∑ j ∈ range (rNC k l), (∑ i ∈ range rN, rp k l i j * (x i + x (i + 1))) ^ 2) / rC k l := by
  unfold rMat; rw [quad_add, quad_add]; congr 1
  --> ⊢ quad (rN + 1) (fun a b => if a = b then rDiag k l a else 0) x + quad (rN + 1) (fun a b => if a + 1 = b then 2 * (rMass k l a - rStiff k l a) else 0) x = …
  · have a : quad (rN + 1) (fun a b => if a = b then rDiag k l a else 0) x = ∑ i ∈ range (rN + 1), rDiag k l i * x i ^ 2 :=
      scg fun i hi => by simp [hi]; /-> i : ℕ;  hi : i < rN + 1  ⊢ x i * rDiag k l i * x i = rDiag k l i * x i ^ 2 -/ ring
    have b : quad (rN + 1) (fun a b => if a + 1 = b then 2 * (rMass k l a - rStiff k l a) else 0) x =
        ∑ i ∈ range rN, x i * (2 * (rMass k l i - rStiff k l i)) * x (i + 1) := by
      rw [quad, sum_range_succ]; simp; /-> ⊢ (∑ x_1 ∈ range rN, if x_1 < rN then x x_1 * (2 * (rMass k l x_1 - rStiff k l x_1)) * x (x_1 + 1) else 0) = … -/ exact scg fun i hi => by simp [hi]
    rw [a, b]; unfold rDiag
    --> ⊢ ∑ i ∈ range (rN + 1), ((if i < rN then rMass k l i + rStiff k l i else 0) + if i = 0 then 1000000000 else rMass k l (i - 1) + rStiff k l (i - 1)) * x i ^ 2 + ∑ i ∈ range rN, x i * (2 * (rMass k l i - rStiff k l i)) * x (i + 1) = …
    rw [shift_sum rN (fun i => rMass k l i + rStiff k l i), h]
    --> ⊢ 1000000000 * 0 ^ 2 + ∑ i ∈ range rN, (rMass k l i + rStiff k l i) * (x i ^ 2 + x (i + 1) ^ 2) + … = …
    simp [← sum_add_distrib]; /-> ⊢ ∑ x_1 ∈ range rN, ((rMass k l x_1 + rStiff k l x_1) * (x x_1 ^ 2 + x (x_1 + 1) ^ 2) + x x_1 * (2 * (rMass k l x_1 - rStiff k l x_1)) * x (x_1 + 1)) = … -/ sring
  --> ⊢ quad (rN + 1) (fun a b => (∑ j ∈ range (rNC k l), rP k l a j * rP k l b j) / rC k l) x = …
  · have a (j) : ∑ i ∈ range rN, rp k l i j * (x i + x (i + 1)) = ∑ i ∈ range (rN + 1), rP k l i j * x i := by
      unfold rP; rw [shift_sum rN (rp k l · j)]; /-> ⊢ ∑ i ∈ range rN, rp k l i j * (x i + x (i + 1)) = 0 * x 0 + ∑ i ∈ range rN, rp k l i j * (x i + x (i + 1)) -/ simp
    simp only [a, quad, sq, sum_mul, mul_sum, sum_div]
    --> ⊢ ∑ x_1 ∈ range (rN + 1), ∑ x_2 ∈ range (rN + 1), ∑ i ∈ range (rNC k l), x x_1 * (rP k l x_1 i * rP k l x_2 i / rC k l) * x x_2 = ∑ x_1 ∈ range (rNC k l), ∑ x_2 ∈ range (rN + 1), ∑ i ∈ range (rN + 1), rP k l i x_1 * x i * (rP k l x_2 x_1 * x x_2) / rC k l
    symm; rw [sum_comm]; refine scg fun _ _ => ?_; rw [sum_comm]; /-> x✝ : x✝¹ < rN + 1  ⊢ ∑ y ∈ range (rN + 1), ∑ x_1 ∈ range (rNC k l), rP k l y x_1 * x y * (rP k l x✝¹ x_1 * x x✝¹) / rC k l = ∑ x_1 ∈ range (rN + 1), ∑ i ∈ range (rNC k l), x x✝¹ * (rP k l x✝¹ i * rP k l x_1 i / rC k l) * x x_1 -/ sring

theorem rad_core (hb : Base.Facts) (h : Rad.Facts) {k l} (hk : k < 2) (hl : l < rL k + 1) {f g W : ℝ → ℝ}
    (hf : ∀ x, HasDerivAt f (g x) x) (hg : Continuous g) (hW : Continuous W) (f0 : f 0 = 0)
    (eW : ∀ x, 0 < x → W x = (rA k l / x ^ 2 + rv k x) * f x ^ 2)
    (hI : ∀ c : ℕ → ℝ, Integrable fun x => rTau k l / 2 * g x ^ 2 + (W x + 2 * (∑ j ∈ range (rNC k l), c j * ry k l j x) * f x)) :
    ∃ c : ℕ → ℝ, (∑ j ∈ range (rNC k l), c j ^ 2) / 1000000 ≤
      ∫ x in Set.Ioi 0, rTau k l / 2 * g x ^ 2 + (W x + 2 * (∑ j ∈ range (rNC k l), c j * ry k l j x) * f x) := by
  obtain ⟨a0, a1, e0, e1, r0, rN0, qT, C0, hc, hu, hp⟩ := h.2.2.1 k hk l hl
  --> a0 : 0 < rHar k l;  a1 : rHar k l < 1;  e0 : 0 < rEps k l;  e1 : rEps k l < 1;  r0 : rr k l 0 = 0
  --> rN0 : 0 < rr k l rN;  qT : 0 < rqT k l;  C0 : 0 < rC k l
  --> hc : ∀ i < rN, (i = 0 ∨ 0 < rr k l i) ∧ 0 < rh k l i ∧ 0 < rW k l i ∧ 0 < rkap k l i
  --> hu : ∀ u < rNT k l * 3, 0 < rta k l (u / 3) ∧ ↑(rue k l u) / rr k l rN + 1 ≤ 2 * rta k l (u / 3) * rr k l rN
  --> hp : psd (rN + 1) fun a b => rMat k l a b
  obtain ⟨s0, t0⟩ := h.1.2.2.2 k hk
  --> s0 : 0 < rSig k;  t0 : 0 < rT k
  obtain ⟨-, -, b0, v0⟩ := kpos hb (j := 0) (by omega)
  --> b0 : 0 < kb 0;  v0 : 0 < kv 0
  obtain ⟨-, -, b1, v1⟩ := kpos hb (j := 1) (by omega)
  --> b1 : 0 < kb 1;  v1 : 0 < kv 1
  have hτ : 0 < rTau k l := mul_pos t0 (sub_pos.2 a1)
  have hA : 0 < rA k l := by unfold rA; /-> ⊢ 0 < rT k * (↑l * (↑l + 1) + rHar k l / 4) / 2 -/ positivity
  have hZ : 0 < rZ k := by unfold rZ NZ; /-> ⊢ 0 < (if k = 0 then 8 else 1) + rSig k -/ split_ifs <;> positivity
  have hcap : 0 ≤ rCap k := by have := h.1.2.1; unfold rCap; /-> this : 0 < rCapH  ⊢ 0 ≤ if k = 0 then 0 else rCapH -/ split_ifs <;> positivity
  have cf : Continuous f := continuous_iff_continuousAt.2 fun x => (hf x).continuousAt
  let X i := f (rr k l i)
  obtain ⟨c, ec⟩ : ∃ c : ℕ → ℝ, ∀ j, ∑ i ∈ range rN, rp k l i j * (X i + X (i + 1)) = c j * rC k l :=
    ⟨fun j => _ / rC k l, fun j => (div_mul_cancel₀ _ C0.ne').symm⟩
  refine ⟨c, ?_⟩
  --> ⊢ (∑ j ∈ range (rNC k l), c j ^ 2) / 1000000 ≤ ∫ (x : ℝ) in Set.Ioi 0, rTau k l / 2 * g x ^ 2 + (W x + (2 * ∑ j ∈ range (rNC k l), c j * ry k l j x) * f x)
  set Λ := ∑ j ∈ range (rNC k l), c j ^ 2 with hΛ
  --> ⊢ Λ / 1000000 ≤ …
  specialize hI c
  --> hI : Integrable (fun x => rTau k l / 2 * g x ^ 2 + (W x + (2 * ∑ j ∈ range (rNC k l), c j * ry k l j x) * f x)) volume
  set F := fun x => rTau k l / 2 * g x ^ 2 + (W x + 2 * (∑ j ∈ range (rNC k l), c j * ry k l j x) * f x)
  --> ⊢ Λ / 1000000 ≤ integral (volume.restrict (Set.Ioi 0)) F
  have cell (i) (hi : i < rN) : rMass k l i * (X i + X (i + 1)) ^ 2 + rStiff k l i * (X (i + 1) - X i) ^ 2 +
      2 * ∑ j ∈ range (rNC k l), c j * (rp k l i j * (X i + X (i + 1))) - Λ * rcost k l i ≤ ∫ x in rr k l i..rr k l (i + 1), F x := by
    obtain ⟨p0, p1, p2, p3⟩ := hc i hi
    --> p0 : i = 0 ∨ 0 < rr k l i;  p1 : 0 < rh k l i;  p2 : 0 < rW k l i;  p3 : 0 < rkap k l i
    have p4 : 0 ≤ rr k l i := by rcases p0 with rfl | p; /-> hi : 0 < rN;  p1 : 0 < rh k l 0;  p2 : 0 < rW k l 0;  p3 : 0 < rkap k l 0  ⊢ 0 ≤ rr k l 0 -/ exacts [r0.ge, p.le]
    refine le_trans ?_ (cell_le hf hg (by unfold ry rm0; fun_prop) (s := ∑ j ∈ range (rNC k l), c j * rY k l i j)
      (c := Λ * (∑ j ∈ range (rNC k l), rd k l i j ^ 2) / rW k l i) (H := rh k l i) (q := rq k l i) rfl p1 hτ e0 e1 p3 rfl fun x hx => ?_)
    · have := mul_le_mul_of_nonneg_left (sum_mul_sq_le_sq_mul_sq (range (rNC k l)) c (rY k l i)) (div_pos p1 p3).le
      --> this : rh k l i / rkap k l i * (∑ i_1 ∈ range (rNC k l), c i_1 * rY k l i i_1) ^ 2 ≤ rh k l i / rkap k l i * ((∑ i ∈ range (rNC k l), c i ^ 2) * ∑ i_1 ∈ range (rNC k l), rY k l i i_1 ^ 2)
      --> ⊢ (long)
      rw [show ∑ j ∈ range (rNC k l), c j * (rp k l i j * (X i + X (i + 1))) = (∑ j ∈ range (rNC k l), c j * rY k l i j) *
        (rh k l i * (1 - rq k l i / rkap k l i) / 2 * (X i + X (i + 1))) by rw [sum_mul]; unfold rp; /-> ⊢ ∑ j ∈ range (rNC k l), c j * (… * rY k l i j / 2 * (X i + X (i + 1))) = ∑ i_1 ∈ range (rNC k l), c i_1 * rY k l i i_1 * (rh k l i * (1 - rq k l i / rkap k l i) / 2 * (X i + X (i + 1))) -/ sring]
      simp only [rMass, rStiff, rcost, X]; linear_combination this
    --> x : ℝ;  hx : x ∈ Set.Ioo (rr k l i) (rr k l (i + 1))
    --> ⊢ rq k l i * f x ^ 2 + (2 * ∑ j ∈ range (rNC k l), c j * rY k l i j) * f x - (Λ * ∑ j ∈ range (rNC k l), rd k l i j ^ 2) / rW k l i ≤ W x + (2 * ∑ j ∈ range (rNC k l), c j * ry k l j x) * f x
    · have x0 := p4.trans_lt hx.1
      --> x0 : 0 < x
      obtain ⟨x1, x2⟩ := hx
      --> x1 : rr k l i < x;  x2 : x < rr k l (i + 1)
      have q1 : rq k l i + rW k l i ≤ rA k l / x ^ 2 + rv k x := by
        have : rSmooth k (rr k l i) (rr k l (i + 1)) ≤ rSmooth k x x := by
          have := env_anti h x1.le
          --> this : env x ≤ env (rr k l i)
          unfold rSmooth; split_ifs
          --> h✝ : k = 0
          --> ⊢ kv 0 * rexp (-kb 0 * rr k l (i + 1) ^ 2) + kv 1 * rexp (-kb 1 * rr k l (i + 1) ^ 2) - (env (rr k l i) + rho + theta / 2 + 4 * rDel) ≤ kv 0 * rexp (-kb 0 * x ^ 2) + kv 1 * rexp (-kb 1 * x ^ 2) - (env x + rho + theta / 2 + 4 * rDel)
          · simp only [neg_mul]; /-> ⊢ kv 0 * rexp (-(kb 0 * rr k l (i + 1) ^ 2)) + kv 1 * rexp (-(kb 1 * rr k l (i + 1) ^ 2)) - … ≤ kv 0 * rexp (-(kb 0 * x ^ 2)) + kv 1 * rexp (-(kb 1 * x ^ 2)) - … -/ gcongr
          --> h✝ : ¬k = 0  ⊢ rDel ≤ rDel
          · rfl
        unfold rq rv; split_ifs with i0
        --> i0 : i = 0
        --> ⊢ -(rZ k ^ 2 / (4 * rA k l)) + rSmooth k (rr k l i) (rr k l (i + 1)) - rW k l i + rW k l i ≤ rA k l / x ^ 2 + (rSmooth k x x - max (rZ k / x - rCap k) 0)
        · have a : max (rZ k / x - rCap k) 0 ≤ rZ k / x := max_le (by linarith) (by positivity)
          linear_combination this + a + young hA (-rZ k / 2) (1 / x)
        --> i0 : ¬i = 0
        --> ⊢ rA k l / rr k l (i + 1) ^ 2 - max (rZ k / rr k l i - rCap k) 0 + rSmooth k (rr k l i) (rr k l (i + 1)) - rW k l i + rW k l i ≤ rA k l / x ^ 2 + (rSmooth k x x - max (rZ k / x - rCap k) 0)
        · have p := p0.resolve_left i0
          --> p : 0 < rr k l i
          have a : rA k l / rr k l (i + 1) ^ 2 - max (rZ k / rr k l i - rCap k) 0 ≤ rA k l / x ^ 2 - max (rZ k / x - rCap k) 0 := by gcongr
          linarith
      have q2 := div_le_div_of_nonneg_right (dot_sq_le (n := rNC k l) c fun j => ry_cell j (fun u h => (hu u h).1) p4 x ⟨x1.le, x2.le⟩) p2.le
      --> q2 : (∑ u ∈ range (rNC k l), c u * (ry k l u x - rY k l i u)) ^ 2 / rW k l i ≤ ((∑ u ∈ range (rNC k l), c u ^ 2) * ∑ u ∈ range (rNC k l), rd k l i u ^ 2) / rW k l i
      have q3 := young p2 (∑ j ∈ range (rNC k l), c j * (ry k l j x - rY k l i j)) (f x)
      --> q3 : 0 ≤ rW k l i * f x ^ 2 + (2 * ∑ j ∈ range (rNC k l), c j * (ry k l j x - rY k l i j)) * f x + (∑ j ∈ range (rNC k l), c j * (ry k l j x - rY k l i j)) ^ 2 / rW k l i
      simp only [mul_sub, sum_sub_distrib] at q2 q3
      --> q2 : (∑ x_1 ∈ range (rNC k l), c x_1 * ry k l x_1 x - ∑ x ∈ range (rNC k l), c x * rY k l i x) ^ 2 / rW k l i ≤ …
      --> q3 : 0 ≤ rW k l i * f x ^ 2 + (2 * ∑ x_1 ∈ range (rNC k l), c x_1 * ry k l x_1 x - 2 * ∑ x ∈ range (rNC k l), c x * rY k l i x) * f x + (∑ x_1 ∈ range (rNC k l), c x_1 * ry k l x_1 x - ∑ x ∈ range (rNC k l), c x * rY k l i x) ^ 2 / rW k l i
      rw [eW x x0]; /-> ⊢ … ≤ (rA k l / x ^ 2 + rv k x) * f x ^ 2 + … -/ linear_combination q2 + q3 + mul_le_mul_of_nonneg_right q1 (sq_nonneg (f x))
  have tail : -(Λ * (∑ j ∈ range (rNC k l), ryT k l j ^ 2) / rqT k l) ≤ ∫ x in Set.Ioi (rr k l rN), F x := by
    refine le_of_eq_of_le ?_ (setIntegral_mono_on ((integrableOn_exp_neg_Ioi (rr k l rN)).const_mul
      (-(Λ * (∑ j ∈ range (rNC k l), ryT k l j ^ 2) / rqT k l) * exp (rr k l rN))) hI.integrableOn measurableSet_Ioi fun x (hx : _ < x) => ?_)
    --> ⊢ … = ∫ (x : ℝ) in Set.Ioi (rr k l rN), -((Λ * ∑ j ∈ range (rNC k l), ryT k l j ^ 2) / rqT k l) * rexp (rr k l rN) * rexp (-x)
    · rw [integral_const_mul, integral_exp_neg_Ioi, mul_assoc, ← exp_add]; /-> ⊢ … = … * rexp (rr k l rN + -rr k l rN) -/ simp
    --> x : ℝ;  hx : rr k l rN < x
    --> ⊢ -((Λ * ∑ j ∈ range (rNC k l), ryT k l j ^ 2) / rqT k l) * rexp (rr k l rN) * rexp (-x) ≤ F x
    have x0 := rN0.trans hx
    --> x0 : 0 < x
    have q1 : rqT k l ≤ rA k l / x ^ 2 + rv k x := by
      refine le_add_of_nonneg_of_le (by positivity) (sub_le_sub ?_ (by gcongr))
      --> ⊢ (if k = 0 then -(env (rr k l rN) + rho + theta / 2 + 4 * rDel) else rDel) ≤ rSmooth k x x
      unfold rSmooth; split_ifs
      --> h✝ : k = 0
      --> ⊢ … ≤ kv 0 * rexp (-kb 0 * x ^ 2) + kv 1 * rexp (-kb 1 * x ^ 2) - (env x + rho + theta / 2 + 4 * rDel)
      · have : 0 ≤ kv 0 * exp (-kb 0 * x ^ 2) + kv 1 * exp (-kb 1 * x ^ 2) := by positivity
        linarith [env_anti h hx.le]
      --> h✝ : ¬k = 0  ⊢ rDel ≤ rDel
      · rfl
    have q2 := div_le_div_of_nonneg_right (dot_sq_le (n := rNC k l) c (f := (ry k l · x)) (g := fun j => ryT k l j * exp ((rr k l rN - x) / 2))
      fun j => by
        --> j : ℕ  ⊢ |ry k l j x| ≤ ryT k l j * rexp ((rr k l rN - x) / 2)
        simp only [ryT, sum_mul, mul_assoc]
        --> ⊢ |ry k l j x| ≤ ∑ x_1 ∈ range (rNT k l * 3), |ruc k l j x_1| * (rm0 (rue k l x_1) (rta k l (x_1 / 3)) (rr k l rN) (rr k l rN) * rexp ((rr k l rN - x) / 2))
        exact abs_dot_le fun u h => rm0_tail (hu u h).1 rN0 (hu u h).2 hx.le) qT.le
    --> q2 : (∑ u ∈ range (rNC k l), c u * ry k l u x) ^ 2 / rqT k l ≤ ((∑ u ∈ range (rNC k l), c u ^ 2) * ∑ u ∈ range (rNC k l), (ryT k l u * rexp ((rr k l rN - x) / 2)) ^ 2) / rqT k l
    have q3 := young qT (∑ j ∈ range (rNC k l), c j * ry k l j x) (f x)
    --> q3 : 0 ≤ rqT k l * f x ^ 2 + (2 * ∑ j ∈ range (rNC k l), c j * ry k l j x) * f x + (∑ j ∈ range (rNC k l), c j * ry k l j x) ^ 2 / rqT k l
    have : exp ((rr k l rN - x) / 2) ^ 2 = exp (rr k l rN) * exp (-x) := by rw [sq, ← exp_add, ← exp_add]; congr 1; /-> ⊢ (rr k l rN - x) / 2 + (rr k l rN - x) / 2 = rr k l rN + -x -/ ring
    simp only [mul_pow, ← sum_mul, this] at q2
    --> q2 : … ≤ (∑ u ∈ range (rNC k l), c u ^ 2) * ((∑ i ∈ range (rNC k l), ryT k l i ^ 2) * (rexp (rr k l rN) * rexp (-x))) / rqT k l
    have q4 : 0 ≤ rTau k l / 2 * g x ^ 2 := by positivity
    simp only [F, eW x x0]; /-> ⊢ … ≤ rTau k l / 2 * g x ^ 2 + ((rA k l / x ^ 2 + rv k x) * f x ^ 2 + (2 * ∑ j ∈ range (rNC k l), c j * ry k l j x) * f x) -/ linear_combination q2 + q3 + q4 + mul_le_mul_of_nonneg_right q1 (sq_nonneg (f x))
  have S := sle cell
  --> S : ∑ i ∈ range rN, (rMass k l i * (X i + X (i + 1)) ^ 2 + rStiff k l i * (X (i + 1) - X i) ^ 2 + 2 * ∑ j ∈ range (rNC k l), c j * (rp k l i j * (X i + X (i + 1))) - Λ * rcost k l i) ≤ ∑ i ∈ range rN, ∫ (x : ℝ) in rr k l i..rr k l (i + 1), F x
  rw [intervalIntegral.sum_integral_adjacent_intervals fun _ _ => hI.intervalIntegrable, r0, sum_sub_distrib, sum_add_distrib,
    ← mul_sum, ← mul_sum, sum_comm] at S
  --> S : ∑ x ∈ range rN, (rMass k l x * (X x + X (x + 1)) ^ 2 + rStiff k l x * (X (x + 1) - X x) ^ 2) + 2 * ∑ y ∈ range (rNC k l), ∑ x ∈ range rN, c y * (rp k l x y * (X x + X (x + 1))) - Λ * ∑ i ∈ range rN, rcost k l i ≤ ∫ (x : ℝ) in 0..rr k l rN, F x
  have Q : 0 ≤ quad (rN + 1) (rMat k l) X := hp X
  rw [rMat_quad k l X (by simp [X, r0, f0])] at Q
  --> Q : 0 ≤ ∑ i ∈ range rN, (rMass k l i * (X i + X (i + 1)) ^ 2 + rStiff k l i * (X (i + 1) - X i) ^ 2) + (∑ j ∈ range (rNC k l), (∑ i ∈ range rN, rp k l i j * (X i + X (i + 1))) ^ 2) / rC k l
  simp only [← mul_sum, ec, mul_pow, ← sum_mul] at S Q
  --> S : … + 2 * ∑ x ∈ range (rNC k l), c x * (c x * rC k l) - Λ * ∑ i ∈ range rN, rcost k l i ≤ ∫ (x : ℝ) in 0..rr k l rN, F x
  --> Q : 0 ≤ … + (∑ i ∈ range (rNC k l), c i ^ 2) * rC k l ^ 2 / rC k l
  simp only [← mul_assoc, ← sq, ← sum_mul, ← hΛ] at S Q
  --> S : … + 2 * Λ * rC k l - Λ * ∑ i ∈ range rN, rcost k l i ≤ ∫ (x : ℝ) in 0..rr k l rN, F x
  --> Q : 0 ≤ … + Λ * rC k l ^ 2 / rC k l
  rw [show Λ * rC k l ^ 2 / rC k l = Λ * rC k l by field_simp] at Q
  --> Q : 0 ≤ ∑ i ∈ range rN, (rMass k l i * (X i + X (i + 1)) ^ 2 + rStiff k l i * (X (i + 1) - X i) ^ 2) + Λ * rC k l
  rw [← intervalIntegral.integral_interval_add_Ioi (b := rr k l rN) hI.integrableOn hI.integrableOn]
  --> ⊢ Λ / 1000000 ≤ (∫ (x : ℝ) in 0..rr k l rN, F x) + ∫ (x : ℝ) in Set.Ioi (rr k l rN), F x ∂volume
  unfold rC at S Q
  --> S : … + 2 * Λ * (∑ i ∈ range rN, rcost k l i + (∑ j ∈ range (rNC k l), ryT k l j ^ 2) / rqT k l + 1 / 1000000) - Λ * ∑ i ∈ range rN, rcost k l i ≤ ∫ (x : ℝ) in 0..rr k l rN, F x
  --> Q : 0 ≤ … + Λ * (∑ i ∈ range rN, rcost k l i + (∑ j ∈ range (rNC k l), ryT k l j ^ 2) / rqT k l + 1 / 1000000)
  linear_combination S + Q + tail

theorem rad_ineq (hb : Base.Facts) (h : Rad.Facts) {k l} (hk : k < 2) (hl : l < rL k + 1) {R : ℝ → ℝ} (hR : Test R) :
    0 ≤ radialEnergy (fun _ => rT k) (rv k) l R + 1000000 * ∑ j ∈ range (rNC k l), (∫ r in Set.Ioi 0, ry k l j r * r * R r) ^ 2 := by
  have cR := hR.smooth.continuous
  --> cR : Continuous R
  have cD : Continuous (deriv R) := hR.smooth.continuous_deriv (by simp)
  have dR (x) : HasDerivAt R (deriv R x) x := (hR.smooth.differentiable (by simp) x).hasDerivAt
  have cy (j) : Continuous (ry k l j) := by unfold ry rm0; /-> ⊢ Continuous fun r => ∑ u ∈ range (rNT k l * 3), ruc k l j u * (r ^ rue k l u * rexp (-rta k l (u / 3) * r ^ 2)) -/ fun_prop
  obtain ⟨V, cV, eV⟩ : ∃ V, Continuous V ∧ ∀ r, r ^ 2 * rv k r = V r := ⟨_, rv_cont k, fun _ => rfl⟩
  have cs {F : ℝ → ℝ} (z : ∀ x, R x = 0 → deriv R x = 0 → F x = 0) : HasCompactSupport F :=
    HasCompactSupport.intro (hR.compact.union hR.compact.deriv) fun x hx =>
      z x (image_eq_zero_of_notMem_tsupport fun h => hx (.inl h)) (image_eq_zero_of_notMem_tsupport fun h => hx (.inr h))
  have I {F : ℝ → ℝ} (c : Continuous F) (z : ∀ x, R x = 0 → deriv R x = 0 → F x = 0) : Integrable F :=
    c.integrable_of_hasCompactSupport (cs z)
  obtain ⟨c, hc⟩ := rad_core hb h hk hl (f := fun x => x * R x) (g := fun x => 1 * R x + x * deriv R x)
    (W := fun x => (rA k l + V x) * R x ^ 2) (fun x => (hasDerivAt_id' x).mul (dR x)) (by fun_prop) (by fun_prop) (by simp)
    (fun x hx => by rw [← eV]; field_simp) (fun c => I (by fun_prop) (by simp +contextual))
  --> c : ℕ → ℝ
  --> hc : (∑ j ∈ range (rNC k l), c j ^ 2) / 1000000 ≤ ∫ (x : ℝ) in Set.Ioi 0, rTau k l / 2 * (1 * R x + x * deriv R x) ^ 2 + ((rA k l + V x) * R x ^ 2 + (2 * ∑ j ∈ range (rNC k l), c j * ry k l j x) * (x * R x))
  have P : ∫ x in Set.Ioi 0, (R x ^ 2 + 2 * x * R x * deriv R x) = 0 := by
    have := HasCompactSupport.integral_Ioi_deriv_eq (f := fun x => x * R x ^ 2)
      (contDiff_id.mul ((hR.smooth.of_le (by simp)).pow 2)) (cs (by simp +contextual)) 0
    --> this : ∫ (x : ℝ) in Set.Ioi 0, deriv (fun x => x * R x ^ 2) x = -(0 * R 0 ^ 2)
    have e (x) : deriv (fun x => x * R x ^ 2) x = R x ^ 2 + 2 * x * R x * deriv R x :=
      ((hasDerivAt_id' x).fun_mul ((dR x).fun_pow 2)).deriv.trans (by simp; /-> x : ℝ  ⊢ x * (2 * R x * deriv R x) = 2 * x * R x * deriv R x -/ ring)
    simpa only [e, zero_mul, neg_zero] using this
  have a0 := mul_pos (h.1.2.2.2 k hk).2 (h.2.2.1 k hk l hl).1
  --> a0 : 0 < rT k * rHar k l
  have := hc.trans (setIntegral_mono (g := fun r => (rT k * ((r ^ 2 * deriv R r ^ 2 + l * (l + 1) * R r ^ 2) / 2) + V r * R r ^ 2) +
    rT k * (2 - rHar k l) / 4 * (R r ^ 2 + 2 * r * R r * deriv R r) + ∑ j ∈ range (rNC k l), 2 * c j * (ry k l j r * r * R r))
    (I (by fun_prop) (by simp +contextual)).integrableOn (I (by fun_prop) (by simp +contextual)).integrableOn fun x => by
      --> x : ℝ
      --> ⊢ rTau k l / 2 * (1 * R x + x * deriv R x) ^ 2 + ((rA k l + V x) * R x ^ 2 + (2 * ∑ j ∈ range (rNC k l), c j * ry k l j x) * (x * R x)) ≤ (fun r => rT k * ((r ^ 2 * deriv R r ^ 2 + ↑l * (↑l + 1) * R r ^ 2) / 2) + V r * R r ^ 2 + rT k * (2 - rHar k l) / 4 * (R r ^ 2 + 2 * r * R r * deriv R r) + ∑ j ∈ range (rNC k l), 2 * c j * (ry k l j r * r * R r)) x
      beta_reduce
      --> ⊢ … ≤ rT k * ((x ^ 2 * deriv R x ^ 2 + ↑l * (↑l + 1) * R x ^ 2) / 2) + V x * R x ^ 2 + rT k * (2 - rHar k l) / 4 * (R x ^ 2 + 2 * x * R x * deriv R x) + ∑ j ∈ range (rNC k l), 2 * c j * (ry k l j x * x * R x)
      rw [show ∑ j ∈ range (rNC k l), 2 * c j * (ry k l j x * x * R x) = (∑ j ∈ range (rNC k l), c j * ry k l j x) * (2 * x * R x) by
        rw [sum_mul]; /-> ⊢ … = ∑ i ∈ range (rNC k l), c i * ry k l i x * (2 * x * R x) -/ sring]
      --> ⊢ … ≤ … + (∑ j ∈ range (rNC k l), c j * ry k l j x) * (2 * x * R x)
      unfold rTau rA
      --> ⊢ rT k * (1 - rHar k l) / 2 * (1 * R x + x * deriv R x) ^ 2 + ((rT k * (↑l * (↑l + 1) + rHar k l / 4) / 2 + V x) * R x ^ 2 + …) ≤ …
      linear_combination mul_nonneg a0.le (sq_nonneg (x * deriv R x + R x / 2)) / 2)
  --> this : (∑ j ∈ range (rNC k l), c j ^ 2) / 1000000 ≤ ∫ (x : ℝ) in Set.Ioi 0, rT k * ((x ^ 2 * deriv R x ^ 2 + ↑l * (↑l + 1) * R x ^ 2) / 2) + V x * R x ^ 2 + rT k * (2 - rHar k l) / 4 * (R x ^ 2 + 2 * x * R x * deriv R x) + ∑ j ∈ range (rNC k l), 2 * c j * (ry k l j x * x * R x)
  rw [integral_add (I (by fun_prop) (by simp +contextual)).integrableOn (I (by fun_prop) (by simp +contextual)).integrableOn,
    integral_add (I (by fun_prop) (by simp +contextual)).integrableOn (I (by fun_prop) (by simp +contextual)).integrableOn,
    integral_finsetSum _ fun j _ => (I (by fun_prop) (by simp +contextual)).integrableOn] at this
  --> this : … ≤ ((∫ (a : ℝ) in Set.Ioi 0, rT k * ((a ^ 2 * deriv R a ^ 2 + ↑l * (↑l + 1) * R a ^ 2) / 2) + V a * R a ^ 2) + ∫ (a : ℝ) in Set.Ioi 0, rT k * (2 - rHar k l) / 4 * (R a ^ 2 + 2 * a * R a * deriv R a)) + ∑ i ∈ range (rNC k l), ∫ (a : ℝ) in Set.Ioi 0, 2 * c i * (ry k l i a * a * R a)
  simp only [integral_const_mul, P] at this
  --> this : … ≤ … + rT k * (2 - rHar k l) / 4 * 0 + ∑ x ∈ range (rNC k l), 2 * c x * ∫ (a : ℝ) in Set.Ioi 0, ry k l x a * a * R a
  simp only [radialEnergy, eV]
  --> ⊢ 0 ≤ (∫ (r : ℝ) in Set.Ioi 0, rT k * ((r ^ 2 * deriv R r ^ 2 + ↑l * (↑l + 1) * R r ^ 2) / 2) + V r * R r ^ 2) + …
  have y := sum_nonneg (s := range (rNC k l)) fun j _ => young (w := 1000000) (by norm_num) (-c j) (∫ r in Set.Ioi 0, ry k l j r * r * R r)
  --> y : 0 ≤ ∑ i ∈ range (rNC k l), ((1000000 * (∫ (r : ℝ) in Set.Ioi 0, ry k l i r * r * R r) ^ 2 + 2 * -c i * ∫ (r : ℝ) in Set.Ioi 0, ry k l i r * r * R r) + (-c i) ^ 2 / 1000000)
  simp only [sum_add_distrib, ← mul_sum, ← sum_div, neg_sq, mul_neg, neg_mul, sum_neg_distrib] at y
  --> y : 0 ≤ (1000000 * ∑ i ∈ range (rNC k l), … + -∑ x ∈ range (rNC k l), 2 * c x * ∫ (r : ℝ) in Set.Ioi 0, ry k l x r * r * R r) + (∑ i ∈ range (rNC k l), c i ^ 2) / 1000000
  linarith
end HO
end
end

-- Module Harm
section
noncomputable section
namespace HO
open QM Numerics Finset Real

def PD (L : ℕ) (f : Space → ℝ) : Prop := ∃ p : MvPolynomial (Fin 3) ℝ, p.totalDegree ≤ L ∧ ∀ x, f x = MvPolynomial.eval (fun k => x k) p
theorem PD.const (c : ℝ) : PD 0 fun _ => c := ⟨.C c, by simp, by simp⟩
theorem PD.X (k) : PD 1 fun x => x k := ⟨.X k, by simp, by simp⟩
theorem PD.mul {L M f g} (h : PD L f) (k : PD M g) : PD (L + M) fun x => f x * g x := by
  obtain ⟨p, a, b⟩ := h; obtain ⟨q, c, d⟩ := k
  --> p : MvPolynomial (Fin 3) ℝ;  a : p.totalDegree ≤ L
  --> b : ∀ (x : Space), f x = (MvPolynomial.eval fun k => x.ofLp k) p;  q : MvPolynomial (Fin 3) ℝ
  --> c : q.totalDegree ≤ M;  d : ∀ (x : Space), g x = (MvPolynomial.eval fun k => x.ofLp k) q
  exact ⟨p * q, (p.totalDegree_mul q).trans (by omega), by simp [b, d]⟩
theorem PD.add {L M f g} (h : PD L f) (k : PD M g) : PD (max L M) fun x => f x + g x := by
  obtain ⟨p, a, b⟩ := h; obtain ⟨q, c, d⟩ := k
  --> p : MvPolynomial (Fin 3) ℝ;  a : p.totalDegree ≤ L
  --> b : ∀ (x : Space), f x = (MvPolynomial.eval fun k => x.ofLp k) p;  q : MvPolynomial (Fin 3) ℝ
  --> c : q.totalDegree ≤ M;  d : ∀ (x : Space), g x = (MvPolynomial.eval fun k => x.ofLp k) q
  exact ⟨p + q, (p.totalDegree_add q).trans (by omega), by simp [b, d]⟩
theorem PD.of {L M f g} (h : PD L f) (k : L ≤ M) (e : ∀ x, g x = f x) : PD M g := by
  obtain ⟨p, a, b⟩ := h; /-> p : MvPolynomial (Fin 3) ℝ;  a : p.totalDegree ≤ L;  b : ∀ (x : Space), f x = (MvPolynomial.eval fun k => x.ofLp k) p -/ exact ⟨p, by omega, by simp [b, e]⟩
theorem PD.nsq : PD 2 fun x => ‖x‖ ^ 2 :=
  ((((X 0).mul (X 0)).add ((X 1).mul (X 1))).add ((X 2).mul (X 2))).of (by omega) fun x => by rw [HO.nsq]; /-> ⊢ x.ofLp 0 ^ 2 + x.ofLp 1 ^ 2 + x.ofLp 2 ^ 2 = x.ofLp 0 * x.ofLp 0 + x.ofLp 1 * x.ofLp 1 + x.ofLp 2 * x.ofLp 2 -/ ring
theorem PD.harm {l : ℕ} {m : ℤ} (hm : m ∈ Icc (-l : ℤ) l) (n : ℕ) : PD (l + 2 * n) fun x => (‖x‖ ^ 2) ^ n * solidHarmonic l m x := by
  have a (k j : ℕ) : PD j fun x => legendreFactor k (x 2) (‖x‖ ^ 2) j := by
    induction j using Nat.twoStepInduction with
    --> ⊢ PD 0 fun x => legendreFactor k (x.ofLp 2) (‖x‖ ^ 2) 0
    | zero => exact const _
    --> ⊢ PD 1 fun x => legendreFactor k (x.ofLp 2) (‖x‖ ^ 2) 1
    | one => exact ((const _).mul (X 2)).mul (const _)
    | more j a b =>
      --> a : PD j fun x => legendreFactor k (x.ofLp 2) (‖x‖ ^ 2) j
      --> b : PD (j + 1) fun x => legendreFactor k (x.ofLp 2) (‖x‖ ^ 2) (j + 1)
      --> ⊢ PD (j + 2) fun x => legendreFactor k (x.ofLp 2) (‖x‖ ^ 2) (j + 2)
      exact ((((const ((2 * j + 2 * k + 3) / (j + 2))).mul (X 2)).mul b).add
        (((const (-(j + 2 * k + 1) / (j + 2))).mul PD.nsq).mul a)).of (by omega) fun x => by rw [legendreFactor]; /-> x : Space  ⊢ ((2 * ↑j + 2 * ↑k + 3) * x.ofLp 2 * legendreFactor k (x.ofLp 2) (‖x‖ ^ 2) (j + 1) - (↑j + 2 * ↑k + 1) * ‖x‖ ^ 2 * legendreFactor k (x.ofLp 2) (‖x‖ ^ 2) j) / (↑j + 2) = (2 * ↑j + 2 * ↑k + 3) / (↑j + 2) * x.ofLp 2 * legendreFactor k (x.ofLp 2) (‖x‖ ^ 2) (j + 1) + -(↑j + 2 * ↑k + 1) / (↑j + 2) * ‖x‖ ^ 2 * legendreFactor k (x.ofLp 2) (‖x‖ ^ 2) j -/ ring
  have b (k : ℕ) (c : ℂ) : PD k fun x => (c * (x 0 + x 1 * Complex.I) ^ k).re := by
    induction k generalizing c with
    --> ⊢ PD 0 fun x => (c * (↑(x.ofLp 0) + ↑(x.ofLp 1) * Complex.I) ^ 0).re
    | zero => exact (const c.re).of le_rfl (by simp)
    --> ih : ∀ (c : ℂ), PD k fun x => (c * (↑(x.ofLp 0) + ↑(x.ofLp 1) * Complex.I) ^ k).re
    --> ⊢ PD (k + 1) fun x => (c * (↑(x.ofLp 0) + ↑(x.ofLp 1) * Complex.I) ^ (k + 1)).re
    | succ k ih => exact (((X 0).mul (ih c)).add ((X 1).mul (ih (c * Complex.I)))).of (by omega) fun x => by simp [pow_succ]; ring
  induction n with
  | zero =>
    --> ⊢ PD (l + 2 * 0) fun x => (‖x‖ ^ 2) ^ 0 * solidHarmonic l m x
    simp only [pow_zero, one_mul]
    --> ⊢ PD (l + 2 * 0) fun x => solidHarmonic l m x
    exact ((const _).mul ((a m.natAbs (l - m.natAbs)).mul (b m.natAbs _))).of (by simp only [mem_Icc] at hm; omega) fun x => rfl
  --> ih : PD (l + 2 * n) fun x => (‖x‖ ^ 2) ^ n * solidHarmonic l m x
  --> ⊢ PD (l + 2 * (n + 1)) fun x => (‖x‖ ^ 2) ^ (n + 1) * solidHarmonic l m x
  | succ n ih => exact (ih.mul PD.nsq).of (by omega) fun x => by ring
theorem PD.perp {L f} (h : PD L f) {a : ℝ} (ha : 0 < a) (C : Space) {v : Space → ℝ} (hv : Trial v)
    (H : ∀ d : Fin 3 → ℕ, d 0 + d 1 + d 2 ≤ L → Df (gto a C d) v = 0) :
    ∫ x, Dop (fun x => f (x - C) * exp (-a * ‖x - C‖ ^ 2)) x * v x = 0 := by
  obtain ⟨p, hp, e⟩ := h
  --> p : MvPolynomial (Fin 3) ℝ;  hp : p.totalDegree ≤ L
  --> e : ∀ (x : Space), f x = (MvPolynomial.eval fun k => x.ofLp k) p
  have e1 (x) : f (x - C) * exp (-a * ‖x - C‖ ^ 2) = ∑ d ∈ p.support, p.coeff d * gto a C d x := by
    simp [e, MvPolynomial.eval_eq', sum_mul, gto, mul_assoc]
  have e2 {u : (Fin 3 →₀ ℕ) → Space → ℝ} (h : ∀ d, Differentiable ℝ (u d)) (w) :
      pd w (fun x => ∑ d ∈ p.support, p.coeff d * u d x) = fun x => ∑ d ∈ p.support, p.coeff d * pd w (u d) x := by
    ext x; rw [pd_sum _ fun d _ => by fun_prop]; /-> x : Space  ⊢ ∑ i ∈ p.support, pd w (fun x => MvPolynomial.coeff i p * u i x) x = … -/ simp only [pd_const_mul]
  have e3 (x) : Dop (fun x => ∑ d ∈ p.support, p.coeff d * gto a C d x) x = ∑ d ∈ p.support, p.coeff d * Dop (gto a C d) x := by
    have k1 := e2 (u := fun d => gto a C d) fun _ => differentiable_gto
    --> k1 : ∀ (w : Space), (pd w fun x => ∑ d ∈ p.support, MvPolynomial.coeff d p * gto a C (⇑d) x) = fun x => ∑ d ∈ p.support, MvPolynomial.coeff d p * pd w (gto a C ⇑d) x
    have k2 (k) := e2 (u := fun d => pd (unit k) (gto a C d)) fun _ => by rw [pd_gto]; /-> k : Fin 3;  x✝ : Fin 3 →₀ ℕ  ⊢ Differentiable ℝ fun x => ↑(x✝ k) * gto a C (Function.update (⇑x✝) k (x✝ k - 1)) x - 2 * a * gto a C (Function.update (⇑x✝) k (x✝ k + 1)) x -/ fun_prop
    --> k2 : ∀ (k : Fin 3) (w : Space), (pd w fun x => ∑ d ∈ p.support, MvPolynomial.coeff d p * pd (unit k) (gto a C ⇑d) x) = fun x => ∑ d ∈ p.support, MvPolynomial.coeff d p * pd w (pd (unit k) (gto a C ⇑d)) x
    simp only [Dop, lap, k1, k2]; rw [sum_comm]; simp only [← mul_sum, ← sum_sub_distrib, sum_div]; /-> ⊢ ∑ i ∈ p.support, (MvPolynomial.coeff i p * gto a C (⇑i) x - MvPolynomial.coeff i p * ∑ i_1, pd (unit i_1) (pd (unit i_1) (gto a C ⇑i)) x) / 2 = ∑ d ∈ p.support, MvPolynomial.coeff d p * ((gto a C (⇑d) x - ∑ k, pd (unit k) (pd (unit k) (gto a C ⇑d)) x) / 2) -/ sring
  simp only [e1, e3, sum_mul, mul_assoc]
  --> ⊢ ∫ (x : Space), ∑ x_1 ∈ p.support, MvPolynomial.coeff x_1 p * (Dop (gto a C ⇑x_1) x * v x) = 0
  rw [integral_finsetSum _ fun d _ => by have := trial_Dop ha C d; /-> d : Fin 3 →₀ ℕ;  x✝ : d ∈ p.support;  this : Trial (Dop (gto a C ⇑d))  ⊢ Integrable (fun x => MvPolynomial.coeff d p * (Dop (gto a C ⇑d) x * v x)) volume -/ fun_prop]
  --> ⊢ ∑ i ∈ p.support, ∫ (a_1 : Space), MvPolynomial.coeff i p * (Dop (gto a C ⇑i) a_1 * v a_1) = 0
  refine sum_eq_zero fun d hd => ?_
  --> d : Fin 3 →₀ ℕ;  hd : d ∈ p.support
  --> ⊢ ∫ (a_1 : Space), MvPolynomial.coeff d p * (Dop (gto a C ⇑d) a_1 * v a_1) = 0
  rw [integral_const_mul, ← Df_gto ha _ _ hv, H, mul_zero]
  --> ⊢ d 0 + d 1 + d 2 ≤ L
  simpa [Finsupp.sum_fintype, Fin.sum_univ_three] using (MvPolynomial.le_totalDegree hd).trans hp

theorem lap_radial {l : ℕ} {m : ℤ} (hm : m ∈ Icc (-l : ℤ) l) {p q r : ℝ → ℝ} (hp : ∀ t, HasDerivAt p (q t) t)
    (hq : ∀ t, HasDerivAt q (r t) t) (x : Space) : lap (fun x => p (‖x‖ ^ 2) * solidHarmonic l m x) x =
    (4 * ‖x‖ ^ 2 * r (‖x‖ ^ 2) + (6 + 4 * l) * q (‖x‖ ^ 2)) * solidHarmonic l m x := by
  have h1 := pd_solidHarmonic hm x
  --> h1 : ∑ k, x.ofLp k * pd (unit k) (solidHarmonic l m) x = ↑l * solidHarmonic l m x
  have h2 := lap_solidHarmonic l m x
  --> h2 : lap (solidHarmonic l m) x = 0
  have h3 := contDiff_solidHarmonic l m
  --> h3 : ContDiff ℝ (↑⊤) (solidHarmonic l m)
  generalize solidHarmonic l m = Y at *
  --> Y : Space → ℝ;  h1 : ∑ k, x.ofLp k * pd (unit k) Y x = ↑l * Y x;  h2 : lap Y x = 0
  --> h3 : ContDiff ℝ (↑⊤) Y
  --> ⊢ lap (fun x => p (‖x‖ ^ 2) * Y x) x = (4 * ‖x‖ ^ 2 * r (‖x‖ ^ 2) + (6 + 4 * ↑l) * q (‖x‖ ^ 2)) * Y x
  have dY : Differentiable ℝ Y := h3.differentiable (by simp)
  have dY' (v) : Differentiable ℝ (pd v Y) :=
    ((h3.fderiv_right (m := 1) (by norm_cast)).clm_apply contDiff_const).differentiable (by simp)
  have dn : Differentiable ℝ fun x : Space => ‖x‖ ^ 2 := (contDiff_norm_sq ℝ (n := 1)).differentiable (by simp)
  have st {p q : ℝ → ℝ} (hp : ∀ t, HasDerivAt p (q t) t) {Z : Space → ℝ} (hZ : Differentiable ℝ Z) (k) :
      Differentiable ℝ (fun x => p (‖x‖ ^ 2) * Z x) ∧
      pd (unit k) (fun x => p (‖x‖ ^ 2) * Z x) = fun x => q (‖x‖ ^ 2) * (2 * (x k * Z x)) + p (‖x‖ ^ 2) * pd (unit k) Z x := by
    have d : Differentiable ℝ fun x : Space => p (‖x‖ ^ 2) := Differentiable.comp (fun t => (hp t).differentiableAt) dn
    refine ⟨d.mul hZ, ?_⟩
    --> ⊢ (pd (unit k) fun x => p (‖x‖ ^ 2) * Z x) = fun x => q (‖x‖ ^ 2) * (2 * (x.ofLp k * Z x)) + p (‖x‖ ^ 2) * pd (unit k) Z x
    ext x
    --> h1 : ∑ k, x✝.ofLp k * pd (unit k) Y x✝ = ↑l * Y x✝;  h2 : lap Y x✝ = 0
    --> ⊢ pd (unit k) (fun x => p (‖x‖ ^ 2) * Z x) x = …
    have := pd_norm_sq k 0 x
    --> this : pd (unit k) (fun y => ‖y - 0‖ ^ 2) x = 2 * (x.ofLp k - WithLp.ofLp 0 k)
    simp only [sub_zero, PiLp.zero_apply] at this
    --> this : pd (unit k) (fun y => ‖y‖ ^ 2) x = 2 * x.ofLp k
    rw [pd_mul (d x) (hZ x), pd_comp (hp _) (dn x), this]; /-> ⊢ q (‖x‖ ^ 2) * (2 * x.ofLp k) * Z x + p (‖x‖ ^ 2) * pd (unit k) Z x = … -/ ring
  have d2 (k : Fin 3) : Differentiable ℝ fun x : Space => 2 * (x k * Y x) := by fun_prop
  have e (k) : pd (unit k) (pd (unit k) fun x => p (‖x‖ ^ 2) * Y x) x = 4 * x k ^ 2 * r (‖x‖ ^ 2) * Y x +
      q (‖x‖ ^ 2) * (2 * Y x + 4 * x k * pd (unit k) Y x) + p (‖x‖ ^ 2) * pd (unit k) (pd (unit k) Y) x := by
    rw [(st hp dY k).2, pd_add ((st hq (d2 k) k).1 x) ((st hp (dY' _) k).1 x), (st hq (d2 k) k).2, (st hp (dY' _) k).2]
    --> ⊢ (fun x => r (‖x‖ ^ 2) * (2 * (x.ofLp k * (2 * (x.ofLp k * Y x)))) + q (‖x‖ ^ 2) * pd (unit k) (fun x => 2 * (x.ofLp k * Y x)) x) x + (fun x => q (‖x‖ ^ 2) * (2 * (x.ofLp k * pd (unit k) Y x)) + …) x = 4 * x.ofLp k ^ 2 * r (‖x‖ ^ 2) * Y x + q (‖x‖ ^ 2) * (2 * Y x + 4 * x.ofLp k * pd (unit k) Y x) + p (‖x‖ ^ 2) * pd (unit k) (pd (unit k) Y) x
    simp only [pd_const_mul]; rw [pd_mul (by fun_prop) (dY x), pd_coord]; simp; /-> ⊢ … + q (‖x‖ ^ 2) * (2 * (Y x + x.ofLp k * pd (unit k) Y x)) + (… + …) = … -/ ring
  simp only [lap, e, Fin.sum_univ_three] at h1 h2 ⊢
  --> h1 : x.ofLp 0 * pd (unit 0) Y x + x.ofLp 1 * pd (unit 1) Y x + x.ofLp 2 * pd (unit 2) Y x = ↑l * Y x
  --> h2 : pd (unit 0) (pd (unit 0) Y) x + pd (unit 1) (pd (unit 1) Y) x + pd (unit 2) (pd (unit 2) Y) x = 0
  --> ⊢ (long)
  linear_combination 4 * q (‖x‖ ^ 2) * h1 + p (‖x‖ ^ 2) * h2 - 4 * r (‖x‖ ^ 2) * Y x * nsq x

def DH (a : ℝ) (l n : ℕ) (r : ℝ) : ℝ := ∑ c ∈ range 3, (if c = 0 then -((n : ℝ) * (2 * l + 2 * n + 1)) else
  if c = 1 then 1 / 2 + a * (2 * l + 4 * n + 3) else -(2 * a ^ 2)) * ((r ^ 2) ^ (n + c - 1) * exp (-a * r ^ 2))
theorem trial_DH {a : ℝ} (ha : 0 < a) (l n) (C : Space) : Trial fun x => DH a l n ‖x - C‖ :=
  Trial.sum _ fun c _ => ((Trial.gaussian (Proper.id.sub_const _) ha).tempered_mul (by fun_prop)).const_mul _
theorem DH_perp {l : ℕ} {m : ℤ} (hm : m ∈ Icc (-l : ℤ) l) (n : ℕ) {a : ℝ} (ha : 0 < a) (C : Space) {v : Space → ℝ} (hv : Trial v)
    (H : ∀ d : Fin 3 → ℕ, d 0 + d 1 + d 2 ≤ l + 2 * n → Df (gto a C d) v = 0) :
    ∫ x, DH a l n ‖x - C‖ * (solidHarmonic l m (x - C) * v x) = 0 := by
  rw [← (PD.harm hm n).perp ha C hv H]; congr 1; ext x; rw [← mul_assoc]; congr 1
  --> x : Space
  --> ⊢ DH a l n ‖x - C‖ * solidHarmonic l m (x - C) = Dop (fun x => (‖x - C‖ ^ 2) ^ n * solidHarmonic l m (x - C) * rexp (-a * ‖x - C‖ ^ 2)) x
  let p (n : ℕ) (t : ℝ) := t ^ n * exp (-a * t)
  have hp (n t) : HasDerivAt (p n) (n * p (n - 1) t - a * p n t) t :=
    ((hasDerivAt_pow n t).mul ((hasDerivAt_id' t).const_mul (-a)).exp).congr_deriv (by simp only [p]; /-> H : ∀ (d : Fin 3 → ℕ), d 0 + d 1 + d 2 ≤ l + 2 * n✝ → Df (gto a C d) v = 0;  t : ℝ  ⊢ ↑n * t ^ (n - 1) * rexp (-a * t) + t ^ n * (rexp (-a * t) * (-a * 1)) = ↑n * (t ^ (n - 1) * rexp (-a * t)) - a * (t ^ n * rexp (-a * t)) -/ ring)
  have := lap_radial hm (hp n) (fun t => ((hp (n - 1) t).const_mul (n : ℝ)).sub ((hp n t).const_mul a)) (x - C)
  --> this : lap (fun x => p n (‖x‖ ^ 2) * solidHarmonic l m x) (x - C) = (4 * ‖x - C‖ ^ 2 * (↑n * (↑(n - 1) * p (n - 1 - 1) (‖x - C‖ ^ 2) - a * p (n - 1) (‖x - C‖ ^ 2)) - a * (↑n * p (n - 1) (‖x - C‖ ^ 2) - a * p n (‖x - C‖ ^ 2))) + (6 + 4 * ↑l) * (↑n * p (n - 1) (‖x - C‖ ^ 2) - a * p n (‖x - C‖ ^ 2))) * solidHarmonic l m (x - C)
  have tr (f : Space → ℝ) : lap (fun x => f (x - C)) x = lap f (x - C) := by
    refine sum_congr rfl fun k _ => ?_
    --> k : Fin 3;  x✝ : k ∈ univ
    --> ⊢ pd (unit k) (pd (unit k) fun x => f (x - C)) x = pd (unit k) (pd (unit k) f) (x - C)
    rw [show pd (unit k) (fun x => f (x - C)) = fun x => pd (unit k) f (x - C) from funext fun x => pd_translate C, pd_translate]
  rw [← tr] at this
  --> this : lap (fun x => p n (‖x - C‖ ^ 2) * solidHarmonic l m (x - C)) x = …
  simp only [mul_right_comm _ (solidHarmonic _ _ _)]
  --> ⊢ … = Dop (fun x => (‖x - C‖ ^ 2) ^ n * rexp (-a * ‖x - C‖ ^ 2) * solidHarmonic l m (x - C)) x
  rw [Dop]; erw [this]
  --> ⊢ … = (… - (4 * ‖x - C‖ ^ 2 * (↑n * (↑(n - 1) * p (n - 1 - 1) (‖x - C‖ ^ 2) - a * p (n - 1) (‖x - C‖ ^ 2)) - a * (↑n * p (n - 1) (‖x - C‖ ^ 2) - a * p n (‖x - C‖ ^ 2))) + (6 + 4 * ↑l) * (↑n * p (n - 1) (‖x - C‖ ^ 2) - a * p n (‖x - C‖ ^ 2))) * solidHarmonic l m (x - C)) / 2
  rcases n with _ | _ | n <;> simp [DH, sum_range_succ, p] <;> ring
end HO
end
end

-- Module One
def One.Facts : Prop :=
  (∀ «A» : ℕ, «A» < (5 : ℕ) → (∀ «l» : ℕ, «l» < (Numerics.«rL» (Numerics.«kind» «A»)) → (∀ «t» : ℕ, «t» < (Numerics.«rNT» (Numerics.«kind» «A») «l») → (((0 : ℝ) < (Numerics.«rta» (Numerics.«kind» «A») «l» «t»)) ∧ (((Numerics.«sa» (Numerics.«rts» «A» «l» «t»)) = … (the rest restates the numerics in Lean)
section
noncomputable section
namespace HO
open QM Numerics Finset Real Filter

theorem weight_of_le {V W : Space → ℝ} (hW : Weight W) (m : Measurable V) (h : ∀ x, |V x| ≤ W x) : Weight V := by
  obtain ⟨n, hn⟩ := hW
  --> n : ℕ;  hn : Integrable (fun x => W x / (1 + ‖x‖) ^ n) volume
  refine ⟨n, hn.mono' (Measurable.aestronglyMeasurable (by fun_prop)) (ae_of_all _ fun x => ?_)⟩
  --> x : Space  ⊢ ‖V x / (1 + ‖x‖) ^ n‖ ≤ W x / (1 + ‖x‖) ^ n
  rw [norm_div, Real.norm_of_nonneg (show 0 ≤ (1 + ‖x‖) ^ n by positivity)]; gcongr; /-> ⊢ ‖V x‖ ≤ W x -/ exact h x
theorem weight_rv (hb : Base.Facts) (h : Rad.Facts) (k) (C : Space) : Weight fun x => rv k ‖x - C‖ := by
  have := (kpos hb (j := 0) (by omega)).2.2.1
  --> this : 0 < kb 0
  have := (kpos hb (j := 1) (by omega)).2.2.1
  --> this : 0 < kb 1
  have e : Weight fun x => env ‖x - C‖ := weight_of_le (W := fun _ => env 0) (by fun_prop) (Continuous.measurable (by fun_prop))
    fun x => by rw [abs_of_nonneg (by linarith [env_ge h ‖x - C‖])]; /-> x : Space  ⊢ env ‖x - C‖ ≤ env 0 -/ exact env_anti h (norm_nonneg _)
  refine Weight.sub ?_ (weight_of_le (W := fun x => |rZ k| / ‖x - C‖ + |rCap k|) (by fun_prop) (by fun_prop) fun x => ?_)
  --> ⊢ Weight fun x => rSmooth k ‖x - C‖ ‖x - C‖
  · unfold rSmooth; by_cases h : k = 0 <;> simp only [h, if_true, if_false]
    --> h : k = 0
    --> ⊢ Weight fun x => kv 0 * rexp (-kb 0 * ‖x - C‖ ^ 2) + kv 1 * rexp (-kb 1 * ‖x - C‖ ^ 2) - (env ‖x - C‖ + rho + theta / 2 + 4 * rDel)
    · exact Weight.sub (by fun_prop (disch := positivity)) (((e.add (by fun_prop)).add (by fun_prop)).add (by fun_prop))
    --> h : ¬k = 0  ⊢ Weight fun x => rDel
    · fun_prop
  --> x : Space  ⊢ |max (rZ k / ‖x - C‖ - rCap k) 0| ≤ |rZ k| / ‖x - C‖ + |rCap k|
  · rw [abs_of_nonneg (le_max_right _ _)]
    --> ⊢ max (rZ k / ‖x - C‖ - rCap k) 0 ≤ |rZ k| / ‖x - C‖ + |rCap k|
    exact max_le ((le_abs_self _).trans ((abs_sub _ _).trans (by simp [abs_div]))) (by positivity)
theorem kind_lt (A) : kind A < 2 := by unfold kind; split_ifs <;> omega

theorem centre_nonneg (hb : Base.Facts) (h : Rad.Facts) (ho : One.Facts) {A} (hA : A < 5) {v : Space → ℝ} (hv : Trial v)
    (H : ∀ i < nG, Df (chi i) v = 0) :
    0 ≤ rT (kind A) * (∑ k, (∫ x, pd (unit k) v x * pd (unit k) v x) / 2) + ∫ x, rv (kind A) ‖x - nuc A‖ * (v x * v x) := by
  have cov := ho.1 A hA
  --> cov : ∀ l < rL (kind A), ∀ t < rNT (kind A) l, 0 < rta (kind A) l t ∧ sa (rts A l t) = rta (kind A) l t ∧ sn (rts A l t) = A ∧ l + 2 * rtn (kind A) l t < 11 ∧ ∀ a < 11, ∀ b < 11, ∀ c < 11, l + 2 * rtn (kind A) l t < a + b + c ∨ gidx (rts A l t) a b c < nG ∧ gs (gidx (rts A l t) a b c) = rts A l t ∧ gl (gidx (rts A l t) a b c) 0 = a ∧ gl (gidx (rts A l t) a b c) 1 = b ∧ gl (gidx (rts A l t) a b c) 2 = c
  have hk := kind_lt A
  --> hk : kind A < 2
  generalize kind A = k at *
  --> k : ℕ
  --> cov : ∀ l < rL k, ∀ t < rNT k l, 0 < rta k l t ∧ sa (rts A l t) = rta k l t ∧ sn (rts A l t) = A ∧ l + 2 * rtn k l t < 11 ∧ ∀ a < 11, ∀ b < 11, ∀ c < 11, l + 2 * rtn k l t < a + b + c ∨ …
  --> hk : k < 2  ⊢ 0 ≤ rT k * … + ∫ (x : Space), rv k ‖x - nuc A‖ * (v x * v x)
  have wv := weight_rv hb h k (nuc A)
  --> wv : Weight fun x => rv k ‖x - nuc A‖
  have tY (l m) : Tempered fun x => solidHarmonic l m (x - nuc A) := (tempered_solidHarmonic l m).comp (by fun_prop)
  let Y (l m j) (x : Space) := comb (rNT k l) (fun t x => DH (rta k l t) l (rtn k l t) ‖x - nuc A‖) (rtc k l j) x * solidHarmonic l m (x - nuc A)
  have tD (l) (hl : l ∈ range (rL k)) (t) (ht : t < rNT k l) := trial_DH (cov l (mem_range.1 hl) t ht).1 l (rtn k l t) (nuc A)
  --> tD : ∀ l ∈ range (rL k), ∀ t < rNT k l, Trial fun x => DH (rta k l t) l (rtn k l t) ‖x - nuc A‖
  let Q (v : Space → ℝ) := rT k * (∑ k, (∫ x, 1 * (pd (unit k) v x * pd (unit k) v x)) / 2) + (∫ x, rv k ‖x - nuc A‖ * (v x * v x)) +
    ∑ l ∈ range (rL k), ∑ m ∈ Icc (-l : ℤ) l, 1000000 * ∑ j ∈ range (rNC k l), (∫ x, Y l m j x * v x) ^ 2
  have wY (l) (hl : l ∈ range (rL k)) (m j) : Trial (Y l m j) := by
    simp only [Y, mul_comm _ (solidHarmonic _ _ _)]; /-> ⊢ Trial fun x => solidHarmonic l m (x - nuc A) * comb (rNT k l) (fun t x => DH (rta k l t) l (rtn k l t) ‖x - nuc A‖) (rtc k l j) x -/ exact (trial_comb (tD l hl) _).tempered_mul (tY l m)
  have test (f) (hf : Test f) : 0 ≤ Q f := by
    have S := sum_radialEnergy_le (w := fun _ => rT k) (v := rv k) (nuc A) (rL k) hf (fun _ _ => (h.1.2.2.2 k hk).2.le)
      continuous_const.locallyIntegrable (rv_cont k).locallyIntegrable measurable_const ((rSmooth_cont k).measurable.sub (by fun_prop))
      fun R hR => by simpa [h.2.1 k hk] using rad_ineq hb h hk (Nat.lt_succ_self _) hR
    --> S : ∑ l ∈ range (rL k), ∑ m ∈ Icc (-↑l) ↑l, radialEnergy (fun x => rT k) (rv k) l (partialWave (nuc A) l m f) ≤ ∫ (x : Space), rT k * (gradSq f x / 2) + rv k ‖x - nuc A‖ * f x ^ 2
    refine le_trans ?_ (add_le_add_left (S.trans_eq ?_) _)
    --> ⊢ 0 ≤ ∑ l ∈ range (rL k), ∑ m ∈ Icc (-↑l) ↑l, radialEnergy (fun x => rT k) (rv k) l (partialWave (nuc A) l m f) + ∑ l ∈ range (rL k), ∑ m ∈ Icc (-↑l) ↑l, 1000000 * ∑ j ∈ range (rNC k l), (∫ (x : Space), Y l m j x * f x) ^ 2
    · simp only [← sum_add_distrib]
      --> ⊢ 0 ≤ ∑ x ∈ range (rL k), ∑ x_1 ∈ Icc (-↑x) ↑x, (radialEnergy (fun x => rT k) (rv k) x (partialWave (nuc A) x x_1 f) + 1000000 * ∑ j ∈ range (rNC k x), (∫ (x_2 : Space), Y x x_1 j x_2 * f x_2) ^ 2)
      refine sum_nonneg fun l hl => sum_nonneg fun m hm => (rad_ineq hb h hk (l := l) (by simp at hl; /-> l : ℕ;  m : ℤ;  hm : m ∈ Icc (-↑l) ↑l;  hl : l < rL k  ⊢ l < rL k + 1 -/ omega)
        (test_partialWave hf (nuc A) l m)).trans_eq ?_
      --> l : ℕ;  hl : l ∈ range (rL k);  m : ℤ;  hm : m ∈ Icc (-↑l) ↑l
      --> ⊢ radialEnergy (fun x => rT k) (rv k) l (partialWave (nuc A) l m f) + 1000000 * ∑ j ∈ range (rNC k l), (∫ (r : ℝ) in Set.Ioi 0, ry k l j r * r * partialWave (nuc A) l m f r) ^ 2 = radialEnergy (fun x => rT k) (rv k) l (partialWave (nuc A) l m f) + 1000000 * ∑ j ∈ range (rNC k l), (∫ (x : Space), Y l m j x * f x) ^ 2
      congr 2; refine scg fun j _ => ?_; congr 1
      --> j : ℕ;  x✝ : j < rNC k l
      --> ⊢ ∫ (r : ℝ) in Set.Ioi 0, ry k l j r * r * partialWave (nuc A) l m f r = ∫ (x : Space), Y l m j x * f x
      have e (x) : Y l m j x = timesHarmonic (fun r => r ^ l * ∑ t ∈ range (rNT k l), rtc k l j t * DH (rta k l t) l (rtn k l t) r) l m (x - nuc A) := by
        rw [timesHarmonic_pow_mul hm]; /-> ⊢ Y l m j x = (∑ t ∈ range (rNT k l), rtc k l j t * DH (rta k l t) l (rtn k l t) ‖x - nuc A‖) * solidHarmonic l m (x - nuc A) -/ rfl
      have i : Integrable fun x => Y l m j x * f x := hf.integrable_mul (wY l hl m j).continuous
      simp only [e] at i ⊢
      --> i : Integrable (fun x => timesHarmonic (fun r => r ^ l * ∑ t ∈ range (rNT k l), rtc k l j t * DH (rta k l t) l (rtn k l t) r) l m (x - nuc A) * f x) volume
      --> ⊢ … = ∫ (x : Space), timesHarmonic (fun r => r ^ l * ∑ t ∈ range (rNT k l), rtc k l j t * DH (rta k l t) l (rtn k l t) r) l m (x - nuc A) * f x
      rw [integral_timesHarmonic_mul _ i]; congr 1; ext r
      --> r : ℝ  ⊢ … = r ^ 2 * ((r ^ l * …) * partialWave (nuc A) l m f r)
      have := sum_range_div_mod (rNT k l) 3 fun t c => rtc k l j t * rcf (rta k l t) l (rtn k l t) c * rm0 (l + 2 * (rtn k l t + c - 1) + 1) (rta k l t) r r
      --> this : ∑ p ∈ range (rNT k l * 3), rtc k l j (p / 3) * rcf (rta k l (p / 3)) l (rtn k l (p / 3)) (p % 3) * rm0 (l + 2 * (rtn k l (p / 3) + p % 3 - 1) + 1) (rta k l (p / 3)) r r = ∑ i ∈ range (rNT k l), ∑ j_1 ∈ range 3, rtc k l j i * rcf (rta k l i) l (rtn k l i) j_1 * rm0 (l + 2 * (rtn k l i + j_1 - 1) + 1) (rta k l i) r r
      rw [show ry k l j r = _ from this]
      --> ⊢ (∑ i ∈ range (rNT k l), ∑ j_1 ∈ range 3, rtc k l j i * rcf (rta k l i) l (rtn k l i) j_1 * rm0 (l + 2 * (rtn k l i + j_1 - 1) + 1) (rta k l i) r r) * r * partialWave (nuc A) l m f r = …
      simp only [DH, mul_sum, sum_mul, rcf, rm0, pow_add, pow_mul]; sring
    --> ⊢ ∫ (x : Space), rT k * (gradSq f x / 2) + rv k ‖x - nuc A‖ * f x ^ 2 = rT k * ∑ k, (∫ (x : Space), 1 * (pd (unit k) f x * pd (unit k) f x)) / 2 + ∫ (x : Space), rv k ‖x - nuc A‖ * (f x * f x)
    · generalize hV : (fun x => rv k ‖x - nuc A‖) = V at wv
      --> V : Space → ℝ;  hV : (fun x => rv k ‖x - nuc A‖) = V;  wv : Weight V
      simp only [show ∀ x, rv k ‖x - nuc A‖ = V x from congrFun hV, gradSq, sq, one_mul]
      --> ⊢ ∫ (x : Space), rT k * ((∑ x_1, pd (unit x_1) f x * pd (unit x_1) f x) / 2) + V x * (f x * f x) = rT k * ∑ x, (∫ (x_1 : Space), pd (unit x) f x_1 * pd (unit x) f x_1) / 2 + ∫ (x : Space), V x * (f x * f x)
      simp (disch := fun_prop) only [integral_add, integral_const_mul, integral_div, integral_finsetSum, sum_div]
  obtain ⟨F, hF⟩ := hv.exists_approximates
  --> F : ℕ → Space → ℝ;  hF : Approximates F v
  have lim : Tendsto (fun n => Q (F n)) atTop (nhds (Q v)) :=
    (((tendsto_finsetSum _ fun k _ => (((hF.slope _).mul (hF.slope _)).integral_mul (V := fun _ => 1) (by fun_prop)).div_const 2).const_mul _).add
      ((hF.value.mul hF.value).integral_mul wv)).add (tendsto_finsetSum _ fun l hl => tendsto_finsetSum _ fun m _ =>
        (tendsto_finsetSum _ fun j _ => (hF.value.integral_mul (by have := wY l hl m j; generalize Y l m j = y at *; fun_prop)).pow 2).const_mul _)
  refine (ge_of_tendsto' lim fun n => test _ (hF.test n)).trans_eq ?_
  --> ⊢ Q v = rT k * ∑ k, (∫ (x : Space), pd (unit k) v x * pd (unit k) v x) / 2 + ∫ (x : Space), rv k ‖x - nuc A‖ * (v x * v x)
  simp only [Q, one_mul, add_eq_left]
  --> ⊢ ∑ l ∈ range (rL k), ∑ m ∈ Icc (-↑l) ↑l, 1000000 * ∑ j ∈ range (rNC k l), (∫ (x : Space), Y l m j x * v x) ^ 2 = 0
  refine sum_eq_zero fun l hl => sum_eq_zero fun m hm => mul_eq_zero_of_right _ (sum_eq_zero fun j _ => pow_eq_zero_iff two_ne_zero |>.2 ?_)
  --> l : ℕ;  hl : l ∈ range (rL k);  m : ℤ;  hm : m ∈ Icc (-↑l) ↑l;  j : ℕ;  x✝ : j ∈ range (rNC k l)
  --> ⊢ ∫ (x : Space), Y l m j x * v x = 0
  simp only [Y, mul_assoc]
  --> ⊢ ∫ (x : Space), comb (rNT k l) (fun t x => DH (rta k l t) l (rtn k l t) ‖x - nuc A‖) (rtc k l j) x * (solidHarmonic l m (x - nuc A) * v x) = 0
  rw [int_comb (tD l hl) _ (by have := hv.tempered_mul (tY l m); generalize (fun x => solidHarmonic l m (x - nuc A) * v x) = y at *; /-> y : Space → ℝ;  this : Trial y  ⊢ Weight y -/ fun_prop)]
  --> ⊢ ∑ i ∈ range (rNT k l), rtc k l j i * ∫ (x : Space), DH (rta k l i) l (rtn k l i) ‖x - nuc A‖ * … = 0
  refine sum_eq_zero fun t ht => ?_
  --> t : ℕ;  ht : t ∈ range (rNT k l)
  --> ⊢ rtc k l j t * ∫ (x : Space), DH (rta k l t) l (rtn k l t) ‖x - nuc A‖ * … = 0
  obtain ⟨a0, a1, a2, a3, a4⟩ := cov l (mem_range.1 hl) t (mem_range.1 ht)
  --> a0 : 0 < rta k l t;  a1 : sa (rts A l t) = rta k l t;  a2 : sn (rts A l t) = A
  --> a3 : l + 2 * rtn k l t < 11
  --> a4 : ∀ a < 11, ∀ b < 11, ∀ c < 11, l + 2 * rtn k l t < a + b + c ∨ gidx (rts A l t) a b c < nG ∧ gs (gidx (rts A l t) a b c) = rts A l t ∧ gl (gidx (rts A l t) a b c) 0 = a ∧ gl (gidx (rts A l t) a b c) 1 = b ∧ gl (gidx (rts A l t) a b c) 2 = c
  rw [DH_perp hm _ a0 _ hv fun d hd => ?_, mul_zero]
  --> d : Fin 3 → ℕ;  hd : d 0 + d 1 + d 2 ≤ l + 2 * rtn k l t  ⊢ Df (gto (rta k l t) (nuc A) d) v = 0
  obtain ⟨b0, b1, b2, b3, b4⟩ := (a4 (d 0) (by omega) (d 1) (by omega) (d 2) (by omega)).resolve_left (by omega)
  --> b0 : gidx (rts A l t) (d 0) (d 1) (d 2) < nG
  --> b1 : gs (gidx (rts A l t) (d 0) (d 1) (d 2)) = rts A l t
  --> b2 : gl (gidx (rts A l t) (d 0) (d 1) (d 2)) 0 = d 0
  --> b3 : gl (gidx (rts A l t) (d 0) (d 1) (d 2)) 1 = d 1
  --> b4 : gl (gidx (rts A l t) (d 0) (d 1) (d 2)) 2 = d 2
  rw [← H _ b0, chi, b1, a1, a2]; congr 2; ext k; fin_cases k; /-> ⊢ d ((fun i => i) ⟨0, ⋯⟩) = gl (gidx (rts A l t) (d 0) (d 1) (d 2)) ↑((fun i => i) ⟨0, ⋯⟩) -/ exacts [b2.symm, b3.symm, b4.symm]

theorem find_cell (g : ℕ → ℝ) {x : ℝ} {n} (a : g 0 < x) (b : x ≤ g n) : ∃ i < n, g i ≤ x ∧ x ≤ g (i + 1) := by
  induction n with
  --> b : x ≤ g 0  ⊢ ∃ i < 0, g i ≤ x ∧ x ≤ g (i + 1)
  | zero => linarith
  | succ n ih =>
    --> ih : x ≤ g n → ∃ i < n, g i ≤ x ∧ x ≤ g (i + 1);  b : x ≤ g (n + 1)
    --> ⊢ ∃ i < n + 1, g i ≤ x ∧ x ≤ g (i + 1)
    rcases le_total x (g n) with h | h
    --> h : x ≤ g n
    · obtain ⟨i, hi, k⟩ := ih h; /-> i : ℕ;  hi : i < n;  k : g i ≤ x ∧ x ≤ g (i + 1) -/ exact ⟨i, by omega, k⟩
    --> h : g n ≤ x
    · exact ⟨n, by omega, h, b⟩
theorem envelope (h : Rad.Facts) (ho : One.Facts) (x : Space) :
    ∑ A ∈ range 4, (rZ 1 / ‖x - nuc (A + 1)‖ - max (rZ 1 / ‖x - nuc (A + 1)‖ - rCapH) 0) ≤ env ‖x - nuc 0‖ := by
  have hZ : 0 < rZ 1 := by have := (h.1.2.2.2 1 (by simp)).1; simp [rZ, NZ]; /-> this : 0 < rSig 1  ⊢ 0 < 1 + rSig 1 -/ linarith
  have hc := h.1.2.1
  --> hc : 0 < rCapH
  obtain ⟨-, ⟨b0, b1, b2⟩, hB, -⟩ := ho
  --> b0 : Numerics.box 0 ≤ -62;  b1 : 62 ≤ Numerics.box nBox;  b2 : rZ 1 ≤ 1.5
  --> hB : ∀ i < nBox, ∀ j < nBox, ∀ k < nBox, ∑ A ∈ range 4, capZ / max capR √(boxNear (A + 1) 0 i + boxNear (A + 1) 1 j + boxNear (A + 1) 2 k) ≤ env √(boxFar 0 i + boxFar 1 j + boxFar 2 k)
  have st {d r : ℝ} (hd : d ≤ r) : rZ 1 / r - max (rZ 1 / r - rCapH) 0 ≤ capZ / max capR d := by
    have : 0 < capR := div_pos hZ hc
    rcases le_total capR d with k | k
    --> k : capR ≤ d
    · rw [max_eq_right k]; /-> ⊢ rZ 1 / r - max (rZ 1 / r - rCapH) 0 ≤ capZ / d -/ exact (sub_le_self _ (le_max_right _ _)).trans (div_le_div_of_nonneg_left hZ.le (by linarith) hd)
    --> k : d ≤ capR
    · rw [max_eq_left k, show capZ / capR = rCapH by unfold capZ capR; field_simp]; /-> ⊢ rZ 1 / r - max (rZ 1 / r - rCapH) 0 ≤ rCapH -/ linarith [le_max_left (rZ 1 / r - rCapH) 0]
  by_cases far : ∃ k, 62 ≤ |x k|
  --> far : ∃ k, 62 ≤ |x.ofLp k|
  · obtain ⟨k, hk⟩ := far
    --> k : Fin 3;  hk : 62 ≤ |x.ofLp k|
    refine le_trans (sle (g := fun _ => 1.5 / 60) fun A _ => (st (d := 60) ?_).trans ?_) (le_trans (by norm_num) (env_ge h _))
    --> A : ℕ;  x✝ : A < 4  ⊢ 60 ≤ ‖x - nuc (A + 1)‖
    · have a : |x k - nuc (A + 1) k| ≤ ‖x - nuc (A + 1)‖ := PiLp.norm_apply_le (x - nuc (A + 1)) k
      have b : |nuc (A + 1) k| ≤ 2 := by rw [nuc_apply, NX]; /-> ⊢ |if A + 1 = 0 then -48e-3 else if A + 1 = 3 then 1.68 else if A + 1 = 1 ∧ ↑k = 1 ∨ A + 1 = 2 ∧ ↑k = 0 ∨ A + 1 = 4 ∧ ↑k = 2 then 1.104 else -1.2| ≤ 2 -/ split_ifs <;> norm_num [abs_le]
      linarith [abs_sub_abs_le_abs_sub (x k) (nuc (A + 1) k)]
    --> A : ℕ;  x✝ : A < 4  ⊢ capZ / max capR 60 ≤ 1.5 / 60
    · exact div_le_div₀ (by norm_num) b2 (by norm_num) (le_max_right _ _)
  --> far : ¬∃ k, 62 ≤ |x.ofLp k|
  · push Not at far
    --> far : ∀ (k : Fin 3), |x.ofLp k| < 62
    have (k : Fin 3) := find_cell box (x := x k) (n := nBox) (by linarith [(abs_lt.1 (far k)).1]) (by linarith [(abs_lt.1 (far k)).2])
    --> this : ∀ (k : Fin 3), ∃ i < nBox, Numerics.box i ≤ x.ofLp k ∧ x.ofLp k ≤ Numerics.box (i + 1)
    choose i hi lo up using this
    --> i : Fin 3 → ℕ;  hi : ∀ (k : Fin 3), i k < nBox;  lo : ∀ (k : Fin 3), Numerics.box (i k) ≤ x.ofLp k
    --> up : ∀ (k : Fin 3), x.ofLp k ≤ Numerics.box (i k + 1)
    have near (A) (k : Fin 3) : boxNear A k (i k) ≤ (x k - nuc A k) ^ 2 := by
      rw [← sq_abs, nuc_apply]
      --> ⊢ boxNear A (↑k) (i k) ≤ |x.ofLp k - NX A ↑k| ^ 2
      exact pow_le_pow_left₀ (le_max_left _ _) (max_le (abs_nonneg _) (max_le (by linarith [lo k, le_abs_self (x k - NX A k)])
        (by linarith [up k, neg_le_abs (x k - NX A k)]))) 2
    have fr (k : Fin 3) : (x k - nuc 0 k) ^ 2 ≤ boxFar k (i k) := by
      rw [nuc_apply]
      --> ⊢ (x.ofLp k - NX 0 ↑k) ^ 2 ≤ boxFar (↑k) (i k)
      exact sq_le_sq' (neg_le.1 (le_max_of_le_right (by linarith [lo k]))) (le_max_of_le_left (by linarith [up k]))
    refine le_trans (sle fun A _ => st ?_) ((hB _ (hi 0) _ (hi 1) _ (hi 2)).trans (env_anti h ?_))
    --> A : ℕ;  x✝ : A < 4
    --> ⊢ √(boxNear (A + 1) 0 (i 0) + boxNear (A + 1) 1 (i 1) + boxNear (A + 1) 2 (i 2)) ≤ ‖x - nuc (A + 1)‖
    · rw [sqrt_le_left (norm_nonneg _), nsq']; /-> ⊢ … + boxNear (A + 1) 2 (i 2) ≤ (x.ofLp 0 - (nuc (A + 1)).ofLp 0) ^ 2 + (x.ofLp 1 - (nuc (A + 1)).ofLp 1) ^ 2 + (x.ofLp 2 - (nuc (A + 1)).ofLp 2) ^ 2 -/ exact add_le_add (add_le_add (near _ 0) (near _ 1)) (near _ 2)
    --> ⊢ ‖x - nuc 0‖ ≤ √(boxFar 0 (i 0) + boxFar 1 (i 1) + boxFar 2 (i 2))
    · apply le_sqrt_of_sq_le; rw [nsq']; /-> ⊢ (x.ofLp 0 - (nuc 0).ofLp 0) ^ 2 + (x.ofLp 1 - (nuc 0).ofLp 1) ^ 2 + (x.ofLp 2 - (nuc 0).ofLp 2) ^ 2 ≤ boxFar 0 (i 0) + boxFar 1 (i 1) + boxFar 2 (i 2) -/ exact add_le_add (add_le_add (fr 0) (fr 1)) (fr 2)

theorem sa_pos (hc : Cart.Facts) {i} (hi : i < nG) : 0 < sa (gs i) := hc.1 i hi
theorem trial_chi (hc : Cart.Facts) : ∀ i < nG, Trial (chi i) := fun _ hi => trial_gto (sa_pos hc hi)
theorem cD_eq (hb : Base.Facts) (hc : Cart.Facts) : ∀ i < nG, ∀ j < nG, cmat 0 i j = Df (chi i) (chi j) :=
  cmat_eq hc (fun _ _ => cmat0_0 hb) fun _ _ => Df_comm _ _
theorem Df_comb {n f} (h : ∀ i < n, Trial (f i)) (c) {v} (hv : Trial v) : Df (comb n f c) v = ∑ i ∈ range n, c i * Df (f i) v :=
  form₁_sum (by fun_prop) _ _ (fun i hi => h i (mem_range.1 hi)) hv
theorem Df_add {f g v} (hf : Trial f) (hg : Trial g) (hv : Trial v) : Df (fun x => f x + g x) v = Df f v + Df g v :=
  form₁_add (by fun_prop) hf hg hv
theorem Df_sq {f g} (hf : Trial f) (hg : Trial g) : Df (fun x => f x + g x) (fun x => f x + g x) = Df f f + 2 * Df f g + Df g g := by
  rw [Df_add hf hg (by fun_prop), Df_comm f, Df_comm g, Df_add hf hg hf, Df_add hf hg hg, Df_comm g f]; /-> ⊢ Df f f + Df f g + (Df f g + Df g g) = Df f f + 2 * Df f g + Df g g -/ ring

theorem piece_le (hb : Base.Facts) (hc : Cart.Facts) {A} (hA : A < 5) (hs : 0 < rSig (kind A)) {v : Space → ℝ} (hv : Trial v)
    (H : ∀ i < nG, Df (chi i) v = 0) (a : ℕ → ℝ) :
    ∫ x, (NZ A * (1 / ‖x - nuc A‖) + dl A 0 * US x) * ((comb nG chi a x + v x) * (comb nG chi a x + v x) - v x * v x) -
      rSig (kind A) * (1 / ‖x - nuc A‖ * (v x * v x)) ≤ quad nG (piece A) a := by
  have tc := trial_chi hc
  --> tc : ∀ i < nG, Trial (chi i)
  have td : ∀ i < nG, Trial (Dop (chi i)) := fun i hi => trial_Dop (sa_pos hc hi) _ _
  have tU := tempered_US hb
  --> tU : Tempered US
  let b i := ∑ j ∈ range nG, a j * fitC A j i
  have i1 := int_comb2 tc tc (by fun_prop) (cmat_eq hc (fun _ _ => cmat0_1 hb) fun i j => by simp only [mul_comm (chi i _)]) a a
  --> i1 : ∫ (x : Space), US x * (comb nG chi a x * comb nG chi a x) = bil nG nG (cmat 1) a a
  have i2 := int_comb2 tc tc (by fun_prop) (cmat_eq hc (fun _ _ => cmat0_2 hb) fun i j => by simp only [mul_comm (chi i _)]) a a
  --> i2 : ∫ (x : Space), ‖x - nuc 0‖ * US x ^ 2 * (comb nG chi a x * comb nG chi a x) = bil nG nG (cmat 2) a a
  have i3 := int_comb2 tc tc (by fun_prop) (cmat_eq hc (fun _ _ p q => cmat0_C hb p q hA) fun i j => by simp only [mul_comm (chi i _)]) a a
  --> i3 : ∫ (x : Space), 1 / ‖x - nuc A‖ * (comb nG chi a x * comb nG chi a x) = bil nG nG (cmat (3 + A)) a a
  have i4 := int_comb2 td td (by fun_prop) (cmat_eq hc (fun _ _ p q => cmat0_R hb p q hA) fun i j => by simp only [mul_comm (Dop (chi i) _)]) b b
  --> i4 : ∫ (x : Space), ‖x - nuc A‖ * (comb nG (fun i => Dop (chi i)) b x * comb nG (fun i => Dop (chi i)) b x) = bil nG nG (cmat (8 + A)) b b
  have i5 := int_comb2 td tc (by fun_prop) (fun i hi j hj => cDU_eq hb (sa_pos hc hi) (sa_pos hc hj)) b a
  --> i5 : ∫ (x : Space), ‖x - nuc 0‖ * US x * (comb nG (fun i => Dop (chi i)) b x * comb nG chi a x) = bil nG nG (fun i j => cDU i j) b a
  have i6 := int_comb1 td tc (fun i hi j hj => (cD_eq hb hc i hi j hj).trans (Df_gto (sa_pos hc hi) _ _ (tc j hj))) b a
  --> i6 : ∫ (x : Space), comb nG (fun i => Dop (chi i)) b x * comb nG chi a x = bil nG nG (cmat 0) b a
  have i7 : ∫ x, comb nG (fun i => Dop (chi i)) b x * v x = 0 := by
    rw [int_comb td _ (by fun_prop)]
    --> ⊢ ∑ i ∈ range nG, b i * ∫ (x : Space), Dop (chi i) x * v x = 0
    exact sum_eq_zero fun i hi => mul_eq_zero_of_right _ ((Df_gto (hc.1 i (mem_range.1 hi)) _ _ hv).symm.trans (H i (mem_range.1 hi)))
  have e : quad nG (fun p q => ∑ i ∈ range nG, fitC A p i * fitT A q i) a =
      bil nG nG (cmat (8 + A)) b b - 2 * NZ A * bil nG nG (cmat 0) b a - 2 * dl A 0 * bil nG nG cDU b a + 2 * rSig (kind A) * 0 := by
    trans ∑ i ∈ range nG, b i * ∑ q ∈ range nG, a q * fitT A q i
    --> ⊢ … = ∑ i ∈ range nG, b i * ∑ q ∈ range nG, a q * fitT A q i
    · simp only [quad, b, sum_mul]; simp only [mul_sum, sum_mul]; symm; rw [sum_comm]; refine scg fun _ _ => ?_; rw [sum_comm]; /-> x✝ : x✝¹ < nG  ⊢ ∑ y ∈ range nG, ∑ x ∈ range nG, a x✝¹ * fitC A x✝¹ x * (a y * fitT A y x) = ∑ x ∈ range nG, ∑ i ∈ range nG, a x✝¹ * (fitC A x✝¹ i * fitT A x i) * a x -/ sring
    --> ⊢ ∑ i ∈ range nG, b i * ∑ q ∈ range nG, a q * fitT A q i = …
    · simp only [fitT, bil, mul_sub, sum_sub_distrib, mul_sum, mul_zero, add_zero]
      congr 1; congr 1
      --> ⊢ ∑ x ∈ range nG, ∑ x_1 ∈ range nG, ∑ i ∈ range nG, b x * (a x_1 * (cmat (8 + A) x i * fitC A x_1 i)) = ∑ i ∈ range nG, ∑ j ∈ range nG, b i * cmat (8 + A) i j * b j
      · refine scg fun i _ => ?_; rw [sum_comm]; refine scg fun j _ => ?_; generalize b i = y; simp only [b, mul_sum]; /-> i : ℕ;  x✝¹ : i < nG;  j : ℕ;  x✝ : j < nG;  y : ℝ  ⊢ ∑ x ∈ range nG, y * (a x * (cmat (8 + A) i j * fitC A x j)) = ∑ i_1 ∈ range nG, y * cmat (8 + A) i j * (a i_1 * fitC A i_1 j) -/ sring
      --> ⊢ ∑ x ∈ range nG, ∑ i ∈ range nG, b x * (a i * (2 * NZ A * cmat 0 x i)) = ∑ x ∈ range nG, ∑ i ∈ range nG, 2 * NZ A * (b x * cmat 0 x i * a i)
      all_goals sring
  unfold piece; simp only [quad_add, quad_mul, e]
  --> ⊢ … ≤ (NZ A + NZ A ^ 2 / rSig (kind A)) * quad nG (cmat (3 + A)) a + dl A 0 * (1 + 2 * NZ A / rSig (kind A)) * quad nG (cmat 1) a + dl A 0 ^ 2 / rSig (kind A) * quad nG (cmat 2) a + 1 / rSig (kind A) * (bil nG nG (cmat (8 + A)) b b - 2 * NZ A * bil nG nG (cmat 0) b a - 2 * dl A 0 * bil nG nG cDU b a + 2 * rSig (kind A) * 0)
  simp only [← bil_self]
  --> ⊢ … ≤ (NZ A + NZ A ^ 2 / rSig (kind A)) * bil nG nG (cmat (3 + A)) a a + … * bil nG nG (cmat 1) a a + dl A 0 ^ 2 / rSig (kind A) * bil nG nG (cmat 2) a a + …
  rw [← i1, ← i2, ← i3, ← i4, ← i5, ← i6, ← i7]
  have t1 := trial_comb tc a
  --> t1 : Trial (comb nG chi a)  ⊢ (long)
  have t2 := trial_comb td b
  --> t2 : Trial (comb nG (fun i => Dop (chi i)) b)  ⊢ (long)
  generalize comb nG chi a = u at t1 ⊢
  --> u : Space → ℝ;  t1 : Trial u  ⊢ (long)
  generalize comb nG (fun i => Dop (chi i)) b = f at t2 ⊢
  --> f : Space → ℝ;  t2 : Trial f  ⊢ (long)
  simp (disch := fun_prop) only [← integral_const_mul, ← integral_add, ← integral_sub]
  --> ⊢ ∫ (x : Space), … * ((u x + v x) * (u x + v x) - v x * v x) - … ≤ ∫ (a : Space), (NZ A + NZ A ^ 2 / rSig (kind A)) * (1 / ‖a - nuc A‖ * (u a * u a)) + … * (US a * (u a * u a)) + dl A 0 ^ 2 / rSig (kind A) * (‖a - nuc 0‖ * US a ^ 2 * (u a * u a)) + 1 / rSig (kind A) * (‖a - nuc A‖ * (f a * f a) - 2 * NZ A * (f a * u a) - 2 * dl A 0 * (‖a - nuc 0‖ * US a * (f a * u a)) + 2 * rSig (kind A) * (f a * v a))
  refine integral_mono_ae (by fun_prop) (by fun_prop) ((ae_ne (nuc A)).mono fun x hx => ?_)
  --> x : Space;  hx : 0 < ‖x - nuc A‖  ⊢ (fun x => …) x ≤ (fun a => …) x
  have : 0 ≤ ‖x - nuc A‖ / rSig (kind A) * ((NZ A / ‖x - nuc A‖ + dl A 0 * US x) * u x - f x - rSig (kind A) / ‖x - nuc A‖ * v x) ^ 2 := by positivity
  refine sub_nonneg.1 (this.trans_eq ?_)
  --> ⊢ ‖x - nuc A‖ / rSig (kind A) * ((NZ A / ‖x - nuc A‖ + dl A 0 * US x) * u x - f x - rSig (kind A) / ‖x - nuc A‖ * v x) ^ 2 = … - (fun x => (NZ A * (1 / ‖x - nuc A‖) + dl A 0 * US x) * ((u x + v x) * (u x + v x) - v x * v x) - rSig (kind A) * (1 / ‖x - nuc A‖ * (v x * v x))) x
  by_cases z : A = 0
  --> z : A = 0
  · subst z; field_simp; ring
  --> z : ¬A = 0
  · simp only [dl_eq, z, if_false]; field_simp; ring

theorem solve_pd {n} {M : ℕ → ℕ → ℝ} {e : ℝ} (he : 0 < e) (h : psd n fun i j => M i j - if i = j then e else 0) (b : ℕ → ℝ) :
    ∃ a : ℕ → ℝ, ∀ j < n, ∑ i ∈ range n, a i * M i j = b j := …  -- left out, as it's proved elsewhere

theorem one_body (hb : Base.Facts) (hc : Cart.Facts) (h : Rad.Facts) (ho : One.Facts) {u : Space → ℝ} (hu : Trial u) :
    ∃ a v, Trial v ∧ u = (fun x => comb nG chi a x + v x) ∧ (∀ i < nG, Df (chi i) v = 0) ∧
      quad nG oneH a + theta * Df v v ≤ form₁ Ve u u := by
  have tc := trial_chi hc
  --> tc : ∀ i < nG, Trial (chi i)
  obtain ⟨a, ha⟩ := solve_pd (by positivity) ho.2.2.2.1 fun j => Df u (chi j)
  --> a : ℕ → ℝ;  ha : ∀ j < nG, ∑ i ∈ range nG, a i * cmat 0 i j = Df u (chi j)
  have t0 := trial_comb tc a
  --> t0 : Trial (comb nG chi a)
  obtain ⟨v, hv, rfl⟩ : ∃ v, Trial v ∧ u = fun x => comb nG chi a x + v x := ⟨fun x => u x - comb nG chi a x, by fun_prop, by simp⟩
  --> ⊢ ∃ a_1 v_1, Trial v_1 ∧ ((fun x => comb nG chi a x + v x) = fun x => comb nG chi a_1 x + v_1 x) ∧ (∀ i < nG, Df (chi i) v_1 = 0) ∧ quad nG oneH a_1 + theta * Df v_1 v_1 ≤ form₁ Ve (fun x => comb nG chi a x + v x) fun x => comb nG chi a x + v x
  have H : ∀ i < nG, Df (chi i) v = 0 := fun j hj => by
    --> j : ℕ;  hj : j < nG  ⊢ Df (chi j) v = 0
    have := ha j hj
    --> this : ∑ i ∈ range nG, a i * cmat 0 i j = Df (fun x => comb nG chi a x + v x) (chi j)
    rw [Df_add t0 hv (tc j hj), Df_comb tc _ (tc j hj), scg fun i hi => by rw [cD_eq hb hc i hi j hj]] at this
    --> this : ∑ i ∈ range nG, a i * Df (chi i) (chi j) = ∑ i ∈ range nG, a i * Df (chi i) (chi j) + Df v (chi j)
    rw [Df_comm]; /-> ⊢ Df v (chi j) = 0 -/ linarith
  refine ⟨a, v, hv, rfl, H, ?_⟩
  --> ⊢ quad nG oneH a + theta * Df v v ≤ form₁ Ve (fun x => comb nG chi a x + v x) fun x => comb nG chi a x + v x
  have d0 : Df (comb nG chi a) v = 0 := by rw [Df_comb tc _ hv]; /-> ⊢ ∑ i ∈ range nG, a i * Df (chi i) v = 0 -/ exact sum_eq_zero fun i hi => by rw [H i (mem_range.1 hi), mul_zero]
  have d1 : Df (comb nG chi a) (comb nG chi a) = quad nG (cmat 0) a :=
    (form₁_sum_sum (by fun_prop) _ _ _ _ (by simpa using tc) (by simpa using tc)).trans
      (scg fun i hi => scg fun j hj => by rw [cD_eq hb hc i hi j hj]; /-> i : ℕ;  hi : i < nG;  j : ℕ;  hj : j < nG  ⊢ a i * form₁ (fun x => 1 / 2) (chi i) (chi j) * a j = a i * Df (chi i) (chi j) * a j -/ rfl)
  have d2 := Df_sq t0 hv
  --> d2 : (Df (fun x => comb nG chi a x + v x) fun x => comb nG chi a x + v x) = Df (comb nG chi a) (comb nG chi a) + 2 * Df (comb nG chi a) v + Df v v
  rw [d0, d1] at d2
  --> d2 : (Df (fun x => comb nG chi a x + v x) fun x => comb nG chi a x + v x) = quad nG (cmat 0) a + 2 * 0 + Df v v
  have P := sle fun A hA => piece_le hb hc hA (h.1.2.2.2 _ (kind_lt A)).1 hv H a
  --> P : ∑ i ∈ range 5, ∫ (x : Space), (NZ i * (1 / ‖x - nuc i‖) + dl i 0 * US x) * ((comb nG chi a x + v x) * (comb nG chi a x + v x) - v x * v x) - rSig (kind i) * (1 / ‖x - nuc i‖ * (v x * v x)) ≤ ∑ i ∈ range 5, quad nG (piece i) a
  have C := sum_nonneg (s := range 5) fun A hA => centre_nonneg hb h ho (mem_range.1 hA) hv H
  --> C : 0 ≤ ∑ i ∈ range 5, (rT (kind i) * ∑ k, (∫ (x : Space), pd (unit k) v x * pd (unit k) v x) / 2 + ∫ (x : Space), rv (kind i) ‖x - nuc i‖ * (v x * v x))
  unfold oneH; rw [quad_sub, quad_sum]
  --> ⊢ quad nG (cmat 0) a - ∑ a_1 ∈ range 5, quad nG (piece a_1) a + theta * Df v v ≤ …
  generalize comb nG chi a = u at *
  --> t0 : Trial u;  hu : Trial fun x => u x + v x
  --> ha : ∀ j < nG, ∑ i ∈ range nG, a i * cmat 0 i j = Df (fun x => u x + v x) (chi j);  d0 : Df u v = 0
  --> d1 : Df u u = quad nG (cmat 0) a
  --> d2 : (Df (fun x => u x + v x) fun x => u x + v x) = quad nG (cmat 0) a + 2 * 0 + Df v v
  --> P : ∑ i ∈ range 5, ∫ (x : Space), … * ((u x + v x) * (u x + v x) - v x * v x) - … ≤ ∑ i ∈ range 5, quad nG (piece i) a
  --> ⊢ … ≤ form₁ Ve (fun x => u x + v x) fun x => u x + v x
  have tU := tempered_US hb
  --> tU : Tempered US
  have wV := weight_Ve hb
  --> wV : Weight Ve
  obtain ⟨V, wv, eV⟩ : ∃ V : ℕ → Space → ℝ, (∀ A, Weight (V A)) ∧ ∀ A x, rv (kind A) ‖x - nuc A‖ = V A x :=
    ⟨_, fun A => weight_rv hb h (kind A) (nuc A), fun _ _ => rfl⟩
  simp only [eV] at C
  --> C : 0 ≤ ∑ x ∈ range 5, (rT (kind x) * … + ∫ (x_1 : Space), V x x_1 * (v x_1 * v x_1))
  rw [sum_add_distrib, ← sum_mul, ← integral_finsetSum _ fun A _ => by fun_prop] at C
  --> C : 0 ≤ (∑ i ∈ range 5, rT (kind i)) * … + ∫ (a : Space), ∑ i ∈ range 5, V i a * (v a * v a)
  rw [← integral_finsetSum _ fun A _ => by fun_prop] at P
  --> P : ∫ (a : Space), ∑ i ∈ range 5, ((NZ i * (1 / ‖a - nuc i‖) + dl i 0 * US a) * ((u a + v a) * (u a + v a) - v a * v a) - rSig (kind i) * (1 / ‖a - nuc i‖ * (v a * v a))) ≤ ∑ i ∈ range 5, quad nG (piece i) a
  simp only [Df] at d2 ⊢
  --> d2 : (form₁ (fun x => 1 / 2) (fun x => u x + v x) fun x => u x + v x) = quad nG (cmat 0) a + 2 * 0 + form₁ (fun x => 1 / 2) v v
  --> ⊢ … + theta * form₁ (fun x => 1 / 2) v v ≤ …
  rw [form₁_eq (by fun_prop) hu hu, form₁_eq (by fun_prop) hv hv] at d2 ⊢
  --> d2 : ∑ k, (∫ (x : Space), pd (unit k) (fun x => u x + v x) x * pd (unit k) (fun x => u x + v x) x) / 2 + ∫ (x : Space), 1 / 2 * ((u x + v x) * (u x + v x)) = quad nG (cmat 0) a + 2 * 0 + (∑ k, (∫ (x : Space), pd (unit k) v x * pd (unit k) v x) / 2 + ∫ (x : Space), 1 / 2 * (v x * v x))
  --> ⊢ … + theta * (∑ k, (∫ (x : Space), pd (unit k) v x * pd (unit k) v x) / 2 + ∫ (x : Space), 1 / 2 * (v x * v x)) ≤ ∑ k, (∫ (x : Space), pd (unit k) (fun x => u x + v x) x * pd (unit k) (fun x => u x + v x) x) / 2 + ∫ (x : Space), Ve x * ((u x + v x) * (u x + v x))
  have T0 : 0 ≤ ∑ k, (∫ x, pd (unit k) v x * pd (unit k) v x) / 2 := by simp only [← sq]; /-> ⊢ 0 ≤ ∑ x, (∫ (x_1 : Space), pd (unit x) v x_1 ^ 2) / 2 -/ positivity
  have T1 := mul_le_mul_of_nonneg_right ho.2.2.2.2.1 T0
  --> T1 : (∑ A ∈ range 5, rT (kind A) + theta) * ∑ k, (∫ (x : Space), pd (unit k) v x * pd (unit k) v x) / 2 ≤ 1 * ∑ k, (∫ (x : Space), pd (unit k) v x * pd (unit k) v x) / 2
  have K : (∫ x, 1 / 2 * ((u x + v x) * (u x + v x))) + (∫ x, ∑ A ∈ range 5, V A x * (v x * v x)) ≤
      (∫ x, Ve x * ((u x + v x) * (u x + v x))) + (1 - theta) * (∫ x, 1 / 2 * (v x * v x)) + ∑ A ∈ range 5, quad nG (piece A) a := by
    refine le_trans ?_ (add_le_add_right P _)
    --> ⊢ … ≤ … + ∫ (a : Space), ∑ i ∈ range 5, ((NZ i * (1 / ‖a - nuc i‖) + dl i 0 * US a) * ((u a + v a) * (u a + v a) - v a * v a) - rSig (kind i) * (1 / ‖a - nuc i‖ * (v a * v a)))
    rw [← integral_const_mul, ← integral_add (by fun_prop) (by fun_prop), ← integral_add (by fun_prop) (by fun_prop),
      ← integral_add (by fun_prop) (by fun_prop)]
    --> ⊢ ∫ (a : Space), 1 / 2 * ((u a + v a) * (u a + v a)) + ∑ A ∈ range 5, V A a * (v a * v a) ≤ ∫ (a : Space), Ve a * ((u a + v a) * (u a + v a)) + (1 - theta) * (1 / 2 * (v a * v a)) + …
    refine integral_mono (by fun_prop) (by fun_prop) fun x => ?_
    --> x : Space
    --> ⊢ 1 / 2 * ((u x + v x) * (u x + v x)) + ∑ A ∈ range 5, V A x * (v x * v x) ≤ Ve x * ((u x + v x) * (u x + v x)) + (1 - theta) * (1 / 2 * (v x * v x)) + ∑ i ∈ range 5, ((NZ i * (1 / ‖x - nuc i‖) + dl i 0 * US x) * ((u x + v x) * (u x + v x) - v x * v x) - rSig (kind i) * (1 / ‖x - nuc i‖ * (v x * v x)))
    have := mul_le_mul_of_nonneg_right (envelope h ho x) (mul_self_nonneg (v x))
    --> this : (∑ A ∈ range 4, (rZ 1 / ‖x - nuc (A + 1)‖ - max (rZ 1 / ‖x - nuc (A + 1)‖ - rCapH) 0)) * (v x * v x) ≤ env ‖x - nuc 0‖ * (v x * v x)
    have m := mul_le_mul_of_nonneg_right (le_max_left (rZ 0 / ‖x - nuc 0‖) 0) (mul_self_nonneg (v x))
    --> m : rZ 0 / ‖x - nuc 0‖ * (v x * v x) ≤ max (rZ 0 / ‖x - nuc 0‖) 0 * (v x * v x)
    simp only [← eV, sum_range_succ, sum_range_zero, Ve, Vn, US_eq, rv, rSmooth, rCap, VK, rZ, NZ, kind, dl] at this m ⊢
    --> m : ((if True then 8 else 1) + rSig 0) / ‖x - nuc 0‖ * (v x * v x) ≤ max (((if True then 8 else 1) + rSig 0) / ‖x - nuc 0‖) 0 * (v x * v x)
    --> ⊢ (long)
    simp only [Nat.reduceAdd, Nat.reduceEqDiff, one_ne_zero, if_true, if_false, sub_zero] at this m ⊢
    --> this : (0 + ((1 + rSig 1) / ‖x - nuc 1‖ - max ((1 + rSig 1) / ‖x - nuc 1‖ - rCapH) 0) + ((1 + rSig 1) / ‖x - nuc 2‖ - max ((1 + rSig 1) / ‖x - nuc 2‖ - rCapH) 0) + ((1 + rSig 1) / ‖x - nuc 3‖ - max ((1 + rSig 1) / ‖x - nuc 3‖ - rCapH) 0) + ((1 + rSig 1) / ‖x - nuc 4‖ - max ((1 + rSig 1) / ‖x - nuc 4‖ - rCapH) 0)) * (v x * v x) ≤ env ‖x - nuc 0‖ * (v x * v x)
    --> m : (8 + rSig 0) / ‖x - nuc 0‖ * (v x * v x) ≤ max ((8 + rSig 0) / ‖x - nuc 0‖) 0 * (v x * v x)
    --> ⊢ (long)
    linear_combination this + m
  linarith
end HO
end
end

-- Module Slack
def Slack.Facts : Prop :=
  ((Numerics.«nK» = (Numerics.«nF»)) ∧ (((6 : ℕ) ≤ (Numerics.«nP» (0 : ℕ))) ∧ ((Numerics.«nP» (0 : ℕ)) ≤ (Numerics.«nB»)))) ∧
  (Numerics.psd (Numerics.«nR» + Numerics.«nR») fun «i» «j» : ℕ => (((Numerics.«slackA» «i» «j») + (Numerics.«slackV» «i» «j»)) - (∑ «p» ∈ Finset.range (Numerics.«nB»), ((Numerics.«zMap» «i» «p») * (Numerics.«zF» «j» «p»))))) ∧
  True
section
noncomputable section
set_option maxHeartbeats 400000
namespace HO
open QM Numerics Finset Real

def tr (F : ℕ → ℝ) (k : ℕ) : ℝ :=
  if k < nB then ∑ m ∈ range nB, mc 0 k m * F m else F k - ∑ p ∈ range (nP 0), fm 0 k p * ∑ m ∈ range nB, mc 0 p m * F m
def tC (k f : ℕ) : ℝ := tr (dl · f) k
theorem tr_sum (n) (c : ℕ → ℝ) (F : ℕ → ℕ → ℝ) (k) : tr (fun m => ∑ f ∈ range n, F m f * c f) k = ∑ f ∈ range n, tr (F · f) k * c f := by
  have (N) (a : ℕ → ℝ) (F : ℕ → ℕ → ℝ) : ∑ m ∈ range N, a m * ∑ f ∈ range n, F m f * c f = ∑ f ∈ range n, (∑ m ∈ range N, a m * F m f) * c f := by
    simp only [mul_sum, sum_mul, mul_assoc]; /-> ⊢ ∑ x ∈ range N, ∑ i ∈ range n, a x * (F x i * c i) = ∑ x ∈ range n, ∑ x_1 ∈ range N, a x_1 * (F x_1 x * c x) -/ exact sum_comm
  unfold tr; /-> ⊢ (if k < nB then ∑ m ∈ range nB, mc 0 k m * … m else (fun m => ∑ f ∈ range n, F m f * c f) k - ∑ p ∈ range (nP 0), fm 0 k p * ∑ m ∈ range nB, mc 0 p m * (fun m => ∑ f ∈ range n, F m f * c f) m) = ∑ f ∈ range n, (if k < nB then ∑ m ∈ range nB, mc 0 k m * (fun x => F x f) m else (fun x => F x f) k - ∑ p ∈ range (nP 0), fm 0 k p * ∑ m ∈ range nB, mc 0 p m * (fun x => F x f) m) * c f -/ split_ifs <;> simp only [this, sub_mul, sum_sub_distrib]
theorem tr_eq (F) {k} (hk : k < nK) : tr F k = ∑ f ∈ range nK, tC k f * F f := by
  have a {m} (h : m < nK) : ∑ f ∈ range nK, dl m f * F f = F m := by simp [dl_eq, h]
  have b (p) : ∑ m ∈ range nB, mc 0 p m * ∑ f ∈ range nK, dl m f * F f = ∑ m ∈ range nB, mc 0 p m * F m := scg fun m h => by rw [a (by unfold nK; /-> p m : ℕ;  h : m < nB  ⊢ m < nB + nT -/ omega)]
  unfold tC; rw [← tr_sum]; /-> ⊢ tr F k = tr (fun m => ∑ f ∈ range nK, dl m f * F f) k -/ simp only [tr, a hk, b]
def src (k : ℕ) (x : Space) : ℝ := tr (sg 0 · x) k
theorem src_eq {k} (hk : k < nK) : src k = comb nK (sg 0) (tC k) := funext fun _ => tr_eq _ hk
theorem bil_eq (n m A x y) : bil n m A x y = ∑ i ∈ range n, x i * ∑ j ∈ range m, A i j * y j := by simp only [bil, mul_sum, mul_assoc]
theorem bil_symm {n A} (h : ∀ i j, A i j = A j i) (x y) : bil n n A x y = bil n n A y x := by
  rw [bil, sum_comm]; exact scg fun _ _ => scg fun _ _ => by rw [h]; ring
theorem quad_comb (n m A) (C : ℕ → ℕ → ℝ) (x) : quad m (fun a b => bil n n A (C a) (C b)) x = quad n A fun i => ∑ a ∈ range m, x a * C a i :=
  (quad_conj _ _ _).symm
theorem quad_cg {n} {A B : ℕ → ℕ → ℝ} (h : ∀ i < n, ∀ j < n, A i j = B i j) (x) : quad n A x = quad n B x := scg fun i hi => scg fun j hj => by rw [h i hi j hj]
theorem quad_cx {n} (A) {x y : ℕ → ℝ} (h : ∀ i < n, x i = y i) : quad n A x = quad n A y := scg fun i hi => scg fun j hj => by rw [h i hi, h j hj]
theorem yuk_eq {a b} (ha : a < nK) (hb : b < nK) : yuk a b = bil nK nK yRaw (tC a) (tC b) := by
  rw [show yuk a b = tr (fun f => tr (yRaw f) b) a from rfl, tr_eq _ ha, bil_eq]; /-> ⊢ ∑ f ∈ range nK, tC a f * tr (yRaw f) b = ∑ i ∈ range nK, tC a i * ∑ j ∈ range nK, yRaw i j * tC b j -/ simp only [tr_eq _ hb, mul_comm (tC b _)]
theorem yRaw_symm (f g) : yRaw f g = yRaw g f := by simp only [yRaw, add_comm (1 / fa 0 f), sub_sq_comm (fx 0 f _)]; /-> ⊢ yAmp f * yz (1 / fa 0 g + 1 / fa 0 f) √(∑ x ∈ range 3, (fx 0 g x - fx 0 f x) ^ 2) * yAmp g = yAmp g * yz (1 / fa 0 g + 1 / fa 0 f) √(∑ k ∈ range 3, (fx 0 g k - fx 0 f k) ^ 2) * yAmp f -/ ring
theorem yuk_symm {a b} (ha : a < nK) (hb : b < nK) : yuk a b = yuk b a := by rw [yuk_eq ha hb, yuk_eq hb ha, bil_symm yRaw_symm]
theorem metric_symm (a b) : metric a b = metric b a := by
  unfold metric; /-> ⊢ (if b ≤ a then metricT a b else metricT b a) = if a ≤ b then metricT b a else metricT a b -/ split_ifs <;> first | rfl | omega | rw [show a = b by omega]
theorem metric_eq : ∀ a < nK, ∀ b < nK, metric a b - (if a = b then tiny ^ 3 else 0) = 1 / theta * yuk a b + bil nR nR (big 0) (feat a) (feat b) := by
  intro a ha b hb
  --> a : ℕ;  ha : a < nK;  b : ℕ;  hb : b < nK
  have e (a b) : metric0 a b - (if a = b then tiny ^ 3 else 0) = 1 / theta * yuk a b + bil nR nR (big 0) (feat a) (feat b) := by
    simp only [metric0, featL, bil_eq]; /-> ⊢ ((yuk a b / theta + ∑ i ∈ range nR, feat a i * ∑ j ∈ range nR, big 0 i j * feat b j + if a = b then tiny ^ 3 else 0) - if a = b then tiny ^ 3 else 0) = 1 / theta * yuk a b + ∑ i ∈ range nR, feat a i * ∑ j ∈ range nR, big 0 i j * feat b j -/ ring
  unfold metric metricT; by_cases h : b ≤ a
  --> h : b ≤ a
  --> ⊢ ((if b ≤ a then if b ≤ a then metric0 a b else 0 else if a ≤ b then metric0 b a else 0) - if a = b then tiny ^ 3 else 0) = …
  · rw [if_pos h, if_pos h, e]
  --> h : ¬b ≤ a
  --> ⊢ ((if b ≤ a then if b ≤ a then metric0 a b else 0 else if a ≤ b then metric0 b a else 0) - if a = b then tiny ^ 3 else 0) = …
  · rw [if_neg h, if_pos (by omega), yuk_symm ha hb, bil_symm fun i j => by rw [big, big, max_comm, min_comm], ← e]; /-> ⊢ (metric0 b a - if a = b then tiny ^ 3 else 0) = metric0 b a - if b = a then tiny ^ 3 else 0 -/ simp only [eq_comm (a := a)]
structure OneFacts : Prop where
  b : Base.Facts
  c : Cart.Facts
  r : Rad.Facts
  o : One.Facts
  g : SG.Facts
  s : Slack.Facts
variable (h : OneFacts)
include h
theorem fa0 {f} (hf : f < nK) : 0 < fa 0 f := h.g.1.2 0 two_pos f (h.s.1.1 ▸ hf)
theorem trial_sg0 : ∀ f < nK, Trial (sg 0 f) := fun _ hf => trial_gto (fa0 h hf)
theorem trial_src : ∀ k < nK, Trial (src k) := fun _ hk => src_eq hk ▸ trial_comb (trial_sg0 h) _
theorem sig_eq {i k} (hi : i < nG) (hk : k < nK) : sig i k = ∫ x, src k x * chi i x := by
  rw [show sig i k = tr (sig0 i) k from rfl, tr_eq _ hk, src_eq hk, int_comb (trial_sg0 h) _ (wt (trial_chi h.c i hi))]
  --> ⊢ ∑ f ∈ range nK, tC k f * sig0 i f = ∑ i_1 ∈ range nK, tC k i_1 * ∫ (x : Space), sg 0 i_1 x * chi i x
  refine scg fun f hf => congrArg _ ?_
  --> f : ℕ;  hf : f < nK  ⊢ sig0 i f = ∫ (x : Space), sg 0 f x * chi i x
  have p := add_pos (fa0 h hf) (sa_pos h.c hi)
  --> p : 0 < fa 0 f + sa (gs i)
  rw [sg, chi, gto_overlap p, sig0, prod_range]; refine prod_congr rfl fun k _ => ?_
  --> hk : k✝ < nK;  k : Fin 3;  x✝ : k ∈ univ
  --> ⊢ ovLine (fa 0 f) (fx 0 f ↑k) (sa (gs i)) (NX (sn (gs i)) ↑k) (gl i ↑k) = qm_overlap (fa 0 f) ((fc 0 f).ofLp k) (0 k) (sa (gs i)) ((nuc (sn (gs i))).ofLp k) (gl i ↑k)
  have e (u X n) : qm_expansion 0 n 0 (1 / (2 * (fa 0 f + sa (gs i)))) u X = Mom (fa 0 f + sa (gs i)) X n 1 := by
    have := Lfun_gd p.ne' u X 0 n
    --> this : (Lfun (1 / (2 * (fa 0 f + sa (gs i)))) u X n fun x => qm_gauss_derivative x 0 X) = Mom (fa 0 f + sa (gs i)) X n (1 - 0 / (fa 0 f + sa (gs i)))
    rw [Lfun, sum_range_succ'] at this; /-> this : ∑ k ∈ range n, qm_expansion 0 n (k + 1) (1 / (2 * (fa 0 f + sa (gs i)))) u X * qm_gauss_derivative (k + 1) 0 X + qm_expansion 0 n 0 (1 / (2 * (fa 0 f + sa (gs i)))) u X * qm_gauss_derivative 0 0 X = … -/ simpa [gd_succ, gd_zero] using this
  simp only [qm_overlap, qm_product, Pi.zero_apply, e, nuc_apply]; /-> ⊢ … = rexp (-(fa 0 f * sa (gs i) / (fa 0 f + sa (gs i))) * ((fc 0 f).ofLp k - NX (sn (gs i)) ↑k) ^ 2) * Mom (fa 0 f + sa (gs i)) (fa 0 f * ((fc 0 f).ofLp k - NX (sn (gs i)) ↑k) / (fa 0 f + sa (gs i))) (gl i ↑k) 1 * √(π / (fa 0 f + sa (gs i))) -/ rfl
theorem yuk_le (c : ℕ → ℝ) {v} (hv : Trial v) : 2 * ∑ k ∈ range nK, c k * ∫ x, src k x * v x ≤ Df v v + quad nK yuk c := by
  rw [quad_cg fun _ a _ b => yuk_eq a b, quad_comb]
  --> ⊢ … ≤ Df v v + quad nK yRaw fun i => ∑ a ∈ range nK, c a * tC a i
  have := yukawa (N := nK) (fun f => 1 / fa 0 f) (fun f => (∑ a ∈ range nK, c a * tC a f) * yAmp f) (fc 0) (fun f hf => one_div_pos.2 (fa0 h hf)) hv
  --> this : 2 * ∑ i ∈ range nK, (∑ a ∈ range nK, c a * tC a i) * yAmp i * ∫ (x : Space), hg (1 / fa 0 i) (fc 0 i) x * v x ≤ Df v v + quad nK (fun i j => yz (1 / fa 0 i + 1 / fa 0 j) ‖fc 0 i - fc 0 j‖) fun f => (∑ a ∈ range nK, c a * tC a f) * yAmp f
  convert this using 2
  --> ⊢ … = ∑ i ∈ range nK, (∑ a ∈ range nK, c a * tC a i) * yAmp i * ∫ (x : Space), hg (1 / fa 0 i) (fc 0 i) x * v x
  · rw [scg fun k hk => by rw [src_eq hk, int_comb (trial_sg0 h) _ (wt hv), mul_sum], sum_comm]
    --> ⊢ ∑ y ∈ range nK, ∑ x ∈ range nK, c x * (tC x y * ∫ (x : Space), sg 0 y x * v x) = …
    refine scg fun f hf => ?_
    --> f : ℕ;  hf : f < nK
    --> ⊢ ∑ x ∈ range nK, c x * (tC x f * ∫ (x : Space), sg 0 f x * v x) = (∑ a ∈ range nK, c a * tC a f) * yAmp f * ∫ (x : Space), hg (1 / fa 0 f) (fc 0 f) x * v x
    have := fa0 h hf
    --> this : 0 < fa 0 f
    simp only [← mul_assoc, ← sum_mul]; rw [mul_assoc]; congr 1
    --> ⊢ ∫ (x : Space), sg 0 f x * v x = yAmp f * ∫ (x : Space), hg (1 / fa 0 f) (fc 0 f) x * v x
    simp only [hg_eq, mul_assoc, integral_const_mul, yAmp, one_div, inv_inv, sg]; /-> ⊢ ∫ (x : Space), gto (fa 0 f) (fc 0 f) 0 x * v x = (√π * √(fa 0 f)⁻¹) ^ 3 / rexp (-(fa 0 f)⁻¹ / 4) * (rexp (-(fa 0 f)⁻¹ / 4) / (√π * √(fa 0 f)⁻¹) ^ 3 * ∫ (a : Space), gto (fa 0 f) (fc 0 f) 0 a * v a) -/ field_simp
  --> ⊢ (quad nK yRaw …) = quad nK (fun i j => yz (1 / fa 0 i + 1 / fa 0 j) ‖fc 0 i - fc 0 j‖) fun f => (∑ a ∈ range nK, c a * tC a f) * yAmp f
  · simp only [quad, yRaw, fc_dist, sqrt_sq (norm_nonneg _)]; /-> ⊢ ∑ x ∈ range nK, ∑ x_1 ∈ range nK, (∑ a ∈ range nK, c a * tC a x) * (yAmp x * yz (1 / fa 0 x + 1 / fa 0 x_1) ‖fc 0 x - fc 0 x_1‖ * yAmp x_1) * ∑ a ∈ range nK, c a * tC a x_1 = ∑ x ∈ range nK, ∑ x_1 ∈ range nK, (∑ a ∈ range nK, c a * tC a x) * yAmp x * yz (1 / fa 0 x + 1 / fa 0 x_1) ‖fc 0 x - fc 0 x_1‖ * ((∑ a ∈ range nK, c a * tC a x_1) * yAmp x_1) -/ sring
theorem slack {u} (hu : Trial u) (c : ℕ → ℝ) : 2 * ∑ k ∈ range nK, c k * (∫ x, src k x * u x) + quad nB oneF (fun p => ∫ x, src p x * u x) ≤
    form₁ Ve u u + quad nK (fun a b => metric a b - if a = b then tiny ^ 3 else 0) c := by
  obtain ⟨a, v, hv, eu, H, main⟩ := one_body h.b h.c h.r h.o hu
  --> a : ℕ → ℝ;  v : Space → ℝ;  hv : Trial v;  eu : u = fun x => comb nG chi a x + v x
  --> H : ∀ i < nG, Df (chi i) v = 0;  main : quad nG oneH a + theta * Df v v ≤ form₁ Ve u u
  have t0 := h.r.1.1
  --> t0 : 0 < theta
  have tc := trial_chi h.c
  --> tc : ∀ i < nG, Trial (chi i)
  have lt {p} (hp : p < nB) : p < nK := by unfold nK; /-> ⊢ p < nB + nT -/ omega
  have ov {k} (hk : k < nK) (a) (t : ℝ) : ∫ x, src k x * (comb nG chi a x + t * v x) = ∑ i ∈ range nG, a i * sig i k + t * ∫ x, src k x * v x := by
    have t1 := trial_src h k hk; have t2 := trial_comb tc a
    --> t1 : Trial (src k);  t2 : Trial (comb nG chi a)
    simp only [mul_add, mul_left_comm _ t, mul_comm _ (comb _ _ _ _)]
    --> ⊢ ∫ (x : Space), comb nG chi a x * src k x + t * (src k x * v x) = …
    rw [integral_add (by fun_prop) (by fun_prop), integral_const_mul, int_comb tc _ (wt t1)]
    --> ⊢ (∑ i ∈ range nG, a i * ∫ (x : Space), chi i x * src k x) + t * ∫ (a : Space), src k a * v a = …
    congr 1; /-> ⊢ ∑ i ∈ range nG, a i * ∫ (x : Space), chi i x * src k x = ∑ i ∈ range nG, a i * sig i k -/ exact scg fun i hi => by rw [sig_eq h hi hk]; /-> i : ℕ;  hi : i < nG  ⊢ a i * ∫ (x : Space), chi i x * src k x = a i * ∫ (x : Space), src k x * chi i x -/ simp only [mul_comm (src k _)]
  obtain ⟨ξ, eξ⟩ : ∃ ξ : ℕ → ℝ, ∀ k, ∫ x, src k x * v x = ξ k := ⟨_, fun _ => rfl⟩
  have ez {k} (hk : k < nK) : ∫ x, src k x * u x = ∑ i ∈ range nG, a i * sig i k + ξ k := by simpa [eu, eξ] using ov hk a 1
  let η (p) := ∑ k ∈ range nK, c k * yuk p k
  let σ (i) := ∑ k ∈ range nK, c k * sig i k
  let φ (i) := if i < nB then η i else σ (i - nB)
  let w (i) := if i < nB then η i - theta * ξ i else σ (i - nB)
  let X (i) := if i < nR then φ i else if i - nR < nB then η (i - nR) - theta * ξ (i - nR) else a (i - nR - nB)
  have sp (n m) (f : ℕ → ℝ) : ∑ i ∈ range (n + m), f i = ∑ i : Fin n, f i + ∑ i : Fin m, f (n + i) := by rw [sum_range_add, sum_range, sum_range]
  have sR (f : ℕ → ℝ) : ∑ i ∈ range nR, f i = ∑ i ∈ range nB, f i + ∑ i ∈ range nG, f (nB + i) := sum_range_add f nB nG
  have Q : 0 ≤ quad _ _ X := h.s.2.1 X
  --> Q : 0 ≤ quad (nR + nR) (fun i j => slackA i j + slackV i j - ∑ p ∈ range nB, zMap i p * zF j p) X
  simp only [zF, ← bil_eq] at Q; rw [quad_sub, quad_add, quad_comb] at Q
  --> Q : 0 ≤ quad (nR + nR) slackA X + quad (nR + nR) slackV X - quad nB oneF fun i => ∑ a ∈ range (nR + nR), X a * zMap a i
  have q1 : quad (nR + nR) slackA X = quad nR (big 0) φ + -2 * ∑ i ∈ range nG, a i * σ i + quad nG oneH a := by
    trans quad nR (big 0) φ + bil nR nR (fun i j => if i < nB then 0 else -2 * dl i j) φ (fun i => X (nR + i)) + quad nR (fun i j => if i < nB ∨ j < nB then 0 else oneH (i - nB) (j - nB)) fun i => X (nR + i)
    --> ⊢ quad (nR + nR) slackA X = (quad nR (big 0) φ + bil nR nR (fun i j => if i < nB then 0 else -2 * dl i j) φ fun i => X (nR + i)) + quad nR (fun i j => if i < nB ∨ j < nB then 0 else oneH (i - nB) (j - nB)) fun i => X (nR + i)
    · simp only [quad, bil, sp]; simp [sum_range, slackA, X, -mul_ite, -ite_mul, sum_add_distrib]
    --> ⊢ ((quad nR (big 0) φ + bil nR nR (fun i j => if i < nB then 0 else -2 * dl i j) φ fun i => X (nR + i)) + quad nR (fun i j => if i < nB ∨ j < nB then 0 else oneH (i - nB) (j - nB)) fun i => X (nR + i)) = …
    · congr 1
      --> ⊢ (quad nR (big 0) φ + bil nR nR (fun i j => if i < nB then 0 else -2 * dl i j) φ fun i => X (nR + i)) = quad nR (big 0) φ + -2 * ∑ i ∈ range nG, a i * σ i
      · congr 1; rw [bil, sR, sum_eq_zero fun i hi => by simp [mem_range.1 hi], zero_add, mul_sum]
        --> ⊢ ∑ i ∈ range nG, ∑ j ∈ range nR, (φ (nB + i) * if nB + i < nB then 0 else -2 * dl (nB + i) j) * X (nR + j) = ∑ i ∈ range nG, -2 * (a i * σ i)
        refine scg fun i hi => ?_; simp [dl_eq, X, φ, show nB + i < nR by unfold nR; omega, -mul_ite, -ite_mul]
        --> i : ℕ;  hi : i < nG
        --> ⊢ (∑ x ∈ range nR, σ i * (2 * if nB + i = x then 1 else 0) * if x < nB then η x - theta * ξ x else a (x - nB)) = 2 * (a i * σ i)
        rw [sum_eq_single_of_mem (nB + i) (mem_range.2 (by unfold nR; omega)) fun j _ e => by simp [e.symm]]; simp; /-> ⊢ σ i * 2 * a i = 2 * (a i * σ i) -/ ring
      --> ⊢ (quad nR … fun i => X (nR + i)) = quad nG oneH a
      · simp only [quad, sR]; simp [sum_range, X]
  have q2 : quad (nR + nR) slackV X = quad nR gramG w := by
    have e (g : ℕ → ℝ) : ∑ i ∈ range (nR + nR), (if vOn i = 0 then 0 else X i * g (vPos i)) = ∑ i ∈ range nR, w i * g i := by
      rw [sum_range_add, ← sum_add_distrib]; /-> ⊢ ∑ x ∈ range nR, ((if vOn x = 0 then 0 else X x * g (vPos x)) + if vOn (nR + x) = 0 then 0 else X (nR + x) * g (vPos (nR + x))) = ∑ i ∈ range nR, w i * g i -/ exact scg fun i hi => by by_cases b : i < nB <;> simp [vOn, vPos, X, hi, b, w, φ]
    trans ∑ i ∈ range nR, w i * ∑ j ∈ range nR, w j * gramG i j
    --> ⊢ quad (nR + nR) slackV X = ∑ i ∈ range nR, w i * ∑ j ∈ range nR, w j * gramG i j
    · simp only [← e]; refine scg fun i _ => ?_
      --> i : ℕ;  x✝ : i < nR + nR
      --> ⊢ ∑ j ∈ range (nR + nR), X i * slackV i j * X j = if vOn i = 0 then 0 else X i * ∑ i_1 ∈ range (nR + nR), if vOn i_1 = 0 then 0 else X i_1 * gramG (vPos i) (vPos i_1)
      by_cases b : vOn i = 0 <;> simp [slackV, b, mul_sum]; /-> b : ¬vOn i = 0  ⊢ (∑ x ∈ range (nR + nR), if vOn x = 0 then 0 else X i * gramG (vPos i) (vPos x) * X x) = ∑ x ∈ range (nR + nR), if vOn x = 0 then 0 else X i * (X x * gramG (vPos i) (vPos x)) -/ exact scg fun j _ => by split_ifs <;> ring
    --> ⊢ ∑ i ∈ range nR, w i * ∑ j ∈ range nR, w j * gramG i j = quad nR gramG w
    · simp only [quad, mul_sum]; /-> ⊢ ∑ x ∈ range nR, ∑ i ∈ range nR, w x * (w i * gramG x i) = ∑ i ∈ range nR, ∑ j ∈ range nR, w i * gramG i j * w j -/ sring
  rw [q1, q2, quad_cx oneF (y := fun p => ∫ x, src p x * u x) fun p hp => by
    --> Q : 0 ≤ quad nR (big 0) φ + -2 * ∑ i ∈ range nG, a i * σ i + quad nG oneH a + quad nR gramG w - …
    --> p : ℕ;  hp : p < nB  ⊢ ∑ a ∈ range (nR + nR), X a * zMap a p = ∫ (x : Space), src p x * u x
    rw [ez (lt hp), sum_range_add, sR fun i => X (nR + i) * _,
      scg (g := fun i => if i = p then η p / theta else 0) fun i hi => by by_cases b : i = p <;> simp_all [X, zMap, dl_eq, φ, div_eq_mul_inv],
      scg (n := nB) (g := fun i => if i = p then (theta * ξ p - η p) / theta else 0) fun i hi => by
        --> i : ℕ;  hi : i < nB
        --> ⊢ X (nR + i) * zMap (nR + i) p = if i = p then (theta * ξ p - η p) / theta else 0
        by_cases b : i = p <;> simp [X, zMap, dl_eq, b, hi, hp]; /-> b : i = p  ⊢ (η p - theta * ξ p) * (-1 / theta) = (theta * ξ p - η p) / theta -/ ring]
    --> ⊢ (∑ i ∈ range nR, if i = p then η p / theta else 0) + ((∑ i ∈ range nB, if i = p then (theta * ξ p - η p) / theta else 0) + ∑ i ∈ range nG, X (nR + (nB + i)) * zMap (nR + (nB + i)) p) = ∑ i ∈ range nG, a i * sig i p + ξ p
    simp [X, zMap, hp, show p < nR by unfold nR; omega]; field_simp; ring] at Q
  --> Q : 0 ≤ quad nR (big 0) φ + -2 * ∑ i ∈ range nG, a i * σ i + quad nG oneH a + quad nR gramG w - quad nB oneF fun p => ∫ (x : Space), src p x * u x
  obtain ⟨y, ey⟩ : ∃ y : ℕ → ℝ, quad nR gramG w = 2 * ∑ i ∈ range nR, y i * w i - theta * quad nR gramN y := ⟨fun i => ∑ a ∈ range nR, w a * big 1 a i, by
    --> ⊢ quad nR gramG w = 2 * ∑ i ∈ range nR, (fun i => ∑ a ∈ range nR, w a * big 1 a i) i * w i - theta * quad nR gramN fun i => ∑ a ∈ range nR, w a * big 1 a i
    unfold gramG; simp only [gramB, ← bil_eq]; rw [quad_sub, quad_mul, quad_mul, quad_comb]; congr 2; simp only [sum_mul]; /-> ⊢ quad nR (big 1) w = ∑ x ∈ range nR, ∑ i ∈ range nR, w i * big 1 i x * w x -/ exact sum_comm⟩
  let b (i) := y (nB + i)
  have n1 : ∑ i ∈ range nR, y i * w i = ∑ p ∈ range nB, y p * η p - theta * ∑ p ∈ range nB, y p * ξ p + ∑ i ∈ range nG, b i * σ i := by
    rw [sR, mul_sum, ← sum_sub_distrib]; congr 1 <;> refine scg fun i hi => ?_ <;> simp [w, hi, b]; /-> i : ℕ;  hi : i < nB  ⊢ y i * (η i - theta * ξ i) = y i * η i - theta * (y i * ξ i) -/ ring
  have n2 : quad nR gramN y = quad nB yuk y + 2 * ∑ p ∈ range nB, y p * ∑ i ∈ range nG, b i * sig i p + quad nG (cmat 0) b := by
    have e : ∑ i : Fin nG, ∑ p : Fin nB, y (nB + i) * sig i p * y p = ∑ p : Fin nB, ∑ i : Fin nG, y p * (y (nB + i) * sig i p) := by rw [sum_comm]; /-> ⊢ ∑ y_1, ∑ x, y (nB + ↑x) * sig ↑x ↑y_1 * y ↑y_1 = ∑ p, ∑ i, y ↑p * (y (nB + ↑i) * sig ↑i ↑p) -/ sring
    have e' : ∑ p : Fin nB, ∑ i : Fin nG, y p * sig i p * y (nB + i) = ∑ p : Fin nB, ∑ i : Fin nG, y p * (y (nB + i) * sig i p) := by sring
    simp only [quad, sR, mul_sum (a := y _)]; simp [sum_range, gramN, sum_add_distrib, b, e, e']; simp only [← mul_sum]; /-> ⊢ ∑ x, ∑ x_1, y ↑x * yuk ↑x ↑x_1 * y ↑x_1 + ∑ x, y ↑x * ∑ i, y (nB + ↑i) * sig ↑i ↑x + (∑ x, y ↑x * ∑ i, y (nB + ↑i) * sig ↑i ↑x + ∑ i, ∑ i_1, y (nB + ↑i) * cmat 0 ↑i ↑i_1 * y (nB + ↑i_1)) = ∑ x, ∑ x_1, y ↑x * yuk ↑x ↑x_1 * y ↑x_1 + 2 * ∑ i, y ↑i * ∑ i_1, y (nB + ↑i_1) * sig ↑i_1 ↑i + ∑ i, ∑ i_1, y (nB + ↑i) * cmat 0 ↑i ↑i_1 * y (nB + ↑i_1) -/ ring
  have tb := trial_comb tc fun i => theta * b i
  --> tb : Trial (comb nG chi fun i => theta * b i)
  have tv : Trial fun x => theta * v x := by fun_prop
  have Y := yuk_le h (fun k => c k - theta * if k < nB then y k else 0) (tb.add tv)
  --> Y : 2 * ∑ k ∈ range nK, (c k - theta * if k < nB then y k else 0) * ∫ (x : Space), src k x * (comb nG chi (fun i => theta * b i) x + theta * v x) ≤ (Df (fun x => comb nG chi (fun i => theta * b i) x + theta * v x) fun x => comb nG chi (fun i => theta * b i) x + theta * v x) + quad nK yuk fun k => c k - theta * if k < nB then y k else 0
  have cut (g : ℕ → ℝ) : ∑ k ∈ range nK, (c k - theta * if k < nB then y k else 0) * g k = ∑ k ∈ range nK, c k * g k - theta * ∑ p ∈ range nB, y p * g p := by
    simp only [sub_mul, sum_sub_distrib, mul_assoc, ← mul_sum]; congr 2; rw [nK, sp]; /-> ⊢ ∑ i, (if ↑i < nB then y ↑i else 0) * g ↑i + ∑ i, (if nB + ↑i < nB then y (nB + ↑i) else 0) * g (nB + ↑i) = ∑ p ∈ range nB, y p * g p -/ simp [sum_range]
  have d0 : Df (comb nG chi fun i => theta * b i) (fun x => theta * v x) = 0 := by
    rw [Df_comm, Df, form₁_const_mul, ← Df, Df_comm, Df_comb tc _ hv, sum_eq_zero fun i hi => by rw [H i (mem_range.1 hi), mul_zero], mul_zero]
  have d1 : Df (comb nG chi fun i => theta * b i) (comb nG chi fun i => theta * b i) = theta ^ 2 * quad nG (cmat 0) b := by
    simp only [quad, mul_sum]
    --> ⊢ … = ∑ x ∈ range nG, ∑ i ∈ range nG, theta ^ 2 * (b x * cmat 0 x i * b i)
    exact (form₁_sum_sum (by fun_prop) _ _ _ _ (by simpa using tc) (by simpa using tc)).trans
      (scg fun i hi => scg fun j hj => by rw [cD_eq h.b h.c i hi j hj, Df]; /-> i : ℕ;  hi : i < nG;  j : ℕ;  hj : j < nG  ⊢ theta * b i * form₁ (fun x => 1 / 2) (chi i) (chi j) * (theta * b j) = theta ^ 2 * (b i * form₁ (fun x => 1 / 2) (chi i) (chi j) * b j) -/ ring)
  have d2 : Df (fun x => theta * v x) (fun x => theta * v x) = theta * (theta * Df v v) := by rw [Df, form₁_const_mul, form₁_comm, form₁_const_mul]; /-> ⊢ theta * (theta * form₁ (fun x => 1 / 2) v v) = theta * (theta * Df v v) -/ rfl
  have sw (a : ℕ → ℝ) : ∑ k ∈ range nK, c k * ∑ i ∈ range nG, a i * sig i k = ∑ i ∈ range nG, a i * σ i := by simp only [σ, mul_sum]; rw [sum_comm]; /-> ⊢ ∑ y ∈ range nG, ∑ x ∈ range nK, c x * (a y * sig y x) = ∑ x ∈ range nG, ∑ i ∈ range nK, a x * (c i * sig x i) -/ sring
  have qq (n x) : quad n yuk x = ∑ i ∈ range n, x i * ∑ j ∈ range n, x j * yuk i j := by simp only [quad, mul_sum]; /-> ⊢ ∑ i ∈ range n, ∑ j ∈ range n, x i * yuk i j * x j = ∑ x_1 ∈ range n, ∑ i ∈ range n, x x_1 * (x i * yuk x_1 i) -/ sring
  have d3 : quad nK yuk (fun k => c k - theta * if k < nB then y k else 0) = quad nK yuk c - 2 * theta * ∑ p ∈ range nB, y p * η p + theta ^ 2 * quad nB yuk y := by
    have e : ∑ k ∈ range nK, c k * ∑ p ∈ range nB, y p * yuk k p = ∑ p ∈ range nB, y p * η p := by
      simp only [η, mul_sum]; rw [sum_comm]; /-> ⊢ ∑ y_1 ∈ range nB, ∑ x ∈ range nK, c x * (y y_1 * yuk x y_1) = ∑ x ∈ range nB, ∑ i ∈ range nK, y x * (c i * yuk x i) -/ exact scg fun p hp => scg fun k hk => by rw [yuk_symm hk (lt hp)]; /-> p : ℕ;  hp : p < nB;  k : ℕ;  hk : k < nK  ⊢ c k * (y p * yuk p k) = y p * (c k * yuk p k) -/ ring
    simp only [qq, cut]; simp only [mul_sub, sum_sub_distrib, mul_left_comm _ theta, ← mul_sum, e, η]; ring
  rw [Df_sq tb tv, d0, d1, d2, d3, scg fun k hk => by rw [ov hk, eξ], cut] at Y
  --> Y : 2 * (∑ k ∈ range nK, c k * (∑ i ∈ range nG, theta * b i * sig i k + theta * ξ k) - theta * ∑ p ∈ range nB, y p * (∑ i ∈ range nG, theta * b i * sig i p + theta * ξ p)) ≤ theta ^ 2 * quad nG (cmat 0) b + 2 * 0 + theta * (theta * Df v v) + (quad nK yuk c - 2 * theta * ∑ p ∈ range nB, y p * η p + theta ^ 2 * quad nB yuk y)
  simp only [mul_assoc theta, ← mul_sum, mul_add, sum_add_distrib, mul_left_comm (c _) theta, mul_left_comm (y _) theta, sw] at Y
  --> Y : 2 * (theta * ∑ i ∈ range nG, b i * σ i + theta * ∑ i ∈ range nK, c i * ξ i - (theta * (theta * ∑ i ∈ range nB, y i * ∑ i_1 ∈ range nG, b i_1 * sig i_1 i) + theta * (theta * ∑ i ∈ range nB, y i * ξ i))) ≤ …
  rw [quad_cg metric_eq, quad_add, quad_mul, quad_comb, scg fun k hk => by rw [ez hk],
    quad_cx (big 0) (y := φ) fun i _ => by simp only [feat, φ]; /-> i : ℕ;  x✝ : i < nR  ⊢ (∑ a ∈ range nK, c a * if i < nB then yuk i a else sig (i - nB) a) = if i < nB then η i else σ (i - nB) -/ split_ifs <;> rfl]
  --> ⊢ (2 * ∑ i ∈ range nK, c i * (∑ i_1 ∈ range nG, a i_1 * sig i_1 i + ξ i) + …) ≤ form₁ Ve u u + (1 / theta * quad nK yuk c + quad nR (big 0) φ)
  simp only [mul_add, sum_add_distrib, sw]
  --> ⊢ (2 * ∑ i ∈ range nG, a i * σ i + 2 * ∑ x ∈ range nK, c x * ξ x + …) ≤ …
  rw [ey, n1, n2] at Q
  --> Q : 0 ≤ … + (2 * (∑ p ∈ range nB, y p * η p - theta * ∑ p ∈ range nB, y p * ξ p + ∑ i ∈ range nG, b i * σ i) - theta * (quad nB yuk y + 2 * ∑ p ∈ range nB, y p * ∑ i ∈ range nG, b i * sig i p + quad nG (cmat 0) b)) - …
  obtain ⟨z, e⟩ : ∃ z, quad nK yuk c = theta * z := ⟨_, (mul_div_cancel₀ _ t0.ne').symm⟩
  rw [e] at Y ⊢; rw [one_div, inv_mul_cancel_left₀ t0.ne']
  --> Y : … ≤ … + (theta * z - … + theta ^ 2 * quad nB yuk y)  ⊢ … ≤ form₁ Ve u u + (z + quad nR (big 0) φ)
  refine le_of_mul_le_mul_left ?_ t0
  --> ⊢ theta * … ≤ theta * (form₁ Ve u u + (z + quad nR (big 0) φ))
  linear_combination Y + theta * Q + theta * main

theorem whiten : ∃ (B : ℕ → Fin nK → ℝ) (ξ : Fin nK → Space → ℝ), (∀ a < nK, ∀ b < nK, metric a b = ∑ x, B a x * B b x) ∧ (∀ x, Trial (ξ x)) ∧
    (∀ a < nK, src a = fun y => ∑ x, B a x * ξ x y) ∧
    ∀ u, Trial u → ∑ x, (∫ y, ξ x y * u y) ^ 2 + quad nB oneF (fun p => ∫ x, src p x * u x) ≤ form₁ Ve u u := by
  have t : 0 < tiny ^ 3 := by unfold tiny; /-> ⊢ 0 < (1 / 10 ^ 12) ^ 3 -/ positivity
  have p : psd nK fun a b => metric a b - if a = b then tiny ^ 3 else 0 := fun c => by
    --> c : ℕ → ℝ
    simpa [quad, form₁, pd_const] using slack h ((trial_gto (A := 0) (l := 0) one_pos).const_mul 0) c
  have le (c) : quad nK (fun a b => metric a b - if a = b then tiny ^ 3 else 0) c ≤ quad nK metric c := by
    rw [quad_sub]; refine sub_le_self _ (sum_nonneg fun a _ => sum_nonneg fun b _ => ?_)
    --> a : ℕ;  x✝¹ : a ∈ range nK;  b : ℕ;  x✝ : b ∈ range nK
    --> ⊢ 0 ≤ c a * (fun a b => if a = b then tiny ^ 3 else 0) a b * c b
    beta_reduce; split_ifs with e
    --> e : a = b  ⊢ 0 ≤ c a * tiny ^ 3 * c b
    · subst e; /-> ⊢ 0 ≤ c a * tiny ^ 3 * c a -/ nlinarith [sq_nonneg (c a)]
    --> e : ¬a = b  ⊢ 0 ≤ c a * 0 * c b
    · simp
  obtain ⟨B, hB⟩ := psd_factor (n := nK) (A := metric) (fun c => (p c).trans (le c)) fun a _ b _ => metric_symm a b
  --> B : ℕ → Fin nK → ℝ;  hB : ∀ i < nK, ∀ j < nK, metric i j = ∑ a, B i a * B j a
  choose N hN using fun k => solve_pd t p (dl k)
  --> N : ℕ → ℕ → ℝ;  hN : ∀ (k j : ℕ), j < nK → ∑ i ∈ range nK, N k i * metric i j = dl k j
  have inv (z : ℕ → ℝ) {j} (hj : j < nK) : z j = ∑ x, B j x * ∑ k ∈ range nK, (∑ i ∈ range nK, N k i * B i x) * z k := by
    trans ∑ k ∈ range nK, dl k j * z k
    --> ⊢ z j = ∑ k ∈ range nK, dl k j * z k
    · simp [dl_eq, hj]
    --> ⊢ ∑ k ∈ range nK, dl k j * z k = ∑ x, B j x * ∑ k ∈ range nK, (∑ i ∈ range nK, N k i * B i x) * z k
    simp only [mul_sum]; rw [sum_comm]; refine scg fun k _ => ?_
    --> k : ℕ;  x✝ : k < nK  ⊢ dl k j * z k = ∑ x, B j x * ((∑ i ∈ range nK, N k i * B i x) * z k)
    simp only [← hN k j hj, sum_mul, mul_sum]; rw [sum_comm]; refine scg fun i hi => ?_; rw [hB i hi j hj, mul_sum, sum_mul]; /-> i : ℕ;  hi : i < nK  ⊢ ∑ i_1, N k i * (B i i_1 * B j i_1) * z k = ∑ x, B j x * (N k i * B i x * z k) -/ sring
  refine ⟨B, fun x => comb nK src fun k => ∑ i ∈ range nK, N k i * B i x, hB, fun x => trial_comb (trial_src h) _, fun a ha => funext fun y => inv (src · y) ha, fun u hu => ?_⟩
  --> u : Space → ℝ;  hu : Trial u
  --> ⊢ (∑ x, (∫ (y : Space), (fun x => comb nK src fun k => ∑ i ∈ range nK, N k i * B i x) x y * u y) ^ 2 + …) ≤ form₁ Ve u u
  simp only [int_comb (trial_src h) _ (wt hu)]
  --> ⊢ (∑ x, (∑ i ∈ range nK, (∑ i_1 ∈ range nK, N i i_1 * B i_1 x) * ∫ (x : Space), src i x * u x) ^ 2 + …) ≤ form₁ Ve u u
  have S (c) := (slack h hu c).trans (add_le_add_right (le c) _)
  --> S : ∀ (c : ℕ → ℝ), ((2 * ∑ k ∈ range nK, c k * ∫ (x : Space), src k x * u x) + quad nB oneF fun p => ∫ (x : Space), src p x * u x) ≤ form₁ Ve u u + quad nK metric c
  obtain ⟨z, ez⟩ : ∃ z : ℕ → ℝ, ∀ k, ∫ x, src k x * u x = z k := ⟨_, fun _ => rfl⟩
  simp only [ez] at S ⊢
  --> S : ∀ (c : ℕ → ℝ), (2 * ∑ x ∈ range nK, c x * z x + quad nB oneF fun p => z p) ≤ form₁ Ve u u + quad nK metric c
  --> ⊢ (∑ x, (∑ x_1 ∈ range nK, (∑ i ∈ range nK, N x_1 i * B i x) * z x_1) ^ 2 + quad nB oneF fun p => z p) ≤ form₁ Ve u u
  obtain ⟨c, ec⟩ : ∃ c : ℕ → ℝ, ∀ x, ∑ k ∈ range nK, (∑ i ∈ range nK, N k i * B i x) * z k = ∑ i ∈ range nK, c i * B i x :=
    ⟨fun i => ∑ k ∈ range nK, N k i * z k, fun x => by simp only [sum_mul]; rw [sum_comm]; /-> x : Fin nK  ⊢ ∑ y ∈ range nK, ∑ x_1 ∈ range nK, N x_1 y * B y x * z x_1 = ∑ x_1 ∈ range nK, ∑ i ∈ range nK, N i x_1 * z i * B x_1 x -/ sring⟩
  have e1 : ∑ k ∈ range nK, c k * z k = ∑ x, (∑ i ∈ range nK, c i * B i x) ^ 2 := by
    rw [scg fun k hk => by rw [inv z hk, mul_sum], sum_comm]; /-> ⊢ ∑ y, ∑ x ∈ range nK, c x * (B x y * ∑ k ∈ range nK, (∑ i ∈ range nK, N k i * B i y) * z k) = … -/ simp only [ec, ← mul_assoc, ← sum_mul, sq]
  have e2 : quad nK metric c = ∑ x, (∑ i ∈ range nK, c i * B i x) ^ 2 := by
    simp only [sq, sum_mul_sum]; rw [← sum_comm_cycle]; refine scg fun a ha => scg fun b hb => ?_; rw [hB a ha b hb, mul_sum, sum_mul]; /-> a : ℕ;  ha : a < nK;  b : ℕ;  hb : b < nK  ⊢ ∑ i, c a * (B a i * B b i) * c b = ∑ z, c a * B a z * (c b * B b z) -/ sring
  simp only [ec]; /-> ⊢ (∑ x, (∑ i ∈ range nK, c i * B i x) ^ 2 + quad nB oneF fun p => z p) ≤ form₁ Ve u u -/ linarith [S c]
end HO
end
end

-- Module Pair
def Pair.Facts : Prop :=
  (((0 : ℝ) < (Numerics.«kc» (0 : ℕ))) ∧ (((0 : ℝ) < (Numerics.«kc» (1 : ℕ))) ∧ (((0 : ℝ) < (Numerics.«kc» (2 : ℕ))) ∧ ((Numerics.«soft» (Numerics.«kR» (480000 : ℕ))) ≤ (Numerics.«kEps»))))) ∧
  (∀ «i» : ℕ, «i» < (480000 : ℕ) → (((Numerics.«soft» (Numerics.«kR» «i»)) - (Numerics.«kEps»)) ≤ ((Numerics.«kN» (Numerics.«kR» «i»)) / ((1 : ℝ) + ((Numerics.«kR» («i» + (1 : ℕ))) * (Numerics.«kN» (Numerics.«kR» («i» + (1 : ℕ))))))))) ∧
  (((21 : ℕ) ≤ (Numerics.«nD» (0 : ℕ))) ∧ (∀ «a» : ℕ, «a» < (Numerics.«nD» (0 : ℕ)) → (((21 : ℕ) ≤ (Numerics.«yLo» «a»)) ∧ (((Numerics.«yLo» «a») + (Numerics.«yLen» «a»)) ≤ (Numerics.«nD» (0 : ℕ)))))) ∧
  (∀ «f» : ℕ, «f» < (Numerics.«nT») → (((Numerics.«mate» «f») < (Numerics.«nT»)) ∧ ((Numerics.«mate» (Numerics.«mate» «f»)) = «f»))) ∧
  True
section
noncomputable section
set_option maxHeartbeats 400000
namespace HO
open QM Numerics Finset Real

def Wp (r : ℝ) : ℝ := 1 / r - soft r + kEps
theorem soft_le (hb : Base.Facts) (h : Pair.Facts) {r : ℝ} (hr : 0 < r) : 0 < Rk r ∧ 1 / Rk r ≤ Wp r := by
  obtain ⟨⟨a, b, c, d⟩, e, -⟩ := h
  --> a : 0 < kc 0;  b : 0 < kc 1;  c : 0 < kc 2;  d : soft (kR 480000) ≤ kEps
  --> e : ∀ i < 480000, soft (kR i) - kEps ≤ kN (kR i) / (1 + kR (i + 1) * kN (kR (i + 1)))
  have anti {x y : ℝ} (h0 : 0 ≤ x) (h1 : x ≤ y) : soft y ≤ soft x := sle fun j hj => by obtain ⟨_, _, -⟩ := kpos hb hj; /-> x y : ℝ;  h0 : 0 ≤ x;  h1 : x ≤ y;  j : ℕ;  hj : j < 2;  left✝¹ : 0 < kk j;  left✝ : 0 < kg j  ⊢ kk j * rexp (-y ^ 2 / kg j) ≤ kk j * rexp (-x ^ 2 / kg j) -/ gcongr
  have k0 (i) : 0 ≤ kR i := sq_nonneg _
  refine ⟨by unfold Rk; positivity, ?_⟩
  --> ⊢ 1 / Rk r ≤ Wp r
  rw [show 1 / Rk r = 1 / r - kN r / (1 + r * kN r) by unfold Rk kN; field_simp; ring, Wp]
  --> ⊢ 1 / r - kN r / (1 + r * kN r) ≤ 1 / r - soft r + kEps
  suffices soft r - kEps ≤ kN r / (1 + r * kN r) by linarith
  rcases le_total r (kR 480000) with l | l
  --> l : r ≤ kR 480000
  · obtain ⟨i, hi, x, y⟩ := find_cell kR (by simpa [kR] using hr) l
    --> i : ℕ;  hi : i < 480000;  x : kR i ≤ r;  y : r ≤ kR (i + 1)
    have := k0 i; have := k0 (i + 1)
    --> this✝ : 0 ≤ kR i;  this : 0 ≤ kR (i + 1)
    refine (sub_le_sub_right (anti (k0 i) x) _).trans ((e i hi).trans ?_); unfold kN; /-> ⊢ (kc 0 + kc 1 * kR i + kc 2 * kR i ^ 2) / (1 + kR (i + 1) * (kc 0 + kc 1 * kR (i + 1) + kc 2 * kR (i + 1) ^ 2)) ≤ (kc 0 + kc 1 * r + kc 2 * r ^ 2) / (1 + r * (kc 0 + kc 1 * r + kc 2 * r ^ 2)) -/ gcongr
  --> l : kR 480000 ≤ r
  · exact (sub_nonpos.2 ((anti (k0 _) l).trans d)).trans (by unfold kN; /-> ⊢ 0 ≤ (kc 0 + kc 1 * r + kc 2 * r ^ 2) / (1 + r * (kc 0 + kc 1 * r + kc 2 * r ^ 2)) -/ positivity)
theorem onsager_soft (hb : Base.Facts) (x : Config 10) :
    ∑ i, VK ‖x i - nuc 0‖ + softConst + 45 * kEps ≤ ∑ i, ∑ j ∈ Iio i, soft ‖x i - x j‖ := by
  have o (j) (hj : j < 2) : ∑ i, kv j * exp (-kb j * ‖x i - nuc 0‖ ^ 2) - (5 * kk j + 50 * kk j * √(kg j) ^ 3 / √(kg j + 3.2) ^ 3) ≤
      ∑ i, ∑ l ∈ Iio i, kk j * exp (-‖x i - x l‖ ^ 2 / kg j) := by
    obtain ⟨k0, g0, -⟩ := kpos hb hj
    --> k0 : 0 < kk j;  g0 : 0 < kg j
    have := mul_le_mul_of_nonneg_left ((posKernel_cloud_overlap (X := Space × Bool) Prod.fst (s := fun z => if z.2 then kg j / 2 + 1.6 else kg j / 2)
      fun z => by split_ifs <;> positivity).onsager (fun i => (x i, false)) (range 1) (fun _ => 10) fun _ => (nuc 0, true)) (show 0 ≤ kk j * √(kg j) ^ 3 by positivity)
    simp only [if_true, Bool.false_eq_true, if_false, sum_range_one, show kg j / 2 + 1.6 + (kg j / 2 + 1.6) = kg j + 3.2 by ring] at this
    simp only [← add_assoc, add_halves, sub_self, norm_zero, ne_eq, OfNat.ofNat_ne_zero, not_false_eq_true, zero_pow, neg_zero, zero_div, exp_zero,
      sum_sub_distrib, sum_const, card_univ, Fintype.card_fin, nsmul_eq_mul, sub_sub, mul_sub, mul_sum] at this
    --> this : ∑ i, kk j * √(kg j) ^ 3 * (10 * (rexp (-‖x i - nuc 0‖ ^ 2 / (kg j + 1.6)) / √(kg j + 1.6) ^ 3)) - kk j * √(kg j) ^ 3 * (↑10 * (1 / √(kg j) ^ 3 / 2) + 10 * (1 / √(kg j + 3.2) ^ 3) * 10 / 2) ≤ ∑ x_1, ∑ i < x_1, kk j * √(kg j) ^ 3 * (rexp (-‖x x_1 - x i‖ ^ 2 / kg j) / √(kg j) ^ 3)
    refine le_of_eq_of_le (congrArg₂ _ (sum_congr rfl fun i _ => ?_) ?_) (this.trans_eq (sum_congr rfl fun _ _ => sum_congr rfl fun _ _ => ?_))
    --> i : Fin 10;  x✝ : i ∈ univ
    --> ⊢ … = kk j * √(kg j) ^ 3 * (10 * (rexp (-‖x i - nuc 0‖ ^ 2 / (kg j + 1.6)) / √(kg j + 1.6) ^ 3))
    · unfold kv kb; /-> ⊢ 10 * kk j * √(kg j) ^ 3 / √(kg j + 1.6) ^ 3 * rexp (-(1 / (kg j + 1.6)) * ‖x i - nuc 0‖ ^ 2) = … -/ ring_nf
    --> ⊢ 5 * kk j + … = kk j * √(kg j) ^ 3 * (↑10 * (1 / √(kg j) ^ 3 / 2) + 10 * (1 / √(kg j + 3.2) ^ 3) * 10 / 2)
    · field_simp; /-> ⊢ (5 * √(kg j + 3.2) ^ 3 + 50 * √(kg j) ^ 3) * 2 = √(kg j + 3.2) ^ 3 * ↑10 + √(kg j) ^ 3 * 10 ^ 2 -/ ring
    --> x✝³ : Fin 10;  x✝² : x✝³ ∈ univ;  x✝¹ : Fin 10;  x✝ : x✝¹ ∈ Iio x✝³
    --> ⊢ kk j * √(kg j) ^ 3 * (rexp (-‖x x✝³ - x x✝¹‖ ^ 2 / kg j) / √(kg j) ^ 3) = kk j * rexp (-‖x x✝³ - x x✝¹‖ ^ 2 / kg j)
    · generalize exp _ = E; /-> E : ℝ  ⊢ kk j * √(kg j) ^ 3 * (E / √(kg j) ^ 3) = kk j * E -/ field_simp
  simp only [VK, soft, softConst, sum_range_succ, sum_range_zero, zero_add, sum_add_distrib]; /-> ⊢ ∑ x_1, kv 0 * rexp (-kb 0 * ‖x x_1 - nuc 0‖ ^ 2) + ∑ x_1, kv 1 * rexp (-kb 1 * ‖x x_1 - nuc 0‖ ^ 2) + (-(5 * kk 0 + 5 * kk 1 + (50 * kk 0 * √(kg 0) ^ 3 / √(kg 0 + 3.2) ^ 3 + 50 * kk 1 * √(kg 1) ^ 3 / √(kg 1 + 3.2) ^ 3)) - 45 * kEps) + 45 * kEps ≤ ∑ x_1, ∑ x_2 < x_1, kk 0 * rexp (-‖x x_1 - x x_2‖ ^ 2 / kg 0) + ∑ x_1, ∑ x_2 < x_1, kk 1 * rexp (-‖x x_1 - x x_2‖ ^ 2 / kg 1) -/ linarith [o 0 two_pos, o 1 one_lt_two]

def tp (f g : Space → ℝ) (y : Config 2) : ℝ := f (y 0) * g (y 1)
def se (e : ℕ) (f g : Space → ℝ) (y : Config 2) : ℝ := (tp f g y + sgn e * tp g f y) / 2
def RR (F G : Config 2 → ℝ) : ℝ := ∫ y, Rk ‖y 0 - y 1‖ * (F y * G y)
@[fun_prop] theorem weight_Rk : Weight fun y : Config 2 => Rk ‖y 0 - y 1‖ := by unfold Rk; /-> ⊢ Weight fun y => ‖y 0 - y 1‖ + kc 0 * ‖y 0 - y 1‖ ^ 2 + kc 1 * ‖y 0 - y 1‖ ^ 3 + kc 2 * ‖y 0 - y 1‖ ^ 4 -/ fun_prop
theorem iRR {F G : Config 2 → ℝ} (f : Rapid F) (g : Rapid G) : Integrable fun y : Config 2 => Rk ‖y 0 - y 1‖ * (F y * G y) := by unfold Rk; /-> ⊢ Integrable (fun y => (‖y 0 - y 1‖ + kc 0 * ‖y 0 - y 1‖ ^ 2 + kc 1 * ‖y 0 - y 1‖ ^ 3 + kc 2 * ‖y 0 - y 1‖ ^ 4) * (F y * G y)) volume -/ fun_prop
theorem rapid_tp {f g} (a : Trial f) (b : Trial g) : Rapid (tp f g) := by unfold tp; fun_prop
theorem rapid_se (e) {f g} (a : Trial f) (b : Trial g) : Rapid (se e f g) := by have := rapid_tp a b; have := rapid_tp b a; unfold se; /-> this✝ : Rapid (tp f g);  this : Rapid (tp g f)  ⊢ Rapid fun y => (tp f g y + sgn e * tp g f y) / 2 -/ fun_prop
theorem RR_comm (F G) : RR F G = RR G F := by simp only [RR, mul_comm (F _)]
theorem sgn_sq (e) : sgn e * sgn e = 1 := by unfold sgn; split_ifs <;> simp
theorem int_swap2 (F : Config 2 → ℝ) : ∫ y : Config 2, F (y ∘ Equiv.swap 0 1) = ∫ y, F y :=
  ((volume_measurePreserving_piCongrLeft (fun _ : Fin 2 => Space) (Equiv.swap 0 1)).symm).integral_comp' F
theorem RR_tp {a b c d} (ha : Trial a) (hb : Trial b) (hc : Trial c) (hd : Trial d) : RR (tp a b) (tp c d) = II 0 a c b d := by
  rw [RR, (integral_two_particles (iRR (rapid_tp ha hb) (rapid_tp hc hd))).1, II]; congr 1; ext x; congr 1; ext y; simp [tp, Ker]; /-> x y : Space  ⊢ Rk ‖x - y‖ * (a x * b y * (c x * d y)) = a x * c x * (b y * d y) * Rk ‖x - y‖ -/ ring
theorem RR_flip (a b c d) : RR (tp b a) (tp d c) = RR (tp a b) (tp c d) := by
  rw [RR, ← int_swap2, RR]; congr 1; ext y; simp only [tp, Function.comp, Equiv.swap_apply_left, Equiv.swap_apply_right, norm_sub_rev (y 1)]; /-> y : Config 2  ⊢ Rk ‖y 0 - y 1‖ * (b (y 1) * a (y 0) * (d (y 1) * c (y 0))) = Rk ‖y 0 - y 1‖ * (a (y 0) * b (y 1) * (c (y 0) * d (y 1))) -/ ring
theorem RR_se (e) {a b c d} (ha : Trial a) (hb : Trial b) (hc : Trial c) (hd : Trial d) :
    RR (se e a b) (se e c d) = (RR (tp a b) (tp c d) + sgn e * RR (tp a b) (tp d c)) / 2 := by
  trans (RR (tp a b) (tp c d) + sgn e * RR (tp a b) (tp d c) + sgn e * RR (tp b a) (tp c d) + sgn e * sgn e * RR (tp b a) (tp d c)) / 4
  --> ⊢ RR (se e a b) (se e c d) = (RR (tp a b) (tp c d) + sgn e * RR (tp a b) (tp d c) + sgn e * RR (tp b a) (tp c d) + sgn e * sgn e * RR (tp b a) (tp d c)) / 4
  · have := rapid_tp ha hb; have := rapid_tp hb ha; have := rapid_tp hc hd; have := rapid_tp hd hc
    --> this✝² : Rapid (tp a b);  this✝¹ : Rapid (tp b a);  this✝ : Rapid (tp c d);  this : Rapid (tp d c)
    simp only [RR, Rk]; simp (disch := fun_prop) only [← integral_const_mul, ← integral_add, ← integral_div]; congr 1; ext y; simp only [se]; /-> y : Config 2  ⊢ (long) -/ ring
  --> ⊢ (RR (tp a b) (tp c d) + sgn e * RR (tp a b) (tp d c) + sgn e * RR (tp b a) (tp c d) + sgn e * sgn e * RR (tp b a) (tp d c)) / 4 = …
  · rw [sgn_sq, RR_flip a b c d, RR_flip a b d c]; /-> ⊢ (… + sgn e * RR (tp a b) (tp d c) + 1 * RR (tp a b) (tp c d)) / 4 = … -/ ring
theorem RR_sum {n} {F : ℕ → Config 2 → ℝ} (c : ℕ → ℝ) (f : ∀ i < n, Rapid (F i)) {G} (g : Rapid G) :
    RR (fun y => ∑ i ∈ range n, c i * F i y) G = ∑ i ∈ range n, c i * RR (F i) G := by
  simp only [RR, ← integral_const_mul]; rw [← integral_finsetSum _ fun i hi => (iRR (f i (mem_range.1 hi)) g).const_mul _]
  --> ⊢ ∫ (y : Config 2), Rk ‖y 0 - y 1‖ * ((∑ i ∈ range n, c i * F i y) * G y) = ∫ (a : Config 2), ∑ i ∈ range n, c i * (Rk ‖a 0 - a 1‖ * (F i a * G a))
  congr 1; ext y; simp only [sum_mul, mul_sum]; /-> y : Config 2  ⊢ ∑ i ∈ range n, Rk ‖y 0 - y 1‖ * (c i * F i y * G y) = ∑ i ∈ range n, c i * (Rk ‖y 0 - y 1‖ * (F i y * G y)) -/ sring
theorem rsum {n} {F : ℕ → Config 2 → ℝ} (c : ℕ → ℝ) (f : ∀ i < n, Rapid (F i)) : Rapid fun y => ∑ i ∈ range n, c i * F i y :=
  Rapid.sum _ fun i hi => (f i (mem_range.1 hi)).const_mul _
def thc (f : ℕ) : Space → ℝ := sg 0 (nB + f)
def gem (e a : ℕ) : Config 2 → ℝ := se e (md 0 (dp 0 a)) (md 0 (dq 0 a))
def gth (e f : ℕ) : Config 2 → ℝ := se e (thc f) (thc (mate f))
def bas (e b : ℕ) : Config 2 → ℝ := if b < nD 0 then gem e b else fun y => ∑ f ∈ range nT, wv e (b - nD 0) f * gth e f y
def yX (e a b : ℕ) : ℝ := if b < nD 0 then yMat e a b else dl a (b - nD 0)
def yF (e a : ℕ) (y : Config 2) : ℝ := ∑ b ∈ range (nD 0 + 21), yX e a b * bas e b y
def PairForm (G : ℕ → ℕ → (Space → ℝ) → (Space → ℝ) → ℝ) : ℝ := ∑ e ∈ range 2,
  (∑ a ∈ range (nD 0), ∑ b ∈ range (nD 0), pairW e a b * G e a (md 0 (dp 0 b)) (md 0 (dq 0 b)) +
    2 * ∑ a ∈ range 21, ∑ f ∈ range nT, wv e a f * G e a (thc f) (thc (mate f)))
theorem weight_Wp (hb : Base.Facts) {N} {i j : Fin N} : Weight fun x : Config N => Wp ‖x i - x j‖ := by
  have w (k) (hk : k < 2) : Weight fun x : Config N => exp (-‖x i - x j‖ ^ 2 / kg k) := by
    have t : Tempered fun x : Config N => gto (kg k)⁻¹ 0 0 (x i - x j) := (tempered_gto (inv_pos.2 (kpos hb hk).2.1).le).comp (by fun_prop)
    simp only [gto_zero, sub_zero, neg_mul, inv_mul_eq_div, ← neg_div] at t
    --> t : Tempered fun x => rexp (-‖x i - x j‖ ^ 2 / kg k)
    generalize (fun x : Config N => exp _) = f at *; /-> f : Config N → ℝ;  t : Tempered f  ⊢ Weight f -/ fun_prop
  exact ((show Weight fun x : Config N => 1 / ‖x i - x j‖ by fun_prop).sub (Weight.sum _ fun k hk => (w k (mem_range.1 hk)).const_mul _)).add (by fun_prop)
variable (h : OneFacts) (hp : Pair.Facts)
include h
theorem tmd (p) : Trial (md 0 p) := trial_md h.g two_pos p
theorem tthc {f} (hf : f < nT) : Trial (thc f) := trial_sg0 h _ (by unfold nK; /-> ⊢ nB + f < nB + nT -/ omega)
include hp
theorem rgth (e) : ∀ f < nT, Rapid (gth e f) := fun f hf => rapid_se e (tthc h hf) (tthc h (hp.2.2.2.1 f hf).1)
theorem rbas (e b) : Rapid (bas e b) := by unfold bas; split_ifs; /-> h✝ : b < nD 0  ⊢ Rapid (gem e b) -/ exacts [rapid_se e (tmd h _) (tmd h _), rsum _ (rgth h hp e)]
theorem allR_eq (e a b) : allR e a b = RR (bas e a) (bas e b) := by
  have mt := hp.2.2.2.1
  --> mt : ∀ f < nT, mate f < nT ∧ mate (mate f) = f
  have t := tmd h
  --> t : ∀ (p : ℕ), Trial (md 0 p)
  have lk {f} (hf : f < nT) : nB + f < nK := by unfold nK; omega
  have tt {f g} (hf : f < nT) (hg : g < nT) : thcR f g = RR (tp (thc f) (thc (mate f))) (tp (thc g) (thc (mate g))) := by
    have e {f g} (hf : f < nT) (hg : g < nT) := (prim_eq (fa0 h (lk hf)) (fa0 h (lk hg)) (fa0 h (lk (mt f hf).1)) (fa0 h (lk (mt g hg).1))).trans
      (RR_tp (tthc h hf) (tthc h (mt f hf).1) (tthc h hg) (tthc h (mt g hg).1)).symm
    --> e : ∀ {f g : ℕ}, f < nT → g < nT → prim 0 (nB + f) (nB + g) (nB + mate f) (nB + mate g) = RR (tp (thc f) (thc (mate f))) (tp (thc g) (thc (mate g)))
    unfold thcR thcT; split_ifs; /-> h✝ : g ≤ f  ⊢ prim 0 (nB + f) (nB + g) (nB + mate f) (nB + mate g) = … -/ exacts [e hf hg, (e hg hf).trans (RR_comm _ _), by omega]
  have cr (b) {f} (hf : f < nT) : crossR b f = RR (tp (thc f) (thc (mate f))) (tp (md 0 (dp 0 b)) (md 0 (dq 0 b))) := by
    rw [crossR, half_eq h.g, cross_eq h.g (h.s.1.1 ▸ lk hf) (h.s.1.1 ▸ lk (mt f hf).1), RR_tp (tthc h hf) (tthc h (mt f hf).1) (t _) (t _)]; /-> ⊢ II 0 (sg 0 (nB + f)) (md 0 (dp 0 b)) (sg 0 (nB + mate f)) (md 0 (dq 0 b)) = II 0 (thc f) (md 0 (dp 0 b)) (thc (mate f)) (md 0 (dq 0 b)) -/ rfl
  have cw (a b) (ha : ¬a < nD 0) : crossW e (a - nD 0) b = RR (bas e a) (bas e b) := by
    rw [bas, if_neg ha, RR_sum _ (rgth h hp e) (rbas h hp e b)]; refine scg fun f hf => congrArg _ ?_
    --> f : ℕ;  hf : f < nT
    --> ⊢ (if b < nD 0 then (crossR b f + sgn e * crossR b (mate f)) / 2 else thcW e (b - nD 0) f) = RR (gth e f) (bas e b)
    unfold bas; split_ifs
    --> h✝ : b < nD 0  ⊢ (crossR b f + sgn e * crossR b (mate f)) / 2 = RR (gth e f) (gem e b)
    · rw [gth, gem, RR_se e (tthc h hf) (tthc h (mt f hf).1) (t _) (t _), cr b hf, cr b (mt f hf).1, (mt f hf).2, RR_flip (thc f)]
    --> h✝ : ¬b < nD 0
    --> ⊢ thcW e (b - nD 0) f = RR (gth e f) fun y => ∑ f ∈ range nT, wv e (b - nD 0) f * gth e f y
    · rw [RR_comm, RR_sum _ (rgth h hp e) (rgth h hp e f hf)]; refine scg fun g hg => congrArg _ ?_
      --> g : ℕ;  hg : g < nT  ⊢ (thcR g f + sgn e * thcR g (mate f)) / 2 = RR (gth e g) (gth e f)
      rw [gth, gth, RR_se e (tthc h hg) (tthc h (mt g hg).1) (tthc h hf) (tthc h (mt f hf).1), tt hg hf, tt hg (mt f hf).1, (mt f hf).2]
  unfold allR; split_ifs with x y
  --> x : a < nD 0;  y : b < nD 0  ⊢ (gemR 0 a b + sgn e * gemR 1 a b) / 2 = RR (bas e a) (bas e b)
  · simp only [bas, x, y, if_true, gem, RR_se e (t _) (t _) (t _) (t _), RR_tp (t _) (t _) (t _) (t _), gemR, one_ne_zero, if_false, four_eq h.g two_pos]
  --> x : a < nD 0;  y : ¬b < nD 0  ⊢ crossW e (b - nD 0) a = RR (bas e a) (bas e b)
  · rw [cw _ _ y, RR_comm]
  --> x : ¬a < nD 0  ⊢ crossW e (a - nD 0) b = RR (bas e a) (bas e b)
  · exact cw _ _ x
omit h in
theorem ysum (e) {a} (ha : a < nD 0) (F : ℕ → ℝ) : ∑ t ∈ range 21, yMat e a t * F t + ∑ t ∈ range (yLen a), yMat e a (yLo a + t) * F (yLo a + t) +
    (if a < 21 then F (nD 0 + a) else 0) = ∑ b ∈ range (nD 0 + 21), yX e a b * F b := by
  obtain ⟨x, y⟩ := hp.2.2.1.2 a ha
  --> x : 21 ≤ yLo a;  y : yLo a + yLen a ≤ nD 0
  rw [sum_range_add _ (nD 0)]; congr 1; swap; /-> ⊢ (if a < 21 then F (nD 0 + a) else 0) = ∑ x ∈ range 21, yX e a (nD 0 + x) * F (nD 0 + x) -/ simp [yX, dl_eq]
  --> ⊢ … = ∑ x ∈ range (nD 0), yX e a x * F x
  have := sum_Ico_eq_sum_range (fun t => yMat e a t * F t) (yLo a) (yLo a + yLen a)
  --> this : ∑ k ∈ Ico (yLo a) (yLo a + yLen a), yMat e a k * F k = ∑ k ∈ range (yLo a + yLen a - yLo a), yMat e a (yLo a + k) * F (yLo a + k)
  rw [Nat.add_sub_cancel_left] at this
  --> this : … = ∑ k ∈ range (yLen a), …
  rw [← this, ← sum_union (by simp only [disjoint_left, mem_range, mem_Ico]; omega), scg (n := nD 0) fun b hb => by rw [yX, if_pos hb]]
  --> ⊢ ∑ x ∈ range 21 ∪ Ico (yLo a) (yLo a + yLen a), yMat e a x * F x = ∑ i ∈ range (nD 0), yMat e a i * F i
  refine sum_subset (by simp only [subset_iff, mem_union, mem_range, mem_Ico]; omega) fun b _ hb => ?_
  --> b : ℕ;  x✝ : b ∈ range (nD 0);  hb : b ∉ range 21 ∪ Ico (yLo a) (yLo a + yLen a)
  --> ⊢ yMat e a b * F b = 0
  rw [yMat, if_neg (by simpa only [mem_union, mem_range, mem_Ico] using hb), zero_mul]
theorem pairW_eq (e) {a b} (ha : a < nD 0) (hb : b < nD 0) : pairW e a b = 2 * yMat e a b - RR (yF e a) (yF e b) := by
  have r := rbas h hp e
  --> r : ∀ (b : ℕ), Rapid (bas e b)
  have k {a b} (ha : a < nD 0) (hb : b < nD 0) (l : b ≤ a) : yRy e a b = RR (yF e a) (yF e b) := by
    rw [yRy, if_pos l, ysum hp e ha]; unfold yF; rw [RR_sum _ (fun i _ => r i) (rsum _ fun i _ => r i)]; refine scg fun i _ => congrArg _ ?_
    --> i : ℕ;  x✝ : i < nD 0 + 21
    --> ⊢ yR e b i = RR (bas e i) fun y => ∑ i ∈ range (nD 0 + 21), yX e b i * bas e i y
    rw [yR, ysum hp e hb, RR_comm, RR_sum _ (fun i _ => r i) (r i)]; /-> ⊢ ∑ b_1 ∈ range (nD 0 + 21), yX e b b_1 * allR e i b_1 = ∑ i_1 ∈ range (nD 0 + 21), yX e b i_1 * RR (bas e i_1) (bas e i) -/ simp only [allR_eq h hp, RR_comm (bas e i)]
  unfold pairW; split_ifs with l
  --> l : b ≤ a  ⊢ 2 * yMat e a b - yRy e a b = 2 * yMat e a b - RR (yF e a) (yF e b)
  · rw [k ha hb l]
  --> l : ¬b ≤ a  ⊢ 2 * yMat e a b - yRy e b a = 2 * yMat e a b - RR (yF e a) (yF e b)
  · rw [k hb ha (by omega), RR_comm]
theorem pair_le {u : Config 2 → ℝ} (hu : Rapid u) :
    PairForm (fun e a f g => (∫ y, gem e a y * u y) * ∫ y, se e f g y * u y) ≤ ∫ y, Wp ‖y 0 - y 1‖ * u y ^ 2 := by
  have r := rbas h hp
  --> r : ∀ (e b : ℕ), Rapid (bas e b)
  have ry (e a) : Rapid (yF e a) := rsum _ fun i _ => r e i
  let z (e a) := ∫ y, gem e a y * u y
  let Y (e) (y) := ∑ a ∈ range (nD 0), z e a * yF e a y
  have rY (e) : Rapid (Y e) := rsum _ fun a _ => ry e a
  have il {n} {F : ℕ → Config 2 → ℝ} (c : ℕ → ℝ) (f : ∀ i < n, Rapid (F i)) : ∫ y, (∑ i ∈ range n, c i * F i y) * u y = ∑ i ∈ range n, c i * ∫ y, F i y * u y := by
    simp only [sum_mul, mul_assoc, ← integral_const_mul]; /-> ⊢ ∫ (y : Config 2), ∑ x ∈ range n, c x * (F x y * u y) = ∑ x ∈ range n, ∫ (a : Config 2), c x * (F x a * u a) -/ exact integral_finsetSum _ fun i hi => by have := f i (mem_range.1 hi); /-> i : ℕ;  hi : i ∈ range n;  this : Rapid (F i)  ⊢ Integrable (fun y => c i * (F i y * u y)) volume -/ fun_prop
  have e1 : PairForm (fun e a f g => (∫ y, gem e a y * u y) * ∫ y, se e f g y * u y) = ∑ e ∈ range 2, (2 * (∫ y, Y e y * u y) - RR (Y e) (Y e)) := by
    refine scg fun e _ => ?_
    --> e : ℕ;  x✝ : e < 2
    --> ⊢ ∑ a ∈ range (nD 0), ∑ b ∈ range (nD 0), pairW e a b * (fun e a f g => …) e a (md 0 (dp 0 b)) (md 0 (dq 0 b)) + 2 * ∑ a ∈ range 21, ∑ f ∈ range nT, wv e a f * (fun e a f g => (∫ (y : Config 2), gem e a y * u y) * ∫ (y : Config 2), se e f g y * u y) e a (thc f) (thc (mate f)) = (2 * ∫ (y : Config 2), Y e y * u y) - RR (Y e) (Y e)
    rw [il _ fun a _ => ry e a, RR_sum _ (fun a _ => ry e a) (rY e), show range 21 = {a ∈ range (nD 0) | a < 21} by ext; have := hp.2.2.1.1; simp only [mem_filter, mem_range]; /-> this : 21 ≤ nD 0  ⊢ a✝ < 21 ↔ a✝ < nD 0 ∧ a✝ < 21 -/ omega,
      sum_filter, mul_sum, mul_sum, ← sum_add_distrib, ← sum_sub_distrib]
    --> ⊢ ∑ x ∈ range (nD 0), (∑ b ∈ range (nD 0), pairW e x b * … e x (md 0 (dp 0 b)) (md 0 (dq 0 b)) + 2 * if x < 21 then ∑ f ∈ range nT, wv e x f * … e x (thc f) (thc (mate f)) else 0) = ∑ x ∈ range (nD 0), (2 * (z e x * ∫ (y : Config 2), yF e x y * u y) - z e x * RR (yF e x) (Y e))
    refine scg fun a ha => ?_
    --> a : ℕ;  ha : a < nD 0
    --> ⊢ (∑ b ∈ range (nD 0), pairW e a b * … e a (md 0 (dp 0 b)) (md 0 (dq 0 b)) + 2 * if a < 21 then ∑ f ∈ range nT, wv e a f * … e a (thc f) (thc (mate f)) else 0) = 2 * (z e a * ∫ (y : Config 2), yF e a y * u y) - z e a * RR (yF e a) (Y e)
    have : ∫ y, yF e a y * u y = ∑ b ∈ range (nD 0), yMat e a b * z e b + if a < 21 then ∑ f ∈ range nT, wv e a f * ∫ y, gth e f y * u y else 0 := by
      unfold yF; rw [il _ fun i _ => r e i, sum_range_add _ (nD 0)]; congr 1
      --> ⊢ ∑ x ∈ range (nD 0), yX e a x * ∫ (y : Config 2), bas e x y * u y = ∑ b ∈ range (nD 0), yMat e a b * z e b
      · exact scg fun b hb => by simp only [yX, bas, hb, if_true, z]
      --> ⊢ ∑ x ∈ range 21, yX e a (nD 0 + x) * ∫ (y : Config 2), bas e (nD 0 + x) y * u y = …
      · simp [yX, bas, dl_eq, il _ (rgth h hp e)]
    rw [this, RR_comm, RR_sum _ (fun a _ => ry e a) (ry e a), mul_add, mul_add, add_sub_right_comm]; congr 1
    --> ⊢ … = 2 * (z e a * ∑ b ∈ range (nD 0), yMat e a b * z e b) - z e a * ∑ i ∈ range (nD 0), z e i * RR (yF e i) (yF e a)
    · simp only [mul_sum, ← sum_sub_distrib]; /-> ⊢ ∑ x ∈ range (nD 0), pairW e a x * ((∫ (y : Config 2), gem e a y * u y) * ∫ (y : Config 2), se e (md 0 (dp 0 x)) (md 0 (dq 0 x)) y * u y) = ∑ x ∈ range (nD 0), (2 * (z e a * (yMat e a x * z e x)) - z e a * (z e x * RR (yF e x) (yF e a))) -/ exact scg fun b hb => by rw [pairW_eq h hp e ha hb, RR_comm]; simp only [z, gem]; /-> b : ℕ;  hb : b < nD 0  ⊢ (long) -/ ring
    --> ⊢ (2 * …) = 2 * (z e a * if a < 21 then ∑ f ∈ range nT, wv e a f * ∫ (y : Config 2), gth e f y * u y else 0)
    · split_ifs <;> simp only [mul_sum, mul_zero, z, gth]; /-> h✝ : a < 21  ⊢ ∑ i ∈ range nT, 2 * (wv e a i * ((∫ (y : Config 2), gem e a y * u y) * ∫ (y : Config 2), se e (thc i) (thc (mate i)) y * u y)) = ∑ i ∈ range nT, 2 * ((∫ (y : Config 2), gem e a y * u y) * (wv e a i * ∫ (y : Config 2), se e (thc i) (thc (mate i)) y * u y)) -/ sring
  have par (e y) : Y e (y ∘ Equiv.swap 0 1) = sgn e * Y e y := by
    have a (f g) : se e f g (y ∘ Equiv.swap 0 1) = sgn e * se e f g y := by simp [se, tp]; /-> ⊢ (f (y 1) * g (y 0) + sgn e * (g (y 1) * f (y 0))) / 2 = sgn e * ((f (y 0) * g (y 1) + sgn e * (g (y 0) * f (y 1))) / 2) -/ linear_combination -(f (y 1) * g (y 0) / 2) * sgn_sq e
    have b (i) : bas e i (y ∘ Equiv.swap 0 1) = sgn e * bas e i y := by unfold bas; split_ifs <;> simp only [gem, gth, a, mul_sum]; /-> h✝ : ¬i < nD 0  ⊢ ∑ x ∈ range nT, wv e (i - nD 0) x * (sgn e * se e (thc x) (thc (mate x)) y) = ∑ i_1 ∈ range nT, sgn e * (wv e (i - nD 0) i_1 * se e (thc i_1) (thc (mate i_1)) y) -/ sring
    simp only [Y, yF, b, mul_sum]; /-> ⊢ ∑ x ∈ range (nD 0), ∑ x_1 ∈ range (nD 0 + 21), z e x * (yX e x x_1 * (sgn e * bas e x_1 y)) = ∑ x ∈ range (nD 0), ∑ i ∈ range (nD 0 + 21), sgn e * (z e x * (yX e x i * bas e i y)) -/ sring
  have e2 : RR (Y 0) (Y 1) = 0 := by
    have := int_swap2 fun y => Rk ‖y 0 - y 1‖ * (Y 0 y * Y 1 y)
    --> this : ∫ (y : Config 2), Rk ‖(y ∘ ⇑(Equiv.swap 0 1)) 0 - (y ∘ ⇑(Equiv.swap 0 1)) 1‖ * (Y 0 (y ∘ ⇑(Equiv.swap 0 1)) * Y 1 (y ∘ ⇑(Equiv.swap 0 1))) = ∫ (y : Config 2), Rk ‖y 0 - y 1‖ * (Y 0 y * Y 1 y)
    simp only [par, Function.comp_apply, Equiv.swap_apply_left, Equiv.swap_apply_right, fun y : Config 2 => norm_sub_rev (y 1) (y 0), sgn, if_true, one_ne_zero, if_false,
      one_mul, neg_mul, mul_neg, integral_neg] at this
    --> this : -∫ (a : Config 2), Rk ‖a 0 - a 1‖ * (Y 0 a * Y 1 a) = ∫ (y : Config 2), Rk ‖y 0 - y 1‖ * (Y 0 y * Y 1 y)
    unfold RR; /-> ⊢ ∫ (y : Config 2), Rk ‖y 0 - y 1‖ * (Y 0 y * Y 1 y) = 0 -/ linarith
  rw [e1, sum_range_succ, sum_range_one]
  --> ⊢ (2 * ∫ (y : Config 2), Y 0 y * u y) - RR (Y 0) (Y 0) + ((2 * ∫ (y : Config 2), Y 1 y * u y) - RR (Y 1) (Y 1)) ≤ …
  have st {a b : ℝ} (k : a - 2 * RR (Y 0) (Y 1) ≤ b) : a ≤ b := by linarith
  apply st
  --> ⊢ … - 2 * RR (Y 0) (Y 1) ≤ …
  clear_value Y
  have wW := weight_Wp h.b (N := 2) (i := 0) (j := 1)
  --> wW : Weight fun x => Wp ‖x 0 - x 1‖
  obtain ⟨V, wV, eV⟩ : ∃ V : Config 2 → ℝ, Weight V ∧ ∀ y, Rk ‖y 0 - y 1‖ = V y := ⟨_, weight_Rk, fun _ => rfl⟩
  obtain ⟨W, wW, eW⟩ : ∃ V : Config 2 → ℝ, Weight V ∧ ∀ y, Wp ‖y 0 - y 1‖ = V y := ⟨_, wW, fun _ => rfl⟩
  simp only [RR, eV, eW]; simp (disch := fun_prop) only [← integral_const_mul, ← integral_add, ← integral_sub]
  --> ⊢ ∫ (a : Config 2), 2 * (Y 0 a * u a) - V a * (Y 0 a * Y 0 a) + (2 * (Y 1 a * u a) - V a * (Y 1 a * Y 1 a)) - 2 * (V a * (Y 0 a * Y 1 a)) ≤ ∫ (y : Config 2), W y * u y ^ 2
  refine integral_mono_ae (by fun_prop) (by fun_prop) (ae_distinct.mono fun y hy => ?_)
  --> y : Config 2;  hy : ∀ (i j : Fin 2), i ≠ j → y i ≠ y j  ⊢ (fun a => …) y ≤ (fun y => W y * u y ^ 2) y
  obtain ⟨a, b⟩ := soft_le h.b hp (norm_pos_iff.2 (sub_ne_zero.2 (hy 0 1 (by decide))))
  --> a : 0 < Rk ‖y 0 - y 1‖;  b : 1 / Rk ‖y 0 - y 1‖ ≤ Wp ‖y 0 - y 1‖
  rw [eV] at a b; rw [eW] at b; beta_reduce
  --> a : 0 < V y;  b : 1 / V y ≤ W y
  --> ⊢ 2 * (Y 0 y * u y) - V y * (Y 0 y * Y 0 y) + (2 * (Y 1 y * u y) - V y * (Y 1 y * Y 1 y)) - 2 * (V y * (Y 0 y * Y 1 y)) ≤ W y * u y ^ 2
  linear_combination young a (-u y) (Y 0 y + Y 1 y) + mul_le_mul_of_nonneg_right b (sq_nonneg (u y))
end HO
end
end

-- Module Spin
section
noncomputable section
set_option maxHeartbeats 300000
namespace HO
open QM Numerics Finset FockSpace Fock Function

section
variable {X : Type} [MeasureSpace X] [SigmaFinite (volume : Measure X)] {n : ℕ} {v f : X → ℝ} {e : X → X}
def Sop (v : X → ℝ) (e : X → X) (u : (Fin n → X) → ℝ) (z : Fin n → X) : ℝ := ∑ j, v (z j) * u (update z j (e (z j)))
theorem Sop_perm (u : (Fin n → X) → ℝ) (σ : Equiv.Perm (Fin n)) (z) : Sop v e (fun z => u (z ∘ σ)) z = Sop v e u (z ∘ σ) := by
  rw [Sop, ← Equiv.sum_comp σ]; /-> ⊢ ∑ i, v (z (σ i)) * u (update z (σ i) (e (z (σ i))) ∘ ⇑σ) = Sop v e u (z ∘ ⇑σ) -/ simp [Sop, update_comp_equiv]
theorem Sop_sum {ι : Type} [Fintype ι] (c : ι → ℝ) (σ : ι → Equiv.Perm (Fin n)) (u : (Fin n → X) → ℝ) (z) :
    Sop v e (fun z => ∑ i, c i * u (z ∘ σ i)) z = ∑ i, c i * Sop v e u (z ∘ σ i) := by
  simp only [← Sop_perm]; simp only [Sop, mul_sum]; rw [sum_comm]; /-> ⊢ ∑ y, ∑ x, v (z x) * (c y * u (update z x (e (z x)) ∘ ⇑(σ y))) = ∑ x, ∑ i, c x * (v (z i) * u (update z i (e (z i)) ∘ ⇑(σ x))) -/ sring
theorem mp_update (he : MeasurePreserving e) (j : Fin n) : MeasurePreserving fun z : Fin n → X => update z j (e (z j)) := by
  convert volume_preserving_pi (f := fun i : Fin n => if i = j then e else id) fun i => by split_ifs; exacts [he, .id _] with z i
  --> z : Fin n → X;  i : Fin n  ⊢ update z j (e (z j)) i = (if i = j then e else id) (z i)
  by_cases h : i = j <;> simp [h]
theorem tame_term (hv : Bounded v) (he : MeasurePreserving e) {u : (Fin n → X) → ℝ} (hu : Tame u) (j) :
    Tame fun z : Fin n → X => v (z j) * u (update z j (e (z j))) := (hv.comp (measurable_pi_apply j)).mul_tame (hu.comp (mp_update he j))
theorem ptame (Φ : Vec X) (n) : Tame (Φ.part n) := (Φ.2.1 n).1
def Sv (hv : Bounded v) (he : MeasurePreserving e) (Φ : Vec X) : Vec X :=
  .mk (fun n => Sop v e (Φ.part n)) (fun n => ⟨.sum fun j _ => tame_term hv he (ptame Φ n) j, fun σ z => by
    --> ⊢ Sop v e (Φ.part n) (z ∘ ⇑σ) = parity σ * Sop v e (Φ.part n) z
    have : Anti (Φ.part n) := (Φ.2.1 n).2
    rw [← Sop_perm]; simp only [Sop, this σ, mul_sum]; sring⟩) (by
    --> ⊢ ∃ m, ∀ n ≥ m, Sop v e (Φ.part n) = 0
    obtain ⟨m, hm⟩ := Φ.2.2
    --> m : ℕ;  hm : ∀ n ≥ m, ↑Φ n = 0
    exact ⟨m, fun n hn => by ext z; /-> hn : n ≥ m;  z : Fin n → X  ⊢ Sop v e (Φ.part n) z = 0 z -/ simp [Sop, show Φ.part n = 0 from hm n hn]⟩)
theorem padd (Φ Ψ : Vec X) (n z) : (Φ + Ψ).part n z = Φ.part n z + Ψ.part n z := rfl
theorem psmul (c : ℝ) (Ψ : Vec X) (n z) : (c • Ψ).part n z = c * Ψ.part n z := rfl
def SE (hv : Bounded v) (he : MeasurePreserving e) : Module.End ℝ (Vec X) where
  toFun := Sv hv he
  map_add' a b := by ext n z; /-> z : Fin n → X  ⊢ (Sv hv he (a + b)).part n z = (Sv hv he a + Sv hv he b).part n z -/ simp only [padd, Sv, part_mk, Sop, mul_add, sum_add_distrib]
  map_smul' a b := by ext n z; simp only [psmul, Sv, part_mk, Sop, mul_sum, RingHom.id_apply]; /-> z : Fin n → X  ⊢ ∑ j, v (z j) * (a * b.part n (update z j (e (z j)))) = ∑ i, a * (v (z i) * b.part n (update z i (e (z i)))) -/ sring
theorem part_SE (hv : Bounded v) (he : MeasurePreserving e) (Φ n) : (SE hv he Φ).part n = Sop v e (Φ.part n) := rfl
theorem int_inv {Y : Type} [MeasureSpace Y] {e : Y → Y} (he : MeasurePreserving e) (hi : Involutive e) (f : Y → ℝ) : ∫ x, f (e x) = ∫ x, f x :=
  he.integral_comp (MeasurableEquiv.ofInvolutive e hi he.measurable).measurableEmbedding f
theorem SE_remove (hv : Bounded v) (he : MeasurePreserving e) (hi : Involutive e) (hf : Tame f) (Φ) :
    remove f (SE hv he Φ) = remove (fun y => f (e y) * v (e y)) Φ + SE hv he (remove f Φ) := by
  ext n z
  --> n : ℕ;  z : Fin n → X
  --> ⊢ ((remove f) ((SE hv he) Φ)).part n z = (… + (SE hv he) ((remove f) Φ)).part n z
  simp only [padd, part_remove _ hf, part_remove _ ((hf.mul hv).comp he), part_SE, lower, Sop, Fin.sum_univ_succ, Fin.cons_zero, Fin.cons_succ,
    Fin.update_cons_zero, ← Fin.cons_update, mul_add, mul_sum]
  --> ⊢ ∫ (y : X), f y * (v y * Φ.part (n + 1) (Fin.cons (e y) z)) + ∑ i, f y * (v (z i) * Φ.part (n + 1) (Fin.cons y (update z i (e (z i))))) = (∫ (y : X), f (e y) * v (e y) * Φ.part (n + 1) (Fin.cons y z)) + ∑ x, v (z x) * ∫ (y : X), f y * Φ.part (n + 1) (Fin.cons y (update z x (e (z x))))
  have i (j) : Integrable fun y => f y * (v (z j) * Φ.part (n + 1) (Fin.cons y (update z j (e (z j))))) := by
    simp only [mul_left_comm (f _)]; /-> ⊢ Integrable (fun y => v (z j) * (f y * Φ.part (n + 1) (Fin.cons y (update z j (e (z j)))))) volume -/ exact (hf.mul ((ptame Φ _).slice _)).2.const_mul _
  rw [integral_add (by simp only [← mul_assoc]; /-> ⊢ Integrable (fun y => f y * v y * Φ.part (n + 1) (Fin.cons (e y) z)) volume -/ exact ((hf.mul hv).mul (((ptame Φ _).slice z).comp he.measurable)).2)
    (integrable_finsetSum _ fun j _ => i j), integral_finsetSum _ fun j _ => i j, ← int_inv he hi]
  --> ⊢ (∫ (x : X), f (e x) * (v (e x) * Φ.part (n + 1) (Fin.cons (e (e x)) z))) + ∑ i, ∫ (a : X), f a * (v (z i) * Φ.part (n + 1) (Fin.cons a (update z i (e (z i))))) = …
  simp only [hi _, mul_assoc, mul_left_comm (f _) (v (z _)), integral_const_mul]
theorem SE_add (hv : Bounded v) (he : MeasurePreserving e) (hf : Tame f) (Φ) :
    SE hv he (FockSpace.add f Φ) = FockSpace.add (fun y => v y * f (e y)) Φ + FockSpace.add f (SE hv he Φ) := by
  have t := hv.mul_tame (hf.comp he)
  --> t : Tame fun x => v x * f (e x)
  ext (_ | n) z
  --> z : Fin 0 → X
  --> ⊢ ((SE hv he) ((add f) Φ)).part 0 z = ((add fun y => v y * f (e y)) Φ + (add f) ((SE hv he) Φ)).part 0 z
  · simp [part_SE, Sop, padd, part_add_zero _ hf, part_add_zero _ t]
  --> n : ℕ;  z : Fin (n + 1) → X
  --> ⊢ ((SE hv he) ((add f) Φ)).part (n + 1) z = ((add fun y => v y * f (e y)) Φ + (add f) ((SE hv he) Φ)).part (n + 1) z
  simp only [padd, part_SE, part_add_succ _ hf, part_add_succ _ t]; unfold raise
  --> ⊢ Sop v e (fun z => ∑ p, parity (Equiv.swap 0 p) * tensor f (Φ.part n) (z ∘ ⇑(Equiv.swap 0 p))) z = ∑ p, parity (Equiv.swap 0 p) * tensor (fun y => v y * f (e y)) (Φ.part n) (z ∘ ⇑(Equiv.swap 0 p)) + ∑ p, parity (Equiv.swap 0 p) * tensor f (Sop v e (Φ.part n)) (z ∘ ⇑(Equiv.swap 0 p))
  rw [Sop_sum, ← sum_add_distrib]; refine sum_congr rfl fun p _ => ?_
  --> p : Fin (n + 1);  x✝ : p ∈ univ
  --> ⊢ parity (Equiv.swap 0 p) * Sop v e (tensor f (Φ.part n)) (z ∘ ⇑(Equiv.swap 0 p)) = … + …
  rw [← mul_add]; congr 1; generalize z ∘ _ = y
  --> y : Fin (n + 1) → X
  --> ⊢ Sop v e (tensor f (Φ.part n)) y = tensor (fun y => v y * f (e y)) (Φ.part n) y + tensor f (Sop v e (Φ.part n)) y
  simp only [Sop, tensor, Fin.sum_univ_succ, update_self, Fin.tail_update_zero, Fin.tail_update_succ, update_of_ne (Fin.succ_ne_zero _).symm, mul_sum, mul_assoc,
    mul_left_comm (f (y 0))]; /-> ⊢ v (y 0) * (f (e (y 0)) * Φ.part n (Fin.tail y)) + ∑ x, v (y x.succ) * (f (y 0) * Φ.part n (update (Fin.tail y) x (e (y x.succ)))) = v (y 0) * (f (e (y 0)) * Φ.part n (Fin.tail y)) + ∑ x, v (Fin.tail y x) * (f (y 0) * Φ.part n (update (Fin.tail y) x (e (Fin.tail y x)))) -/ rfl
theorem SE_adj {w e'} (hv : Bounded v) (hw : Bounded w) (he : MeasurePreserving e) (he' : MeasurePreserving e') (hi : Involutive e)
    (h : ∀ x, w x = v (e x)) (h' : e' = e) (Φ Ψ) : inner ℝ (SE hv he Φ) Ψ = inner ℝ Φ (SE hw he' Ψ) := by
  subst h'
  --> he : MeasurePreserving e' volume volume;  hi : Involutive e';  h : ∀ (x : X), w x = v (e' x)
  simp only [inner_eq, pairing, part_SE, Sop, sum_mul, mul_sum]; congr 1; ext n; congr 1
  --> n : ℕ
  --> ⊢ ∫ (z : Fin n → X), ∑ i, v (z i) * Φ.part n (update z i (e' (z i))) * Ψ.part n z = ∫ (z : Fin n → X), ∑ i, Φ.part n z * (w (z i) * Ψ.part n (update z i (e' (z i))))
  rw [integral_finsetSum _ fun j _ => ((tame_term hv he (ptame Φ n) j).mul (ptame Ψ n).1).2,
    integral_finsetSum _ fun j _ => ((ptame Φ n).mul (tame_term hw he (ptame Ψ n) j).1).2]
  --> ⊢ ∑ i, ∫ (a : Fin n → X), v (a i) * Φ.part n (update a i (e' (a i))) * Ψ.part n a = ∑ i, ∫ (a : Fin n → X), Φ.part n a * (w (a i) * Ψ.part n (update a i (e' (a i))))
  refine sum_congr rfl fun j _ => ?_
  --> j : Fin n;  x✝ : j ∈ univ
  --> ⊢ ∫ (a : Fin n → X), v (a j) * Φ.part n (update a j (e' (a j))) * Ψ.part n a = ∫ (a : Fin n → X), Φ.part n a * (w (a j) * Ψ.part n (update a j (e' (a j))))
  rw [← int_inv (mp_update he j) fun z => by simp [hi _]]; congr 1; ext z; simp [hi _, h]; /-> z : Fin n → X  ⊢ v (e' (z j)) * Φ.part n z * Ψ.part n (update z j (e' (z j))) = Φ.part n z * (v (e' (z j)) * Ψ.part n (update z j (e' (z j)))) -/ ring
end

def fl (s t : ℕ) (z : Label × Space) : Label × Space := (⟨Equiv.swap s t z.1.spin, z.1.copy⟩, z.2)
theorem fl_inv (s t) : Involutive (fl s t) := fun z => by simp [fl]
theorem fl_mp (s t) : MeasurePreserving (fl s t) := by
  refine MeasurePreserving.prod (f := fun l : Label => (⟨Equiv.swap s t l.spin, l.copy⟩ : Label)) ⟨.of_discrete, ?_⟩ (.id _)
  --> ⊢ Measure.map (fun l => { spin := (Equiv.swap s t) l.spin, copy := l.copy }) volume = volume
  refine Measure.ext_of_singleton fun l => ?_
  --> l : Label
  --> ⊢ (Measure.map (fun l => { spin := (Equiv.swap s t) l.spin, copy := l.copy }) volume) {l} = volume {l}
  rw [Measure.map_apply .of_discrete (measurableSet_singleton l), volume_label, ← volume_label ⟨Equiv.swap s t l.spin, l.copy⟩]
  --> ⊢ volume (… ⁻¹' {l}) = volume {{ spin := (Equiv.swap s t) l.spin, copy := l.copy }}
  congr 1; ext ⟨a, b⟩; cases l; /-> a b : ℕ  ⊢ { spin := a, copy := b } ∈ … ⁻¹' {{ spin := spin✝, copy := copy✝ }} ↔ { spin := a, copy := b } ∈ {{ spin := (Equiv.swap s t) { spin := spin✝, copy := copy✝ }.spin, copy := { spin := spin✝, copy := copy✝ }.copy }} -/ simp [Equiv.swap_apply_eq_iff]
def EE (s t : ℕ) : Module.End ℝ Fock := SE ((Bounded.const (X := Space) 1).onSpin s) (fl_mp s t)
theorem EE_self (s u) : EE s s u = number s (fun _ => 1) u := by
  ext n z; rw [number, part_total _ ((Bounded.const (X := Space) 1).onSpin s), EE, part_SE]; /-> n : ℕ;  z : Fin n → Label × Space  ⊢ Sop (onSpin s fun x => 1) (fl s s) (Vec.part u n) z = (∑ j, onSpin s (fun x => 1) (z j)) * Vec.part u n z -/ simp [Sop, fl, sum_mul]

theorem spin_converse {ψ : Config 10 → ℝ} (ht : Test ψ) (hP : Pauli 5 ψ) (hS : PureSpin 5 ψ) (i : Fin 10) (hi : i.val < 5) (x) :
    ψ x = ∑ j : Fin 10 with ¬j.val < 5, ψ (x ∘ Equiv.swap i j) := by
  let P (i j : Fin 10) (x : Config 10) := ψ (x ∘ Equiv.swap i j)
  have cP (i j) : Continuous (P i j) := ht.smooth.continuous.comp (by fun_prop)
  have iv (i j : Fin 10) : Involutive fun x : Config 10 => x ∘ Equiv.swap i j := fun x => by ext1; /-> hi : ↑i✝ < 5;  j : Fin 10  ⊢ (fun x => x ∘ ⇑(Equiv.swap i j)) ((fun x => x ∘ ⇑(Equiv.swap i j)) x) x✝ = x x✝ -/ simp
  have mp (i j : Fin 10) : MeasurePreserving fun x : Config 10 => x ∘ Equiv.swap i j := preserving_perm _
  have m0 : MemLp ψ 2 := ht.smooth.continuous.memLp_of_hasCompactSupport ht.compact
  have m (i j) : MemLp (P i j) 2 := m0.comp_measurePreserving (mp i j)
  have tri {i j k : Fin 10} (a : i ≠ j) (b : i ≠ k) (c : j ≠ k) (x : Config 10) :
      (x ∘ Equiv.swap i j) ∘ Equiv.swap i k = (x ∘ Equiv.swap i k) ∘ Equiv.swap j k := by
    ext1 l; simp only [comp, Equiv.swap_apply_def]; congr 1; /-> l : Fin 10  ⊢ (if (if l = i then k else if l = k then i else l) = i then j else if (if l = i then k else if l = k then i else l) = j then i else if l = i then k else if l = k then i else l) = if (if l = j then k else if l = k then j else l) = i then k else if (if l = j then k else if l = k then j else l) = k then i else if l = j then k else if l = k then j else l -/ grind
  have A (j : Fin 10) (hj : ¬j.val < 5) : ∫ x, P i j x * ψ x = (∫ x, ψ x * ψ x) / 5 := by
    have : ∫ x, ψ x * ψ x = ∑ k : Fin 10 with k.val < 5, ∫ x, P k j x * ψ x := by
      rw [← integral_finsetSum _ (f := fun k x => P k j x * ψ x) fun k _ => (m k j).integrable_mul m0]; /-> ⊢ ∫ (x : Config 10), ψ x * ψ x = ∫ (a : Config 10), ∑ i with ↑i < 5, P i j a * ψ a -/ simp only [ ← sum_mul, P, ← hS j (by omega)]
    rw [this, sum_congr rfl (g := fun _ => ∫ x, P i j x * ψ x), sum_const, show #{k : Fin 10 | k.val < 5} = 5 from rfl]; /-> ⊢ ∫ (x : Config 10), P i j x * ψ x = (5 • ∫ (x : Config 10), P i j x * ψ x) / 5 -/ simp
    --> ⊢ ∀ x ∈ {k | ↑k < 5}, ∫ (x_1 : Config 10), P x j x_1 * ψ x_1 = ∫ (x : Config 10), P i j x * ψ x
    intro k hk; simp only [mem_filter, mem_univ, true_and] at hk
    --> k : Fin 10;  hk : ↑k < 5  ⊢ ∫ (x : Config 10), P k j x * ψ x = ∫ (x : Config 10), P i j x * ψ x
    rcases eq_or_ne k i with rfl | e; /-> hi : ↑k < 5  ⊢ ∫ (x : Config 10), P k j x * ψ x = ∫ (x : Config 10), P k j x * ψ x -/ rfl
    --> e : k ≠ i
    rw [← int_inv (mp k i) (iv k i)]; congr 1; ext x
    --> ⊢ P k j (x ∘ ⇑(Equiv.swap k i)) * ψ (x ∘ ⇑(Equiv.swap k i)) = P i j x * ψ x
    have : (x ∘ Equiv.swap k i) ∘ Equiv.swap k j = (x ∘ Equiv.swap i j) ∘ Equiv.swap k i := by
      rw [Equiv.swap_comm k i, tri (i := i) (j := j) (by omega) e.symm (by omega), Equiv.swap_comm j k]
    simp only [P, this, hP k i e (by omega), neg_mul_neg]
  let D : Finset (Fin 10) := {j | ¬j.val < 5}
  have cD : D.card = 5 := rfl
  have B (j) (hj : j ∈ D) (k) (hk : k ∈ D) : ∫ x, P i j x * P i k x = (if j = k then 6 / 5 * ∫ x, ψ x * ψ x else 0) - (∫ x, ψ x * ψ x) / 5 := by
    simp only [D, mem_filter, mem_univ, true_and] at hj hk
    --> hj : ¬↑j < 5;  hk : ¬↑k < 5
    have z (x) : (x ∘ Equiv.swap i j) ∘ Equiv.swap i j = x := iv i j x
    rw [← int_inv (mp i j) (iv i j)]; split_ifs with e
    --> e : j = k
    --> ⊢ ∫ (x : Config 10), P i j (x ∘ ⇑(Equiv.swap i j)) * P i k (x ∘ ⇑(Equiv.swap i j)) = (6 / 5 * ∫ (x : Config 10), ψ x * ψ x) - (∫ (x : Config 10), ψ x * ψ x) / 5
    · subst e; simp only [P, z]; /-> hk : ¬↑j < 5  ⊢ ∫ (x : Config 10), ψ x * ψ x = (6 / 5 * ∫ (x : Config 10), ψ x * ψ x) - (∫ (x : Config 10), ψ x * ψ x) / 5 -/ ring
    --> e : ¬j = k
    --> ⊢ ∫ (x : Config 10), P i j (x ∘ ⇑(Equiv.swap i j)) * P i k (x ∘ ⇑(Equiv.swap i j)) = 0 - (∫ (x : Config 10), ψ x * ψ x) / 5
    · rw [← A k hk]; /-> ⊢ … = 0 - ∫ (x : Config 10), P i k x * ψ x -/ simp only [P, z, tri (i := i) (by omega) (by omega) e, hP j k e (by omega), mul_neg, integral_neg, zero_sub, mul_comm]
  let T x := ∑ j ∈ D, P i j x
  have mT : MemLp T 2 := memLp_finsetSum _ fun j _ => m i j
  have e1 : ∫ x, T x * ψ x = ∫ x, ψ x * ψ x := by
    simp only [T, sum_mul]; rw [integral_finsetSum _ fun k _ => by exact (m i k).integrable_mul m0, sum_congr rfl fun j hj => A j (mem_filter.1 hj).2, sum_const, cD]; /-> ⊢ 5 • ((∫ (x : Config 10), ψ x * ψ x) / 5) = ∫ (x : Config 10), ψ x * ψ x -/ ring
  have e2 : ∫ x, T x * T x = ∫ x, ψ x * ψ x := by
    have := integral_sum_mul_sum D D (fun _ => 1) (fun _ => 1) fun j _ k _ => (m i j).integrable_mul (m i k)
    --> this : ∫ (x : Config 10), (∑ i_1 ∈ D, 1 * P i i_1 x) * ∑ j ∈ D, 1 * P i j x = ∑ i_1 ∈ D, ∑ j ∈ D, (1 * ∫ (x : Config 10), P i i_1 x * P i j x) * 1
    simp only [one_mul, mul_one] at this
    --> this : ∫ (x : Config 10), (∑ x_1 ∈ D, P i x_1 x) * ∑ x_1 ∈ D, P i x_1 x = ∑ x ∈ D, ∑ x_1 ∈ D, ∫ (x_2 : Config 10), P i x x_2 * P i x_1 x_2
    rw [this, sum_congr rfl fun j hj => sum_congr rfl (B j hj)]; simp [cD]; /-> ⊢ 5 * (6 / 5 * ∫ (x : Config 10), ψ x * ψ x) - 5 * (5 * ((∫ (x : Config 10), ψ x * ψ x) / 5)) = ∫ (x : Config 10), ψ x * ψ x -/ ring
  have Z : ∫ x, (T x - ψ x) ^ 2 = 0 := by
    simp only [show ∀ x, (T x - ψ x) ^ 2 = T x * T x - T x * ψ x - (T x * ψ x - ψ x * ψ x) from fun x => by ring]
    --> ⊢ ∫ (x : Config 10), T x * T x - T x * ψ x - (T x * ψ x - ψ x * ψ x) = 0
    have a : Integrable fun x => T x * T x := mT.integrable_mul mT
    have b : Integrable fun x => T x * ψ x := mT.integrable_mul m0
    have c : Integrable fun x => ψ x * ψ x := m0.integrable_mul m0
    rw [integral_sub (by exact a.sub b) (by exact b.sub c), integral_sub a b, integral_sub b c, e1, e2]; /-> ⊢ ((∫ (x : Config 10), ψ x * ψ x) - ∫ (x : Config 10), ψ x * ψ x) - ((∫ (x : Config 10), ψ x * ψ x) - ∫ (a : Config 10), ψ a * ψ a) = 0 -/ ring
  have := (Continuous.ae_eq_iff_eq volume (((continuous_finsetSum D fun j _ => cP i j).sub ht.smooth.continuous).pow 2) continuous_zero).1
    ((integral_eq_zero_iff_of_nonneg (fun x => sq_nonneg _) (mT.sub m0).integrable_sq).1 Z)
  --> this : ((fun a => ∑ i_1 ∈ D, P i i_1 a) - ψ) ^ 2 = 0
  exact (sub_eq_zero.1 (sq_eq_zero_iff.1 (congrFun this x))).symm

theorem EE_embed {N} {ψ : Config N → ℝ} (ht : Rapid ψ) {s t : ℕ} (ne : s ≠ t)
    (h : ∀ j : Fin N, spin 5 j = t → ∀ x, ψ x = ∑ i : Fin N with spin 5 i = s, ψ (x ∘ Equiv.swap i j)) : EE s t (embed 5 ψ) = 0 := by
  rw [embed, map_smul]; refine smul_eq_zero_of_right _ ?_
  --> ⊢ (EE s t) (place 5 ψ) = 0
  ext n z; rw [EE, part_SE, part_place (tame ht)]; show _ = (0 : ℝ)
  --> n : ℕ;  z : Fin n → Label × Space
  --> ⊢ Sop (onSpin s fun x => 1) (fl s t) (Pi.single N (alt (withSpin 5 ψ)) n) z = 0
  rcases ne_or_eq N n with e | rfl
  --> e : N ≠ n
  · simp [e.symm, Sop]
  --> z : Fin N → Label × Space
  --> ⊢ Sop (onSpin s fun x => 1) (fl s t) (Pi.single N (alt (withSpin 5 ψ)) N) z = 0
  rw [Pi.single_eq_same]; unfold alt; rw [Sop_sum _ fun σ => σ]
  --> ⊢ ∑ i, parity i * Sop (onSpin s fun x => 1) (fl s t) (withSpin 5 ψ) (z ∘ ⇑i) = 0
  let w (j : Fin N) (z : Fin N → Label × Space) := (if Prod.fst ∘ z = update (labels 5) j ⟨s, 0⟩ then 1 else 0) * ψ (Prod.snd ∘ z)
  have e (z) : Sop (onSpin s fun _ => 1) (fl s t) (withSpin 5 ψ) z = ∑ j with spin 5 j = t, w j z := by
    rw [sum_filter]; refine sum_congr rfl fun j _ => ?_
    --> j : Fin N;  x✝ : j ∈ univ
    --> ⊢ onSpin s (fun x => 1) (z j) * withSpin 5 ψ (update z j (fl s t (z j))) = if spin 5 j = t then w j z else 0
    have a : Prod.snd ∘ update z j (fl s t (z j)) = Prod.snd ∘ z := by rw [comp_update]; /-> ⊢ update (Prod.snd ∘ z) j (fl s t (z j)).2 = Prod.snd ∘ z -/ exact update_eq_self _ _
    simp only [withSpin, tag, a, w, onSpin]
    --> ⊢ (if (z j).1.spin = s then 1 else 0) * 1 * ((if Prod.fst ∘ update z j (fl s t (z j)) = labels 5 then 1 else 0) * ψ (Prod.snd ∘ z)) = if spin 5 j = t then (if Prod.fst ∘ z = update (labels 5) j { spin := s, copy := 0 } then 1 else 0) * ψ (Prod.snd ∘ z) else 0
    simp only [comp_update, update_eq_iff, eq_update_iff, fl, comp_apply]
    --> ⊢ … * ((if { spin := (Equiv.swap s t) (z j).1.spin, copy := (z j).1.copy } = labels 5 j ∧ ∀ (x : Fin N), x ≠ j → (z x).1 = labels 5 x then 1 else 0) * ψ (Prod.snd ∘ z)) = if spin 5 j = t then (if (z j).1 = { spin := s, copy := 0 } ∧ ∀ (x : Fin N), x ≠ j → (z x).1 = labels 5 x then 1 else 0) * ψ (Prod.snd ∘ z) else 0
    generalize ψ _ = y; by_cases b : ∀ x, x ≠ j → (z x).1 = labels 5 x
    --> y : ℝ;  b : ∀ (x : Fin N), x ≠ j → (z x).1 = labels 5 x
    --> ⊢ … * (… * y) = if spin 5 j = t then … * y else 0
    · simp only [eq_true b, and_true]; rcases (z j).1 with ⟨p, q⟩
      --> p q : ℕ
      --> ⊢ (if { spin := p, copy := q }.spin = s then 1 else 0) * 1 * ((if { spin := (Equiv.swap s t) { spin := p, copy := q }.spin, copy := { spin := p, copy := q }.copy } = labels 5 j then 1 else 0) * y) = if spin 5 j = t then (if { spin := p, copy := q } = { spin := s, copy := 0 } then 1 else 0) * y else 0
      by_cases c : p = s <;> by_cases d : q = 0 <;> simp [c, d, labels, eq_comm (a := t)]
    --> y : ℝ;  b : ¬∀ (x : Fin N), x ≠ j → (z x).1 = labels 5 x
    --> ⊢ … * (… * y) = if spin 5 j = t then … * y else 0
    · simp only [b, and_false, if_false]; /-> ⊢ (if (z j).1.spin = s then 1 else 0) * 1 * (0 * y) = if spin 5 j = t then 0 * y else 0 -/ simp
  --> e : ∀ (z : Fin N → Label × Space), Sop (onSpin s fun x => 1) (fl s t) (withSpin 5 ψ) z = ∑ j with spin 5 j = t, w j z
  simp only [e, mul_sum]; rw [sum_comm]; refine sum_eq_zero fun j hj => ?_
  --> j : Fin N;  hj : j ∈ {j | spin 5 j = t}  ⊢ ∑ x, parity x * w j (z ∘ ⇑x) = 0
  have hj := (mem_filter.1 hj).2
  --> hj : spin 5 j = t
  have a (z) : w j z = ∑ i : Fin N with spin 5 i = s, w j (z ∘ Equiv.swap i j) := by
    simp only [w]; rw [h j hj, mul_sum]; refine sum_congr rfl fun i hi => ?_
    --> i : Fin N;  hi : i ∈ {i | spin 5 i = s}
    --> ⊢ (if Prod.fst ∘ z = update (labels 5) j { spin := s, copy := 0 } then 1 else 0) * ψ ((Prod.snd ∘ z) ∘ ⇑(Equiv.swap i j)) = (if Prod.fst ∘ z ∘ ⇑(Equiv.swap i j) = update (labels 5) j { spin := s, copy := 0 } then 1 else 0) * ψ (Prod.snd ∘ z ∘ ⇑(Equiv.swap i j))
    have hi := (mem_filter.1 hi).2
    --> hi : spin 5 i = s
    have : update (labels 5) j (⟨s, 0⟩ : Label) ∘ Equiv.swap i j = update (labels 5) j ⟨s, 0⟩ :=
      funext (Equiv.apply_swap_eq_self (by simp [update_apply, labels, hi]))
    refine congrArg (· * _) (if_congr ?_ rfl rfl)
    --> ⊢ Prod.fst ∘ z = update (labels 5) j { spin := s, copy := 0 } ↔ Prod.fst ∘ z ∘ ⇑(Equiv.swap i j) = update (labels 5) j { spin := s, copy := 0 }
    conv_rhs => rw [← this]
    --> ⊢ … ↔ Prod.fst ∘ z ∘ ⇑(Equiv.swap i j) = … ∘ ⇑(Equiv.swap i j)
    exact ((Equiv.swap i j).surjective.injective_comp_right.eq_iff).symm
  have b : alt (w j) z = ∑ i : Fin N with spin 5 i = s, -alt (w j) z := by
    rw [alt]; conv_lhs => rw [sum_congr rfl fun σ _ => by rw [a, mul_sum], sum_comm]
    --> ⊢ ∑ y with spin 5 y = s, ∑ x, parity x * w j ((z ∘ ⇑x) ∘ ⇑(Equiv.swap y j)) = ∑ i with spin 5 i = s, -∑ σ, parity σ * w j (z ∘ ⇑σ)
    refine sum_congr rfl fun i hi => ?_
    --> i : Fin N;  hi : i ∈ {i | spin 5 i = s}
    --> ⊢ ∑ x, parity x * w j ((z ∘ ⇑x) ∘ ⇑(Equiv.swap i j)) = -∑ σ, parity σ * w j (z ∘ ⇑σ)
    have ij : i ≠ j := fun e => ne ((mem_filter.1 hi).2.symm.trans (e ▸ hj))
    rw [← sum_neg_distrib]; refine Fintype.sum_equiv (Equiv.mulRight (Equiv.swap i j)) _ _ fun σ => ?_
    --> σ : Equiv.Perm (Fin N)
    --> ⊢ parity σ * w j ((z ∘ ⇑σ) ∘ ⇑(Equiv.swap i j)) = -(parity ((Equiv.mulRight (Equiv.swap i j)) σ) * w j (z ∘ ⇑((Equiv.mulRight (Equiv.swap i j)) σ)))
    simp [parity, ij, comp_assoc]
  rw [sum_const, nsmul_eq_mul] at b
  --> b : alt (w j) z = ↑(#{i | spin 5 i = s}) * -alt (w j) z
  rw [← alt.eq_1 (w j) z]; generalize alt (w j) z = y at b ⊢; generalize Finset.card _ = k at b
  --> y : ℝ;  k : ℕ;  b : y = ↑k * -y  ⊢ y = 0
  exact (mul_eq_zero.1 (show (1 + (k : ℝ)) * y = 0 by linarith)).resolve_left (by positivity)

/-- Orthonormal modes for both spins. -/
structure CAR where
  (a c : Fin 2 → ℕ → Module.End ℝ Fock)
  E : Fin 2 → Fin 2 → Module.End ℝ Fock
  vac : Fock →ₗ[ℝ] ℝ
  adj s p u w : inner ℝ (c s p u) w = inner ℝ u (a s p w)
  aa s p t q u : a s p (a t q u) = -a t q (a s p u)
  cc s p t q u : c s p (c t q u) = -c t q (c s p u)
  ac s p t q u : a s p (c t q u) = (if s = t ∧ p = q then u else 0) - c t q (a s p u)
  ab s p t f u : destroy t f (a s p u) = -a s p (destroy t f u)
  Ea s t k p u : E s t (a k p u) = a k p (E s t u) - if k = s then a t p u else 0
  Ec s t k p u : E s t (c k p u) = c k p (E s t u) + if k = t then c s p u else 0
  Eadj s t u w : inner ℝ (E s t u) w = inner ℝ u (E t s w)
  le s I u : ∑ r ∈ range I, inner ℝ (a s r u) (a s r u) ≤ inner ℝ u (E s s u)
  empty u : total (fun _ => 1) u = 0 → inner ℝ u u = vac u ^ 2
  Na s p u : total (fun _ => 1) (a s p u) = a s p (total (fun _ => 1) u) - a s p u
  Nc s p u : total (fun _ => 1) (c s p u) = c s p (total (fun _ => 1) u) + c s p u
def CAR.Sing (m : CAR) (u : Fock) : Prop := ∀ s t, m.E s t u = if s = t then (5 : ℝ) • u else 0

theorem exists_car {n} {f : ℕ → Space → ℝ} (hf : ∀ p < n, Rapid (f p)) (h : psd n fun p q => dl p q - ∫ y, f p y * f q y) :
    ∃ m : CAR, ∀ ψ : Config 10 → ℝ, Test ψ → (∀ s, ∀ p < n, m.a s p (embed 5 ψ) = destroy s (f p) (embed 5 ψ)) ∧
      (Pauli 5 ψ → PureSpin 5 ψ → m.Sing (embed 5 ψ)) := by
  obtain ⟨F, tF, oF, pure, ag⟩ := exists_dilation (σ := fun _ => 0) hf (by simpa [SpinOrbitals.δ, dl_eq] using h)
  --> F : ℕ → Label × Space → ℝ;  tF : ∀ (p : ℕ), Tame (F p)
  --> oF : ∀ (p q : ℕ), ∫ (z : Label × Space), F p z * F q z = SpinOrbitals.δ p q
  --> pure : ∀ (p : ℕ) (z : Label × Space), z.1.spin ≠ 0 → F p z = 0
  --> ag : ∀ p < n, ∀ (z : Label × Space), z.1.copy = 0 → F p z = tag { spin := 0, copy := 0 } (f p) z
  let G (s : Fin 2) (p) (z) := F p (fl 0 s z)
  have tG (s p) : Tame (G s p) := (tF p).comp (fl_mp _ _)
  have eG (s p z) : G s p z = if z.1.spin = s then F p (⟨0, z.1.copy⟩, z.2) else 0 := by
    split_ifs with e
    --> e : z.1.spin = ↑s  ⊢ G s p z = F p ({ spin := 0, copy := z.1.copy }, z.2)
    · simp [G, fl, e]
    --> e : ¬z.1.spin = ↑s  ⊢ G s p z = 0
    · exact pure _ _ (by simpa [fl, Equiv.swap_apply_eq_iff] using e)
  have oG (s p t q) : ∫ z, G s p z * G t q z = if s = t ∧ p = q then 1 else 0 := by
    by_cases e : s = t
    --> e : s = t
    · subst e; /-> ⊢ ∫ (z : Label × Space), G s p z * G s q z = if s = s ∧ p = q then 1 else 0 -/ simpa [SpinOrbitals.δ] using (int_inv (fl_mp 0 s) (fl_inv _ _) _).trans (oF p q)
    --> e : ¬s = t
    · rw [if_neg (by tauto)]; convert integral_zero (Label × Space) ℝ with z; simp only [eG]; /-> z : Label × Space  ⊢ ((if z.1.spin = ↑s then F p ({ spin := 0, copy := z.1.copy }, z.2) else 0) * if z.1.spin = ↑t then F q ({ spin := 0, copy := z.1.copy }, z.2) else 0) = 0 -/ split_ifs <;> first | omega | simp
  clear_value G
  have bd (s) := (Bounded.const (X := Space) 1).onSpin s
  --> bd : ∀ (s : ℕ), Bounded (onSpin s fun x => 1)
  have r0 (u : Fock) : remove (fun _ => 0) u = 0 := by simpa using remove_sum (s := ∅) (f := G 0) u (by simp) 0
  --> r0 : ∀ (u : Fock), (remove fun x => 0) u = 0
  have a0 (u : Fock) : FockSpace.add (fun _ => 0) u = 0 := by simpa using FockSpace.add_sum (s := ∅) (f := G 0) u (by simp) 0
  --> a0 : ∀ (u : Fock), (add fun x => 0) u = 0
  refine ⟨{
    a s p := remove (G s p), c s p := FockSpace.add (G s p), E s t := EE s t
    vac := ⟨⟨fun u => u.part 0 Fin.elim0, fun _ _ => rfl⟩, fun _ _ => rfl⟩
    adj _ _ _ _ := inner_add .., aa _ _ _ _ _ := remove_remove .., cc _ _ _ _ _ := add_add .., ab _ _ _ _ _ := remove_remove ..
    ac s p t q u := by rw [remove_add u (tG t q) (tG s p), oG]; /-> s : Fin 2;  p : ℕ;  t : Fin 2;  q : ℕ;  u : Fock  ⊢ (if s = t ∧ p = q then 1 else 0) • u - (add (G t q)) ((remove (G s p)) u) = (if s = t ∧ p = q then u else 0) - (add (G t q)) ((remove (G s p)) u) -/ simp
    Ea s t k p u := by
      --> s t k : Fin 2;  p : ℕ;  u : Fock
      --> ⊢ (EE ↑s ↑t) ((remove (G k p)) u) = (remove (G k p)) ((EE ↑s ↑t) u) - if k = s then (remove (G t p)) u else 0
      rw [EE, SE_remove _ _ (fl_inv _ _) (tG k p), add_sub_right_comm, right_eq_add, sub_eq_zero, ← r0 u]
      --> ⊢ (remove fun y => G k p (fl (↑s) (↑t) y) * onSpin (↑s) (fun x => 1) (fl (↑s) (↑t) y)) u = if k = s then (remove (G t p)) u else (remove fun x => 0) u
      split_ifs with e <;> congr 2 <;> ext z <;> simp only [eG, fl, onSpin, Equiv.swap_apply_def] <;> grind
    Ec s t k p u := by
      --> s t k : Fin 2;  p : ℕ;  u : Fock
      --> ⊢ (EE ↑s ↑t) ((add (G k p)) u) = (add (G k p)) ((EE ↑s ↑t) u) + if k = t then (add (G s p)) u else 0
      rw [EE, SE_add _ _ (tG k p), add_comm, add_right_inj, ← a0 u]
      --> ⊢ (add fun y => onSpin (↑s) (fun x => 1) y * G k p (fl (↑s) (↑t) y)) u = if k = t then (add (G s p)) u else (add fun x => 0) u
      split_ifs with e <;> congr 2 <;> ext z <;> simp only [eG, fl, onSpin, Equiv.swap_apply_def] <;> grind
    Eadj s t u w := SE_adj _ _ _ _ (fl_inv _ _) (fun x => by simp [onSpin, fl, Equiv.swap_apply_eq_iff]) (by unfold fl; rw [Equiv.swap_comm]) u w
    le s I u := by
      --> s : Fin 2;  I : ℕ;  u : Fock
      --> ⊢ ∑ r ∈ range I, inner ℝ ((remove (G s r)) u) ((remove (G s r)) u) ≤ inner ℝ u ((EE ↑s ↑s) u)
      rw [EE_self]
      --> ⊢ ∑ r ∈ range I, inner ℝ ((remove (G s r)) u) ((remove (G s r)) u) ≤ inner ℝ u ((number ↑s fun x => 1) u)
      refine sum_remove_le u (fun p _ => tG s p) (bd s) fun w hw => ?_
      --> w : Label × Space → ℝ;  hw : Tame w
      --> ⊢ ∑ i ∈ range I, (∫ (y : Label × Space), G s i y * w y) ^ 2 ≤ ∫ (y : Label × Space), onSpin (↑s) (fun x => 1) y * w y * w y
      refine le_of_eq_of_le (sum_congr rfl fun p hp => ?_) ((bessel (range I) (fun p _ => (tG s p).memLp)
        (fun p _ q _ => by simp [oG]) ((bd s).mul_tame hw).memLp).trans_eq ?_)
      --> p : ℕ;  hp : p ∈ range I
      --> ⊢ (∫ (y : Label × Space), G s p y * w y) ^ 2 = (∫ (x : Label × Space), G s p x * (onSpin (↑s) (fun x => 1) x * w x)) ^ 2
      · congr 2; ext z; /-> z : Label × Space  ⊢ G s p z * w z = G s p z * (onSpin (↑s) (fun x => 1) z * w z) -/ simp +contextual [eG, onSpin]
      --> ⊢ ∫ (x : Label × Space), (onSpin (↑s) (fun x => 1) x * w x) ^ 2 = …
      · simp +contextual [onSpin, sq]
    empty u z := by
      --> u : Vec (Label × Space);  z : (total fun x => 1) u = 0
      --> ⊢ inner ℝ u u = { toFun := fun u => Vec.part u 0 Fin.elim0, map_add' := ⋯, map_smul' := ⋯ } u ^ 2
      rw [inner_eq, tsum_eq_single 0]
      --> ⊢ pairing u u 0 = { toFun := fun u => Vec.part u 0 Fin.elim0, map_add' := ⋯, map_smul' := ⋯ } u ^ 2
      · simp [pairing, integral_unique, sq, Subsingleton.elim _ Fin.elim0, volume_pi, Measure.real]; /-> ⊢ u.part 0 Fin.elim0 * u.part 0 Fin.elim0 = … * { toFun := fun u => Vec.part u 0 Fin.elim0, map_add' := ⋯, map_smul' := ⋯ } u -/ rfl
      --> ⊢ ∀ (b' : ℕ), b' ≠ 0 → pairing u u b' = 0
      · intro n hn
        --> hf : ∀ p < n✝, Rapid (f p);  h : psd n✝ fun p q => dl p q - ∫ (y : Space), f p y * f q y
        --> ag : ∀ p < n✝, ∀ (z : Label × Space), z.1.copy = 0 → F p z = tag { spin := 0, copy := 0 } (f p) z
        --> hn : n ≠ 0  ⊢ pairing u u n = 0
        have this (y) : u.part n y = 0 := by
          have : (total (fun _ => 1) u).part n y = 0 := by rw [z]; /-> ⊢ Vec.part 0 n y = 0 -/ rfl
          --> this : ((total fun x => 1) u).part n y = 0
          simpa [part_total _ (Bounded.const 1), hn] using this
        simp [pairing, this]
    Nc s p u := by rw [total_add _ (Bounded.const 1) (tG s p)]; /-> s : Fin 2;  p : ℕ;  u : Fock  ⊢ (add (G s p)) ((total fun x => 1) u) + (add fun y => 1 * G s p y) u = (add (G s p)) ((total fun x => 1) u) + (add (G s p)) u -/ simp only [one_mul]
    Na s p u := by rw [total_remove _ (Bounded.const 1) (tG s p)]; simp only [one_mul] }, fun ψ ht => ?_⟩
  --> ψ : Config 10 → ℝ;  ht : Test ψ  ⊢ (long)
  have rp : Rapid ψ := by fun_prop
  refine ⟨fun s p hp => remove_embed rp (tG s p) (tame_orbital _ (hf p hp)) (by rintro ⟨⟨a, b⟩, y⟩ (rfl : b = 0); simp [eG, ag p hp, tag]), fun hP hS s t => ?_⟩
  --> hP : Pauli 5 ψ;  hS : PureSpin 5 ψ;  s t : Fin 2
  --> ⊢ ({ a := fun s p => remove (G s p), c := fun s p => add (G s p), E := fun s t => EE ↑s ↑t, vac := { toFun := fun u => Vec.part u 0 Fin.elim0, map_add' := ⋯, map_smul' := ⋯ }, adj := ⋯, aa := ⋯, cc := ⋯, ac := ⋯, ab := ⋯, Ea := ⋯, Ec := ⋯, Eadj := ⋯, le := ⋯, empty := ⋯, Na := ⋯, Nc := ⋯ }.E s t) (embed 5 ψ) = if s = t then 5 • embed 5 ψ else 0
  show EE s t _ = _; split_ifs with e
  --> e : s = t  ⊢ (EE ↑s ↑t) (embed 5 ψ) = 5 • embed 5 ψ
  · subst e; rw [EE_self, number_embed s rp measurable_const fun _ => le_refl |(1 : ℝ)|, ← embed_smul rp]
    --> ⊢ (embed 5 fun x => (∑ i with spin 5 i = ↑s, 1) * ψ x) = embed 5 fun x => 5 * ψ x
    simp only [sum_const, card_spin (show 5 ≤ 10 by omega)]; /-> ⊢ (embed 5 fun x => spinCount 10 5 ↑s • 1 * ψ x) = embed 5 fun x => 5 * ψ x -/ fin_cases s <;> simp [spinCount]
  --> e : ¬s = t  ⊢ (EE ↑s ↑t) (embed 5 ψ) = 0
  refine EE_embed rp (by omega) fun j hj x => ?_
  --> j : Fin 10;  hj : spin 5 j = ↑t;  x : Config 10
  --> ⊢ ψ x = ∑ i with spin 5 i = ↑s, ψ (x ∘ ⇑(Equiv.swap i j))
  unfold spin at hj; split_ifs at hj with u
  --> u : ↑j < 5;  hj : 0 = ↑t
  · rw [spin_converse ht hP hS j u x]; /-> ⊢ ∑ j_1 with ¬↑j_1 < 5, ψ (x ∘ ⇑(Equiv.swap j j_1)) = ∑ i with spin 5 i = ↑s, ψ (x ∘ ⇑(Equiv.swap i j)) -/ exact sum_congr (filter_congr fun i _ => by unfold spin; split_ifs <;> omega) fun _ _ => by rw [Equiv.swap_comm]
  --> u : ¬↑j < 5;  hj : 1 = ↑t
  · rw [hS j (by omega) x]; /-> ⊢ ∑ i with ↑i < 5, ψ (x ∘ ⇑(Equiv.swap i j)) = ∑ i with spin 5 i = ↑s, ψ (x ∘ ⇑(Equiv.swap i j)) -/ exact sum_congr (filter_congr fun i _ => by unfold spin; split_ifs <;> omega) fun _ _ => rfl

theorem total_embed {N} {ψ : Config N → ℝ} (h : Rapid ψ) : total (fun _ => 1) (embed 5 ψ) = (N : ℝ) • embed 5 ψ := by
  ext n z; simp only [part_total _ (Bounded.const 1), embed, psmul, part_place (tame h)]
  --> n : ℕ;  z : Fin n → Label × Space
  --> ⊢ (∑ j, 1) * ((√(symmetries N 5))⁻¹ * Pi.single N (alt (withSpin 5 ψ)) n z) = ↑N * ((√(symmetries N 5))⁻¹ * Pi.single N (alt (withSpin 5 ψ)) n z)
  by_cases e : n = N
  --> e : n = N
  · subst e; /-> ψ : Config n → ℝ  ⊢ (∑ j, 1) * ((√(symmetries n 5))⁻¹ * Pi.single n (alt (withSpin 5 ψ)) n z) = ↑n * ((√(symmetries n 5))⁻¹ * Pi.single n (alt (withSpin 5 ψ)) n z) -/ simp
  --> e : ¬n = N
  · simp [e]
theorem embed_add {N} {ψ φ : Config N → ℝ} (h : Rapid ψ) (k : Rapid φ) : embed 5 (fun x => ψ x + φ x) = embed 5 ψ + embed 5 φ := by
  simp only [embed, ← smul_add]; congr 1
  --> ⊢ (place 5 fun x => ψ x + φ x) = place 5 ψ + place 5 φ
  ext n z; simp only [padd, part_place (tame h), part_place (tame k), part_place ((tame h).add (tame k))]
  --> n : ℕ;  z : Fin n → Label × Space
  --> ⊢ Pi.single N (alt (withSpin 5 fun x => ψ x + φ x)) n z = Pi.single N (alt (withSpin 5 ψ)) n z + Pi.single N (alt (withSpin 5 φ)) n z
  by_cases e : n = N
  --> e : n = N
  · subst e; /-> ψ φ : Config n → ℝ  ⊢ Pi.single n … n z = Pi.single n (alt (withSpin 5 ψ)) n z + Pi.single n (alt (withSpin 5 φ)) n z -/ simp only [Pi.single_eq_same, alt, withSpin, tag, mul_add, sum_add_distrib]
  --> e : ¬n = N
  · simp [e]
end HO
end
end

-- Module Sect
section
noncomputable section
set_option maxHeartbeats 300000
namespace HO
open QM Numerics Finset
local notation "⟪" x ", " y "⟫" => inner ℝ x y
def oc (p : ℕ) : ℕ := if p < 5 then 1 else 0
def Dual {ι : Type} (I : Finset ι) (Z : ι → ι → ℝ) : Prop := ∀ K, PosKernel K → 0 ≤ ∑ a ∈ I, ∑ b ∈ I, Z a b * K a b
def Null (u : Fock) : Prop := ∀ w, ⟪u, w⟫ = 0
theorem null_of {u : Fock} (h : ⟪u, u⟫ ≤ 0) : Null u := fun w => by
  --> ⊢ ⟪u, w⟫ = 0
  have := real_inner_mul_inner_self_le u w
  --> this : ⟪u, w⟫ * ⟪u, w⟫ ≤ ⟪u, u⟫ * ⟪w, w⟫
  rw [h.antisymm real_inner_self_nonneg, zero_mul] at this
  --> this : ⟪u, w⟫ * ⟪u, w⟫ ≤ 0
  exact mul_self_eq_zero.1 (this.antisymm (mul_self_nonneg _))
namespace CAR
variable (m : CAR)
theorem adj' (s p u w) : ⟪u, m.c s p w⟫ = ⟪m.a s p u, w⟫ := by rw [real_inner_comm, m.adj, real_inner_comm]
theorem icc (s p t q u w) : ⟪m.c s p u, m.c t q w⟫ = (if s = t ∧ p = q then ⟪u, w⟫ else 0) - ⟪m.a t q u, m.a s p w⟫ := by
  rw [m.adj, m.ac, inner_sub_right, m.adj']; /-> ⊢ ⟪u, if s = t ∧ p = q then w else 0⟫ - ⟪(m.a t q) u, (m.a s p) w⟫ = … -/ split_ifs <;> simp
theorem a2 (s p u) : m.a s p (m.a s p u) = 0 := by linear_combination (norm := module) (1 / 2 : ℝ) • m.aa s p s p u
def Ns (s : Fin 2) (k : ℕ) : Module.End ℝ Fock := ∑ r ∈ range k, m.c s r * m.a s r
theorem Ns_apply (s k u) : m.Ns s k u = ∑ r ∈ range k, m.c s r (m.a s r u) := by simp [Ns]
theorem Ns_a (s k t p u) : m.Ns s k (m.a t p u) = m.a t p (m.Ns s k u) - if t = s ∧ p < k then m.a t p u else 0 := by
  simp only [Ns_apply, map_sum, m.ac, m.aa t p s, map_neg, sub_neg_eq_add, sum_add_distrib]
  --> ⊢ ∑ r ∈ range k, (m.c s r) ((m.a s r) ((m.a t p) u)) = (∑ x ∈ range k, if t = s ∧ p = x then (m.a s x) u else 0) + ∑ r ∈ range k, (m.c s r) ((m.a s r) ((m.a t p) u)) - …
  by_cases e : t = s <;> simp [e]
theorem Ns_c (s k t p u) : m.Ns s k (m.c t p u) = m.c t p (m.Ns s k u) + if s = t ∧ p < k then m.c t p u else 0 := by
  simp only [Ns_apply, map_sum, m.ac, map_sub, m.cc s _ t p, sub_neg_eq_add, sum_add_distrib, apply_ite (m.c s _), map_zero]
  --> ⊢ (∑ x ∈ range k, if s = t ∧ x = p then (m.c s x) u else 0) + ∑ x ∈ range k, (m.c t p) ((m.c s x) ((m.a s x) u)) = ∑ x ∈ range k, (m.c t p) ((m.c s x) ((m.a s x) u)) + …
  by_cases e : s = t <;> simp [e, add_comm]
theorem Ns_inner (s k u w) : ⟪u, m.Ns s k w⟫ = ∑ r ∈ range k, ⟪m.a s r u, m.a s r w⟫ := by simp only [Ns_apply, inner_sum, adj']
def NO (k : ℕ) : Module.End ℝ Fock := m.Ns 0 k + m.Ns 1 k
theorem NO_a (k t p u) : m.NO k (m.a t p u) = m.a t p (m.NO k u) - if p < k then m.a t p u else 0 := by
  fin_cases t <;> simp [NO, Ns_a] <;> abel
theorem NO_c (k t p u) : m.NO k (m.c t p u) = m.c t p (m.NO k u) + if p < k then m.c t p u else 0 := by
  fin_cases t <;> simp [NO, Ns_c] <;> abel
def g1 (u w : Fock) (p q : ℕ) : ℝ := ∑ s, ⟪m.a s p u, m.a s q w⟫
def g2 (u w : Fock) (p q r t : ℕ) : ℝ := ∑ s, m.g1 (m.a s p u) (m.a s r w) q t
theorem g2_swap (u w p q r t) : m.g2 u w q p t r = m.g2 u w p q r t := by
  simp only [g2, g1]; rw [sum_comm]; refine sum_congr rfl fun a _ => sum_congr rfl fun b _ => ?_
  --> a : Fin 2;  x✝¹ : a ∈ univ;  b : Fin 2;  x✝ : b ∈ univ
  --> ⊢ ⟪(m.a a p) ((m.a b q) u), (m.a a r) ((m.a b t) w)⟫ = ⟪(m.a b q) ((m.a a p) u), (m.a b t) ((m.a a r) w)⟫
  rw [m.aa a p, m.aa a r, inner_neg_neg]
theorem NO_inner (k u w) : ⟪u, m.NO k w⟫ = ∑ r ∈ range k, m.g1 u w r r := by
  simp [NO, inner_add_right, Ns_inner, g1, sum_add_distrib]
theorem NO_symm (k u w) : ⟪m.NO k u, w⟫ = ⟪u, m.NO k w⟫ := by
  rw [real_inner_comm, NO_inner, NO_inner]; /-> ⊢ ∑ r ∈ range k, m.g1 w u r r = ∑ r ∈ range k, m.g1 u w r r -/ simp only [g1, real_inner_comm]
theorem orth {k u w} {x y : ℝ} (a : m.NO k u = x • u) (b : m.NO k w = y • w) (h : x ≠ y) : ⟪u, w⟫ = 0 := by
  have := m.NO_symm k u w
  --> this : ⟪(m.NO k) u, w⟫ = ⟪u, (m.NO k) w⟫
  rw [a, b, real_inner_smul_left, real_inner_smul_right] at this
  --> this : x * ⟪u, w⟫ = y * ⟪u, w⟫
  by_contra z; /-> z : ¬⟪u, w⟫ = 0  ⊢ False -/ exact h (mul_right_cancel₀ z this)
def nu (k : ℕ) : Module.End ℝ Fock := m.c 0 k * m.a 0 k + m.c 1 k * m.a 1 k
theorem nu_cube (k u) : m.nu k (m.nu k (m.nu k u)) = (3 : ℝ) • m.nu k (m.nu k u) - (2 : ℝ) • m.nu k u := by
  simp [nu, m.ac, m.a2, m.aa 1 k 0 k, m.cc 1 k 0 k]; module
theorem decomp {Ψ} (h : m.Sing Ψ) (k : ℕ) : ∃ Φ : ℤ → Fock, (∀ n, m.Sing (Φ n) ∧ m.NO k (Φ n) = (2 * k - n : ℝ) • Φ n) ∧
    (∀ n : ℤ, n < 0 ∨ 2 * k < n → Φ n = 0) ∧ ∑ n ∈ range (2 * k + 1), Φ n = Ψ := by
  induction k with
  --> ⊢ ∃ Φ, (∀ (n : ℤ), m.Sing (Φ n) ∧ (m.NO 0) (Φ n) = (2 * ↑0 - ↑n) • Φ n) ∧ (∀ (n : ℤ), n < 0 ∨ 2 * ↑0 < n → Φ n = 0) ∧ ∑ n ∈ range (2 * 0 + 1), Φ ↑n = Ψ
  | zero => exact ⟨fun n => if n = 0 then Ψ else 0, fun n => by by_cases e : n = 0 <;> simp [e, h, NO, Ns]; simp [Sing], fun n hn => if_neg (by omega), by simp⟩
  | succ k ih =>
    --> ih : ∃ Φ, (∀ (n : ℤ), m.Sing (Φ n) ∧ (m.NO k) (Φ n) = (2 * ↑k - ↑n) • Φ n) ∧ (∀ (n : ℤ), n < 0 ∨ 2 * ↑k < n → Φ n = 0) ∧ ∑ n ∈ range (2 * k + 1), Φ ↑n = Ψ
    --> ⊢ ∃ Φ, (∀ (n : ℤ), m.Sing (Φ n) ∧ (m.NO (k + 1)) (Φ n) = (2 * ↑(k + 1) - ↑n) • Φ n) ∧ (∀ (n : ℤ), n < 0 ∨ 2 * ↑(k + 1) < n → Φ n = 0) ∧ ∑ n ∈ range (2 * (k + 1) + 1), Φ ↑n = Ψ
    obtain ⟨Φ, a, b, c⟩ := ih
    --> Φ : ℤ → Fock;  a : ∀ (n : ℤ), m.Sing (Φ n) ∧ (m.NO k) (Φ n) = (2 * ↑k - ↑n) • Φ n
    --> b : ∀ (n : ℤ), n < 0 ∨ 2 * ↑k < n → Φ n = 0;  c : ∑ n ∈ range (2 * k + 1), Φ ↑n = Ψ
    have e1 (s t u) : m.E s t (m.nu k u) = m.nu k (m.E s t u) := by
      fin_cases s <;> fin_cases t <;> simp [nu, m.Ec, m.Ea] <;> abel
    have e2 (u) : m.NO k (m.nu k u) = m.nu k (m.NO k u) := by simp [nu, NO_a, NO_c]
    have e3 (u) : m.NO (k + 1) u = m.NO k u + m.nu k u := by simp [NO, Ns, nu, sum_range_succ]; /-> ⊢ ∑ x ∈ range k, (m.c 0 x) ((m.a 0 x) u) + (m.c 0 k) ((m.a 0 k) u) + (∑ x ∈ range k, (m.c 1 x) ((m.a 1 x) u) + (m.c 1 k) ((m.a 1 k) u)) = ∑ x ∈ range k, (m.c 0 x) ((m.a 0 x) u) + ∑ x ∈ range k, (m.c 1 x) ((m.a 1 x) u) + ((m.c 0 k) ((m.a 0 k) u) + (m.c 1 k) ((m.a 1 k) u)) -/ abel
    let P2 : Module.End ℝ Fock := (1 / 2 : ℝ) • (m.nu k * m.nu k - m.nu k)
    let P1 : Module.End ℝ Fock := (2 : ℝ) • m.nu k - m.nu k * m.nu k
    refine ⟨fun n => P2 (Φ n) + P1 (Φ (n - 1)) + (1 - P2 - P1 : Module.End ℝ Fock) (Φ (n - 1 - 1)), fun n => ⟨fun s t => ?_, ?_⟩, fun n hn => ?_, ?_⟩
    --> n : ℤ;  s t : Fin 2
    --> ⊢ (m.E s t) ((fun n => P2 (Φ n) + P1 (Φ (n - 1)) + (1 - P2 - P1) (Φ (n - 1 - 1))) n) = if s = t then 5 • (fun n => P2 (Φ n) + P1 (Φ (n - 1)) + (1 - P2 - P1) (Φ (n - 1 - 1))) n else 0
    · simp only [P1, P2, LinearMap.smul_apply, LinearMap.sub_apply, Module.End.mul_apply, Module.End.one_apply, map_add, map_sub, map_smul, e1, (a _).1 s t]
      split_ifs <;> simp only [map_smul, map_zero] <;> module
    --> n : ℤ
    --> ⊢ (m.NO (k + 1)) ((fun n => P2 (Φ n) + P1 (Φ (n - 1)) + (1 - P2 - P1) (Φ (n - 1 - 1))) n) = (2 * ↑(k + 1) - ↑n) • (fun n => P2 (Φ n) + P1 (Φ (n - 1)) + (1 - P2 - P1) (Φ (n - 1 - 1))) n
    · simp only [P1, P2, LinearMap.smul_apply, LinearMap.sub_apply, Module.End.mul_apply, Module.End.one_apply, e3, map_add, map_sub, map_smul, e2, (a _).2, nu_cube]
      push_cast; module
    --> n : ℤ;  hn : n < 0 ∨ 2 * ↑(k + 1) < n
    --> ⊢ (fun n => P2 (Φ n) + P1 (Φ (n - 1)) + (1 - P2 - P1) (Φ (n - 1 - 1))) n = 0
    · simp only [b n (by omega), b (n - 1) (by omega), b (n - 1 - 1) (by omega), map_zero, add_zero]
    --> ⊢ ∑ n ∈ range (2 * (k + 1) + 1), (fun n => P2 (Φ n) + P1 (Φ (n - 1)) + (1 - P2 - P1) (Φ (n - 1 - 1))) ↑n = Ψ
    · have s0 : ∑ n ∈ range (2 * k + 1 + 1), Φ n = Ψ := by rw [sum_range_succ, c, b _ (by omega), add_zero]
      have sh (f : ℤ → Fock) (N) (z : f (0 - 1) = 0) : ∑ n ∈ range (N + 1), f (n - 1) = ∑ n ∈ range N, f n := by
        rw [sum_range_succ']; /-> ⊢ ∑ k ∈ range N, f (↑(k + 1) - 1) + f (↑0 - 1) = ∑ n ∈ range N, f ↑n -/ simpa using z
      simp only [sum_add_distrib, ← map_sum, show 2 * (k + 1) + 1 = 2 * k + 1 + 1 + 1 by ring]
      --> ⊢ P2 (∑ x ∈ range (2 * k + 1 + 1 + 1), Φ ↑x) + P1 (∑ x ∈ range (2 * k + 1 + 1 + 1), Φ (↑x - 1)) + (1 - P2 - P1) (∑ x ∈ range (2 * k + 1 + 1 + 1), Φ (↑x - 1 - 1)) = Ψ
      rw [sum_range_succ (fun n => Φ n), sh (fun n => Φ (n - 1)) _ (b _ (by omega)), sh Φ _ (b _ (by omega)), sh Φ _ (b _ (by omega)), s0, c, b _ (by omega)]
      --> ⊢ P2 (Ψ + 0) + P1 Ψ + (1 - P2 - P1) Ψ = Ψ
      simp

def Eig (h : ℤ) (u : Fock) : Prop := m.NO 5 u = (10 - h : ℝ) • u
variable {m}
theorem Eig.a {h u} (e : m.Eig h u) (s p) : m.Eig (h + oc p) (m.a s p u) := by
  rw [Eig, NO_a, e, map_smul, oc]; /-> ⊢ ((10 - ↑h) • (m.a s p) u - if p < 5 then (m.a s p) u else 0) = (10 - ↑(h + ↑(if p < 5 then 1 else 0))) • (m.a s p) u -/ split_ifs <;> push_cast <;> module
theorem Eig.c {h u} (e : m.Eig h u) (s p) : m.Eig (h - oc p) (m.c s p u) := by
  rw [Eig, NO_c, e, map_smul, oc]; /-> ⊢ ((10 - ↑h) • (m.c s p) u + if p < 5 then (m.c s p) u else 0) = (10 - ↑(h - ↑(if p < 5 then 1 else 0))) • (m.c s p) u -/ split_ifs <;> push_cast <;> module
theorem Eig.of {h k u} (e : m.Eig h u) (z : h = k) : m.Eig k u := z ▸ e
theorem Eig.lin {h u w} (e : m.Eig h u) (f : m.Eig h w) (x : ℝ) : m.Eig h (u + x • w) := by
  rw [Eig, map_add, map_smul, e, f]; /-> ⊢ (10 - ↑h) • u + x • (10 - ↑h) • w = (10 - ↑h) • (u + x • w) -/ module
theorem Eig.smul {h w} (f : m.Eig h w) (x : ℝ) : m.Eig h (x • w) := by rw [Eig, map_smul, f]; /-> ⊢ x • (10 - ↑h) • w = (10 - ↑h) • x • w -/ module
theorem Eig.orth {h k u w} (e : m.Eig h u) (f : m.Eig k w) (z : h ≠ k) : ⟪u, w⟫ = 0 := m.orth e f (by simpa using z)
theorem Eig.null {h u} (e : m.Eig h u) (z : h < 0 ∨ 10 < h) : Null u := by
  have a := m.NO_inner 5 u u
  --> a : ⟪u, (m.NO 5) u⟫ = ∑ r ∈ range 5, m.g1 u u r r
  rw [e, real_inner_smul_right] at a
  --> a : (10 - ↑h) * ⟪u, u⟫ = ∑ r ∈ range 5, m.g1 u u r r
  have b : 0 ≤ ∑ r ∈ range 5, m.g1 u u r r := sum_nonneg fun _ _ => sum_nonneg fun _ _ => real_inner_self_nonneg
  have c : ∑ r ∈ range 5, m.g1 u u r r ≤ ∑ r ∈ range 5, ∑ s : Fin 2, ⟪u, u⟫ := sum_le_sum fun r _ => sum_le_sum fun s _ => by
    --> r : ℕ;  x✝¹ : r ∈ range 5;  s : Fin 2;  x✝ : s ∈ univ  ⊢ ⟪(m.a s r) u, (m.a s r) u⟫ ≤ ⟪u, u⟫
    have := m.icc s r s r u u; rw [if_pos ⟨rfl, rfl⟩] at this; /-> this : ⟪(m.c s r) u, (m.c s r) u⟫ = ⟪u, u⟫ - ⟪(m.a s r) u, (m.a s r) u⟫ -/ linarith [real_inner_self_nonneg (x := m.c s r u)]
  simp only [sum_const, card_range, card_univ, Fintype.card_fin, nsmul_eq_mul, Nat.cast_ofNat] at c
  --> c : ∑ r ∈ range 5, m.g1 u u r r ≤ 5 * (2 * ⟪u, u⟫)
  refine null_of ?_
  --> ⊢ ⟪u, u⟫ ≤ 0
  rcases (by exact_mod_cast z : (h : ℝ) < 0 ∨ (10 : ℝ) < h) with z | z <;> nlinarith
theorem Eig.few {h u} (e : m.Eig h u) {k : ℤ} (t : m.E 0 0 u + m.E 1 1 u = (10 - k : ℝ) • u) (z : h < k) : Null u := by
  have a := add_le_add (m.le 0 5 u) (m.le 1 5 u)
  --> a : ∑ r ∈ range 5, ⟪(m.a 0 r) u, (m.a 0 r) u⟫ + ∑ r ∈ range 5, ⟪(m.a 1 r) u, (m.a 1 r) u⟫ ≤ ⟪u, (m.E 0 0) u⟫ + ⟪u, (m.E 1 1) u⟫
  rw [← inner_add_right, t, ← Ns_inner, ← Ns_inner, ← inner_add_right, show m.Ns 0 5 u + m.Ns 1 5 u = _ from e,
    real_inner_smul_right, real_inner_smul_right] at a
  --> a : (10 - ↑h) * ⟪u, u⟫ ≤ (10 - ↑k) * ⟪u, u⟫
  have : (h : ℝ) < k := by exact_mod_cast z
  exact null_of (by nlinarith)
theorem oc_le (p) : oc p ≤ 1 := by unfold oc; /-> ⊢ (if p < 5 then 1 else 0) ≤ 1 -/ split_ifs <;> omega

/-- A singlet, split by the number of holes in the first five orbitals. -/
structure Split (m : CAR) (Ψ : Fock) (Φ : ℤ → Fock) : Prop where
  top : m.Sing Ψ
  sing : ∀ n, m.Sing (Φ n)
  eig : ∀ n, m.Eig n (Φ n)
  zero : ∀ n : ℤ, n < 0 ∨ 10 < n → Φ n = 0
  sum : ∑ n ∈ range 11, Φ n = Ψ
theorem split {Ψ} (h : m.Sing Ψ) : ∃ Φ, m.Split Ψ Φ := by
  obtain ⟨Φ, a, b, c⟩ := m.decomp h 5
  --> Φ : ℤ → Fock;  a : ∀ (n : ℤ), m.Sing (Φ n) ∧ (m.NO 5) (Φ n) = (2 * ↑5 - ↑n) • Φ n
  --> b : ∀ (n : ℤ), n < 0 ∨ 2 * ↑5 < n → Φ n = 0;  c : ∑ n ∈ range (2 * 5 + 1), Φ ↑n = Ψ
  exact ⟨Φ, h, fun n => (a n).1, fun n => (a n).2.trans (by norm_num), b, c⟩
variable {Ψ : Fock} {Φ : ℤ → Fock} (S : m.Split Ψ Φ)
include S
theorem Split.pick (f : Fock →ₗ[ℝ] ℝ) (k : ℤ) (h : ∀ n, n ≠ k → f (Φ n) = 0) : f Ψ = f (Φ k) := by
  rw [← S.sum, map_sum]
  --> ⊢ ∑ x ∈ range 11, f (Φ ↑x) = f (Φ k)
  by_cases z : k < 0 ∨ 10 < k
  --> z : k < 0 ∨ 10 < k
  · rw [S.zero k z, map_zero]; /-> ⊢ ∑ x ∈ range 11, f (Φ ↑x) = 0 -/ exact sum_eq_zero fun n hn => h _ (by have := mem_range.1 hn; /-> n : ℕ;  hn : n ∈ range 11;  this : n < 11  ⊢ ↑n ≠ k -/ omega)
  --> z : ¬(k < 0 ∨ 10 < k)
  · lift k to ℕ using by omega
    --> k : ℕ;  h : ∀ (n : ℤ), n ≠ ↑k → f (Φ n) = 0;  z : ¬(↑k < 0 ∨ 10 < ↑k)
    --> ⊢ ∑ x ∈ range 11, f (Φ ↑x) = f (Φ ↑k)
    exact sum_eq_single_of_mem k (mem_range.2 (by omega)) fun n _ hn => h _ (by omega)
theorem Split.pos {ι : Type} (I : Finset ι) (Z : ℕ → ι → ι → ℝ) (hZ : ∀ c, Dual I (Z c)) (O : ι → Module.End ℝ Fock) (B : Module.End ℝ Fock)
    (d : ι → ℕ) (hd : ∀ a, d a ≤ 2) (o : ℤ) (hO : ∀ a n, m.Eig (n + d a - o) (O a (Φ n))) (hB : ∀ a n, m.Eig (n + d a - o) (B (O a (Φ n))))
    (sy : ∀ u w, ⟪u, B w⟫ = ⟪w, B u⟫) (nn : ∀ u, 0 ≤ ⟪u, B u⟫) :
    0 ≤ ∑ n ∈ range 11, ∑ a ∈ I, ∑ b ∈ I, Z (n + d a) a b * ⟪O a (Φ n), B (O b Ψ)⟫ := by
  have K (c : ℕ) : PosKernel fun a b => ⟪O a (Φ (c - d a)), B (O b (Φ (c - d b)))⟫ := ⟨fun _ _ => sy _ _, fun n t x =>
    (nn (∑ i, t i • O (x i) (Φ (c - d (x i))))).trans_eq (by
      --> c n : ℕ;  t : Fin n → ℝ;  x : Fin n → ι
      --> ⊢ ⟪∑ i, t i • (O (x i)) (Φ (↑c - ↑(d (x i)))), B (∑ i, t i • (O (x i)) (Φ (↑c - ↑(d (x i)))))⟫ = ∑ i, ∑ j, t i * ⟪(O (x i)) (Φ (↑c - ↑(d (x i)))), B ((O (x j)) (Φ (↑c - ↑(d (x j)))))⟫ * t j
      rw [sum_inner]; simp only [map_sum, map_smul, inner_sum, real_inner_smul_left, real_inner_smul_right, mul_sum]; /-> ⊢ ∑ x_1, ∑ x_2, t x_2 * (t x_1 * ⟪(O (x x_1)) (Φ (↑c - ↑(d (x x_1)))), B ((O (x x_2)) (Φ (↑c - ↑(d (x x_2)))))⟫) = … -/ sring)⟩
  refine (sum_nonneg (s := range 13) fun c _ => hZ c _ (K c)).trans_eq ?_
  --> ⊢ ∑ i ∈ range 13, ∑ a ∈ I, ∑ b ∈ I, Z i a b * ⟪(O a) (Φ (↑i - ↑(d a))), B ((O b) (Φ (↑i - ↑(d b))))⟫ = …
  rw [sum_comm, sum_comm (s := range 11)]; refine sum_congr rfl fun a _ => ?_
  --> a : ι;  x✝ : a ∈ I
  --> ⊢ ∑ x ∈ range 13, ∑ b ∈ I, Z x a b * ⟪(O a) (Φ (↑x - ↑(d a))), B ((O b) (Φ (↑x - ↑(d b))))⟫ = ∑ x ∈ range 11, ∑ b ∈ I, Z (x + d a) a b * ⟪(O a) (Φ ↑x), B ((O b) Ψ)⟫
  have := hd a
  --> this : d a ≤ 2
  symm; refine sum_of_injOn (· + d a) (fun _ _ _ _ h => by simpa using h) (fun n hn => by simp at hn ⊢; omega) (fun c _ hc => ?_) fun n _ => sum_congr rfl fun b _ => ?_
  --> c : ℕ;  x✝ : c ∈ range 13;  hc : c ∉ (fun x => x + d a) '' ↑(range 11)
  --> ⊢ ∑ b ∈ I, Z c a b * ⟪(O a) (Φ (↑c - ↑(d a))), B ((O b) (Φ (↑c - ↑(d b))))⟫ = 0
  · have : Φ (c - d a) = 0 := S.zero _ (by by_contra z; /-> z : ¬(↑c - ↑(d a) < 0 ∨ 10 < ↑c - ↑(d a))  ⊢ False -/ exact hc ⟨c - d a, by simp; omega, by simp only; /-> ⊢ c - d a + d a = c -/ omega⟩)
    simp [this]
  --> n : ℕ;  x✝¹ : n ∈ range 11;  b : ι;  x✝ : b ∈ I
  --> ⊢ Z (n + d a) a b * ⟪(O a) (Φ ↑n), B ((O b) Ψ)⟫ = Z (n + d a) a b * ⟪(O a) (Φ (↑(n + d a) - ↑(d a))), B ((O b) (Φ (↑(n + d a) - ↑(d b))))⟫
  · simp only [id, one_mul, mul_one, Nat.cast_add, add_sub_cancel_right]; congr 1
    --> ⊢ ⟪(O a) (Φ ↑n), B ((O b) Ψ)⟫ = ⟪(O a) (Φ ↑n), B ((O b) (Φ (↑n + ↑(d a) - ↑(d b))))⟫
    exact S.pick (innerₗ Fock (O a (Φ n)) ∘ₗ B ∘ₗ O b) _ fun k hk => (hO a n).orth (hB b k) (by omega)
theorem Split.pos1 {ι : Type} (I : Finset ι) (Z : ℕ → ι → ι → ℝ) (hZ : ∀ c, Dual I (Z c)) (O : ι → Module.End ℝ Fock)
    (d : ι → ℕ) (hd : ∀ a, d a ≤ 2) (o : ℤ) (hO : ∀ a n, m.Eig (n + d a - o) (O a (Φ n))) :
    0 ≤ ∑ n ∈ range 11, ∑ a ∈ I, ∑ b ∈ I, Z (n + d a) a b * ⟪O a (Φ n), O b Ψ⟫ :=
  S.pos I Z hZ O 1 d hd o hO hO (fun _ _ => real_inner_comm _ _) fun _ => real_inner_self_nonneg
theorem Split.posO (I : Finset ℕ) (Z : ℕ → ℕ → ℕ → ℝ) (hZ : ∀ c, Dual I (Z c)) (O : ℕ → Module.End ℝ Fock) (t : Fin 2) (k : ℕ) (x : ℝ)
    (d : ℕ → ℕ) (hd : ∀ a, d a ≤ 2) (o : ℤ) (hO : ∀ a n, m.Eig (n + d a - o) (O a (Φ n))) (hE : ∀ a u, m.Sing u → m.E t t (O a u) = x • O a u) :
    0 ≤ ∑ n ∈ range 11, ∑ a ∈ I, ∑ b ∈ I, Z (n + d a) a b * (x * ⟪O a (Φ n), O b Ψ⟫ - ∑ r ∈ range k, ⟪m.a t r (O a (Φ n)), m.a t r (O b Ψ)⟫) := by
  have := S.pos I Z hZ O (m.E t t - m.Ns t k) d hd o hO (fun a n => by
    --> a : ℕ;  n : ℤ  ⊢ m.Eig (n + ↑(d a) - o) ((m.E t t - m.Ns t k) ((O a) (Φ n)))
    have : m.Eig (n + d a - o) (m.Ns t k (O a (Φ n))) := by
      rw [Eig, Ns_apply, map_sum, smul_sum]; /-> ⊢ ∑ x ∈ range k, (m.NO 5) ((m.c t x) ((m.a t x) ((O a) (Φ n)))) = ∑ x ∈ range k, (10 - ↑(n + ↑(d a) - o)) • (m.c t x) ((m.a t x) ((O a) (Φ n))) -/ exact sum_congr rfl fun r _ => (((hO a n).a t r).c t r).of (by omega)
    rw [LinearMap.sub_apply, hE _ _ (S.sing n), sub_eq_add_neg (x • _), ← neg_one_smul ℝ]; /-> ⊢ m.Eig (n + ↑(d a) - o) (x • (O a) (Φ n) + -1 • (m.Ns t k) ((O a) (Φ n))) -/ exact ((hO a n).smul x).lin this _)
    (fun u w => by simp only [LinearMap.sub_apply, inner_sub_right, Ns_inner]; rw [← m.Eadj]; /-> u w : Fock  ⊢ ⟪(m.E t t) u, w⟫ - ∑ r ∈ range k, ⟪(m.a t r) u, (m.a t r) w⟫ = ⟪w, (m.E t t) u⟫ - ∑ r ∈ range k, ⟪(m.a t r) w, (m.a t r) u⟫ -/ simp only [real_inner_comm])
    (fun u => by simp only [LinearMap.sub_apply, inner_sub_right, Ns_inner, sub_nonneg]; /-> u : Fock  ⊢ ∑ r ∈ range k, ⟪(m.a t r) u, (m.a t r) u⟫ ≤ ⟪u, (m.E t t) u⟫ -/ exact m.le _ _ _)
  --> this : 0 ≤ ∑ n ∈ range 11, ∑ a ∈ I, ∑ b ∈ I, Z (n + d a) a b * ⟪(O a) (Φ ↑n), (m.E t t - m.Ns t k) ((O b) Ψ)⟫
  simpa only [LinearMap.sub_apply, inner_sub_right, Ns_inner, hE _ _ S.top, real_inner_smul_right] using this
end CAR

/-- What the certificate uses of the moments, resolved by the number of holes on the left. -/
structure Moments (P : ℕ → ℝ) (γ : ℕ → ℕ → ℕ → ℝ) (Γ : ℕ → ℕ → ℕ → ℕ → ℕ → ℝ) : Prop where
  swap n p q r s : Γ n q p s r = Γ n p q r s
  P0 n : 0 ≤ P n
  z1 n p q : n + oc p < 1 ∨ 10 < n + oc p → γ n p q = 0
  z2 n p q r s : n + (oc p + oc q) < 2 ∨ 10 < n + (oc p + oc q) → Γ n p q r s = 0
  T n : ∑ r ∈ range 5, γ n r r = (10 - n) * P n
  E n p q : ∑ r ∈ range 5, Γ n p r q r = (10 - n - oc p) * γ n p q
  h1 p q : q < 5 → γ 0 p q = 2 * dl p q * P 0
  h2 n p q r s : n < 2 → r < 5 → s < 5 → (4 * dl p r * dl q s - 2 * dl p s * dl q r) * P n - 2 * dl p r * γ n q s - 2 * dl q s * γ n p r +
    dl p s * γ n q r + dl q r * γ n p s + Γ n p q r s = 0
  N n k : 0 ≤ 90 * P n - 18 * ∑ r ∈ range k, γ n r r + ∑ r ∈ range k, ∑ s ∈ range k, Γ n r s r s
  one I (Z : ℕ → ℕ → ℕ → ℝ) : (∀ c, Dual I (Z c)) → 0 ≤ ∑ n ∈ range 11, ∑ a ∈ I, ∑ b ∈ I, Z (n + oc a) a b * γ n a b
  D I (Z : ℕ → ℕ → ℕ → ℝ) (p q : ℕ → ℕ) (e : ℝ) : (∀ c, Dual I (Z c)) → 0 ≤ ∑ n ∈ range 11, ∑ a ∈ I, ∑ b ∈ I,
    Z (n + (oc (p a) + oc (q a))) a b * ((1 + e * e) * Γ n (p a) (q a) (p b) (q b) + 2 * e * Γ n (p a) (q a) (q b) (p b))
  G0 I (Z : ℕ → ℕ × ℕ → ℕ × ℕ → ℝ) : (∀ c, Dual I (Z c)) → 0 ≤ ∑ n ∈ range 11, ∑ a ∈ I, ∑ b ∈ I,
    Z (n + (oc a.1 + 1 - oc a.2)) a b * (dl a.2 b.2 * γ n a.1 b.1 + Γ n a.1 b.2 a.2 b.1)
  G1 I (Z : ℕ → ℕ × ℕ → ℕ × ℕ → ℝ) : (∀ c, Dual I (Z c)) → 0 ≤ ∑ n ∈ range 11, ∑ a ∈ I, ∑ b ∈ I,
    Z (n + (oc a.1 + 1 - oc a.2)) a b * (3 * dl a.2 b.2 * γ n a.1 b.1 - Γ n a.1 b.2 a.2 b.1 - 2 * Γ n a.1 b.2 b.1 a.2)
  Q I (Z : ℕ → ℕ × ℕ → ℕ × ℕ → ℝ) : (∀ c, Dual I (Z c)) → 0 ≤ ∑ n ∈ range 11, ∑ a ∈ I, ∑ b ∈ I,
    Z (n + (2 - oc b.1 - oc b.2)) b a * ((4 * dl a.1 b.1 * dl a.2 b.2 - 2 * dl a.1 b.2 * dl a.2 b.1) * P n - 2 * dl a.1 b.1 * γ n a.2 b.2 -
      2 * dl a.2 b.2 * γ n a.1 b.1 + dl a.1 b.2 * γ n a.2 b.1 + dl a.2 b.1 * γ n a.1 b.2 + Γ n a.1 a.2 b.1 b.2)
  Cs I k (Z : ℕ → ℕ → ℕ → ℝ) : (∀ c, Dual I (Z c)) → 0 ≤ ∑ n ∈ range 11, ∑ a ∈ I, ∑ b ∈ I,
    Z (n + oc a) a b * (12 * γ n a b - ∑ r ∈ range k, Γ n a r b r + ∑ r ∈ range k, Γ n a r r b)
  Co I k (Z : ℕ → ℕ → ℕ → ℝ) : (∀ c, Dual I (Z c)) → 0 ≤ ∑ n ∈ range 11, ∑ a ∈ I, ∑ b ∈ I,
    Z (n + oc a) a b * (15 * γ n a b - 2 * ∑ r ∈ range k, Γ n a r b r - ∑ r ∈ range k, Γ n a r r b)
  H I k (Z : ℕ → ℕ → ℕ → ℝ) : (∀ c, Dual I (Z c)) → (∀ c a b, ¬(a < k ∧ b < k) → Z c b a = 0) → 0 ≤ ∑ n ∈ range 11, ∑ a ∈ I, ∑ b ∈ I,
    Z (n + (1 - oc b)) b a * (dl a b * (20 * P n - 2 * ∑ r ∈ range k, γ n r r) - 9 * γ n a b + ∑ r ∈ range k, Γ n a r b r)

namespace CAR
variable (m : CAR)
theorem icc' (s p t q u w) : ⟪m.c s p u, m.c t q w⟫ = (if s = t then dl p q * ⟪u, w⟫ else 0) - ⟪m.a t q u, m.a s p w⟫ := by
  simp [icc, dl_eq, ite_and]
theorem g2x (u w p q r t) : m.g2 u w p q t r = -∑ s, ∑ k, ⟪m.a k q (m.a s p u), m.a s t (m.a k r w)⟫ := by
  simp only [g2, g1, ← sum_neg_distrib, ← inner_neg_right, ← m.aa]
theorem Gs (u w p q r t) : ∑ s, ∑ k, ⟪m.c s q (m.a s p u), m.c k t (m.a k r w)⟫ = dl q t * m.g1 u w p r + m.g2 u w p t q r := by
  rw [g2x]; simp [icc', g1]; ring
theorem Gt (u w p q r t) : ∑ s, ∑ k, ⟪m.c k q (m.a s p u), m.c k t (m.a s r w)⟫ = 2 * dl q t * m.g1 u w p r - m.g2 u w p t r q := by
  simp [icc', g1, g2]; /-> ⊢ 2 * (dl q t * ⟪(m.a 0 p) u, (m.a 0 r) w⟫) + 2 * (dl q t * ⟪(m.a 1 p) u, (m.a 1 r) w⟫) = 2 * dl q t * (⟪(m.a 0 p) u, (m.a 0 r) w⟫ + ⟪(m.a 1 p) u, (m.a 1 r) w⟫) -/ ring
theorem ac' (s p t q u) : m.a s p (m.c t q u) = (if s = t then dl p q else 0) • u - m.c t q (m.a s p u) := by
  simp [m.ac, dl_eq, ite_and]
theorem icc2 (u w s p k q l r n t) : ⟪m.c s p (m.c k q u), m.c l r (m.c n t w)⟫ =
    ((if s = l then dl p r else 0) * (if k = n then dl q t else 0) - (if s = n then dl p t else 0) * (if k = l then dl q r else 0)) * ⟪u, w⟫ -
    (if s = l then dl p r else 0) * ⟪m.a n t u, m.a k q w⟫ - (if k = n then dl q t else 0) * ⟪m.a l r u, m.a s p w⟫ +
    (if s = n then dl p t else 0) * ⟪m.a l r u, m.a k q w⟫ + (if k = l then dl q r else 0) * ⟪m.a n t u, m.a s p w⟫ +
    ⟪m.a n t (m.a l r u), m.a k q (m.a s p w)⟫ := by
  rw [m.adj, m.adj]; simp only [ac', map_sub, map_smul, inner_sub_right, real_inner_smul_right, adj']; ring
theorem Qs (u w p q r t) : ∑ s, ∑ k, ⟪m.c s r (m.c k t u), m.c s p (m.c k q w)⟫ = (4 * dl p r * dl q t - 2 * dl p t * dl q r) * ⟪u, w⟫ -
    2 * dl p r * m.g1 u w q t - 2 * dl q t * m.g1 u w p r + dl p t * m.g1 u w q r + dl q r * m.g1 u w p t + m.g2 u w p q r t := by
  simp [icc2, g2, g1, dl_comm r, dl_comm t p, dl_comm t q]; ring
variable {m}
theorem Sing.one {u w} (a : m.Sing u) (b : m.Sing w) (p q) : ⟪m.a 1 p u, m.a 1 q w⟫ = ⟪m.a 0 p u, m.a 0 q w⟫ := by
  simpa [m.Ea, a _ _, b _ _] using m.Eadj 0 1 (m.a 0 p u) (m.a 1 q w)
theorem Sing.two {u w} (a : m.Sing u) (b : m.Sing w) (p q r t) :
    m.g2 u w p q r t = 2 * ⟪m.a 0 q (m.a 0 p u), m.a 0 t (m.a 0 r w)⟫ + 2 * ⟪m.a 1 q (m.a 0 p u), m.a 1 t (m.a 0 r w)⟫ ∧
    m.g2 u w p q t r = -4 * ⟪m.a 0 q (m.a 0 p u), m.a 0 t (m.a 0 r w)⟫ + 2 * ⟪m.a 1 q (m.a 0 p u), m.a 1 t (m.a 0 r w)⟫ := by
  have h (i j k l) := m.Eadj 0 1 (m.a i q (m.a j p u)) (m.a k t (m.a l r w))
  --> h : ∀ (i j k l : Fin 2), ⟪(m.E 0 1) ((m.a i q) ((m.a j p) u)), (m.a k t) ((m.a l r) w)⟫ = ⟪(m.a i q) ((m.a j p) u), (m.E 1 0) ((m.a k t) ((m.a l r) w))⟫
  have h1 := h 0 0 0 1; have h2 := h 0 0 1 0; have h3 := h 0 1 1 1; have h4 := h 1 0 1 1
  --> h1 : ⟪(m.E 0 1) ((m.a 0 q) ((m.a 0 p) u)), (m.a 0 t) ((m.a 1 r) w)⟫ = ⟪(m.a 0 q) ((m.a 0 p) u), (m.E 1 0) ((m.a 0 t) ((m.a 1 r) w))⟫
  --> h2 : ⟪(m.E 0 1) ((m.a 0 q) ((m.a 0 p) u)), (m.a 1 t) ((m.a 0 r) w)⟫ = ⟪(m.a 0 q) ((m.a 0 p) u), (m.E 1 0) ((m.a 1 t) ((m.a 0 r) w))⟫
  --> h3 : ⟪(m.E 0 1) ((m.a 0 q) ((m.a 1 p) u)), (m.a 1 t) ((m.a 1 r) w)⟫ = ⟪(m.a 0 q) ((m.a 1 p) u), (m.E 1 0) ((m.a 1 t) ((m.a 1 r) w))⟫
  --> h4 : ⟪(m.E 0 1) ((m.a 1 q) ((m.a 0 p) u)), (m.a 1 t) ((m.a 1 r) w)⟫ = ⟪(m.a 1 q) ((m.a 0 p) u), (m.E 1 0) ((m.a 1 t) ((m.a 1 r) w))⟫
  have k (i j k l) := m.Eadj 1 0 (m.a i q (m.a j p u)) (m.a k t (m.a l r w))
  --> k : ∀ (i j k l : Fin 2), ⟪(m.E 1 0) ((m.a i q) ((m.a j p) u)), (m.a k t) ((m.a l r) w)⟫ = ⟪(m.a i q) ((m.a j p) u), (m.E 0 1) ((m.a k t) ((m.a l r) w))⟫
  have h5 := k 0 1 0 0; have h6 := k 1 0 0 0
  --> h5 : ⟪(m.E 1 0) ((m.a 0 q) ((m.a 1 p) u)), (m.a 0 t) ((m.a 0 r) w)⟫ = ⟪(m.a 0 q) ((m.a 1 p) u), (m.E 0 1) ((m.a 0 t) ((m.a 0 r) w))⟫
  --> h6 : ⟪(m.E 1 0) ((m.a 1 q) ((m.a 0 p) u)), (m.a 0 t) ((m.a 0 r) w)⟫ = ⟪(m.a 1 q) ((m.a 0 p) u), (m.E 0 1) ((m.a 0 t) ((m.a 0 r) w))⟫
  simp [m.Ea, a _ _, b _ _, inner_sub_left, inner_sub_right] at h1 h2 h3 h4 h5 h6
  --> h1 : -⟪(m.a 0 q) ((m.a 1 p) u), (m.a 0 t) ((m.a 1 r) w)⟫ - ⟪(m.a 1 q) ((m.a 0 p) u), (m.a 0 t) ((m.a 1 r) w)⟫ = -⟪(m.a 0 q) ((m.a 0 p) u), (m.a 0 t) ((m.a 0 r) w)⟫
  --> h2 : -⟪(m.a 0 q) ((m.a 1 p) u), (m.a 1 t) ((m.a 0 r) w)⟫ - ⟪(m.a 1 q) ((m.a 0 p) u), (m.a 1 t) ((m.a 0 r) w)⟫ = -⟪(m.a 0 q) ((m.a 0 p) u), (m.a 0 t) ((m.a 0 r) w)⟫
  --> h3 : -⟪(m.a 1 q) ((m.a 1 p) u), (m.a 1 t) ((m.a 1 r) w)⟫ = -⟪(m.a 0 q) ((m.a 1 p) u), (m.a 1 t) ((m.a 0 r) w)⟫ - ⟪(m.a 0 q) ((m.a 1 p) u), (m.a 0 t) ((m.a 1 r) w)⟫
  --> h4 : -⟪(m.a 1 q) ((m.a 1 p) u), (m.a 1 t) ((m.a 1 r) w)⟫ = -⟪(m.a 1 q) ((m.a 0 p) u), (m.a 1 t) ((m.a 0 r) w)⟫ - ⟪(m.a 1 q) ((m.a 0 p) u), (m.a 0 t) ((m.a 1 r) w)⟫
  --> h5 : -⟪(m.a 0 q) ((m.a 0 p) u), (m.a 0 t) ((m.a 0 r) w)⟫ = -⟪(m.a 0 q) ((m.a 1 p) u), (m.a 0 t) ((m.a 1 r) w)⟫ - ⟪(m.a 0 q) ((m.a 1 p) u), (m.a 1 t) ((m.a 0 r) w)⟫
  --> h6 : -⟪(m.a 0 q) ((m.a 0 p) u), (m.a 0 t) ((m.a 0 r) w)⟫ = -⟪(m.a 1 q) ((m.a 0 p) u), (m.a 0 t) ((m.a 1 r) w)⟫ - ⟪(m.a 1 q) ((m.a 0 p) u), (m.a 1 t) ((m.a 0 r) w)⟫
  rw [m.g2x u w p q r t]; simp only [g2, g1, Fin.sum_univ_two]; constructor <;> linarith
theorem Sing.pairs {u} (a : m.Sing u) (k) : 0 ≤ 90 * ⟪u, u⟫ - 18 * ∑ r ∈ range k, m.g1 u u r r + ∑ r ∈ range k, ∑ s ∈ range k, m.g2 u u r s r s := by
  have e : ∑ r ∈ range k, ∑ s ∈ range k, m.g2 u u r s r s = ⟪u, m.NO k (m.NO k u - u)⟫ := by
    rw [NO_inner]; refine scg fun r hr => ?_; simp only [g2]; rw [sum_comm]; simp only [← NO_inner, NO_a, hr, if_true, ← map_sub]; /-> r : ℕ;  hr : r < k  ⊢ ∑ x, ⟪(m.a x r) u, (m.a x r) ((m.NO k) u - u)⟫ = m.g1 u ((m.NO k) u - u) r r -/ rfl
  rw [e, ← NO_inner]
  --> ⊢ 0 ≤ 90 * ⟪u, u⟫ - 18 * ⟪u, (m.NO k) u⟫ + ⟪u, (m.NO k) ((m.NO k) u - u)⟫
  obtain ⟨Φ, b, -, c⟩ := m.decomp a k
  --> Φ : ℤ → Fock;  b : ∀ (n : ℤ), m.Sing (Φ n) ∧ (m.NO k) (Φ n) = (2 * ↑k - ↑n) • Φ n
  --> c : ∑ n ∈ range (2 * k + 1), Φ ↑n = u
  have p (n) (hn : n ∈ range (2 * k + 1)) : 0 ≤ ⟪u, Φ n⟫ := by
    rw [← c, sum_inner, sum_eq_single_of_mem n hn fun j _ hj => m.orth (b j).2 (b n).2 (by simpa using hj)]; /-> ⊢ 0 ≤ ⟪Φ ↑n, Φ ↑n⟫ -/ exact real_inner_self_nonneg
  suffices ∀ w, ∑ n ∈ range (2 * k + 1), Φ n = w → 0 ≤ 90 * ⟪u, w⟫ - 18 * ⟪u, m.NO k w⟫ + ⟪u, m.NO k (m.NO k w - w)⟫ from this u c
  rintro _ rfl
  --> ⊢ 0 ≤ 90 * ⟪u, ∑ n ∈ range (2 * k + 1), Φ ↑n⟫ - 18 * ⟪u, (m.NO k) (∑ n ∈ range (2 * k + 1), Φ ↑n)⟫ + ⟪u, (m.NO k) ((m.NO k) (∑ n ∈ range (2 * k + 1), Φ ↑n) - ∑ n ∈ range (2 * k + 1), Φ ↑n)⟫
  simp only [map_sub, map_sum, (b _).2, map_smul, inner_sub_right, inner_sum, real_inner_smul_right, mul_sum]
  --> ⊢ 0 ≤ ∑ i ∈ range (2 * k + 1), 90 * ⟪u, Φ ↑i⟫ - ∑ i ∈ range (2 * k + 1), 18 * ((2 * ↑k - ↑↑i) * ⟪u, Φ ↑i⟫) + (∑ x ∈ range (2 * k + 1), (2 * ↑k - ↑↑x) * ((2 * ↑k - ↑↑x) * ⟪u, Φ ↑x⟫) - ∑ x ∈ range (2 * k + 1), (2 * ↑k - ↑↑x) * ⟪u, Φ ↑x⟫)
  simp only [← sum_sub_distrib, ← sum_add_distrib]
  --> ⊢ 0 ≤ ∑ x ∈ range (2 * k + 1), (90 * ⟪u, Φ ↑x⟫ - 18 * ((2 * ↑k - ↑↑x) * ⟪u, Φ ↑x⟫) + (… - (2 * ↑k - ↑↑x) * ⟪u, Φ ↑x⟫))
  refine sum_nonneg fun n hn => ?_
  --> n : ℕ;  hn : n ∈ range (2 * k + 1)
  --> ⊢ 0 ≤ 90 * ⟪u, Φ ↑n⟫ - 18 * ((2 * ↑k - ↑↑n) * ⟪u, Φ ↑n⟫) + ((2 * ↑k - ↑↑n) * ((2 * ↑k - ↑↑n) * ⟪u, Φ ↑n⟫) - (2 * ↑k - ↑↑n) * ⟪u, Φ ↑n⟫)
  have z : (0 : ℤ) ≤ (2 * k - n - 9) * (2 * k - n - 10) := by rcases (by omega : (2 * k - n : ℤ) ≤ 9 ∨ (10 : ℤ) ≤ 2 * k - n) with h | h <;> nlinarith
  have := mul_nonneg (Int.cast_nonneg (R := ℝ) z) (p n hn); push_cast at this ⊢; /-> this : 0 ≤ (2 * ↑k - ↑n - 9) * (2 * ↑k - ↑n - 10) * ⟪u, Φ ↑n⟫  ⊢ 0 ≤ 90 * ⟪u, Φ ↑n⟫ - 18 * ((2 * ↑k - ↑n) * ⟪u, Φ ↑n⟫) + ((2 * ↑k - ↑n) * ((2 * ↑k - ↑n) * ⟪u, Φ ↑n⟫) - (2 * ↑k - ↑n) * ⟪u, Φ ↑n⟫) -/ linarith
theorem Split.diag {Ψ Φ} (S : m.Split Ψ Φ) (O : Module.End ℝ Fock) (d : ℤ) (h : ∀ n, m.Eig (n + d) (O (Φ n))) (n) : ⟪O (Φ n), O Ψ⟫ = ⟪O (Φ n), O (Φ n)⟫ :=
  S.pick (innerₗ Fock (O (Φ n)) ∘ₗ O) n fun k hk => (h n).orth (h k) (by omega)
theorem Split.prob {Ψ Φ} (S : m.Split Ψ Φ) (n) : ⟪Φ n, Ψ⟫ = ⟪Φ n, Φ n⟫ := S.diag 1 0 (fun n => (S.eig n).of (by omega)) n

theorem Split.moments {Ψ Φ} (S : m.Split Ψ Φ) : Moments (fun n => ⟪Φ n, Ψ⟫) (fun n => m.g1 (Φ n) Ψ) fun n => m.g2 (Φ n) Ψ := by
  have ol := oc_le
  --> ol : ∀ (p : ℕ), oc p ≤ 1
  have eg (s t) (a : ℕ × ℕ) (n) : m.Eig (n + (oc a.1 + 1 - oc a.2 : ℕ) - 1) (m.c t a.2 (m.a s a.1 (Φ n))) :=
    (((S.eig n).a s a.1).c t a.2).of (by have := ol a.2; /-> s t : Fin 2;  a : ℕ × ℕ;  n : ℤ;  this : oc a.2 ≤ 1  ⊢ n + ↑(oc a.1) - ↑(oc a.2) = n + ↑(oc a.1 + 1 - oc a.2) - 1 -/ omega)
  have G (I Z hZ) (s t k l) (x : ℝ) := S.pos1 I Z hZ (fun a : ℕ × ℕ => m.c t a.2 * m.a s a.1 + x • (m.c l a.2 * m.a k a.1)) (fun a => oc a.1 + 1 - oc a.2)
    (fun a => by have := ol a.1; omega) 1 fun a n => (eg s t a n).lin (eg k l a n) x
  --> G : ∀ (I : Finset (ℕ × ℕ)) (Z : ℕ → ℕ × ℕ → ℕ × ℕ → ℝ), (∀ (c : ℕ), Dual I (Z c)) → ∀ (s t k l : Fin 2) (x : ℝ), 0 ≤ ∑ n ∈ range 11, ∑ a ∈ I, ∑ b ∈ I, Z (n + (oc a.1 + 1 - oc a.2)) a b * ⟪(m.c t a.2 * m.a s a.1 + x • (m.c l a.2 * m.a k a.1)) (Φ ↑n), (m.c t b.2 * m.a s b.1 + x • (m.c l b.2 * m.a k b.1)) Ψ⟫
  have C (I Z hZ) (t k) (x : ℝ) := S.posO I Z hZ (m.a 0) t k x oc (fun a => by have := ol a; omega) 0 fun a n => ((S.eig n).a 0 a).of (by omega)
  --> C : ∀ (I : Finset ℕ) (Z : ℕ → ℕ → ℕ → ℝ), (∀ (c : ℕ), Dual I (Z c)) → ∀ (t : Fin 2) (k : ℕ) (x : ℝ), (∀ (a : ℕ) (u : Fock), m.Sing u → (m.E t t) ((m.a 0 a) u) = x • (m.a 0 a) u) → 0 ≤ ∑ n ∈ range 11, ∑ a ∈ I, ∑ b ∈ I, Z (n + oc a) a b * (x * ⟪(m.a 0 a) (Φ ↑n), (m.a 0 b) Ψ⟫ - ∑ r ∈ range k, ⟪(m.a t r) ((m.a 0 a) (Φ ↑n)), (m.a t r) ((m.a 0 b) Ψ)⟫)
  constructor
  --> ⊢ ∀ (n p q r s : ℕ), m.g2 (Φ ↑n) Ψ q p s r = m.g2 (Φ ↑n) Ψ p q r s
  · intros; /-> n✝ p✝ q✝ r✝ s✝ : ℕ  ⊢ m.g2 (Φ ↑n✝) Ψ q✝ p✝ s✝ r✝ = m.g2 (Φ ↑n✝) Ψ p✝ q✝ r✝ s✝ -/ exact g2_swap ..
  --> ⊢ ∀ (n : ℕ), 0 ≤ ⟪Φ ↑n, Ψ⟫
  · intro n; rw [S.prob]; /-> n : ℕ  ⊢ 0 ≤ ⟪Φ ↑n, Φ ↑n⟫ -/ exact real_inner_self_nonneg
  --> ⊢ ∀ (n p q : ℕ), n + oc p < 1 ∨ 10 < n + oc p → m.g1 (Φ ↑n) Ψ p q = 0
  · rintro n p q (h | h) <;> refine sum_eq_zero fun s _ => ?_
    --> n p q : ℕ;  h : n + oc p < 1;  s : Fin 2;  x✝ : s ∈ univ  ⊢ ⟪(m.a s p) (Φ ↑n), (m.a s q) Ψ⟫ = 0
    · exact ((S.eig n).a s p).few (k := 1) (by fin_cases s <;> simp [m.Ea, S.sing n _ _] <;> module) (by omega) _
    --> n p q : ℕ;  h : 10 < n + oc p;  s : Fin 2;  x✝ : s ∈ univ  ⊢ ⟪(m.a s p) (Φ ↑n), (m.a s q) Ψ⟫ = 0
    · exact ((S.eig n).a s p).null (by omega) _
  --> ⊢ ∀ (n p q r s : ℕ), n + (oc p + oc q) < 2 ∨ 10 < n + (oc p + oc q) → m.g2 (Φ ↑n) Ψ p q r s = 0
  · rintro n p q r s (h | h) <;> refine sum_eq_zero fun s _ => sum_eq_zero fun t _ => ?_
    --> n p q r s✝ : ℕ;  h : n + (oc p + oc q) < 2;  s : Fin 2;  x✝¹ : s ∈ univ;  t : Fin 2;  x✝ : t ∈ univ
    --> ⊢ ⟪(m.a t q) ((m.a s p) (Φ ↑n)), (m.a t s✝) ((m.a s r) Ψ)⟫ = 0
    · exact (((S.eig n).a s p).a t q).few (k := 2) (by fin_cases s <;> fin_cases t <;> simp [m.Ea, S.sing n _ _] <;> module) (by omega) _
    --> n p q r s✝ : ℕ;  h : 10 < n + (oc p + oc q);  s : Fin 2;  x✝¹ : s ∈ univ;  t : Fin 2;  x✝ : t ∈ univ
    --> ⊢ ⟪(m.a t q) ((m.a s p) (Φ ↑n)), (m.a t s✝) ((m.a s r) Ψ)⟫ = 0
    · exact (((S.eig n).a s p).a t q).null (by omega) _
  --> ⊢ ∀ (n : ℕ), ∑ r ∈ range 5, m.g1 (Φ ↑n) Ψ r r = (10 - ↑n) * ⟪Φ ↑n, Ψ⟫
  · intro n; rw [← NO_inner, ← NO_symm, S.eig n, real_inner_smul_left]; /-> n : ℕ  ⊢ (10 - ↑↑n) * ⟪Φ ↑n, Ψ⟫ = (10 - ↑n) * ⟪Φ ↑n, Ψ⟫ -/ simp
  --> ⊢ ∀ (n p q : ℕ), ∑ r ∈ range 5, m.g2 (Φ ↑n) Ψ p r q r = (10 - ↑n - ↑(oc p)) * m.g1 (Φ ↑n) Ψ p q
  · intro n p q; simp only [g2]; rw [sum_comm, g1, mul_sum]; refine sum_congr rfl fun s _ => ?_
    --> n p q : ℕ;  s : Fin 2;  x✝ : s ∈ univ
    --> ⊢ ∑ x ∈ range 5, m.g1 ((m.a s p) (Φ ↑n)) ((m.a s q) Ψ) x x = (10 - ↑n - ↑(oc p)) * ⟪(m.a s p) (Φ ↑n), (m.a s q) Ψ⟫
    rw [← NO_inner, ← NO_symm, (S.eig n).a s p, real_inner_smul_left]; push_cast; /-> ⊢ (10 - (↑n + ↑(oc p))) * ⟪(m.a s p) (Φ ↑n), (m.a s q) Ψ⟫ = … -/ ring
  --> ⊢ ∀ (p q : ℕ), q < 5 → m.g1 (Φ ↑0) Ψ p q = 2 * dl p q * ⟪Φ ↑0, Ψ⟫
  · intro p q hq
    --> p q : ℕ;  hq : q < 5
    have z (s) := (m.icc' s q s p (Φ 0) Ψ).symm.trans (((S.eig 0).c s q).null (by simp [oc, hq]) _)
    --> z : ∀ (s : Fin 2), (if s = s then dl q p * ⟪Φ 0, Ψ⟫ else 0) - ⟪(m.a s p) (Φ 0), (m.a s q) Ψ⟫ = 0
    simp only [if_true, dl_comm q] at z; simp only [g1, Fin.sum_univ_two, Nat.cast_zero]; /-> z : ∀ (s : Fin 2), dl p q * ⟪Φ 0, Ψ⟫ - ⟪(m.a s p) (Φ 0), (m.a s q) Ψ⟫ = 0  ⊢ ⟪(m.a 0 p) (Φ 0), (m.a 0 q) Ψ⟫ + ⟪(m.a 1 p) (Φ 0), (m.a 1 q) Ψ⟫ = 2 * dl p q * ⟪Φ 0, Ψ⟫ -/ linarith [z 0, z 1]
  --> ⊢ ∀ (n p q r s : ℕ), n < 2 → r < 5 → s < 5 → (4 * dl p r * dl q s - 2 * dl p s * dl q r) * ⟪Φ ↑n, Ψ⟫ - 2 * dl p r * m.g1 (Φ ↑n) Ψ q s - 2 * dl q s * m.g1 (Φ ↑n) Ψ p r + dl p s * m.g1 (Φ ↑n) Ψ q r + dl q r * m.g1 (Φ ↑n) Ψ p s + m.g2 (Φ ↑n) Ψ p q r s = 0
  · intro n p q r t hn hr ht; rw [← Qs]
    --> n p q r t : ℕ;  hn : n < 2;  hr : r < 5;  ht : t < 5
    --> ⊢ ∑ s, ∑ k, ⟪(m.c s r) ((m.c k t) (Φ ↑n)), (m.c s p) ((m.c k q) Ψ)⟫ = 0
    exact sum_eq_zero fun s _ => sum_eq_zero fun k _ => (((S.eig n).c k t).c s r).null (by simp only [oc, hr, ht, if_true]; omega) _
  --> ⊢ ∀ (n k : ℕ), 0 ≤ 90 * ⟪Φ ↑n, Ψ⟫ - 18 * ∑ r ∈ range k, m.g1 (Φ ↑n) Ψ r r + ∑ r ∈ range k, ∑ s ∈ range k, m.g2 (Φ ↑n) Ψ r s r s
  · intro n k
    --> n k : ℕ
    have a (s r) := S.diag (m.a s r) _ (fun n => (S.eig n).a s r) n
    --> a : ∀ (s : Fin 2) (r : ℕ), ⟪(m.a s r) (Φ ↑n), (m.a s r) Ψ⟫ = ⟪(m.a s r) (Φ ↑n), (m.a s r) (Φ ↑n)⟫
    have b (s r t q) := S.diag (m.a t q * m.a s r) (oc r + oc q) (fun n => (((S.eig n).a s r).a t q).of (by omega)) n
    --> b : ∀ (s : Fin 2) (r : ℕ) (t : Fin 2) (q : ℕ), ⟪(m.a t q * m.a s r) (Φ ↑n), (m.a t q * m.a s r) Ψ⟫ = ⟪(m.a t q * m.a s r) (Φ ↑n), (m.a t q * m.a s r) (Φ ↑n)⟫
    simp only [Module.End.mul_apply] at b
    --> b : ∀ (s : Fin 2) (r : ℕ) (t : Fin 2) (q : ℕ), ⟪(m.a t q) ((m.a s r) (Φ ↑n)), (m.a t q) ((m.a s r) Ψ)⟫ = ⟪(m.a t q) ((m.a s r) (Φ ↑n)), (m.a t q) ((m.a s r) (Φ ↑n))⟫
    simpa only [g2, g1, a, b, S.prob] using (S.sing n).pairs k
  --> ⊢ ∀ (I : Finset ℕ) (Z : ℕ → ℕ → ℕ → ℝ), (∀ (c : ℕ), Dual I (Z c)) → 0 ≤ ∑ n ∈ range 11, ∑ a ∈ I, ∑ b ∈ I, Z (n + oc a) a b * m.g1 (Φ ↑n) Ψ a b
  · intro I Z hZ
    --> I : Finset ℕ;  Z : ℕ → ℕ → ℕ → ℝ;  hZ : ∀ (c : ℕ), Dual I (Z c)
    have h (s) := S.pos1 I Z hZ (m.a s) oc (fun a => by have := ol a; omega) 0 fun a n => ((S.eig n).a s a).of (by omega)
    --> h : ∀ (s : Fin 2), 0 ≤ ∑ n ∈ range 11, ∑ a ∈ I, ∑ b ∈ I, Z (n + oc a) a b * ⟪(m.a s a) (Φ ↑n), (m.a s b) Ψ⟫
    refine (add_nonneg (h 0) (h 1)).trans_eq ?_; /-> ⊢ ∑ n ∈ range 11, ∑ a ∈ I, ∑ b ∈ I, Z (n + oc a) a b * ⟪(m.a 0 a) (Φ ↑n), (m.a 0 b) Ψ⟫ + ∑ n ∈ range 11, ∑ a ∈ I, ∑ b ∈ I, Z (n + oc a) a b * ⟪(m.a 1 a) (Φ ↑n), (m.a 1 b) Ψ⟫ = … -/ simp only [← sum_add_distrib, g1, Fin.sum_univ_two, mul_add]
  --> ⊢ ∀ (I : Finset ℕ) (Z : ℕ → ℕ → ℕ → ℝ) (p q : ℕ → ℕ) (e : ℝ), (∀ (c : ℕ), Dual I (Z c)) → 0 ≤ ∑ n ∈ range 11, ∑ a ∈ I, ∑ b ∈ I, Z (n + (oc (p a) + oc (q a))) a b * ((1 + e * e) * m.g2 (Φ ↑n) Ψ (p a) (q a) (p b) (q b) + 2 * e * m.g2 (Φ ↑n) Ψ (p a) (q a) (q b) (p b))
  · intro I Z p q e hZ
    --> I : Finset ℕ;  Z : ℕ → ℕ → ℕ → ℝ;  p q : ℕ → ℕ;  e : ℝ;  hZ : ∀ (c : ℕ), Dual I (Z c)
    have h (s t) := S.pos1 I Z hZ (fun a => m.a t (q a) * m.a s (p a) + e • (m.a t (p a) * m.a s (q a))) (fun a => oc (p a) + oc (q a))
      (fun a => add_le_add (ol _) (ol _)) 0 fun a n => ((((S.eig n).a s (p a)).a t (q a)).of (by omega)).lin ((((S.eig n).a s (q a)).a t (p a)).of (by omega)) e
    --> h : ∀ (s t : Fin 2), 0 ≤ ∑ n ∈ range 11, ∑ a ∈ I, ∑ b ∈ I, Z (n + (oc (p a) + oc (q a))) a b * ⟪(m.a t (q a) * m.a s (p a) + e • (m.a t (p a) * m.a s (q a))) (Φ ↑n), (m.a t (q b) * m.a s (p b) + e • (m.a t (p b) * m.a s (q b))) Ψ⟫
    refine (add_nonneg (add_nonneg (h 0 0) (h 0 1)) (add_nonneg (h 1 0) (h 1 1))).trans_eq ?_
    simp only [← sum_add_distrib, ← mul_add]; refine scg fun n _ => sum_congr rfl fun a _ => sum_congr rfl fun b _ => congrArg _ ?_
    --> n : ℕ;  x✝² : n < 11;  a : ℕ;  x✝¹ : a ∈ I;  b : ℕ;  x✝ : b ∈ I  ⊢ (long)
    have x := m.g2_swap (Φ n) Ψ (p a) (q a) (p b) (q b); have y := m.g2_swap (Φ n) Ψ (p a) (q a) (q b) (p b)
    --> x : m.g2 (Φ ↑n) Ψ (q a) (p a) (q b) (p b) = m.g2 (Φ ↑n) Ψ (p a) (q a) (p b) (q b)
    --> y : m.g2 (Φ ↑n) Ψ (q a) (p a) (p b) (q b) = m.g2 (Φ ↑n) Ψ (p a) (q a) (q b) (p b)  ⊢ (long)
    simp only [g2, g1, Fin.sum_univ_two, LinearMap.add_apply, LinearMap.smul_apply, Module.End.mul_apply, inner_add_left, inner_add_right,
      real_inner_smul_left, real_inner_smul_right] at x y ⊢
    linear_combination e * e * x + e * y
  --> ⊢ ∀ (I : Finset (ℕ × ℕ)) (Z : ℕ → ℕ × ℕ → ℕ × ℕ → ℝ), (∀ (c : ℕ), Dual I (Z c)) → 0 ≤ ∑ n ∈ range 11, ∑ a ∈ I, ∑ b ∈ I, Z (n + (oc a.1 + 1 - oc a.2)) a b * (dl a.2 b.2 * m.g1 (Φ ↑n) Ψ a.1 b.1 + m.g2 (Φ ↑n) Ψ a.1 b.2 a.2 b.1)
  · intro I Z hZ
    --> I : Finset (ℕ × ℕ);  Z : ℕ → ℕ × ℕ → ℕ × ℕ → ℝ;  hZ : ∀ (c : ℕ), Dual I (Z c)
    refine (G I Z hZ 0 0 1 1 1).trans_eq (scg fun n _ => sum_congr rfl fun a _ => sum_congr rfl fun b _ => congrArg _ ?_)
    --> n : ℕ;  x✝² : n < 11;  a : ℕ × ℕ;  x✝¹ : a ∈ I;  b : ℕ × ℕ;  x✝ : b ∈ I
    --> ⊢ ⟪(m.c 0 a.2 * m.a 0 a.1 + 1 • (m.c 1 a.2 * m.a 1 a.1)) (Φ ↑n), (m.c 0 b.2 * m.a 0 b.1 + 1 • (m.c 1 b.2 * m.a 1 b.1)) Ψ⟫ = dl a.2 b.2 * m.g1 (Φ ↑n) Ψ a.1 b.1 + m.g2 (Φ ↑n) Ψ a.1 b.2 a.2 b.1
    rw [← Gs]; simp [inner_add_left, inner_add_right]; ring
  --> ⊢ ∀ (I : Finset (ℕ × ℕ)) (Z : ℕ → ℕ × ℕ → ℕ × ℕ → ℝ), (∀ (c : ℕ), Dual I (Z c)) → 0 ≤ ∑ n ∈ range 11, ∑ a ∈ I, ∑ b ∈ I, Z (n + (oc a.1 + 1 - oc a.2)) a b * (3 * dl a.2 b.2 * m.g1 (Φ ↑n) Ψ a.1 b.1 - m.g2 (Φ ↑n) Ψ a.1 b.2 a.2 b.1 - 2 * m.g2 (Φ ↑n) Ψ a.1 b.2 b.1 a.2)
  · intro I Z hZ
    --> I : Finset (ℕ × ℕ);  Z : ℕ → ℕ × ℕ → ℕ × ℕ → ℝ;  hZ : ∀ (c : ℕ), Dual I (Z c)
    have a := add_nonneg (G I Z hZ 0 1 0 0 0) (G I Z hZ 1 0 0 0 0)
    --> a : 0 ≤ ∑ n ∈ range 11, ∑ a ∈ I, ∑ b ∈ I, Z (n + (oc a.1 + 1 - oc a.2)) a b * ⟪(m.c 1 a.2 * m.a 0 a.1 + 0 • (m.c 0 a.2 * m.a 0 a.1)) (Φ ↑n), (m.c 1 b.2 * m.a 0 b.1 + 0 • (m.c 0 b.2 * m.a 0 b.1)) Ψ⟫ + ∑ n ∈ range 11, ∑ a ∈ I, ∑ b ∈ I, Z (n + (oc a.1 + 1 - oc a.2)) a b * ⟪(m.c 0 a.2 * m.a 1 a.1 + 0 • (m.c 0 a.2 * m.a 0 a.1)) (Φ ↑n), (m.c 0 b.2 * m.a 1 b.1 + 0 • (m.c 0 b.2 * m.a 0 b.1)) Ψ⟫
    refine (add_nonneg (add_nonneg a a) (G I Z hZ 0 0 1 1 (-1))).trans_eq ?_
    simp only [← sum_add_distrib, ← mul_add]; refine scg fun n _ => sum_congr rfl fun a _ => sum_congr rfl fun b _ => congrArg _ ?_
    --> n : ℕ;  x✝² : n < 11;  a : ℕ × ℕ;  x✝¹ : a ∈ I;  b : ℕ × ℕ;  x✝ : b ∈ I  ⊢ (long)
    have x := m.Gs (Φ n) Ψ a.1 a.2 b.1 b.2; have y := m.Gt (Φ n) Ψ a.1 a.2 b.1 b.2
    --> x : ∑ s, ∑ k, ⟪(m.c s a.2) ((m.a s a.1) (Φ ↑n)), (m.c k b.2) ((m.a k b.1) Ψ)⟫ = dl a.2 b.2 * m.g1 (Φ ↑n) Ψ a.1 b.1 + m.g2 (Φ ↑n) Ψ a.1 b.2 a.2 b.1
    --> y : ∑ s, ∑ k, ⟪(m.c k a.2) ((m.a s a.1) (Φ ↑n)), (m.c k b.2) ((m.a s b.1) Ψ)⟫ = 2 * dl a.2 b.2 * m.g1 (Φ ↑n) Ψ a.1 b.1 - m.g2 (Φ ↑n) Ψ a.1 b.2 b.1 a.2
    --> ⊢ (long)
    simp only [Fin.sum_univ_two, LinearMap.add_apply, LinearMap.smul_apply, Module.End.mul_apply, inner_add_left, inner_add_right,
      real_inner_smul_left, real_inner_smul_right] at x y ⊢
    --> x : ⟪(m.c 0 a.2) ((m.a 0 a.1) (Φ ↑n)), (m.c 0 b.2) ((m.a 0 b.1) Ψ)⟫ + ⟪(m.c 0 a.2) ((m.a 0 a.1) (Φ ↑n)), (m.c 1 b.2) ((m.a 1 b.1) Ψ)⟫ + (⟪(m.c 1 a.2) ((m.a 1 a.1) (Φ ↑n)), (m.c 0 b.2) ((m.a 0 b.1) Ψ)⟫ + ⟪(m.c 1 a.2) ((m.a 1 a.1) (Φ ↑n)), (m.c 1 b.2) ((m.a 1 b.1) Ψ)⟫) = …
    --> y : ⟪(m.c 0 a.2) ((m.a 0 a.1) (Φ ↑n)), (m.c 0 b.2) ((m.a 0 b.1) Ψ)⟫ + ⟪(m.c 1 a.2) ((m.a 0 a.1) (Φ ↑n)), (m.c 1 b.2) ((m.a 0 b.1) Ψ)⟫ + (⟪(m.c 0 a.2) ((m.a 1 a.1) (Φ ↑n)), (m.c 0 b.2) ((m.a 1 b.1) Ψ)⟫ + ⟪(m.c 1 a.2) ((m.a 1 a.1) (Φ ↑n)), (m.c 1 b.2) ((m.a 1 b.1) Ψ)⟫) = …
    --> ⊢ (long)
    linear_combination 2 * y - x
  --> ⊢ ∀ (I : Finset (ℕ × ℕ)) (Z : ℕ → ℕ × ℕ → ℕ × ℕ → ℝ), (∀ (c : ℕ), Dual I (Z c)) → 0 ≤ ∑ n ∈ range 11, ∑ a ∈ I, ∑ b ∈ I, Z (n + (2 - oc b.1 - oc b.2)) b a * ((4 * dl a.1 b.1 * dl a.2 b.2 - 2 * dl a.1 b.2 * dl a.2 b.1) * ⟪Φ ↑n, Ψ⟫ - 2 * dl a.1 b.1 * m.g1 (Φ ↑n) Ψ a.2 b.2 - 2 * dl a.2 b.2 * m.g1 (Φ ↑n) Ψ a.1 b.1 + dl a.1 b.2 * m.g1 (Φ ↑n) Ψ a.2 b.1 + dl a.2 b.1 * m.g1 (Φ ↑n) Ψ a.1 b.2 + m.g2 (Φ ↑n) Ψ a.1 a.2 b.1 b.2)
  · intro I Z hZ
    --> I : Finset (ℕ × ℕ);  Z : ℕ → ℕ × ℕ → ℕ × ℕ → ℝ;  hZ : ∀ (c : ℕ), Dual I (Z c)
    have h (s t) := S.pos1 I Z hZ (fun a => m.c s a.1 * m.c t a.2) (fun a => 2 - oc a.1 - oc a.2) (fun a => by omega) 2
      fun a n => (((S.eig n).c t a.2).c s a.1).of (by have := ol a.1; have := ol a.2; /-> s t : Fin 2;  a : ℕ × ℕ;  n : ℤ;  this✝ : oc a.1 ≤ 1;  this : oc a.2 ≤ 1  ⊢ n - ↑(oc a.2) - ↑(oc a.1) = n + ↑(2 - oc a.1 - oc a.2) - 2 -/ omega)
    --> h : ∀ (s t : Fin 2), 0 ≤ ∑ n ∈ range 11, ∑ a ∈ I, ∑ b ∈ I, Z (n + (2 - oc a.1 - oc a.2)) a b * ⟪(m.c s a.1 * m.c t a.2) (Φ ↑n), (m.c s b.1 * m.c t b.2) Ψ⟫
    refine (add_nonneg (add_nonneg (h 0 0) (h 0 1)) (add_nonneg (h 1 0) (h 1 1))).trans_eq ?_
    simp only [← sum_add_distrib, ← mul_add, ← Qs, Fin.sum_univ_two]; exact scg fun n _ => sum_comm
  --> ⊢ ∀ (I : Finset ℕ) (k : ℕ) (Z : ℕ → ℕ → ℕ → ℝ), (∀ (c : ℕ), Dual I (Z c)) → 0 ≤ ∑ n ∈ range 11, ∑ a ∈ I, ∑ b ∈ I, Z (n + oc a) a b * (12 * m.g1 (Φ ↑n) Ψ a b - ∑ r ∈ range k, m.g2 (Φ ↑n) Ψ a r b r + ∑ r ∈ range k, m.g2 (Φ ↑n) Ψ a r r b)
  · intro I k Z hZ
    --> I : Finset ℕ;  k : ℕ;  Z : ℕ → ℕ → ℕ → ℝ;  hZ : ∀ (c : ℕ), Dual I (Z c)
    refine (mul_nonneg (show (0 : ℝ) ≤ 6 by norm_num) (C I Z hZ 0 k 4 fun a u h => by simp [m.Ea, h _ _]; module)).trans_eq ?_
    --> ⊢ 6 * ∑ n ∈ range 11, ∑ a ∈ I, ∑ b ∈ I, Z (n + oc a) a b * (4 * ⟪(m.a 0 a) (Φ ↑n), (m.a 0 b) Ψ⟫ - ∑ r ∈ range k, ⟪(m.a 0 r) ((m.a 0 a) (Φ ↑n)), (m.a 0 r) ((m.a 0 b) Ψ)⟫) = …
    rw [mul_sum]; refine scg fun n _ => ?_; rw [mul_sum]; refine sum_congr rfl fun a _ => ?_; rw [mul_sum]; refine sum_congr rfl fun b _ => ?_
    --> n : ℕ;  x✝² : n < 11;  a : ℕ;  x✝¹ : a ∈ I;  b : ℕ;  x✝ : b ∈ I  ⊢ 6 * (Z (n + oc a) a b * …) = …
    rw [scg fun r _ => ((S.sing n).two S.top a r b r).1, scg fun r _ => ((S.sing n).two S.top a r b r).2]
    --> ⊢ … = Z (n + oc a) a b * (12 * m.g1 (Φ ↑n) Ψ a b - ∑ i ∈ range k, (2 * ⟪(m.a 0 i) ((m.a 0 a) (Φ ↑n)), (m.a 0 i) ((m.a 0 b) Ψ)⟫ + 2 * ⟪(m.a 1 i) ((m.a 0 a) (Φ ↑n)), (m.a 1 i) ((m.a 0 b) Ψ)⟫) + ∑ i ∈ range k, (-4 * ⟪(m.a 0 i) ((m.a 0 a) (Φ ↑n)), (m.a 0 i) ((m.a 0 b) Ψ)⟫ + 2 * ⟪(m.a 1 i) ((m.a 0 a) (Φ ↑n)), (m.a 1 i) ((m.a 0 b) Ψ)⟫))
    simp only [sum_add_distrib, ← mul_sum, g1, Fin.sum_univ_two, (S.sing n).one S.top]; /-> ⊢ … = Z (n + oc a) a b * (12 * (⟪(m.a 0 a) (Φ ↑n), (m.a 0 b) Ψ⟫ + ⟪(m.a 0 a) (Φ ↑n), (m.a 0 b) Ψ⟫) - (2 * ∑ r ∈ range k, ⟪(m.a 0 r) ((m.a 0 a) (Φ ↑n)), (m.a 0 r) ((m.a 0 b) Ψ)⟫ + 2 * ∑ i ∈ range k, …) + (-4 * ∑ r ∈ range k, ⟪(m.a 0 r) ((m.a 0 a) (Φ ↑n)), (m.a 0 r) ((m.a 0 b) Ψ)⟫ + 2 * ∑ i ∈ range k, …)) -/ ring
  --> ⊢ ∀ (I : Finset ℕ) (k : ℕ) (Z : ℕ → ℕ → ℕ → ℝ), (∀ (c : ℕ), Dual I (Z c)) → 0 ≤ ∑ n ∈ range 11, ∑ a ∈ I, ∑ b ∈ I, Z (n + oc a) a b * (15 * m.g1 (Φ ↑n) Ψ a b - 2 * ∑ r ∈ range k, m.g2 (Φ ↑n) Ψ a r b r - ∑ r ∈ range k, m.g2 (Φ ↑n) Ψ a r r b)
  · intro I k Z hZ
    --> I : Finset ℕ;  k : ℕ;  Z : ℕ → ℕ → ℕ → ℝ;  hZ : ∀ (c : ℕ), Dual I (Z c)
    refine (mul_nonneg (show (0 : ℝ) ≤ 6 by norm_num) (C I Z hZ 1 k 5 fun a u h => by simp [m.Ea, h _ _])).trans_eq ?_
    --> ⊢ 6 * ∑ n ∈ range 11, ∑ a ∈ I, ∑ b ∈ I, Z (n + oc a) a b * (5 * ⟪(m.a 0 a) (Φ ↑n), (m.a 0 b) Ψ⟫ - ∑ r ∈ range k, ⟪(m.a 1 r) ((m.a 0 a) (Φ ↑n)), (m.a 1 r) ((m.a 0 b) Ψ)⟫) = …
    rw [mul_sum]; refine scg fun n _ => ?_; rw [mul_sum]; refine sum_congr rfl fun a _ => ?_; rw [mul_sum]; refine sum_congr rfl fun b _ => ?_
    --> n : ℕ;  x✝² : n < 11;  a : ℕ;  x✝¹ : a ∈ I;  b : ℕ;  x✝ : b ∈ I  ⊢ 6 * (Z (n + oc a) a b * …) = …
    rw [scg fun r _ => ((S.sing n).two S.top a r b r).1, scg fun r _ => ((S.sing n).two S.top a r b r).2]
    --> ⊢ … = Z (n + oc a) a b * (15 * m.g1 (Φ ↑n) Ψ a b - 2 * ∑ i ∈ range k, (2 * ⟪(m.a 0 i) ((m.a 0 a) (Φ ↑n)), (m.a 0 i) ((m.a 0 b) Ψ)⟫ + 2 * ⟪(m.a 1 i) ((m.a 0 a) (Φ ↑n)), (m.a 1 i) ((m.a 0 b) Ψ)⟫) - ∑ i ∈ range k, (-4 * ⟪(m.a 0 i) ((m.a 0 a) (Φ ↑n)), (m.a 0 i) ((m.a 0 b) Ψ)⟫ + 2 * ⟪(m.a 1 i) ((m.a 0 a) (Φ ↑n)), (m.a 1 i) ((m.a 0 b) Ψ)⟫))
    simp only [sum_add_distrib, ← mul_sum, g1, Fin.sum_univ_two, (S.sing n).one S.top]; /-> ⊢ … = Z (n + oc a) a b * (15 * (⟪(m.a 0 a) (Φ ↑n), (m.a 0 b) Ψ⟫ + ⟪(m.a 0 a) (Φ ↑n), (m.a 0 b) Ψ⟫) - 2 * (2 * ∑ i ∈ range k, … + 2 * ∑ r ∈ range k, ⟪(m.a 1 r) ((m.a 0 a) (Φ ↑n)), (m.a 1 r) ((m.a 0 b) Ψ)⟫) - (-4 * ∑ i ∈ range k, … + 2 * ∑ r ∈ range k, ⟪(m.a 1 r) ((m.a 0 a) (Φ ↑n)), (m.a 1 r) ((m.a 0 b) Ψ)⟫)) -/ ring
  --> ⊢ ∀ (I : Finset ℕ) (k : ℕ) (Z : ℕ → ℕ → ℕ → ℝ), (∀ (c : ℕ), Dual I (Z c)) → (∀ (c a b : ℕ), ¬(a < k ∧ b < k) → Z c b a = 0) → 0 ≤ ∑ n ∈ range 11, ∑ a ∈ I, ∑ b ∈ I, Z (n + (1 - oc b)) b a * (dl a b * (20 * ⟪Φ ↑n, Ψ⟫ - 2 * ∑ r ∈ range k, m.g1 (Φ ↑n) Ψ r r) - 9 * m.g1 (Φ ↑n) Ψ a b + ∑ r ∈ range k, m.g2 (Φ ↑n) Ψ a r b r)
  · intro I k Z hZ out
    --> I : Finset ℕ;  k : ℕ;  Z : ℕ → ℕ → ℕ → ℝ;  hZ : ∀ (c : ℕ), Dual I (Z c)
    --> out : ∀ (c a b : ℕ), ¬(a < k ∧ b < k) → Z c b a = 0
    have h (s t) := S.posO I Z hZ (m.c s) t k (if s = t then 6 else 5) (1 - oc ·) (fun a => by omega) 1
      (fun a n => ((S.eig n).c s a).of (by have := ol a; omega)) fun a u h => by by_cases e : s = t <;> simp [m.Ec, h _ _, e]; /-> s t : Fin 2;  a : ℕ;  u : Fock;  h : m.Sing u;  e : s = t  ⊢ 5 • (m.c t a) u + (m.c t a) u = 6 • (m.c t a) u -/ module
    --> h : ∀ (s t : Fin 2), 0 ≤ ∑ n ∈ range 11, ∑ a ∈ I, ∑ b ∈ I, Z (n + (1 - oc a)) a b * ((if s = t then 6 else 5) * ⟪(m.c s a) (Φ ↑n), (m.c s b) Ψ⟫ - ∑ r ∈ range k, ⟪(m.a t r) ((m.c s a) (Φ ↑n)), (m.a t r) ((m.c s b) Ψ)⟫)
    refine (add_nonneg (add_nonneg (h 0 0) (h 0 1)) (add_nonneg (h 1 0) (h 1 1))).trans_eq ?_
    simp only [← sum_add_distrib, ← mul_add]; refine scg fun n _ => sum_comm.trans (sum_congr rfl fun a _ => sum_congr rfl fun b _ => ?_)
    --> n : ℕ;  x✝² : n < 11;  a : ℕ;  x✝¹ : a ∈ I;  b : ℕ;  x✝ : b ∈ I  ⊢ (long)
    by_cases y : a < k ∧ b < k; swap; /-> y : ¬(a < k ∧ b < k)  ⊢ (long) -/ rw [out _ _ _ y, zero_mul, zero_mul]
    --> y : a < k ∧ b < k  ⊢ (long)
    refine congrArg _ ?_
    generalize Φ n = u
    --> u : Fock  ⊢ (long)
    have e : ∑ r ∈ range k, m.g2 u Ψ a r b r = ∑ s, ⟪m.a s a u, m.NO k (m.a s b Ψ)⟫ := by simp only [NO_inner]; /-> ⊢ ∑ r ∈ range k, m.g2 u Ψ a r b r = ∑ x, ∑ r ∈ range k, m.g1 ((m.a x a) u) ((m.a x b) Ψ) r r -/ exact sum_comm
    simp only [e, ← NO_inner, ← Ns_inner]
    simp [NO, Ns_c, Ns_a, y, inner_add_right, inner_sub_right, icc', g1, dl_comm b]; ring

def Str (m : CAR) : ℕ → Module.End ℝ Fock
  | 0 => 1
  | k + 1 => m.a 1 k * m.a 0 k * m.Str k
theorem ground {Ψ} {Φ : ℕ → Fock} {j : ℕ} (hj : j ∈ range 11) (hs : ∑ n ∈ range 11, Φ n = Ψ) (he : ∀ n : ℕ, m.Eig (n - j) (Φ n))
    (t : FockSpace.total (fun _ => 1) Ψ = (10 : ℝ) • Ψ) : ⟪Φ j, Ψ⟫ = m.vac (m.Str 5 Ψ) ^ 2 := by
  have a (k) : FockSpace.total (fun _ => 1) (m.Str k Ψ) = (10 - 2 * k : ℝ) • m.Str k Ψ := by
    induction k with
    --> ⊢ (FockSpace.total fun x => 1) ((m.Str 0) Ψ) = (10 - 2 * ↑0) • (m.Str 0) Ψ
    | zero => simpa [Str] using t
    --> ih : (FockSpace.total fun x => 1) ((m.Str k) Ψ) = (10 - 2 * ↑k) • (m.Str k) Ψ
    --> ⊢ (FockSpace.total fun x => 1) ((m.Str (k + 1)) Ψ) = (10 - 2 * ↑(k + 1)) • (m.Str (k + 1)) Ψ
    | succ k ih => simp only [Str, Module.End.mul_apply, m.Na, ih, map_sub, map_smul]; push_cast; /-> ⊢ (10 - 2 * ↑k) • (m.a 1 k) ((m.a 0 k) ((m.Str k) Ψ)) - (m.a 1 k) ((m.a 0 k) ((m.Str k) Ψ)) - (m.a 1 k) ((m.a 0 k) ((m.Str k) Ψ)) = (10 - 2 * (↑k + 1)) • (m.a 1 k) ((m.a 0 k) ((m.Str k) Ψ)) -/ module
  --> a : ∀ (k : ℕ), (FockSpace.total fun x => 1) ((m.Str k) Ψ) = (10 - 2 * ↑k) • (m.Str k) Ψ
  have b (n k : ℕ) (hk : k ≤ 5) : m.Eig (n - j + 2 * k) (m.Str k (Φ n)) := by
    induction k with
    --> hk : 0 ≤ 5  ⊢ m.Eig (↑n - ↑j + 2 * ↑0) ((m.Str 0) (Φ n))
    | zero => simpa [Str] using he n
    --> ih : k ≤ 5 → m.Eig (↑n - ↑j + 2 * ↑k) ((m.Str k) (Φ n));  hk : k + 1 ≤ 5
    --> ⊢ m.Eig (↑n - ↑j + 2 * ↑(k + 1)) ((m.Str (k + 1)) (Φ n))
    | succ k ih => exact (((ih (by omega)).a 0 k).a 1 k).of (by rw [oc, if_pos (by omega)]; /-> ⊢ ↑n - ↑j + 2 * ↑k + ↑1 + ↑1 = ↑n - ↑j + 2 * ↑(k + 1) -/ omega)
  have na {u} (h : Null u) (s p) : Null (m.a s p u) := fun w => by rw [← adj', h]
  have ca (s p t q u) (h : ¬(s = t ∧ p = q)) (z : Null (m.c t q u)) : Null (m.c t q (m.a s p u)) := fun w => by
    --> s : Fin 2;  p : ℕ;  t : Fin 2;  q : ℕ;  u : Fock;  h : ¬(s = t ∧ p = q);  z : Null ((m.c t q) u)
    --> w : Fock  ⊢ ⟪(m.c t q) ((m.a s p) u), w⟫ = 0
    have := na z s p w; /-> this : ⟪(m.a s p) ((m.c t q) u), w⟫ = 0 -/ simpa [m.ac, h] using this
  have nm (s p u) (z : Null (m.c s p u)) : ⟪m.a s p u, m.a s p u⟫ = ⟪u, u⟫ := by
    have := m.icc s p s p u u; rw [z, if_pos ⟨rfl, rfl⟩] at this; /-> this : 0 = ⟪u, u⟫ - ⟪(m.a s p) u, (m.a s p) u⟫ -/ linarith
  have c (k) (hk : k ≤ 5) : ⟪m.Str k (Φ j), m.Str k (Φ j)⟫ = ⟪Φ j, Φ j⟫ ∧ ∀ s p, k ≤ p → p < 5 → Null (m.c s p (m.Str k (Φ j))) := by
    induction k with
    --> hk : 0 ≤ 5
    --> ⊢ ⟪(m.Str 0) (Φ j), (m.Str 0) (Φ j)⟫ = ⟪Φ j, Φ j⟫ ∧ ∀ (s : Fin 2) (p : ℕ), 0 ≤ p → p < 5 → Null ((m.c s p) ((m.Str 0) (Φ j)))
    | zero => exact ⟨rfl, fun s p _ h => ((he j).c s p).null (by simp [oc, h])⟩
    | succ k ih =>
      --> ih : k ≤ 5 → ⟪(m.Str k) (Φ j), (m.Str k) (Φ j)⟫ = ⟪Φ j, Φ j⟫ ∧ ∀ (s : Fin 2) (p : ℕ), k ≤ p → p < 5 → Null ((m.c s p) ((m.Str k) (Φ j)))
      --> hk : k + 1 ≤ 5
      --> ⊢ ⟪(m.Str (k + 1)) (Φ j), (m.Str (k + 1)) (Φ j)⟫ = ⟪Φ j, Φ j⟫ ∧ ∀ (s : Fin 2) (p : ℕ), k + 1 ≤ p → p < 5 → Null ((m.c s p) ((m.Str (k + 1)) (Φ j)))
      obtain ⟨x, y⟩ := ih (by omega)
      --> x : ⟪(m.Str k) (Φ j), (m.Str k) (Φ j)⟫ = ⟪Φ j, Φ j⟫
      --> y : ∀ (s : Fin 2) (p : ℕ), k ≤ p → p < 5 → Null ((m.c s p) ((m.Str k) (Φ j)))
      exact ⟨(nm 1 k _ (ca 0 k 1 k _ (by simp) (y 1 k le_rfl hk))).trans ((nm 0 k _ (y 0 k le_rfl hk)).trans x),
        fun s p h1 h2 => ca _ _ _ _ _ (by omega) (ca _ _ _ _ _ (by omega) (y s p (by omega) h2))⟩
  have ns {u} (h : Null u) (k) : Null (m.Str k u) := by
    induction k with
    --> ⊢ Null ((m.Str 0) u)
    | zero => exact h
    --> ih : Null ((m.Str k) u)  ⊢ Null ((m.Str (k + 1)) u)
    | succ k ih => exact na (na ih 0 k) 1 k
  have d (w) : ⟪m.Str 5 Ψ, w⟫ = ⟪m.Str 5 (Φ j), w⟫ := by
    rw [← hs, map_sum, sum_inner]; refine sum_eq_single_of_mem j hj fun n _ hn => ?_
    --> n : ℕ;  x✝ : n ∈ range 11;  hn : n ≠ j  ⊢ ⟪(m.Str 5) (Φ n), w⟫ = 0
    by_cases z : n < j
    --> z : n < j
    · exact ns ((he n).null (by omega)) 5 w
    --> z : ¬n < j
    · exact (b n 5 le_rfl).null (by omega) w
  rw [← m.empty _ (by rw [a]; norm_num), d, real_inner_comm (m.Str 5 Ψ), d, (c 5 le_rfl).1, ← hs, inner_sum]
  --> ⊢ ∑ i ∈ range 11, ⟪Φ j, Φ i⟫ = ⟪Φ j, Φ j⟫
  exact sum_eq_single_of_mem j hj fun n _ hn => (he j).orth (he n) (by omega)
def Down (m : CAR) : Module.End ℝ Fock := m.c 0 2 * m.a 0 5 + m.c 1 2 * m.a 1 5
theorem Split.excited {Ψ Φ} (S : m.Split Ψ Φ) (t : FockSpace.total (fun _ => 1) Ψ = (10 : ℝ) • Ψ) :
    dl 2 2 * m.g1 (Φ 1) Ψ 5 5 + m.g2 (Φ 1) Ψ 5 2 2 5 = m.vac (m.Str 5 (m.Down Ψ)) ^ 2 ∧ m.vac (m.Str 5 (m.Down Ψ)) ^ 2 ≤ 2 * ⟪Φ 1, Ψ⟫ := by
  have e (n) : m.Eig (n + -1) (m.Down (Φ n)) := by
    have k (s) : m.Eig (n + -1) (m.c s 2 (m.a s 5 (Φ n))) := (((S.eig n).a s 5).c s 2).of (by simp [oc]; /-> s : Fin 2  ⊢ n - 1 = n + -1 -/ omega)
    simpa [Down] using (k 0).lin (k 1) 1
  rw [← ground (m := m) (Ψ := m.Down Ψ) (Φ := fun n => m.Down (Φ n)) (j := 1) (by simp) (by rw [← map_sum, S.sum]) (fun n => (e n).of (by omega))
    (by simp [Down, m.Nc, m.Na, t]), Nat.cast_one]
  --> ⊢ … = ⟪m.Down (Φ 1), m.Down Ψ⟫ ∧ ⟪m.Down (Φ 1), m.Down Ψ⟫ ≤ 2 * ⟪Φ 1, Ψ⟫
  constructor
  --> ⊢ dl 2 2 * m.g1 (Φ 1) Ψ 5 5 + m.g2 (Φ 1) Ψ 5 2 2 5 = ⟪m.Down (Φ 1), m.Down Ψ⟫
  · rw [← Gs]; simp [Down, inner_add_left, inner_add_right]; ring
  --> ⊢ ⟪m.Down (Φ 1), m.Down Ψ⟫ ≤ 2 * ⟪Φ 1, Ψ⟫
  rw [S.diag _ _ e, S.prob]
  --> ⊢ ⟪m.Down (Φ 1), m.Down (Φ 1)⟫ ≤ 2 * ⟪Φ 1, Φ 1⟫
  have n := m.NO_inner 5 (Φ 1) (Φ 1)
  --> n : ⟪Φ 1, (m.NO 5) (Φ 1)⟫ = ∑ r ∈ range 5, m.g1 (Φ 1) (Φ 1) r r
  rw [S.eig 1, real_inner_smul_right] at n
  --> n : (10 - ↑1) * ⟪Φ 1, Φ 1⟫ = ∑ r ∈ range 5, m.g1 (Φ 1) (Φ 1) r r
  generalize Φ 1 = u at n ⊢
  --> u : Fock;  n : (10 - ↑1) * ⟪u, u⟫ = ∑ r ∈ range 5, m.g1 u u r r  ⊢ ⟪m.Down u, m.Down u⟫ ≤ 2 * ⟪u, u⟫
  have a (s p u) : ⟪m.c s p u, m.c s p u⟫ + ⟪m.a s p u, m.a s p u⟫ = ⟪u, u⟫ := by rw [icc, if_pos ⟨rfl, rfl⟩]; /-> ⊢ ⟪u, u⟫ - ⟪(m.a s p) u, (m.a s p) u⟫ + ⟪(m.a s p) u, (m.a s p) u⟫ = ⟪u, u⟫ -/ ring
  have b (s p) := (le_add_of_nonneg_left real_inner_self_nonneg).trans_eq (a s p u)
  --> b : ∀ (s : Fin 2) (p : ℕ), ⟪(m.a s p) u, (m.a s p) u⟫ ≤ ⟪u, u⟫
  have c (s) : ⟪m.c s 2 (m.a s 5 u), m.c s 2 (m.a s 5 u)⟫ ≤ ⟪m.c s 2 u, m.c s 2 u⟫ := by
    rw [← a s 5 (m.c s 2 u), m.ac, if_neg (by omega), zero_sub, inner_neg_neg]; /-> ⊢ … ≤ ⟪(m.c s 5) ((m.c s 2) u), (m.c s 5) ((m.c s 2) u)⟫ + ⟪(m.c s 2) ((m.a s 5) u), (m.c s 2) ((m.a s 5) u)⟫ -/ exact le_add_of_nonneg_left real_inner_self_nonneg
  have d := real_inner_self_nonneg (x := m.c 0 2 (m.a 0 5 u) - m.c 1 2 (m.a 1 5 u))
  --> d : 0 ≤ ⟪(m.c 0 2) ((m.a 0 5) u) - (m.c 1 2) ((m.a 1 5) u), (m.c 0 2) ((m.a 0 5) u) - (m.c 1 2) ((m.a 1 5) u)⟫
  rw [real_inner_sub_sub_self] at d
  --> d : 0 ≤ ⟪(m.c 0 2) ((m.a 0 5) u), (m.c 0 2) ((m.a 0 5) u)⟫ - 2 * ⟪(m.c 0 2) ((m.a 0 5) u), (m.c 1 2) ((m.a 1 5) u)⟫ + ⟪(m.c 1 2) ((m.a 1 5) u), (m.c 1 2) ((m.a 1 5) u)⟫
  simp only [sum_range_succ, sum_range_zero, g1, Fin.sum_univ_two, Int.cast_one] at n
  --> n : (10 - 1) * ⟪u, u⟫ = 0 + (⟪(m.a 0 0) u, (m.a 0 0) u⟫ + ⟪(m.a 1 0) u, (m.a 1 0) u⟫) + (⟪(m.a 0 1) u, (m.a 0 1) u⟫ + ⟪(m.a 1 1) u, (m.a 1 1) u⟫) + (⟪(m.a 0 2) u, (m.a 0 2) u⟫ + ⟪(m.a 1 2) u, (m.a 1 2) u⟫) + (⟪(m.a 0 3) u, (m.a 0 3) u⟫ + ⟪(m.a 1 3) u, (m.a 1 3) u⟫) + (⟪(m.a 0 4) u, (m.a 0 4) u⟫ + ⟪(m.a 1 4) u, (m.a 1 4) u⟫)
  simp only [Down, LinearMap.add_apply, Module.End.mul_apply, real_inner_add_add_self]
  --> ⊢ ⟪(m.c 0 2) ((m.a 0 5) u), (m.c 0 2) ((m.a 0 5) u)⟫ + 2 * ⟪(m.c 0 2) ((m.a 0 5) u), (m.c 1 2) ((m.a 1 5) u)⟫ + ⟪(m.c 1 2) ((m.a 1 5) u), (m.c 1 2) ((m.a 1 5) u)⟫ ≤ 2 * ⟪u, u⟫
  linarith [b 0 0, b 0 1, b 0 3, b 0 4, b 1 0, b 1 1, b 1 3, b 1 4, a 0 2 u, a 1 2 u, c 0, c 1]
end CAR
end HO
end
end

-- Module Cert
def Cert.Facts : Prop :=
  (∀ «i» : ℕ, «i» < (6 : ℕ) → (∀ «j» : ℕ, «j» < (6 : ℕ) → (∀ «f» : ℕ, «f» < (Numerics.«nT») → ((Numerics.«wij» «j» «i» (Numerics.«mate» «f»)) = (Numerics.«wij» «i» «j» «f»))))) ∧
  ((∀ «a» : ℕ, «a» < (21 : ℕ) → (((Numerics.«dp» (0 : ℕ) «a») < (6 : ℕ)) ∧ ((Numerics.«dq» (0 : … (the rest restates the numerics in Lean)
section
noncomputable section
set_option maxHeartbeats 600000
namespace HO
open QM Numerics Finset

theorem cut {k n} (h : k ≤ n) (f : ℕ → ℝ) : ∑ i ∈ range n, (if i < k then f i else 0) = ∑ i ∈ range k, f i := by
  rw [← sum_filter]; congr 1; ext; simp only [mem_filter, mem_range]; omega
theorem pick {n i} (h : i < n) (f : ℕ → ℝ) : ∑ j ∈ range n, dl i j * f j = f i := by simp [dl_eq, h]
theorem pick2 {n i j} (h : i < n) (k : j < n) (f : ℕ → ℕ → ℝ) : ∑ p ∈ range n, ∑ q ∈ range n, dl i p * dl j q * f p q = f i j := by simp [dl_eq, h, k]
theorem dual_of {ι : Type} {Z : ι → ι → ℝ} (h : PosKernel Z) (I) : Dual I Z := fun K k => by simpa using (h.mul k).sum_nonneg I (fun _ => 1) id
theorem dual_psd {n Z} (h : psd n Z) : Dual (range n) Z := fun _ k => psd_trace h (fun x => k.sum_nonneg _ x id) fun _ _ _ _ => k.symm _ _
def S4 (f : ℕ → ℕ → ℕ → ℕ → ℝ) : ℝ := ∑ p ∈ range nB, ∑ q ∈ range nB, ∑ r ∈ range nB, ∑ s ∈ range nB, f p q r s
def S2 (f : ℕ → ℕ → ℝ) : ℝ := ∑ p ∈ range nB, ∑ q ∈ range nB, f p q
theorem S4_add (f g) : S4 f + S4 g = S4 fun p q r s => f p q r s + g p q r s := by simp only [S4, sum_add_distrib]
theorem S2_add (f g) : S2 f + S2 g = S2 fun p q => f p q + g p q := by simp only [S2, sum_add_distrib]
theorem S4_12 (f) : S4 f = S4 fun p q r s => f q p r s := sum_comm
theorem S4_23 (f) : S4 f = S4 fun p q r s => f p r q s := scg fun _ _ => sum_comm
theorem S4_34 (f) : S4 f = S4 fun p q r s => f p q s r := scg fun _ _ => scg fun _ _ => sum_comm
theorem S4_dl (f : ℕ → ℕ → ℕ → ℕ → ℝ) : (S4 fun p q r s => dl q s * f p q r s) = S2 fun p r => ∑ q ∈ range nB, f p q r q := by
  rw [S4_23]; /-> ⊢ (S4 fun p q r s => dl r s * f p r q s) = S2 fun p r => ∑ q ∈ range nB, f p q r q -/ exact scg fun _ _ => scg fun _ _ => scg fun _ h => pick h _
def eA (γ : ℕ → ℕ → ℝ) (Γ : ℕ → ℕ → ℕ → ℕ → ℝ) (p q r s : ℕ) : ℝ := dl q s * γ p r + Γ p s q r
def eB (γ : ℕ → ℕ → ℝ) (Γ : ℕ → ℕ → ℕ → ℕ → ℝ) (p q r s : ℕ) : ℝ := 2 * dl q s * γ p r - Γ p s r q
def eQ (P : ℝ) (γ : ℕ → ℕ → ℝ) (Γ : ℕ → ℕ → ℕ → ℕ → ℝ) (p q r s : ℕ) : ℝ :=
  (4 * dl p r * dl q s - 2 * dl p s * dl q r) * P - 2 * dl p r * γ q s - 2 * dl q s * γ p r + dl p s * γ q r + dl q r * γ p s + Γ p q r s
def eO (P : ℝ) (γ : ℕ → ℕ → ℝ) (Γ : ℕ → ℕ → ℕ → ℕ → ℝ) (x : ℕ → ℝ) (k a b : ℕ) : ℝ :=
  dl a b * (x 0 * P + x 1 * ∑ r ∈ range k, γ r r) + x 2 * γ a b + x 3 * ∑ r ∈ range k, Γ a r b r + x 4 * ∑ r ∈ range k, Γ a r r b
section
variable (P : ℝ) (γ : ℕ → ℕ → ℝ) (Γ Z : ℕ → ℕ → ℕ → ℕ → ℝ)
theorem repA : (S4 fun p q r s => Z p q r s * eA γ Γ p q r s) = (S2 fun p r => (∑ q ∈ range nB, Z p q r q) * γ p r) + S4 fun p q r s => Z p r s q * Γ p q r s := by
  simp only [sum_mul]; rw [← S4_dl fun p q r s => Z p q r s * γ p r, S4_23 fun p q r s => Z p r s q * _, S4_34 fun p q r s => Z p q s r * _, S4_add]
  --> ⊢ … = S4 fun p q r s => dl q s * (Z p q r s * γ p r) + Z p q r s * Γ p s q r
  congr 1; ext; unfold eA; /-> x✝³ x✝² x✝¹ x✝ : ℕ  ⊢ Z x✝³ x✝² x✝¹ x✝ * (dl x✝² x✝ * γ x✝³ x✝¹ + Γ x✝³ x✝ x✝² x✝¹) = dl x✝² x✝ * (Z x✝³ x✝² x✝¹ x✝ * γ x✝³ x✝¹) + Z x✝³ x✝² x✝¹ x✝ * Γ x✝³ x✝ x✝² x✝¹ -/ ring
theorem repB : (S4 fun p q r s => Z p q r s * eB γ Γ p q r s) = (S2 fun p r => (∑ q ∈ range nB, 2 * Z p q r q) * γ p r) + S4 fun p q r s => -Z p s r q * Γ p q r s := by
  simp only [sum_mul]; rw [← S4_dl fun p q r s => 2 * Z p q r s * γ p r, ((S4_23 fun p q r s => -Z p s r q * Γ p q r s).trans (S4_34 _)).trans (S4_23 _), S4_add]
  --> ⊢ … = S4 fun p q r s => dl q s * (2 * Z p q r s * γ p r) + -Z p q r s * Γ p s r q
  congr 1; ext; unfold eB; /-> x✝³ x✝² x✝¹ x✝ : ℕ  ⊢ Z x✝³ x✝² x✝¹ x✝ * (2 * dl x✝² x✝ * γ x✝³ x✝¹ - Γ x✝³ x✝ x✝¹ x✝²) = dl x✝² x✝ * (2 * Z x✝³ x✝² x✝¹ x✝ * γ x✝³ x✝¹) + -Z x✝³ x✝² x✝¹ x✝ * Γ x✝³ x✝ x✝¹ x✝² -/ ring
theorem repQ : (S4 fun p q r s => Z p q r s * eQ P γ Γ p q r s) = (S2 fun p q => 4 * Z p q p q - 2 * Z p q q p) * P +
    (S2 fun p r => (∑ q ∈ range nB, (Z q p r q + Z p q q r - 2 * Z q p q r - 2 * Z p q r q)) * γ p r) + S4 fun p q r s => Z p q r s * Γ p q r s := by
  have a := (S4_12 _).symm.trans (S4_dl fun p q r s => Z q p r s * γ p r)
  --> a : (S4 fun p q r s => dl p s * (Z p q r s * γ q r)) = S2 fun p r => ∑ q ∈ range nB, Z q p r q * γ p r
  have b := (S4_34 _).symm.trans (S4_dl fun p q r s => Z p q s r * γ p r)
  --> b : (S4 fun p q r s => dl q r * (Z p q r s * γ p s)) = S2 fun p r => ∑ q ∈ range nB, Z p q q r * γ p r
  have c := ((S4_12 _).trans (S4_34 _)).symm.trans (S4_dl fun p q r s => -2 * Z q p s r * γ p r)
  --> c : (S4 fun p q r s => dl p r * (-2 * Z p q r s * γ q s)) = S2 fun p r => ∑ q ∈ range nB, -2 * Z q p q r * γ p r
  have d := S4_dl fun p q r s => -2 * Z p q r s * γ p r
  --> d : (S4 fun p q r s => dl q s * (-2 * Z p q r s * γ p r)) = S2 fun p r => ∑ q ∈ range nB, -2 * Z p q r q * γ p r
  have e : (S2 fun p q => 4 * Z p q p q - 2 * Z p q q p) * P = S4 fun p q r s => dl p r * dl q s * (4 * Z p q r s * P) - dl q r * dl p s * (2 * Z p q r s * P) := by
    simp only [S2, sum_mul]; /-> ⊢ ∑ x ∈ range nB, ∑ i ∈ range nB, (4 * Z x i x i - 2 * Z x i i x) * P = … -/ exact scg fun p hp => scg fun q hq => by simp only [sum_sub_distrib, pick2 hp hq, pick2 hq hp, sub_mul]
  have f := congrArg₂ (· + ·) (congrArg₂ (· + ·) a b) (congrArg₂ (· + ·) c d)
  simp only [S2_add, ← sum_add_distrib] at f
  --> f : ((S4 fun p q r s => dl p s * (Z p q r s * γ q r)) + S4 fun p q r s => dl q r * (Z p q r s * γ p s)) + ((S4 fun p q r s => dl p r * (-2 * Z p q r s * γ q s)) + S4 fun p q r s => dl q s * (-2 * Z p q r s * γ p r)) = S2 fun p q => ∑ x ∈ range nB, (Z x p q x * γ p q + Z p x x q * γ p q + (-2 * Z x p x q * γ p q + -2 * Z p x q x * γ p q))
  rw [e, show (S2 fun p r => (∑ q ∈ range nB, (Z q p r q + Z p q q r - 2 * Z q p q r - 2 * Z p q r q)) * γ p r) = _ from Eq.trans (by simp only [S2, sum_mul]; sring) f.symm]
  --> ⊢ … = (S4 fun p q r s => dl p r * dl q s * (4 * Z p q r s * P) - dl q r * dl p s * (2 * Z p q r s * P)) + (((S4 fun p q r s => dl p s * (Z p q r s * γ q r)) + S4 fun p q r s => dl q r * (Z p q r s * γ p s)) + ((S4 fun p q r s => dl p r * (-2 * Z p q r s * γ q s)) + S4 fun p q r s => dl q s * (-2 * Z p q r s * γ p r))) + …
  simp only [S4_add]; congr 1; ext; unfold eQ; /-> x✝³ x✝² x✝¹ x✝ : ℕ  ⊢ (long) -/ ring
theorem repO (Z : ℕ → ℕ → ℝ) (x : ℕ → ℝ) {k} (hk : k ≤ nB) : (S2 fun a b => Z a b * eO P γ Γ x k a b) = x 0 * (∑ a ∈ range nB, Z a a) * P +
    (S2 fun p r => ((if p = r ∧ p < k then x 1 * ∑ a ∈ range nB, Z a a else 0) + x 2 * Z p r) * γ p r) +
    S4 fun p q r s => ((if q = s ∧ q < k then x 3 * Z p r else 0) + if q = r ∧ q < k then x 4 * Z p s else 0) * Γ p q r s := by
  have m (p q) (y z : ℝ) : (if p = q ∧ p < k then y else 0) * z = dl p q * if p < k then y * z else 0 := by simp only [dl_eq, ite_and]; /-> ⊢ (if p = q then if p < k then y else 0 else 0) * z = (if p = q then 1 else 0) * if p < k then y * z else 0 -/ split_ifs <;> simp
  simp only [add_mul, m, ← S4_add, ← S2_add]
  --> ⊢ … = (x 0 * ∑ a ∈ range nB, Z a a) * P + ((S2 fun p q => dl p q * if p < k then (x 1 * ∑ a ∈ range nB, Z a a) * γ p q else 0) + S2 fun p q => x 2 * Z p q * γ p q) + ((S4 fun p q r s => dl q s * if q < k then x 3 * Z p r * Γ p q r s else 0) + S4 fun p q r s => dl q r * if q < k then x 4 * Z p s * Γ p q r s else 0)
  rw [S4_dl, S4_34, S4_dl, show (S2 fun p r => dl p r * if p < k then (x 1 * ∑ a ∈ range nB, Z a a) * γ p r else 0) = _ from scg fun _ h => pick h _]
  --> ⊢ … = (x 0 * ∑ a ∈ range nB, Z a a) * P + ((∑ i ∈ range nB, if i < k then (x 1 * ∑ a ∈ range nB, Z a a) * γ i i else 0) + S2 fun p q => x 2 * Z p q * γ p q) + ((S2 fun p r => ∑ q ∈ range nB, if q < k then x 3 * Z p r * Γ p q r q else 0) + S2 fun p r => ∑ q ∈ range nB, if q < k then x 4 * Z p r * Γ p q q r else 0)
  simp only [eO, mul_add _ (_ + _), mul_add _ (dl _ _ * _), ← S2_add, mul_left_comm _ (dl _ _)]
  --> ⊢ ((((S2 fun p q => dl p q * (Z p q * (x 0 * P + x 1 * ∑ r ∈ range k, γ r r))) + S2 fun p q => Z p q * (x 2 * γ p q)) + S2 fun p q => Z p q * (x 3 * ∑ r ∈ range k, Γ p r q r)) + S2 fun p q => Z p q * (x 4 * ∑ r ∈ range k, Γ p r r q)) = …
  rw [show (S2 fun a b => dl a b * (Z a b * (x 0 * P + x 1 * ∑ r ∈ range k, γ r r))) = _ from scg fun _ h => pick h _]
  --> ⊢ (((∑ i ∈ range nB, Z i i * … + S2 fun p q => Z p q * (x 2 * γ p q)) + …) + …) = …
  simp only [cut hk, ← mul_sum, ← sum_mul, mul_assoc, mul_left_comm (Z _ _) (x _)]; ring
def Sq (n : ℕ) : ℝ := (S4 fun p q r s => zA n p q r s * eA γ Γ p q r s) + (S4 fun p q r s => zB n p q r s * eB γ Γ p q r s) +
  (S4 fun p q r s => zQ n p q r s * eQ P γ Γ p q r s) + ∑ u ∈ range 13, S2 fun a b => oZ u n a b * eO P γ Γ (oC u) (oI u) a b
theorem Sq_eq (h6 : 6 ≤ nP 0) (hP : nP 0 ≤ nB) (n) : Sq P γ Γ n = co0 n * P + (S2 fun p q => co1 n p q * γ p q) + S4 fun p q r s => co2 n p q r s * Γ p q r s := by
  have e (p q r s) : co2 n p q r s = zA n p r s q + -zB n p s r q + zQ n p q r s + ∑ u ∈ range 13,
      ((if q = s ∧ q < oI u then oC u 3 * oZ u n p r else 0) + if q = r ∧ q < oI u then oC u 4 * oZ u n p s else 0) := by
    rw [co2, sub_eq_add_neg]; congr 1; rw [ite_eq_right_iff]; intro h; /-> h : q ≠ s ∧ q ≠ r  ⊢ 0 = ∑ u ∈ range 13, ((if q = s ∧ q < oI u then oC u 3 * oZ u n p r else 0) + if q = r ∧ q < oI u then oC u 4 * oZ u n p s else 0) -/ simp [h]
  have a (f : ℕ → ℕ → ℕ → ℝ) : (S2 fun p q => (∑ u ∈ range 13, f u p q) * γ p q) = ∑ u ∈ range 13, S2 fun p q => f u p q * γ p q := by
    simp only [S2, sum_mul]; /-> ⊢ ∑ x ∈ range nB, ∑ x_1 ∈ range nB, ∑ i ∈ range 13, f i x x_1 * γ x x_1 = ∑ u ∈ range 13, ∑ x ∈ range nB, ∑ x_1 ∈ range nB, f u x x_1 * γ x x_1 -/ exact sum_comm_cycle
  have b (f : ℕ → ℕ → ℕ → ℕ → ℕ → ℝ) : (S4 fun p q r s => (∑ u ∈ range 13, f u p q r s) * Γ p q r s) = ∑ u ∈ range 13, S4 fun p q r s => f u p q r s * Γ p q r s := by
    simp only [S4, sum_mul]; /-> ⊢ ∑ x ∈ range nB, ∑ x_1 ∈ range nB, ∑ x_2 ∈ range nB, ∑ x_3 ∈ range nB, ∑ i ∈ range 13, f i x x_1 x_2 x_3 * Γ x x_1 x_2 x_3 = ∑ u ∈ range 13, ∑ x ∈ range nB, ∑ x_1 ∈ range nB, ∑ x_2 ∈ range nB, ∑ x_3 ∈ range nB, f u x x_1 x_2 x_3 * Γ x x_1 x_2 x_3 -/ exact (scg fun _ _ => scg fun _ _ => sum_comm_cycle).trans sum_comm_cycle
  simp only [e, co1, co0, add_mul, ← S4_add, ← S2_add, a, b]
  rw [Sq, repA, repB, repQ, scg fun u _ => repO P γ Γ _ _ (by unfold oI; split_ifs <;> omega), sum_mul (s := range 13)]
  simp only [add_mul, ← S4_add, ← S2_add, sum_add_distrib]; rw [S2.eq_1 fun p q => 4 * _ - _]; ring
def Ge (e a : ℕ) (b : ℕ) : ℝ := (Γ (dp 0 a) (dq 0 a) (dp 0 b) (dq 0 b) + sgn e * Γ (dp 0 a) (dq 0 a) (dq 0 b) (dp 0 b)) / 2
def ExF : ℝ := S4 fun p q r s => (if p < nP 0 ∧ q < 6 ∧ r < nP 0 ∧ s < 6 then exC * (exA p q r s + exA r s p q) else 0) * eA γ Γ p q r s +
  (if p < nP 0 ∧ q < 6 ∧ r < nP 0 ∧ s < 6 then exC * (exB p q r s + exB r s p q) else 0) * eB γ Γ p q r s
/-- The finite Hamiltonian that lies below the true one. -/
def Hfin : ℝ := (S2 fun p q => oneF p q * γ p q) + (∑ e ∈ range 2, ∑ a ∈ range (nD 0), ∑ b ∈ range (nD 0), pairW e a b * Ge Γ e a b) / 2 +
  (S4 fun p q r s => (if p < 6 ∧ q < 6 ∧ s < nP 0 then finT p q r s else 0) * Γ p q r s) - ExF γ Γ
end
theorem Hfin_sum (N) (γ : ℕ → ℕ → ℕ → ℝ) (Γ : ℕ → ℕ → ℕ → ℕ → ℕ → ℝ) :
    Hfin (fun p q => ∑ n ∈ range N, γ n p q) (fun p q r s => ∑ n ∈ range N, Γ n p q r s) = ∑ n ∈ range N, Hfin (γ n) (Γ n) := by
  induction N with
  --> ⊢ (Hfin (fun p q => ∑ n ∈ range 0, γ n p q) fun p q r s => ∑ n ∈ range 0, Γ n p q r s) = ∑ n ∈ range 0, Hfin (γ n) (Γ n)
  | zero => simp [Hfin, ExF, S2, S4, Ge, eA, eB]
  | succ N ih =>
    --> ih : (Hfin (fun p q => ∑ n ∈ range N, γ n p q) fun p q r s => ∑ n ∈ range N, Γ n p q r s) = ∑ n ∈ range N, Hfin (γ n) (Γ n)
    --> ⊢ (Hfin (fun p q => ∑ n ∈ range (N + 1), γ n p q) fun p q r s => ∑ n ∈ range (N + 1), Γ n p q r s) = ∑ n ∈ range (N + 1), Hfin (γ n) (Γ n)
    rw [sum_range_succ, ← ih]; simp only [sum_range_succ _ N]
    --> ⊢ (Hfin (fun p q => ∑ n ∈ range N, γ n p q + γ N p q) fun p q r s => ∑ n ∈ range N, Γ n p q r s + Γ N p q r s) = (Hfin (fun p q => ∑ n ∈ range N, γ n p q) fun p q r s => ∑ n ∈ range N, Γ n p q r s) + Hfin (γ N) (Γ N)
    have r (a b c d a' b' c' d' : ℝ) : a + b / 2 + c - d + (a' + b' / 2 + c' - d') = a + a' + (b + b') / 2 + (c + c') - (d + d') := by ring
    simp only [Hfin, r]; simp only [ExF, S2, S4, ← sum_add_distrib (s := range nB), ← sum_add_distrib (s := range 2), ← sum_add_distrib (s := range (nD 0)), Ge, eA, eB]
    refine congrArg₂ _ (congrArg₂ _ (congrArg₂ _ ?_ (congrArg (· / 2) ?_)) ?_) ?_ <;> sring
theorem rest2_zero (h6 : 6 ≤ nP 0) (n) {p q r s} (h : ¬((p < nP 0 ∧ q < nP 0) ∨ p < 6 ∨ q < 6) ∨ ¬((r < nP 0 ∧ s < nP 0) ∨ r < 6 ∨ s < 6)) : rest2 n p q r s = 0 := by
  have o (u) (hu : u < 13) (i) (hi : i = 3 ∨ i = 4) (b) (hq : q < oI u) (z : ¬((p < nP 0 ∧ q < nP 0) ∨ p < 6 ∨ q < 6) ∨ ¬((b < nP 0 ∧ q < nP 0) ∨ b < 6 ∨ q < 6)) :
      oC u i * oZ u n p b = 0 := by
    by_cases a : u < 8
    --> a : u < 8
    · have : ¬(p < oX u ∧ b < oX u) := by unfold oX; unfold oI at hq; /-> hq : q < if u = 8 then 5 else if u % 3 = 0 then nP 0 else if u % 3 = 1 then nB else 6  ⊢ ¬((p < if u % 3 = 0 then nP 0 else if u % 3 = 1 then 6 else nB) ∧ b < if u % 3 = 0 then nP 0 else if u % 3 = 1 then 6 else nB) -/ split_ifs at hq ⊢ <;> omega
      rw [oZ, if_pos a, cone_zero (by omega), cone_zero (by omega)]; /-> ⊢ (oC u i * if u < 6 then 0 else 0) = 0 -/ simp
    --> a : ¬u < 8
    obtain rfl | rfl | rfl | rfl | rfl : u = 8 ∨ u = 12 ∨ u = 9 ∨ u = 10 ∨ u = 11 := by omega
    --> ⊢ oC 8 i * oZ 8 n p b = 0
    · simp [oI] at hq; /-> hq : q < 5 -/ omega
    --> ⊢ oC 12 i * oZ 12 n p b = 0
    · simp [oI] at hq; refine mul_eq_zero_of_right _ ?_; simp [oZ, dl_eq]; /-> hq : q < nP 0  ⊢ p < nP 0 → p = b → multN n = 0 -/ omega
    --> ⊢ oC 9 i * oZ 9 n p b = 0
    all_goals rcases hi with rfl | rfl <;> simp [oC, dl_eq]
  rw [rest2, co2, sum_eq_zero fun u hu => by
    --> u : ℕ;  hu : u ∈ range 13
    --> ⊢ ((if q = s ∧ q < oI u then oC u 3 * oZ u n p r else 0) + if q = r ∧ q < oI u then oC u 4 * oZ u n p s else 0) = 0
    rw [ite_eq_right_iff.2 fun k => o u (mem_range.1 hu) 3 (.inl rfl) r k.2 (by omega), ite_eq_right_iff.2 fun k => o u (mem_range.1 hu) 4 (.inr rfl) s k.2 (by omega), add_zero], ite_self]
  --> ⊢ (if p < 6 ∧ q < 6 ∧ s < nP 0 then finT p q r s else 0) - (zA n p r s q - zB n p s r q + zQ n p q r s + 0) = 0
  simp only [zA, zB, zQ, zG]; simp (disch := omega) only [cone_zero, if_neg]; simp
  --> ⊢ p < 6 → q < 6 → s < nP 0 → finT p q r s = 0
  intro _ _ _; simp only [finT, tauM]; simp (disch := omega) only [if_neg]; /-> a✝² : p < 6;  a✝¹ : q < 6;  a✝ : s < nP 0  ⊢ 0 - 0 - 0 = 0 -/ simp
theorem gem_sum (hc : Cert.Facts) (f : ℕ → ℕ → ℝ) (z : ∀ p q, ¬((p < nP 0 ∧ q < nP 0) ∨ p < 6 ∨ q < 6) → f p q = 0) :
    ∑ p ∈ range nB, ∑ q ∈ range nB, f p q = ∑ a ∈ range (nD 0), nu a * (f (dp 0 a) (dq 0 a) + f (dq 0 a) (dp 0 a)) := by
  rw [scg (n := nD 0) fun a ha => by obtain ⟨x, y⟩ := hc.2.1.2 a ha; /-> a : ℕ;  ha : a < nD 0;  x : dp 0 a < nB;  y : dq 0 a < nB  ⊢ nu a * (f (dp 0 a) (dq 0 a) + f (dq 0 a) (dp 0 a)) = ?m.63 a -/ rw [← pick2 x y f, ← pick2 y x f]]
  --> ⊢ … = ∑ i ∈ range (nD 0), nu i * (∑ p ∈ range nB, ∑ q ∈ range nB, dl (dp 0 i) p * dl (dq 0 i) q * f p q + ∑ p ∈ range nB, ∑ q ∈ range nB, dl (dq 0 i) p * dl (dp 0 i) q * f p q)
  simp only [← sum_add_distrib, mul_sum]; rw [sum_comm (s := range (nD 0))]; refine scg fun p hp => ?_; rw [sum_comm]; refine scg fun q hq => ?_
  --> p : ℕ;  hp : p < nB;  q : ℕ;  hq : q < nB
  --> ⊢ f p q = ∑ x ∈ range (nD 0), nu x * (dl (dp 0 x) p * dl (dq 0 x) q * f p q + dl (dq 0 x) p * dl (dp 0 x) q * f p q)
  simp only [← add_mul, ← mul_assoc (nu _), ← sum_mul, hc.2.2.1 p hp q hq]; split_ifs with k; simp; /-> k : ¬(p < nP 0 ∧ q < nP 0 ∨ p < 6 ∨ q < 6)  ⊢ f p q = 0 * f p q -/ simp [z p q k]

theorem finite_le (h6 : 6 ≤ nP 0) (hP : nP 0 ≤ nB) (hk : Cone.Facts) (hc : Cert.Facts) {P γ Γ} (M : Moments P γ Γ) (one : ∑ n ∈ range 11, P n = 1) :
    lowE - lowGap * P 0 - lowGap2 / 2 * eA (γ 1) (Γ 1) 5 2 5 2 ≤ ENN + softConst + 10 * rho + ∑ n ∈ range 11, Hfin (γ n) (Γ n) := by
  obtain ⟨⟨-, fN⟩, f1, f2, f0, -⟩ := hc.2.2.2.2.2
  --> fN : ∀ n < 11, 0 ≤ multN n;  f1 : ∀ c < 10, psd nB fun p q => oneF p q - co1 (c + 1 - core p) p q
  --> f2 : ∀ e < 2, ∀ c < 9, psd (nD 0) fun a b => restD e (c + 2 - (core (dp 0 a) + core (dq 0 a))) a b + if e = 1 ∧ dp 0 b = dq 0 b then dl a b else 0
  --> f0 : ∀ n < 11, lowE ≤ ENN + softConst + 10 * rho + dl n 0 * lowGap - (co0 n + 90 * multN n - (10 - ↑n) * freeT n)
  have co : core = oc := rfl
  have pG (e) (he : e < 2) (c) := dual_of ((cone_pos hk (k := e) (by omega) le_rfl (h6.trans hP) c).add (cone_pos hk (k := e + 2) (by omega) hP hP c)) (range nB ×ˢ range nB)
  --> pG : ∀ e < 2, ∀ (c : ℕ), Dual (range nB ×ˢ range nB) fun x y => cone e c nB 6 x.1 x.2 y.1 y.2 + cone (e + 2) c (nP 0) (nP 0) x.1 x.2 y.1 y.2
  have x : lowGap2 / 2 * eA (γ 1) (Γ 1) 5 2 5 2 = ∑ n ∈ range 11, S4 fun p q r s => (if n = 1 ∧ p = 5 ∧ q = 2 ∧ r = 5 ∧ s = 2 then lowGap2 / 2 else 0) * eA (γ n) (Γ n) p q r s := by
    simp [S4, ite_and, show 5 < nB by omega, show 2 < nB by omega]
  have sG : ∑ n ∈ range 11, ExF (γ n) (Γ n) - lowGap2 / 2 * eA (γ 1) (Γ 1) 5 2 5 2 ≤ ∑ n ∈ range 11, ((S4 fun p q r s => zA n p q r s * eA (γ n) (Γ n) p q r s) + S4 fun p q r s => zB n p q r s * eB (γ n) (Γ n) p q r s) := by
    refine (le_add_of_nonneg_left (add_nonneg (M.G0 _ _ (pG 0 two_pos)) (M.G1 _ _ (pG 1 one_lt_two)))).trans_eq ?_
    rw [x]; simp only [sum_product, ExF, S4, ← sum_add_distrib, ← sum_sub_distrib, zA, zB, zG, eA, eB, co]; sring
  have sQ : 0 ≤ ∑ n ∈ range 11, S4 fun p q r s => zQ n p q r s * eQ (P n) (γ n) (Γ n) p q r s := by
    have l : min nQ (nP 0) ≤ nB := by omega
    refine (M.Q (range nB ×ˢ range nB) _ fun c => dual_of (cone_pos hk (k := 4) (by omega) l l c) _).trans_eq ?_
    --> ⊢ ∑ n ∈ range 11, ∑ a ∈ range nB ×ˢ range nB, ∑ b ∈ range nB ×ˢ range nB, cone 4 (n + (2 - oc b.1 - oc b.2)) (min nQ (nP 0)) (min nQ (nP 0)) b.1 b.2 a.1 a.2 * ((4 * dl a.1 b.1 * dl a.2 b.2 - 2 * dl a.1 b.2 * dl a.2 b.1) * P n - 2 * dl a.1 b.1 * γ n a.2 b.2 - 2 * dl a.2 b.2 * γ n a.1 b.1 + dl a.1 b.2 * γ n a.2 b.1 + dl a.2 b.1 * γ n a.1 b.2 + Γ n a.1 a.2 b.1 b.2) = …
    simp only [sum_product, S4]; refine scg fun n _ => scg fun p _ => scg fun q _ => scg fun r _ => scg fun s _ => ?_
    --> n : ℕ;  x✝⁴ : n < 11;  p : ℕ;  x✝³ : p < nB;  q : ℕ;  x✝² : q < nB;  r : ℕ;  x✝¹ : r < nB;  s : ℕ
    --> x✝ : s < nB
    --> ⊢ cone 4 (n + (2 - oc r - oc s)) (min nQ (nP 0)) (min nQ (nP 0)) r s p q * ((4 * dl p r * dl q s - 2 * dl p s * dl q r) * P n - 2 * dl p r * γ n q s - 2 * dl q s * γ n p r + dl p s * γ n q r + dl q r * γ n p s + Γ n p q r s) = …
    unfold zQ eQ; split_ifs with k
    --> k : n < 2 ∧ r < 5 ∧ s < 5 ∧ (p < nP 0 ∧ q < nP 0 ∨ p < 6 ∨ q < 6)
    --> ⊢ … = (cone 4 (n + (2 - core r - core s)) (min nQ (nP 0)) (min nQ (nP 0)) r s p q + freeQ n r s p q) * ((4 * dl p r * dl q s - 2 * dl p s * dl q r) * P n - 2 * dl p r * γ n q s - 2 * dl q s * γ n p r + dl p s * γ n q r + dl q r * γ n p s + Γ n p q r s)
    · rw [M.h2 n p q r s k.1 k.2.1 k.2.2.1]; /-> ⊢ cone 4 (n + (2 - oc r - oc s)) (min nQ (nP 0)) (min nQ (nP 0)) r s p q * 0 = (cone 4 (n + (2 - core r - core s)) (min nQ (nP 0)) (min nQ (nP 0)) r s p q + freeQ n r s p q) * 0 -/ simp
    --> k : ¬(n < 2 ∧ r < 5 ∧ s < 5 ∧ (p < nP 0 ∧ q < nP 0 ∨ p < 6 ∨ q < 6))
    --> ⊢ … = (cone 4 (n + (2 - core r - core s)) (min nQ (nP 0)) (min nQ (nP 0)) r s p q + 0) * ((4 * dl p r * dl q s - 2 * dl p s * dl q r) * P n - 2 * dl p r * γ n q s - 2 * dl q s * γ n p r + dl p s * γ n q r + dl q r * γ n p s + Γ n p q r s)
    · rw [add_zero]; rfl
  have sO (u) (hu : u ∈ range 8) : 0 ≤ ∑ n ∈ range 11, S2 fun a b => oZ u n a b * eO (P n) (γ n) (Γ n) (oC u) (oI u) a b := by
    rw [mem_range] at hu
    --> hu : u < 8
    have d (c) := dual_of ((cone_pos hk (k := 5 + u) (X := oX u) (Y := 1) (by omega) (by unfold oX; split_ifs <;> omega) (by omega) c).comp fun a : ℕ => (a, 0)) (range nB)
    --> d : ∀ (c : ℕ), Dual (range nB) fun x y => cone (5 + u) c (oX u) 1 (x, 0).1 (x, 0).2 (y, 0).1 (y, 0).2
    by_cases a : u < 3
    --> a : u < 3
    · refine (M.Cs _ (oI u) _ d).trans_eq ?_; simp [S2, oZ, oC, eO, a, show u < 6 by omega, dl_eq, co]; /-> ⊢ ∑ x ∈ range 11, ∑ x_1 ∈ range nB, ∑ x_2 ∈ range nB, cone (5 + u) (x + oc x_1) (oX u) 1 x_1 0 x_2 0 * (12 * γ x x_1 x_2 - ∑ r ∈ range (oI u), Γ x x_1 r x_2 r + ∑ r ∈ range (oI u), Γ x x_1 r r x_2) = ∑ n ∈ range 11, ∑ x ∈ range nB, ∑ x_1 ∈ range nB, cone (5 + u) (n + oc x) (oX u) 1 x 0 x_1 0 * (12 * γ n x x_1 + -∑ r ∈ range (oI u), Γ n x r x_1 r + ∑ r ∈ range (oI u), Γ n x r r x_1) -/ sring
    --> a : ¬u < 3
    by_cases b : u < 6
    --> b : u < 6
    · refine (M.Co _ (oI u) _ d).trans_eq ?_; simp [S2, oZ, oC, eO, a, b, dl_eq, co]; /-> ⊢ ∑ x ∈ range 11, ∑ x_1 ∈ range nB, ∑ x_2 ∈ range nB, cone (5 + u) (x + oc x_1) (oX u) 1 x_1 0 x_2 0 * (15 * γ x x_1 x_2 - 2 * ∑ r ∈ range (oI u), Γ x x_1 r x_2 r - ∑ r ∈ range (oI u), Γ x x_1 r r x_2) = ∑ n ∈ range 11, ∑ x ∈ range nB, ∑ x_1 ∈ range nB, cone (5 + u) (n + oc x) (oX u) 1 x 0 x_1 0 * (15 * γ n x x_1 + -(2 * ∑ r ∈ range (oI u), Γ n x r x_1 r) + -∑ r ∈ range (oI u), Γ n x r r x_1) -/ sring
    --> b : ¬u < 6
    · refine (M.H _ (oI u) _ d fun c x y z => cone_zero (by unfold oX; unfold oI at z; split_ifs at z ⊢ <;> omega)).trans_eq ?_; simp [S2, oZ, oC, eO, a, b, hu, dl_eq _ 3, co]; sring
  have sR (n) (hn : n ∈ range 11) : 0 ≤ ∑ u ∈ range 5, (S2 fun a b => oZ (8 + u) n a b * eO (P n) (γ n) (Γ n) (oC (8 + u)) (oI (8 + u)) a b) + (90 * multN n - (10 - n) * freeT n) * P n := by
    let F (u) := S2 fun a b => oZ u n a b * eO (P n) (γ n) (Γ n) (oC u) (oI u) a b
    have dg {k} (hk : k ≤ nB) (x : ℝ) (f : ℕ → ℕ → ℝ) : (S2 fun a b => (if a < k then dl a b * x else 0) * f a b) = x * ∑ a ∈ range k, f a a := by
      rw [mul_sum, ← cut hk]; /-> ⊢ (S2 fun a b => (if a < k then dl a b * x else 0) * f a b) = ∑ i ∈ range nB, if i < k then x * f i i else 0 -/ exact scg fun a ha => by by_cases z : a < k <;> simp [z, dl_eq, ha]
    have a : F 8 + F 9 = 0 := by
      rw [S2_add]; refine sum_eq_zero fun a _ => sum_eq_zero fun b _ => ?_
      --> a : ℕ;  x✝¹ : a ∈ range nB;  b : ℕ;  x✝ : b ∈ range nB
      --> ⊢ (fun p q => oZ 8 n p q * eO (P n) (γ n) (Γ n) (oC 8) (oI 8) p q + oZ 9 n p q * eO (P n) (γ n) (Γ n) (oC 9) (oI 9) p q) a b = 0
      simp [oZ, oC, oI, eO, dl_eq, M.E, co]; /-> ⊢ freeE n a b * ((10 - ↑n - ↑(oc a)) * γ n a b) + (↑(oc a) - (10 - ↑n)) * freeE n a b * γ n a b = 0 -/ ring
    have b : F 10 = 0 := sum_eq_zero fun a _ => sum_eq_zero fun b _ => by
      --> a : ℕ;  x✝¹ : a ∈ range nB;  b : ℕ;  x✝ : b ∈ range nB
      --> ⊢ (fun a b => oZ 10 n a b * eO (P n) (γ n) (Γ n) (oC 10) (oI 10) a b) a b = 0
      by_cases z : n = 0 ∧ b < 5
      --> z : n = 0 ∧ b < 5
      · refine mul_eq_zero_of_right _ ?_; simp [oC, eO, z.1, M.h1 a b z.2, dl_eq]; /-> ⊢ ((if a = b then 2 * P 0 else 0) + if a = b then -(2 * P 0) else 0) = 0 -/ split_ifs <;> ring
      --> z : ¬(n = 0 ∧ b < 5)
      · simp [oZ, z]
    have c : F 11 = freeT n * ((10 - n) * P n) := (dg (k := 5) (by omega) _ _).trans (by simp [eO, oC, dl_eq, M.T])
    have d : F 12 = multN n * (-(18 * ∑ r ∈ range (nP 0), γ n r r) + ∑ r ∈ range (nP 0), ∑ s ∈ range (nP 0), Γ n r s r s) :=
      (dg hP _ _).trans (congrArg _ (by simp [eO, oC, oI, dl_eq, sum_add_distrib, mul_sum]))
    have := mul_nonneg (fN n (mem_range.1 hn)) (M.N n (nP 0))
    --> this : 0 ≤ multN n * (90 * P n - 18 * ∑ r ∈ range (nP 0), γ n r r + ∑ r ∈ range (nP 0), ∑ s ∈ range (nP 0), Γ n r s r s)
    show 0 ≤ ∑ u ∈ range 5, F (8 + u) + _
    --> ⊢ 0 ≤ ∑ u ∈ range 5, F (8 + u) + (90 * multN n - (10 - ↑n) * freeT n) * P n
    simp only [sum_range_succ, sum_range_zero, Nat.reduceAdd]; /-> ⊢ 0 ≤ 0 + F 8 + F 9 + F 10 + F 11 + F 12 + (90 * multN n - (10 - ↑n) * freeT n) * P n -/ linarith
  have s1 : 0 ≤ ∑ n ∈ range 11, S2 fun p q => (oneF p q - co1 n p q) * γ n p q := by
    refine (M.one (range nB) _ fun c => dual_psd (f1 (min (c - 1) 9) (by omega))).trans_eq (scg fun n _ => scg fun p _ => scg fun q _ => ?_)
    --> n : ℕ;  x✝² : n < 11;  p : ℕ;  x✝¹ : p < nB;  q : ℕ;  x✝ : q < nB
    --> ⊢ (oneF p q - co1 (min (n + oc p - 1) 9 + 1 - core p) p q) * γ n p q = (fun p q => (oneF p q - co1 n p q) * γ n p q) p q
    by_cases z : n + oc p < 1 ∨ 10 < n + oc p
    --> z : n + oc p < 1 ∨ 10 < n + oc p
    · simp [M.z1 n p q z]
    --> z : ¬(n + oc p < 1 ∨ 10 < n + oc p)
    · beta_reduce; /-> ⊢ (oneF p q - co1 (min (n + oc p - 1) 9 + 1 - core p) p q) * γ n p q = (oneF p q - co1 n p q) * γ n p q -/ rw [co, show min (n + oc p - 1) 9 + 1 - oc p = n by omega]
  have s2 (e) (he : e ∈ range 2) : 0 ≤ 4 * ∑ n ∈ range 11, ∑ a ∈ range (nD 0), ∑ b ∈ range (nD 0), restD e n a b * Ge (Γ n) e a b := by
    simp only [mul_sum]
    --> ⊢ 0 ≤ ∑ x ∈ range 11, ∑ x_1 ∈ range (nD 0), ∑ i ∈ range (nD 0), 4 * (restD e x x_1 i * Ge (Γ x) e x_1 i)
    refine (M.D (range (nD 0)) _ (dp 0) (dq 0) (sgn e) fun c => dual_psd (f2 e (mem_range.1 he) (min (c - 2) 8) (by omega))).trans_eq (scg fun n _ => scg fun a _ => scg fun b _ => ?_)
    --> n : ℕ;  x✝² : n < 11;  a : ℕ;  x✝¹ : a < nD 0;  b : ℕ;  x✝ : b < nD 0
    --> ⊢ (restD e (min (n + (oc (dp 0 a) + oc (dq 0 a)) - 2) 8 + 2 - (core (dp 0 a) + core (dq 0 a))) a b + if e = 1 ∧ dp 0 b = dq 0 b then dl a b else 0) * ((1 + sgn e * sgn e) * Γ n (dp 0 a) (dq 0 a) (dp 0 b) (dq 0 b) + 2 * sgn e * Γ n (dp 0 a) (dq 0 a) (dq 0 b) (dp 0 b)) = 4 * (restD e n a b * Ge (Γ n) e a b)
    by_cases z : n + (oc (dp 0 a) + oc (dq 0 a)) < 2 ∨ 10 < n + (oc (dp 0 a) + oc (dq 0 a))
    --> z : n + (oc (dp 0 a) + oc (dq 0 a)) < 2 ∨ 10 < n + (oc (dp 0 a) + oc (dq 0 a))
    · simp [Ge, M.z2 n _ _ _ _ z]
    --> z : ¬(n + (oc (dp 0 a) + oc (dq 0 a)) < 2 ∨ 10 < n + (oc (dp 0 a) + oc (dq 0 a)))
    beta_reduce; rw [co, show min (n + (oc (dp 0 a) + oc (dq 0 a)) - 2) 8 + 2 - (oc (dp 0 a) + oc (dq 0 a)) = n by omega, sgn_sq, Ge]; split_ifs with k
    --> k : e = 1 ∧ dp 0 b = dq 0 b
    --> ⊢ (restD e n a b + dl a b) * ((1 + 1) * … + …) = 4 * (restD e n a b * ((Γ n (dp 0 a) (dq 0 a) (dp 0 b) (dq 0 b) + sgn e * Γ n (dp 0 a) (dq 0 a) (dq 0 b) (dp 0 b)) / 2))
    · simp [k.1, k.2, sgn]; right; /-> ⊢ (1 + 1) * Γ n (dp 0 a) (dq 0 a) (dq 0 b) (dq 0 b) + -(2 * Γ n (dp 0 a) (dq 0 a) (dq 0 b) (dq 0 b)) = 0 -/ ring
    --> k : ¬(e = 1 ∧ dp 0 b = dq 0 b)
    --> ⊢ (restD e n a b + 0) * ((1 + 1) * … + …) = 4 * (restD e n a b * ((Γ n (dp 0 a) (dq 0 a) (dp 0 b) (dq 0 b) + sgn e * Γ n (dp 0 a) (dq 0 a) (dq 0 b) (dp 0 b)) / 2))
    · ring
  have eD (n) : ∑ e ∈ range 2, ∑ a ∈ range (nD 0), ∑ b ∈ range (nD 0), restD e n a b * Ge (Γ n) e a b =
      (∑ e ∈ range 2, ∑ a ∈ range (nD 0), ∑ b ∈ range (nD 0), pairW e a b * Ge (Γ n) e a b) / 2 + S4 fun p q r s => rest2 n p q r s * Γ n p q r s := by
    have i (p q) := gem_sum hc (fun r s => rest2 n p q r s * Γ n p q r s) fun r s z => by rw [rest2_zero h6 n (.inr z), zero_mul]
    --> i : ∀ (p q : ℕ), ∑ p_1 ∈ range nB, ∑ q_1 ∈ range nB, rest2 n p q p_1 q_1 * Γ n p q p_1 q_1 = ∑ a ∈ range (nD 0), nu a * (rest2 n p q (dp 0 a) (dq 0 a) * Γ n p q (dp 0 a) (dq 0 a) + rest2 n p q (dq 0 a) (dp 0 a) * Γ n p q (dq 0 a) (dp 0 a))
    rw [S4, gem_sum hc _ fun p q z => by simp [rest2_zero h6 n (.inl z)]]
    --> ⊢ … = … + ∑ a ∈ range (nD 0), nu a * (∑ r ∈ range nB, ∑ s ∈ range nB, rest2 n (dp 0 a) (dq 0 a) r s * Γ n (dp 0 a) (dq 0 a) r s + ∑ r ∈ range nB, ∑ s ∈ range nB, rest2 n (dq 0 a) (dp 0 a) r s * Γ n (dq 0 a) (dp 0 a) r s)
    simp only [i, sum_range_succ _ 1, sum_range_one, ← sum_add_distrib, sum_div, mul_sum]
    refine scg fun a _ => scg fun b _ => ?_
    --> a : ℕ;  x✝¹ : a < nD 0;  b : ℕ;  x✝ : b < nD 0  ⊢ (long)
    simp only [restD, Ge, M.swap n (dp 0 a) (dq 0 a), sgn, if_true, one_ne_zero, if_false]; ring
  have s2 := sum_nonneg s2
  --> s2 : 0 ≤ ∑ i ∈ range 2, 4 * ∑ n ∈ range 11, ∑ a ∈ range (nD 0), ∑ b ∈ range (nD 0), restD i n a b * Ge (Γ n) i a b
  rw [← mul_sum, sum_comm] at s2
  --> s2 : 0 ≤ 4 * ∑ y ∈ range 11, ∑ x ∈ range 2, ∑ a ∈ range (nD 0), ∑ b ∈ range (nD 0), restD x y a b * Ge (Γ y) x a b
  have sO := sum_nonneg sO; rw [sum_comm] at sO
  --> sO : 0 ≤ ∑ y ∈ range 11, ∑ x ∈ range 8, S2 fun a b => oZ x y a b * eO (P y) (γ y) (Γ y) (oC x) (oI x) a b
  have sR := sum_nonneg sR
  --> sR : 0 ≤ ∑ i ∈ range 11, ((∑ u ∈ range 5, S2 fun a b => oZ (8 + u) i a b * eO (P i) (γ i) (Γ i) (oC (8 + u)) (oI (8 + u)) a b) + (90 * multN i - (10 - ↑i) * freeT i) * P i)
  have s0 := sle fun n hn => mul_le_mul_of_nonneg_right (f0 n hn) (M.P0 n)
  --> s0 : ∑ i ∈ range 11, lowE * P i ≤ ∑ i ∈ range 11, (ENN + softConst + 10 * rho + dl i 0 * lowGap - (co0 i + 90 * multN i - (10 - ↑i) * freeT i)) * P i
  have E := scg (n := 11) fun n _ => Sq_eq (P n) (γ n) (Γ n) h6 hP n
  --> E : ∑ i ∈ range 11, Sq (P i) (γ i) (Γ i) i = ∑ i ∈ range 11, ((co0 i * P i + S2 fun p q => co1 i p q * γ i p q) + S4 fun p q r s => co2 i p q r s * Γ i p q r s)
  have g : ∑ n ∈ range 11, dl n 0 * lowGap * P n = lowGap * P 0 := by simp [dl_eq]
  simp only [eD, rest2] at s2
  --> s2 : 0 ≤ 4 * ∑ y ∈ range 11, ((∑ e ∈ range 2, ∑ a ∈ range (nD 0), ∑ b ∈ range (nD 0), pairW e a b * Ge (Γ y) e a b) / 2 + S4 fun p q r s => ((if p < 6 ∧ q < 6 ∧ s < nP 0 then finT p q r s else 0) - co2 y p q r s) * Γ y p q r s)
  simp only [Sq, sum_range_add _ 8 5] at E
  --> E : ∑ i ∈ range 11, ((((S4 fun p q r s => zA i p q r s * eA (γ i) (Γ i) p q r s) + S4 fun p q r s => zB i p q r s * eB (γ i) (Γ i) p q r s) + S4 fun p q r s => zQ i p q r s * eQ (P i) (γ i) (Γ i) p q r s) + ((∑ u ∈ range 8, S2 fun a b => oZ u i a b * eO (P i) (γ i) (Γ i) (oC u) (oI u) a b) + ∑ x ∈ range 5, S2 fun a b => oZ (8 + x) i a b * eO (P i) (γ i) (Γ i) (oC (8 + x)) (oI (8 + x)) a b)) = …
  simp only [Hfin, S2, S4, sub_mul, add_mul, sum_add_distrib, sum_sub_distrib, ← mul_sum, one, g] at s0 s1 s2 sO sR sQ sG E ⊢
  --> s0 : lowE * 1 ≤ ENN * 1 + softConst * 1 + 10 * rho * 1 + lowGap * P 0 - (∑ x ∈ range 11, co0 x * P x + ∑ x ∈ range 11, 90 * multN x * P x - (∑ x ∈ range 11, 10 * freeT x * P x - ∑ x ∈ range 11, ↑x * freeT x * P x))
  --> s1 : 0 ≤ ∑ x ∈ range 11, ∑ x_1 ∈ range nB, ∑ x_2 ∈ range nB, oneF x_1 x_2 * γ x x_1 x_2 - ∑ x ∈ range 11, ∑ x_1 ∈ range nB, ∑ x_2 ∈ range nB, co1 x x_1 x_2 * γ x x_1 x_2
  --> sO : 0 ≤ ∑ x ∈ range 11, ∑ x_1 ∈ range 8, ∑ x_2 ∈ range nB, ∑ x_3 ∈ range nB, oZ x_1 x x_2 x_3 * eO (P x) (γ x) (Γ x) (oC x_1) (oI x_1) x_2 x_3
  --> sR : 0 ≤ ∑ x ∈ range 11, ∑ u ∈ range 5, ∑ x_1 ∈ range nB, ∑ x_2 ∈ range nB, oZ (8 + u) x x_1 x_2 * eO (P x) (γ x) (Γ x) (oC (8 + u)) (oI (8 + u)) x_1 x_2 + (∑ x ∈ range 11, 90 * multN x * P x - (∑ x ∈ range 11, 10 * freeT x * P x - ∑ x ∈ range 11, ↑x * freeT x * P x))
  --> sQ : 0 ≤ ∑ n ∈ range 11, ∑ x ∈ range nB, ∑ x_1 ∈ range nB, ∑ x_2 ∈ range nB, ∑ x_3 ∈ range nB, zQ n x x_1 x_2 x_3 * eQ (P n) (γ n) (Γ n) x x_1 x_2 x_3
  --> sG : … ≤ ∑ x ∈ range 11, ∑ x_1 ∈ range nB, ∑ x_2 ∈ range nB, ∑ x_3 ∈ range nB, ∑ x_4 ∈ range nB, zA x x_1 x_2 x_3 x_4 * eA (γ x) (Γ x) x_1 x_2 x_3 x_4 + ∑ x ∈ range 11, ∑ x_1 ∈ range nB, ∑ x_2 ∈ range nB, ∑ x_3 ∈ range nB, ∑ x_4 ∈ range nB, zB x x_1 x_2 x_3 x_4 * eB (γ x) (Γ x) x_1 x_2 x_3 x_4
  --> ⊢ (long)
  linarith
end HO
end
end

-- Module T2
section
noncomputable section
set_option maxHeartbeats 400000
namespace HO
open QM Numerics Finset Fock
local notation "⟪" x ", " y "⟫" => inner ℝ x y

theorem sq_add_le {s : ℝ} (hs : 0 < s) (u w : Fock) : ⟪u + w, u + w⟫ ≤ (1 + s) * ⟪u, u⟫ + (1 + 1 / s) * ⟪w, w⟫ := by
  have := div_nonneg (real_inner_self_nonneg (x := s • u - w)) hs.le
  --> this : 0 ≤ ⟪s • u - w, s • u - w⟫ / s
  simp only [inner_add_left, inner_add_right, inner_sub_left, inner_sub_right, real_inner_smul_left, real_inner_smul_right, real_inner_comm u w] at this ⊢
  --> this : 0 ≤ (s * (s * ⟪u, u⟫) - s * ⟪u, w⟫ - (s * ⟪u, w⟫ - ⟪w, w⟫)) / s
  --> ⊢ ⟪u, u⟫ + ⟪u, w⟫ + (⟪u, w⟫ + ⟪w, w⟫) ≤ (1 + s) * ⟪u, u⟫ + (1 + 1 / s) * ⟪w, w⟫
  exact sub_nonneg.1 (this.trans_eq (by field_simp; /-> ⊢ s * (s * ⟪u, u⟫ - ⟪u, w⟫) - (s * ⟪u, w⟫ - ⟪w, w⟫) = s * ⟪u, u⟫ * (1 + s) + ⟪w, w⟫ * (s + 1) - s * (⟪u, u⟫ + ⟪u, w⟫ + (⟪u, w⟫ + ⟪w, w⟫)) -/ ring))
theorem inner_ss {ι κ : Type} (I : Finset ι) (J : Finset κ) (u : ι → Fock) (w : κ → Fock) : ⟪∑ i ∈ I, u i, ∑ j ∈ J, w j⟫ = ∑ i ∈ I, ∑ j ∈ J, ⟪u i, w j⟫ := by
  rw [sum_inner]; simp only [inner_sum]
theorem comm22 {α β γ δ M : Type} [AddCommMonoid M] (A : Finset α) (B : Finset β) (C : Finset γ) (D : Finset δ) (f : α → β → γ → δ → M) :
    ∑ a ∈ A, ∑ b ∈ B, ∑ c ∈ C, ∑ d ∈ D, f a b c d = ∑ c ∈ C, ∑ d ∈ D, ∑ a ∈ A, ∑ b ∈ B, f a b c d := by
  rw [sum_comm_cycle]; exact sum_congr rfl fun _ _ => sum_comm_cycle
abbrev SO := Fin 2 × Fin 6
namespace CAR
variable (m : CAR)
theorem hole_le (X : SO → SO → Fock) (h : ∀ p q, X q p = -X p q) :
    -∑ p, ∑ q, ∑ s, ∑ t, ⟪m.a t.1 t.2 (m.a s.1 s.2 (X p q)), m.a q.1 q.2 (m.a p.1 p.2 (X s t))⟫ ≤
    4 * ∑ p, ⟪∑ q : SO, m.c q.1 q.2 (X p q), ∑ q : SO, m.c q.1 q.2 (X p q)⟫ := by
  have d (p q : SO) : (if p.1 = q.1 then dl p.2 q.2 else 0) = if p = q then 1 else 0 := by simp [dl_eq, Prod.ext_iff, Fin.val_inj, ite_and]
  have d' (p q : SO) : p.1 = q.1 ∧ (p.2 : ℕ) = q.2 ↔ p = q := by simp [Prod.ext_iff, Fin.val_inj]
  have A := real_inner_self_nonneg (x := ∑ p : SO × SO, m.c p.1.1 p.1.2 (m.c p.2.1 p.2.2 (X p.1 p.2)))
  --> A : 0 ≤ ⟪∑ p, (m.c p.1.1 ↑p.1.2) ((m.c p.2.1 ↑p.2.2) (X p.1 p.2)), ∑ p, (m.c p.1.1 ↑p.1.2) ((m.c p.2.1 ↑p.2.2) (X p.1 p.2))⟫
  have e (f : SO × SO → ℝ) := Fintype.sum_prod_type f
  --> e : ∀ (f : SO × SO → ℝ), ∑ x, f x = ∑ x, ∑ y, f (x, y)
  simp only [inner_ss] at A ⊢
  --> A : 0 ≤ ∑ i, ∑ j, ⟪(m.c i.1.1 ↑i.1.2) ((m.c i.2.1 ↑i.2.2) (X i.1 i.2)), (m.c j.1.1 ↑j.1.2) ((m.c j.2.1 ↑j.2.2) (X j.1 j.2))⟫
  --> ⊢ … ≤ 4 * ∑ x, ∑ i, ∑ j, ⟪(m.c i.1 ↑i.2) (X x i), (m.c j.1 ↑j.2) (X x j)⟫
  simp only [e, icc2, d] at A
  simp only [icc, d', sub_mul, mul_assoc, ite_mul, one_mul, zero_mul, sum_add_distrib, sum_sub_distrib, sum_ite_irrel, sum_const_zero, sum_ite_eq, mem_univ, if_true] at A ⊢
  --> ⊢ … ≤ 4 * (∑ x, ∑ x_1, ⟪X x x_1, X x x_1⟫ - ∑ x, ∑ x_1, ∑ x_2, ⟪(m.a x_2.1 ↑x_2.2) (X x x_1), (m.a x_1.1 ↑x_1.2) (X x x_2)⟫)
  have n0 : 0 ≤ ∑ p, ∑ q, ⟪X p q, X p q⟫ := sum_nonneg fun _ _ => sum_nonneg fun _ _ => real_inner_self_nonneg
  have e0 : ∑ p, ∑ q, ⟪X p q, X q p⟫ = -∑ p, ∑ q, ⟪X p q, X p q⟫ := by simp only [← sum_neg_distrib, ← inner_neg_right, ← h]
  have e1 : ∑ p : SO, ∑ q, ∑ s : SO, ⟪m.a s.1 s.2 (X p q), m.a p.1 p.2 (X s q)⟫ = ∑ p, ∑ q : SO, ∑ s : SO, ⟪m.a s.1 s.2 (X p q), m.a q.1 q.2 (X p s)⟫ := by
    rw [sum_comm]; congr! 3 with p _ q _ s; rw [h p q, h p s]; /-> p : SO;  a✝² : p ∈ univ;  q : SO;  a✝¹ : q ∈ univ;  s : SO;  a✝ : s ∈ univ  ⊢ ⟪(m.a s.1 ↑s.2) (-X p q), (m.a q.1 ↑q.2) (-X p s)⟫ = ⟪(m.a s.1 ↑s.2) (X p q), (m.a q.1 ↑q.2) (X p s)⟫ -/ simp only [map_neg, inner_neg_neg]
  have e2 : ∑ p, ∑ q : SO, ∑ s : SO, ⟪m.a s.1 s.2 (X p q), m.a q.1 q.2 (X s p)⟫ = -∑ p, ∑ q : SO, ∑ s : SO, ⟪m.a s.1 s.2 (X p q), m.a q.1 q.2 (X p s)⟫ := by
    simp only [← sum_neg_distrib]; congr! 3 with p _ q _ s; rw [h p s]; /-> p : SO;  a✝² : p ∈ univ;  q : SO;  a✝¹ : q ∈ univ;  s : SO;  a✝ : s ∈ univ  ⊢ ⟪(m.a s.1 ↑s.2) (X p q), (m.a q.1 ↑q.2) (-X p s)⟫ = -⟪(m.a s.1 ↑s.2) (X p q), (m.a q.1 ↑q.2) (X p s)⟫ -/ simp only [map_neg, inner_neg_right]
  have e3 : ∑ p : SO, ∑ q, ∑ s : SO, ⟪m.a s.1 s.2 (X p q), m.a p.1 p.2 (X q s)⟫ = -∑ p, ∑ q : SO, ∑ s : SO, ⟪m.a s.1 s.2 (X p q), m.a q.1 q.2 (X p s)⟫ := by
    rw [sum_comm]; simp only [← sum_neg_distrib]; congr! 3 with p _ q _ s; rw [h p q]; /-> p : SO;  a✝² : p ∈ univ;  q : SO;  a✝¹ : q ∈ univ;  s : SO;  a✝ : s ∈ univ  ⊢ ⟪(m.a s.1 ↑s.2) (-X p q), (m.a q.1 ↑q.2) (X p s)⟫ = -⟪(m.a s.1 ↑s.2) (X p q), (m.a q.1 ↑q.2) (X p s)⟫ -/ simp only [map_neg, inner_neg_left]
  linarith
theorem sumSO {M : Type} [AddCommMonoid M] (f : SO → M) : ∑ p, f p = ∑ i, f (0, i) + ∑ i, f (1, i) := by rw [Fintype.sum_prod_type, Fin.sum_univ_two]
def YY (X : Fin 2 → Fin 6 → Fin 6 → Fock) (s k : Fin 2) (i : Fin 6) : Fock :=
  (if k = s then ∑ j : Fin 6, ∑ t, m.c t j (X t i j) else 0) - ∑ j : Fin 6, m.c s j (X k j i)
def GG (X : Fin 2 → Fin 6 → Fin 6 → Fock) : ℝ := ∑ i, ∑ s, ∑ k, ⟪m.YY X s k i, m.YY X s k i⟫
theorem theta_le (Ψ : Fock) (v : Fin 6 → Fin 6 → Space → ℝ) (hv : ∀ i j, Rapid (v i j)) (s : Fin 2) :
    let θ := ∑ I : Fin 6 × SO, create I.2.1 (v I.1 I.2.2) (m.a I.2.1 I.2.2 (m.a s I.1 Ψ))
    ⟪θ, θ⟫ ≤ ∑ i : Fin 6, ∑ j : Fin 6, ∑ k : Fin 6, ∑ l : Fin 6, (∫ y, v i j y * v k l y) * m.g1 (m.a s i Ψ) (m.a s k Ψ) j l +
      ∑ i, ∑ k, ⟪m.YY (fun t i j => destroy t (v i j) Ψ) s k i, m.YY (fun t i j => destroy t (v i j) Ψ) s k i⟫ := by
  let U (p q : SO) := if p.1 = s then destroy q.1 (v p.2 q.2) Ψ else 0
  let W (U V : SO → SO → Fock) := ∑ p, ∑ q, ∑ s, ∑ t, ⟪m.a t.1 t.2 (m.a s.1 s.2 (U p q)), m.a q.1 q.2 (m.a p.1 p.2 (V s t))⟫
  have w1 (U V) : W (fun p q => U q p) V = -W U V := by
    simp only [W]; rw [sum_comm]; simp only [← sum_neg_distrib]; congr! 4 with p _ q; /-> p : SO;  a✝³ : p ∈ univ;  q : SO;  a✝² : q ∈ univ;  x✝¹ : SO;  a✝¹ : x✝¹ ∈ univ;  x✝ : SO;  a✝ : x✝ ∈ univ  ⊢ ⟪(m.a x✝.1 ↑x✝.2) ((m.a x✝¹.1 ↑x✝¹.2) (U p q)), (m.a p.1 ↑p.2) ((m.a q.1 ↑q.2) (V x✝¹ x✝))⟫ = -⟪(m.a x✝.1 ↑x✝.2) ((m.a x✝¹.1 ↑x✝¹.2) (U p q)), (m.a q.1 ↑q.2) ((m.a p.1 ↑p.2) (V x✝¹ x✝))⟫ -/ rw [m.aa p.1, inner_neg_right]
  have w2 (U V) : W V (fun p q => U q p) = -W V U := by
    simp only [W, ← sum_neg_distrib]; congr! 2; rw [sum_comm]; congr! 2 with p _ q; /-> x✝¹ : SO;  a✝³ : x✝¹ ∈ univ;  x✝ : SO;  a✝² : x✝ ∈ univ;  p : SO;  a✝¹ : p ∈ univ;  q : SO;  a✝ : q ∈ univ  ⊢ ⟪(m.a p.1 ↑p.2) ((m.a q.1 ↑q.2) (V x✝¹ x✝)), (m.a x✝.1 ↑x✝.2) ((m.a x✝¹.1 ↑x✝¹.2) (U p q))⟫ = -⟪(m.a q.1 ↑q.2) ((m.a p.1 ↑p.2) (V x✝¹ x✝)), (m.a x✝.1 ↑x✝.2) ((m.a x✝¹.1 ↑x✝¹.2) (U p q))⟫ -/ rw [m.aa p.1, inner_neg_left]
  have w3 (U V) : W (fun p q => U p q - V p q) (fun p q => U p q - V p q) = W U U - W U V - W V U + W V V := by
    simp only [W, map_sub, inner_sub_left, inner_sub_right, sum_sub_distrib]; ring
  have A : -W (fun p q => U p q - U q p) (fun p q => U p q - U q p) ≤ _ := m.hole_le (fun p q => U p q - U q p) fun _ _ => by simp
  --> A : (-W (fun p q => U p q - U q p) fun p q => U p q - U q p) ≤ 4 * ∑ p, ⟪∑ q, (m.c q.1 ↑q.2) (U p q - U q p), ∑ q, (m.c q.1 ↑q.2) (U p q - U q p)⟫
  have y (p : SO) : ∑ q : SO, m.c q.1 q.2 (U p q - U q p) = m.YY (fun t i j => destroy t (v i j) Ψ) s p.1 p.2 := by
    simp only [map_sub, sum_sub_distrib, YY, U, apply_ite (m.c _ _), map_zero, sum_ite_irrel, sum_const_zero, Fintype.sum_prod_type_right, sum_ite_eq', mem_univ, if_true]
  simp only [y] at A
  --> A : … ≤ 4 * ∑ x, ⟪m.YY (fun t i j => (destroy (↑t) (v i j)) Ψ) s x.1 x.2, m.YY (fun t i j => (destroy (↑t) (v i j)) Ψ) s x.1 x.2⟫
  rw [w3, w1 U, w1 U, w2 U, Fintype.sum_prod_type_right] at A
  --> A : -(W U U - -W U U - -W U U + - -W U U) ≤ 4 * ∑ y, ∑ x, ⟪m.YY … s (x, y).1 (x, y).2, m.YY … s (x, y).1 (x, y).2⟫
  intro θ
  --> θ : Fock
  --> ⊢ ⟪θ, θ⟫ ≤ ∑ i, ∑ j, ∑ k, ∑ l, (∫ (y : Space), v i j y * v k l y) * m.g1 ((m.a s ↑i) Ψ) ((m.a s ↑k) Ψ) ↑j ↑l + ∑ i, ∑ k, ⟪m.YY (fun t i j => (destroy (↑t) (v i j)) Ψ) s k i, m.YY (fun t i j => (destroy (↑t) (v i j)) Ψ) s k i⟫
  have : ⟪θ, θ⟫ = ∑ i : Fin 6, ∑ j : Fin 6, ∑ k : Fin 6, ∑ l : Fin 6, (∫ y, v i j y * v k l y) * m.g1 (m.a s i Ψ) (m.a s k Ψ) j l - W U U := by
    have c (t f) (u w : Fock) : ⟪u, create t f w⟫ = ⟪w, destroy t f u⟫ := by rw [real_inner_comm, inner_create]
    simp only [θ, inner_ss]; simp only [inner_create, destroy_create _ _ _ (hv _ _) (hv _ _), inner_sub_right, real_inner_smul_right, sum_sub_distrib]
    --> ⊢ ∑ x, ∑ x_1, (if ↑x.2.1 = ↑x_1.2.1 then ∫ (y : Space), v x.1 x.2.2 y * v x_1.1 x_1.2.2 y else 0) * ⟪(m.a x.2.1 ↑x.2.2) ((m.a s ↑x.1) Ψ), (m.a x_1.2.1 ↑x_1.2.2) ((m.a s ↑x_1.1) Ψ)⟫ - ∑ x, ∑ x_1, ⟪(m.a x.2.1 ↑x.2.2) ((m.a s ↑x.1) Ψ), (create (↑x_1.2.1) (v x_1.1 x_1.2.2)) ((destroy (↑x.2.1) (v x.1 x.2.2)) ((m.a x_1.2.1 ↑x_1.2.2) ((m.a s ↑x_1.1) Ψ)))⟫ = …
    have e (f : Fin 6 × SO → ℝ) := Fintype.sum_prod_type f
    --> e : ∀ (f : Fin 6 × SO → ℝ), ∑ x, f x = ∑ x, ∑ y, f (x, y)
    congr 1
    --> ⊢ ∑ x, ∑ x_1, (if ↑x.2.1 = ↑x_1.2.1 then ∫ (y : Space), v x.1 x.2.2 y * v x_1.1 x_1.2.2 y else 0) * ⟪(m.a x.2.1 ↑x.2.2) ((m.a s ↑x.1) Ψ), (m.a x_1.2.1 ↑x_1.2.2) ((m.a s ↑x_1.1) Ψ)⟫ = ∑ i, ∑ j, ∑ k, ∑ l, (∫ (y : Space), v i j y * v k l y) * m.g1 ((m.a s ↑i) Ψ) ((m.a s ↑k) Ψ) ↑j ↑l
    · simp [e, sumSO, g1, mul_add, sum_add_distrib]
    --> ⊢ ∑ x, ∑ x_1, ⟪(m.a x.2.1 ↑x.2.2) ((m.a s ↑x.1) Ψ), (create (↑x_1.2.1) (v x_1.1 x_1.2.2)) ((destroy (↑x.2.1) (v x.1 x.2.2)) ((m.a x_1.2.1 ↑x_1.2.2) ((m.a s ↑x_1.1) Ψ)))⟫ = W U U
    · simp only [c, m.ab, map_neg, neg_neg, e]; /-> ⊢ ∑ x, ∑ x_1, ∑ x_2, ∑ x_3, ⟪(m.a x_3.1 ↑x_3.2) ((m.a s ↑x_2) ((destroy (↑x_1.1) (v x x_1.2)) Ψ)), (m.a x_1.1 ↑x_1.2) ((m.a s ↑x) ((destroy (↑x_3.1) (v x_2 x_3.2)) Ψ))⟫ = W U U -/ fin_cases s <;> simp [W, U, sumSO]
  simp only at A; /-> A : … ≤ 4 * ∑ x, ∑ x_1, ⟪m.YY … s x_1 x, m.YY … s x_1 x⟫ -/ linarith
theorem GG_add {s : ℝ} (hs : 0 < s) (X Y) : m.GG (fun t i j => X t i j + Y t i j) ≤ (1 + s) * m.GG X + (1 + 1 / s) * m.GG Y := by
  have e (s k i) : m.YY (fun t i j => X t i j + Y t i j) s k i = m.YY X s k i + m.YY Y s k i := by
    simp only [YY, map_add, sum_add_distrib]; /-> ⊢ (if k = s then ∑ x, ∑ x_1, (m.c x_1 ↑x) (X x_1 i x) + ∑ x, ∑ x_1, (m.c x_1 ↑x) (Y x_1 i x) else 0) - (∑ x, (m.c s ↑x) (X k x i) + ∑ x, (m.c s ↑x) (Y k x i)) = (if k = s then ∑ j, ∑ t, (m.c t ↑j) (X t i j) else 0) - ∑ x, (m.c s ↑x) (X k x i) + ((if k = s then ∑ j, ∑ t, (m.c t ↑j) (Y t i j) else 0) - ∑ x, (m.c s ↑x) (Y k x i)) -/ split_ifs <;> abel
  simp only [GG, e, mul_sum, ← sum_add_distrib]; gcongr; /-> x✝¹ : Fin 6;  a✝² : x✝¹ ∈ univ;  x✝ : Fin 2;  a✝¹ : x✝ ∈ univ;  x : Fin 2;  a✝ : x ∈ univ  ⊢ ⟪m.YY X x✝ x x✝¹ + m.YY Y x✝ x x✝¹, m.YY X x✝ x x✝¹ + m.YY Y x✝ x x✝¹⟫ ≤ (1 + s) * ⟪m.YY X x✝ x x✝¹, m.YY X x✝ x x✝¹⟫ + (1 + 1 / s) * ⟪m.YY Y x✝ x x✝¹, m.YY Y x✝ x x✝¹⟫ -/ exact sq_add_le hs _ _
theorem hs_le {ι : Type} [Fintype ι] (s) (T : Fin 6 → ι → ℝ) (Z : ι → Fock) :
    ⟪∑ j : Fin 6, m.c s j (∑ y, T j y • Z y), ∑ j : Fin 6, m.c s j (∑ y, T j y • Z y)⟫ ≤ (∑ j, ∑ y, T j y ^ 2) * ∑ y, ⟪Z y, Z y⟫ := by
  simp only [map_sum, map_smul]; rw [sum_comm, sum_comm (f := fun j y => T j y ^ 2), real_inner_self_eq_norm_sq]
  --> ⊢ ‖∑ y, ∑ x, T x y • (m.c s ↑x) (Z y)‖ ^ 2 ≤ (∑ y, ∑ x, T x y ^ 2) * ∑ y, ⟪Z y, Z y⟫
  refine (pow_le_pow_left₀ (norm_nonneg _) (norm_sum_le _ _) 2).trans (sum_sq_le_sum_mul_sum_of_sq_le_mul _ (fun _ _ => by positivity) (fun _ _ => real_inner_self_nonneg) fun y _ => ?_)
  --> y : ι;  x✝ : y ∈ univ  ⊢ ‖∑ x, T x y • (m.c s ↑x) (Z y)‖ ^ 2 ≤ (∑ x, T x y ^ 2) * ⟪Z y, Z y⟫
  have := real_inner_self_nonneg (x := ∑ j : Fin 6, T j y • m.a s j (Z y))
  --> this : 0 ≤ ⟪∑ j, T j y • (m.a s ↑j) (Z y), ∑ j, T j y • (m.a s ↑j) (Z y)⟫
  rw [← real_inner_self_eq_norm_sq]
  --> ⊢ ⟪∑ x, T x y • (m.c s ↑x) (Z y), ∑ x, T x y • (m.c s ↑x) (Z y)⟫ ≤ (∑ x, T x y ^ 2) * ⟪Z y, Z y⟫
  refine (le_add_of_nonneg_right this).trans_eq ?_
  --> ⊢ … + ⟪∑ j, T j y • (m.a s ↑j) (Z y), ∑ j, T j y • (m.a s ↑j) (Z y)⟫ = (∑ x, T x y ^ 2) * ⟪Z y, Z y⟫
  simp only [inner_ss, ← sum_add_distrib, sum_mul, real_inner_smul_left, real_inner_smul_right, icc, true_and, Fin.val_inj]
  --> ⊢ ∑ x, ∑ x_1, (T x_1 y * (T x y * ((if x = x_1 then ⟪Z y, Z y⟫ else 0) - ⟪(m.a s ↑x_1) (Z y), (m.a s ↑x) (Z y)⟫)) + T x_1 y * (T x y * ⟪(m.a s ↑x) (Z y), (m.a s ↑x_1) (Z y)⟫)) = ∑ i, T i y ^ 2 * ⟪Z y, Z y⟫
  refine sum_congr rfl fun i _ => ?_
  --> i : Fin 6;  x✝ : i ∈ univ
  --> ⊢ ∑ x, (T x y * (T i y * ((if i = x then ⟪Z y, Z y⟫ else 0) - ⟪(m.a s ↑x) (Z y), (m.a s ↑i) (Z y)⟫)) + T x y * (T i y * ⟪(m.a s ↑i) (Z y), (m.a s ↑x) (Z y)⟫)) = T i y ^ 2 * ⟪Z y, Z y⟫
  rw [sum_eq_single_of_mem i (mem_univ _) fun j _ h => by rw [if_neg h.symm, real_inner_comm]; ring, if_pos rfl]; /-> ⊢ T i y * (T i y * (⟪Z y, Z y⟫ - ⟪(m.a s ↑i) (Z y), (m.a s ↑i) (Z y)⟫)) + T i y * (T i y * ⟪(m.a s ↑i) (Z y), (m.a s ↑i) (Z y)⟫) = T i y ^ 2 * ⟪Z y, Z y⟫ -/ ring
theorem GG_far {ι : Type} [Fintype ι] (T : Fin 6 → Fin 6 → ι → ℝ) (Z : Fin 2 → ι → Fock) : m.GG (fun t i j => ∑ y, T i j y • Z t y) ≤
    (∑ i, ∑ j, (3 / 2 * ∑ y, T i j y ^ 2 + ∑ y, T j i y ^ 2 + 3 * ∑ y, (T i j y - T j i y) ^ 2)) * ∑ t, ∑ y, ⟪Z t y, Z t y⟫ := by
  rw [GG, sum_mul]; refine sum_le_sum fun i _ => ?_
  --> i : Fin 6;  x✝ : i ∈ univ
  --> ⊢ ∑ s, ∑ k, ⟪m.YY (fun t i j => ∑ y, T i j y • Z t y) s k i, m.YY (fun t i j => ∑ y, T i j y • Z t y) s k i⟫ ≤ (∑ j, …) * ∑ t, ∑ y, ⟪Z t y, Z t y⟫
  have a (s k) (h : k ≠ s) : ⟪m.YY (fun t i j => ∑ y, T i j y • Z t y) s k i, m.YY (fun t i j => ∑ y, T i j y • Z t y) s k i⟫ ≤ _ :=
    le_of_eq_of_le (by rw [YY, if_neg h, zero_sub, inner_neg_neg]) (m.hs_le s (T · i) (Z k))
  --> a : ∀ (s k : Fin 2), k ≠ s → ⟪m.YY (fun t i j => ∑ y, T i j y • Z t y) s k i, m.YY (fun t i j => ∑ y, T i j y • Z t y) s k i⟫ ≤ (∑ j, ∑ y, T j i y ^ 2) * ∑ y, ⟪Z k y, Z k y⟫
  have e (s k : Fin 2) (h : k ≠ s) : m.YY (fun t i j => ∑ y, T i j y • Z t y) s s i =
      ∑ j : Fin 6, m.c k j (∑ y, T i j y • Z k y) + ∑ j : Fin 6, m.c s j (∑ y, (T i j y - T j i y) • Z s y) := by
    have this (f : Fin 2 → Fock) : ∑ t, f t = f k + f s := Fintype.sum_eq_add k s h (by omega)
    simp only [YY, if_true, this, sub_smul, sum_sub_distrib, map_sub, sum_add_distrib, add_sub_assoc]
  have b (s k : Fin 2) := (sq_add_le (s := 1 / 2) (by norm_num) _ _).trans (add_le_add (mul_le_mul_of_nonneg_left (m.hs_le k (T i) (Z k)) (by norm_num))
    (mul_le_mul_of_nonneg_left (m.hs_le s (fun j y => T i j y - T j i y) (Z s)) (by norm_num)))
  --> b : ∀ (s k : Fin 2), ⟪∑ j, (m.c k ↑j) (∑ y, T i j y • Z k y) + ∑ j, (m.c s ↑j) (∑ y, (T i j y - T j i y) • Z s y), ∑ j, (m.c k ↑j) (∑ y, T i j y • Z k y) + ∑ j, (m.c s ↑j) (∑ y, (T i j y - T j i y) • Z s y)⟫ ≤ (1 + 1 / 2) * ((∑ j, ∑ y, T i j y ^ 2) * ∑ y, ⟪Z k y, Z k y⟫) + (1 + 1 / (1 / 2)) * ((∑ j, ∑ y, (T i j y - T j i y) ^ 2) * ∑ y, ⟪Z s y, Z s y⟫)
  simp only [Fin.sum_univ_two, sum_add_distrib, ← mul_sum, e 0 1 (by decide), e 1 0 (by decide)]
  linear_combination a 0 1 (by decide) + a 1 0 (by decide) + b 0 1 + b 1 0
/-- The exchange part of the cost, for a matrix `K` of products of amplitudes. -/
def Gex (g1 : ℕ → ℕ → ℝ) (g2 : ℕ → ℕ → ℕ → ℕ → ℝ) (P : ℕ) (K : Fin 6 → Fin 6 → ℕ → Fin 6 → Fin 6 → ℕ → ℝ) : ℝ :=
  ∑ i, ∑ a ∈ range P ×ˢ (univ : Finset (Fin 6)), ∑ b ∈ range P ×ˢ (univ : Finset (Fin 6)),
    ((2 * K i a.2 a.1 i b.2 b.1 - K i a.2 a.1 b.2 i b.1 - K a.2 i a.1 i b.2 b.1) * (dl a.2 b.2 * g1 a.1 b.1 + g2 a.1 b.2 a.2 b.1) +
      K a.2 i a.1 b.2 i b.1 * (2 * dl a.2 b.2 * g1 a.1 b.1 - g2 a.1 b.2 b.1 a.2))
theorem GG_near (Ψ P) (τ : Fin 6 → Fin 6 → ℕ → ℝ) : m.GG (fun t i j => ∑ q ∈ range P, τ i j q • m.a t q Ψ) =
    Gex (m.g1 Ψ Ψ) (m.g2 Ψ Ψ) P fun i j q k l r => τ i j q * τ k l r := by
  refine sum_congr rfl fun i _ => ?_
  --> i : Fin 6;  x✝ : i ∈ univ  ⊢ (long)
  have e (s k) : m.YY (fun t i j => ∑ q ∈ range P, τ i j q • m.a t q Ψ) s k i = ∑ a ∈ range P ×ˢ (univ : Finset (Fin 6)),
      ((if k = s then ∑ t, τ i a.2 a.1 • m.c t a.2 (m.a t a.1 Ψ) else 0) - τ a.2 i a.1 • m.c s a.2 (m.a k a.1 Ψ)) := by
    simp only [YY, map_sum, map_smul, sum_sub_distrib, sum_ite_irrel, sum_const_zero, sum_product_right, Fin.sum_univ_two, sum_add_distrib]
  simp only [e, inner_ss]; rw [comm22]; congr! 2; rw [← Gs, ← Gt]
  --> x✝¹ : ℕ × Fin 6;  a✝¹ : x✝¹ ∈ range P ×ˢ univ;  x✝ : ℕ × Fin 6;  a✝ : x✝ ∈ range P ×ˢ univ  ⊢ (long)
  simp only [Fin.sum_univ_two, if_true, zero_ne_one, one_ne_zero, if_false, inner_add_left, inner_add_right, inner_sub_left, inner_sub_right,
    real_inner_smul_left, real_inner_smul_right, inner_zero_left, inner_zero_right]; ring
theorem Gex_sum {ι : Type} [Fintype ι] (g1 g2 P) (K : ι → _) : ∑ x, Gex g1 g2 P (K x) = Gex g1 g2 P fun i j q k l r => ∑ x, K x i j q k l r := by
  simp only [Gex]; rw [sum_comm]; congr! 1; rw [sum_comm]; congr! 1; rw [sum_comm]; congr! 1
  --> x✝² : Fin 6;  a✝² : x✝² ∈ univ;  x✝¹ : ℕ × Fin 6;  a✝¹ : x✝¹ ∈ range P ×ˢ univ;  x✝ : ℕ × Fin 6
  --> a✝ : x✝ ∈ range P ×ˢ univ  ⊢ (long)
  simp only [sum_add_distrib, ← sum_mul, sum_sub_distrib, ← mul_sum]

/-- The amplitude for a pair to go from the modes `i`, `j` to the orbitals `f`, `g`. -/
def amp (Ψ : Fock) (i j : ℕ) (f g : Space → ℝ) : ℝ := ∑ s : Fin 2, ∑ t : Fin 2, ⟪m.a t j (m.a s i Ψ), destroy t g (destroy s f Ψ)⟫
theorem amp_swap (Ψ i j f g) : m.amp Ψ j i g f = m.amp Ψ i j f g := by
  rw [amp, sum_comm]; refine sum_congr rfl fun s _ => sum_congr rfl fun t _ => ?_; /-> s : Fin 2;  x✝¹ : s ∈ univ;  t : Fin 2;  x✝ : t ∈ univ  ⊢ ⟪(m.a s i) ((m.a t j) Ψ), (destroy (↑s) f) ((destroy (↑t) g) Ψ)⟫ = ⟪(m.a t j) ((m.a s i) Ψ), (destroy (↑t) g) ((destroy (↑s) f) Ψ)⟫ -/ rw [m.aa, destroy_destroy, inner_neg_neg]
theorem amp_right {ι : Type} (Ψ i j f) {I : Finset ι} {g : ι → Space → ℝ} (h : ∀ a ∈ I, Rapid (g a)) (c : ι → ℝ) :
    m.amp Ψ i j f (fun y => ∑ a ∈ I, c a * g a y) = ∑ a ∈ I, c a * m.amp Ψ i j f (g a) := by
  simp only [amp, destroy_sum _ _ h, inner_sum, real_inner_smul_right, mul_sum]; /-> ⊢ ∑ x, ∑ x_1, ∑ x_2 ∈ I, c x_2 * ⟪(m.a x_1 j) ((m.a x i) Ψ), (destroy (↑x_1) (g x_2)) ((destroy (↑x) f) Ψ)⟫ = ∑ a ∈ I, ∑ x, ∑ i_1, c a * ⟪(m.a i_1 j) ((m.a x i) Ψ), (destroy (↑i_1) (g a)) ((destroy (↑x) f) Ψ)⟫ -/ exact sum_comm_cycle
theorem amp_left {ι : Type} (Ψ i j f) {I : Finset ι} {g : ι → Space → ℝ} (h : ∀ a ∈ I, Rapid (g a)) (c : ι → ℝ) :
    m.amp Ψ i j (fun y => ∑ a ∈ I, c a * g a y) f = ∑ a ∈ I, c a * m.amp Ψ i j (g a) f := by
  simp only [← m.amp_swap Ψ i j _ f]; /-> ⊢ (m.amp Ψ j i f fun y => ∑ a ∈ I, c a * g a y) = ∑ x ∈ I, c x * m.amp Ψ j i f (g x) -/ exact m.amp_right _ _ _ _ h c
theorem destroy_add (s u) {f g : Space → ℝ} (hf : Rapid f) (hg : Rapid g) : destroy s (fun y => f y + g y) u = destroy s f u + destroy s g u := by
  simpa using destroy_sum s u (I := univ) (F := ![f, g]) (by simp [hf, hg]) fun _ => 1
theorem amp_add (Ψ i j h) {f g : Space → ℝ} (hf : Rapid f) (hg : Rapid g) : m.amp Ψ i j h (fun y => f y + g y) = m.amp Ψ i j h f + m.amp Ψ i j h g := by
  simp only [amp, destroy_add _ _ hf hg, inner_add_right, sum_add_distrib]
theorem amp_add' (Ψ i j h) {f g : Space → ℝ} (hf : Rapid f) (hg : Rapid g) : m.amp Ψ i j (fun y => f y + g y) h = m.amp Ψ i j f h + m.amp Ψ i j g h := by
  simp only [← m.amp_swap Ψ i j _ h]; /-> ⊢ (m.amp Ψ j i h fun y => f y + g y) = m.amp Ψ j i h f + m.amp Ψ j i h g -/ exact m.amp_add _ _ _ _ hf hg
theorem amp_le (Ψ : Fock) (v : Fin 6 → Fin 6 → Space → ℝ) (hv : ∀ i j, Rapid (v i j)) (f) (t : ℝ) :
    0 ≤ 4 * t ^ 2 * ∑ s : Fin 2, ⟪destroy s f Ψ, destroy s f Ψ⟫ + 4 * t * ∑ i : Fin 6, ∑ j : Fin 6, m.amp Ψ i j f (v i j) +
      ∑ I : Fin 6 × Fin 6, ∑ J : Fin 6 × Fin 6, (∫ y, v I.1 I.2 y * v J.1 J.2 y) * m.g2 Ψ Ψ I.1 I.2 J.1 J.2 + m.GG fun t i j => destroy t (v i j) Ψ := by
  let θ (s) := ∑ I : Fin 6 × SO, create I.2.1 (v I.1 I.2.2) (m.a I.2.1 I.2.2 (m.a s I.1 Ψ))
  have a (s) : ⟪θ s, θ s⟫ ≤ _ := m.theta_le Ψ v hv s
  --> a : ∀ (s : Fin 2), ⟪θ s, θ s⟫ ≤ ∑ i, ∑ j, ∑ k, ∑ l, (∫ (y : Space), v i j y * v k l y) * m.g1 ((m.a s ↑i) Ψ) ((m.a s ↑k) Ψ) ↑j ↑l + ∑ i, ∑ k, ⟪m.YY (fun t i j => (destroy (↑t) (v i j)) Ψ) s k i, m.YY (fun t i j => (destroy (↑t) (v i j)) Ψ) s k i⟫
  have b (s : Fin 2) := real_inner_self_nonneg (x := θ s + (2 * t) • destroy s f Ψ)
  --> b : ∀ (s : Fin 2), 0 ≤ ⟪θ s + (2 * t) • (destroy (↑s) f) Ψ, θ s + (2 * t) • (destroy (↑s) f) Ψ⟫
  simp only [real_inner_add_add_self, real_inner_smul_left, real_inner_smul_right] at b
  --> b : ∀ (s : Fin 2), 0 ≤ ⟪θ s, θ s⟫ + 2 * (2 * t * ⟪θ s, (destroy (↑s) f) Ψ⟫) + 2 * t * (2 * t * ⟪(destroy (↑s) f) Ψ, (destroy (↑s) f) Ψ⟫)
  have c : ∑ i : Fin 6, ∑ j : Fin 6, m.amp Ψ i j f (v i j) = ∑ s : Fin 2, ⟪θ s, destroy s f Ψ⟫ := by
    simp only [amp, θ, sum_inner, inner_create]; /-> ⊢ ∑ i, ∑ j, ∑ s, ∑ t, ⟪(m.a t ↑j) ((m.a s ↑i) Ψ), (destroy (↑t) (v i j)) ((destroy (↑s) f) Ψ)⟫ = ∑ x, ∑ x_1, ⟪(m.a x_1.2.1 ↑x_1.2.2) ((m.a x ↑x_1.1) Ψ), (destroy (↑x_1.2.1) (v x_1.1 x_1.2.2)) ((destroy (↑x) f) Ψ)⟫ -/ simp only [Fintype.sum_prod_type, Fin.sum_univ_two, sum_add_distrib]
  rw [c]; simp only [GG, g2, Fintype.sum_prod_type, Fin.sum_univ_two, mul_add, sum_add_distrib] at a ⊢
  --> a : ∀ (s : Fin 2), ⟪θ s, θ s⟫ ≤ … + (∑ x, ⟪m.YY … s 0 x, m.YY … s 0 x⟫ + ∑ x, ⟪m.YY (fun t i j => (destroy (↑t) (v i j)) Ψ) s 1 x, m.YY (fun t i j => (destroy (↑t) (v i j)) Ψ) s 1 x⟫)
  --> ⊢ (long)
  linear_combination a 0 + a 1 + b 0 + b 1
theorem g2_pos (Ψ) : PosKernel fun I J : ℕ × ℕ => m.g2 Ψ Ψ I.1 I.2 J.1 J.2 := by
  have this (u : ℕ × ℕ → Fock) : PosKernel fun a b => ⟪u a, u b⟫ := ⟨fun _ _ => real_inner_comm _ _, fun n t x =>
    (real_inner_self_nonneg (x := ∑ i, t i • u (x i))).trans_eq (by simp only [inner_ss, real_inner_smul_left, real_inner_smul_right]; /-> u : ℕ × ℕ → Fock;  n : ℕ;  t : Fin n → ℝ;  x : Fin n → ℕ × ℕ  ⊢ ∑ x_1, ∑ x_2, t x_2 * (t x_1 * ⟪u (x x_1), u (x x_2)⟫) = ∑ i, ∑ j, t i * ⟪u (x i), u (x j)⟫ * t j -/ sring)⟩
  simp only [g2, g1, Fin.sum_univ_two]
  --> ⊢ PosKernel fun I J => ⟪(m.a 0 I.2) ((m.a 0 I.1) Ψ), (m.a 0 J.2) ((m.a 0 J.1) Ψ)⟫ + ⟪(m.a 1 I.2) ((m.a 0 I.1) Ψ), (m.a 1 J.2) ((m.a 0 J.1) Ψ)⟫ + (⟪(m.a 0 I.2) ((m.a 1 I.1) Ψ), (m.a 0 J.2) ((m.a 1 J.1) Ψ)⟫ + ⟪(m.a 1 I.2) ((m.a 1 I.1) Ψ), (m.a 1 J.2) ((m.a 1 J.1) Ψ)⟫)
  exact ((this _).add (this _)).add ((this _).add (this _))

/-- The bound on the terms that leave the finite space. `B` factors the metric, and `ξ` are the whitened sources. -/
theorem tail_le (Ψ : Fock) {K N P : ℕ} (B : ℕ → Fin K → ℝ) (M : ℕ → ℕ → ℝ) (hM : ∀ a < K, ∀ b < K, M a b = ∑ x, B a x * B b x)
    (ξ : Fin K → Space → ℝ) (rξ : ∀ x, Rapid (ξ x)) (src md : ℕ → Space → ℝ) (hs : ∀ a < K, src a = fun y => ∑ x, B a x * ξ x y)
    (rm : ∀ p, Rapid (md p)) (ph : ∀ s, ∀ p < P, m.a s p Ψ = destroy s (md p) Ψ) (e p : ℕ → ℕ) (he : ∀ f < N, e f < K ∧ p f < K)
    (τ : Fin 6 → Fin 6 → ℕ → ℕ → ℝ) (w : Fin 6 → Fin 6 → ℕ → ℝ) (Sy : ℕ → ℕ → ℝ) (sy : ∀ a b, Sy a b = Sy b a)
    (hS : ∀ a b, ∫ y, (comb P md a y + comb N (src ∘ p) b y) ^ 2 ≤ ∑ q ∈ range P, a q ^ 2 + quad N Sy b) {s : ℝ} (s0 : 0 < s) (t : ℝ) :
    let MM := fun f g => M (e f) (e g) * M (p f) (p g)
    0 ≤ (4 * t ^ 2 + (1 + 1 / s) * ∑ i, ∑ j, (3 / 2 * quad N MM (w i j) + quad N MM (w j i) + 3 * quad N MM fun f => w i j f - w j i f)) *
        ∑ k : Fin 2, ∑ x, ⟪destroy k (ξ x) Ψ, destroy k (ξ x) Ψ⟫ +
      4 * t * ∑ i : Fin 6, ∑ j : Fin 6, (∑ q ∈ range P, ∑ a ∈ range K, τ i j q a * m.amp Ψ i j (src a) (md q) + ∑ f ∈ range N, w i j f * m.amp Ψ i j (src (e f)) (src (p f))) +
      ∑ I : Fin 6 × Fin 6, ∑ J : Fin 6 × Fin 6, (∑ q ∈ range P, bil K K M (τ I.1 I.2 q) (τ J.1 J.2 q) +
        bil N N (fun f g => M (e f) (e g) * Sy f g) (w I.1 I.2) (w J.1 J.2)) * m.g2 Ψ Ψ I.1 I.2 J.1 J.2 +
      (1 + s) * Gex (m.g1 Ψ Ψ) (m.g2 Ψ Ψ) P fun i j q k l r => bil K K M (τ i j q) (τ k l r) := by
  intro MM
  --> MM : ℕ → ℕ → ℝ  ⊢ (long)
  obtain ⟨a, ea⟩ : ∃ a : Fin K → Fin 6 → Fin 6 → ℕ → ℝ, ∀ x i j q, a x i j q = ∑ k ∈ range K, τ i j q k * B k x := ⟨_, fun _ _ _ _ => rfl⟩
  let b (x i j f) := w i j f * B (e f) x
  let v (x i j y) := comb P md (a x i j) y + comb N (src ∘ p) (b x i j) y
  have rs (f) (hf : f ∈ range N) : Rapid (src (p f)) := by rw [hs _ (he f (mem_range.1 hf)).2]; /-> ⊢ Rapid fun y => ∑ x, B (p f) x * ξ x y -/ fun_prop
  have r1 (c) : Rapid (comb P md c) := by unfold comb; /-> ⊢ Rapid fun x => ∑ i ∈ range P, c i * md i x -/ fun_prop
  have r2 (c) : Rapid (comb N (src ∘ p) c) := Rapid.sum _ fun f hf => (rs f hf).const_mul _
  have rv (x i j) : Rapid (v x i j) := (r1 _).add (r2 _)
  have aa (i j q k l r) : ∑ x, a x i j q * a x k l r = bil K K M (τ i j q) (τ k l r) := by
    simp only [ea, sum_mul_sum]; rw [← sum_comm_cycle]; refine scg fun c hc => scg fun d hd => ?_; rw [hM c hc d hd, mul_sum, sum_mul]; /-> c : ℕ;  hc : c < K;  d : ℕ;  hd : d < K  ⊢ ∑ z, τ i j q c * B c z * (τ k l r d * B d z) = ∑ i_1, τ i j q c * (B c i_1 * B d i_1) * τ k l r d -/ sring
  let T (u : ℕ → ℝ) (x y) := ∑ f ∈ range N, u f * B (e f) x * B (p f) y
  have TT (u) : ∑ x, ∑ y, T u x y ^ 2 = quad N MM u := by
    simp only [T, sq, sum_mul_sum]; rw [comm22]; refine scg fun c hc => scg fun d hd => ?_
    --> c : ℕ;  hc : c < N;  d : ℕ;  hd : d < N
    --> ⊢ ∑ a, ∑ b, u c * B (e c) a * B (p c) b * (u d * B (e d) a * B (p d) b) = u c * MM c d * u d
    simp only [MM, hM _ (he c hc).1 _ (he d hd).1, hM _ (he c hc).2 _ (he d hd).2]; rw [sum_mul_sum]; simp only [mul_sum, sum_mul]; /-> ⊢ … = ∑ x, ∑ i, u c * (B (e c) x * B (e d) x * (B (p c) i * B (p d) i)) * u d -/ sring
  set A := ∑ k : Fin 2, ∑ x, ⟪destroy k (ξ x) Ψ, destroy k (ξ x) Ψ⟫ with hA
  --> ⊢ 0 ≤ … * A + … + … + …
  have g (x) : m.GG (fun t i j => destroy t (v x i j) Ψ) ≤ (1 + s) * Gex (m.g1 Ψ Ψ) (m.g2 Ψ Ψ) P (fun i j q k l r => a x i j q * a x k l r) +
      (1 + 1 / s) * ((∑ i, ∑ j, (3 / 2 * ∑ y, T (w i j) x y ^ 2 + ∑ y, T (w j i) x y ^ 2 + 3 * ∑ y, T (fun f => w i j f - w j i f) x y ^ 2)) * A) := by
    have d (t : Fin 2) (i j) : destroy t (v x i j) Ψ = ∑ q ∈ range P, a x i j q • m.a t q Ψ + ∑ y, T (w i j) x y • destroy t (ξ y) Ψ := by
      rw [destroy_add _ _ (r1 _) (r2 _)]; congr 1
      --> ⊢ (destroy (↑t) (comb P md (a x i j))) Ψ = ∑ q ∈ range P, a x i j q • (m.a t q) Ψ
      · exact (destroy_sum _ _ (fun q _ => rm q) _).trans (scg fun q hq => by rw [ph t q hq])
      --> ⊢ (destroy (↑t) (comb N (src ∘ p) (b x i j))) Ψ = ∑ y, T (w i j) x y • (destroy (↑t) (ξ y)) Ψ
      · simp only [T, sum_smul]; rw [sum_comm]
        --> ⊢ … = ∑ y ∈ range N, ∑ x_1, (w i j y * B (e y) x * B (p y) x_1) • (destroy (↑t) (ξ x_1)) Ψ
        exact (destroy_sum _ _ rs _).trans (scg fun f hf => by rw [hs _ (he f hf).2, destroy_sum _ _ fun y _ => rξ y]; /-> f : ℕ;  hf : f < N  ⊢ b x i j f • ∑ a, B (p f) a • (destroy (↑t) (ξ a)) Ψ = ∑ x_1, (w i j f * B (e f) x * B (p f) x_1) • (destroy (↑t) (ξ x_1)) Ψ -/ simp only [smul_sum, smul_smul, b])
    simp only [d]; refine (m.GG_add s0 _ _).trans ?_; rw [GG_near]
    --> ⊢ (… + (1 + 1 / s) * m.GG fun t i j => ∑ y, T (w i j) x y • (destroy (↑t) (ξ y)) Ψ) ≤ ((1 + s) * Gex (m.g1 Ψ Ψ) (m.g2 Ψ Ψ) P fun i j q k l r => a x i j q * a x k l r) + …
    refine add_le_add_right (mul_le_mul_of_nonneg_left ((m.GG_far _ _).trans_eq ?_) (by positivity)) _
    --> ⊢ (∑ i, ∑ j, (… + 3 * ∑ y, (T (w i j) x y - T (w j i) x y) ^ 2)) * ∑ t, ∑ y, ⟪(destroy (↑t) (ξ y)) Ψ, (destroy (↑t) (ξ y)) Ψ⟫ = (∑ i, ∑ j, (3 / 2 * ∑ y, T (w i j) x y ^ 2 + ∑ y, T (w j i) x y ^ 2 + …)) * A
    simp only [T, sub_mul, sum_sub_distrib, hA]
  have o (x) : ∑ I : Fin 6 × Fin 6, ∑ J : Fin 6 × Fin 6, (∫ y, v x I.1 I.2 y * v x J.1 J.2 y) * m.g2 Ψ Ψ I.1 I.2 J.1 J.2 ≤
      ∑ I : Fin 6 × Fin 6, ∑ J : Fin 6 × Fin 6, (∑ q ∈ range P, a x I.1 I.2 q * a x J.1 J.2 q + bil N N Sy (b x I.1 I.2) (b x J.1 J.2)) * m.g2 Ψ Ψ I.1 I.2 J.1 J.2 := by
    have k : PosKernel fun I J : Fin 6 × Fin 6 => ∑ q ∈ range P, a x I.1 I.2 q * a x J.1 J.2 q + bil N N Sy (b x I.1 I.2) (b x J.1 J.2) - ∫ y, v x I.1 I.2 y * v x J.1 J.2 y := by
      refine ⟨fun I J => ?_, fun n c z => ?_⟩
      --> I J : Fin 6 × Fin 6
      --> ⊢ … = ∑ q ∈ range P, a x J.1 J.2 q * a x I.1 I.2 q + bil N N Sy (b x J.1 J.2) (b x I.1 I.2) - ∫ (y : Space), v x J.1 J.2 y * v x I.1 I.2 y
      · simp only [mul_comm (v x I.1 I.2 _), mul_comm (a x I.1 I.2 _)]; congr 2; rw [bil, sum_comm]; /-> ⊢ ∑ y ∈ range N, ∑ x_1 ∈ range N, b x I.1 I.2 x_1 * Sy x_1 y * b x J.1 J.2 y = … -/ exact scg fun _ _ => scg fun _ _ => by rw [sy]; /-> x✝² : x✝³ < N;  x✝ : x✝¹ < N  ⊢ b x I.1 I.2 x✝¹ * Sy x✝³ x✝¹ * b x J.1 J.2 x✝³ = b x J.1 J.2 x✝³ * Sy x✝³ x✝¹ * b x I.1 I.2 x✝¹ -/ ring
      --> n : ℕ;  c : Fin n → ℝ;  z : Fin n → Fin 6 × Fin 6
      --> ⊢ 0 ≤ ∑ i, ∑ j, c i * (∑ q ∈ range P, a x (z i).1 (z i).2 q * a x (z j).1 (z j).2 q + bil N N Sy (b x (z i).1 (z i).2) (b x (z j).1 (z j).2) - ∫ (y : Space), v x (z i).1 (z i).2 y * v x (z j).1 (z j).2 y) * c j
      simp only [mul_sub, sub_mul, mul_add, add_mul, sum_sub_distrib, sum_add_distrib, sub_nonneg]
      --> ⊢ ∑ x_1, ∑ x_2, (c x_1 * ∫ (y : Space), v x (z x_1).1 (z x_1).2 y * v x (z x_2).1 (z x_2).2 y) * c x_2 ≤ ∑ x_1, ∑ x_2, (c x_1 * ∑ q ∈ range P, a x (z x_1).1 (z x_1).2 q * a x (z x_2).1 (z x_2).2 q) * c x_2 + ∑ x_1, ∑ x_2, c x_1 * bil N N Sy (b x (z x_1).1 (z x_1).2) (b x (z x_2).1 (z x_2).2) * c x_2
      rw [← integral_sum_mul_sum _ _ _ _ fun i _ j _ => by have := rv x; generalize v x = y at this; /-> i : Fin n;  x✝¹ : i ∈ univ;  j : Fin n;  x✝ : j ∈ univ;  y : Fin 6 → Fin 6 → Space → ℝ;  this : ∀ (i j : Fin 6), Rapid (y i j)  ⊢ Integrable (fun x => y (z i).1 (z i).2 x * y (z j).1 (z j).2 x) volume -/ fun_prop]
      --> ⊢ ∫ (x_1 : Space), (∑ i, c i * v x (z i).1 (z i).2 x_1) * ∑ j, c j * v x (z j).1 (z j).2 x_1 ≤ …
      convert hS (fun q => ∑ i, c i * a x (z i).1 (z i).2 q) (fun q => ∑ i, c i * b x (z i).1 (z i).2 q) using 2
      --> ⊢ (fun x_1 => …) = fun y => (comb P md (fun q => ∑ i, c i * a x (z i).1 (z i).2 q) y + comb N (src ∘ p) (fun q => ∑ i, c i * b x (z i).1 (z i).2 q) y) ^ 2
      · ext y; rw [← sq]; congr 1; simp only [v, comb, mul_add, sum_add_distrib, mul_sum, sum_mul, mul_assoc]; /-> y : Space  ⊢ ∑ x_1, ∑ i ∈ range P, c x_1 * (a x (z x_1).1 (z x_1).2 i * md i y) + ∑ x_1, ∑ i ∈ range N, c x_1 * (b x (z x_1).1 (z x_1).2 i * (src ∘ p) i y) = ∑ x_1 ∈ range P, ∑ x_2, c x_2 * (a x (z x_2).1 (z x_2).2 x_1 * md x_1 y) + ∑ x_1 ∈ range N, ∑ x_2, c x_2 * (b x (z x_2).1 (z x_2).2 x_1 * (src ∘ p) x_1 y) -/ congr 1 <;> exact sum_comm
      --> ⊢ … = ∑ q ∈ range P, (∑ i, c i * a x (z i).1 (z i).2 q) ^ 2
      · simp only [sq, sum_mul_sum]; simp only [mul_sum, sum_mul]; rw [sum_comm_cycle]; /-> ⊢ ∑ z_1 ∈ range P, ∑ x_1, ∑ y, c x_1 * (a x (z x_1).1 (z x_1).2 z_1 * a x (z y).1 (z y).2 z_1) * c y = ∑ x_1 ∈ range P, ∑ i, ∑ j, c i * a x (z i).1 (z i).2 x_1 * (c j * a x (z j).1 (z j).2 x_1) -/ sring
      --> ⊢ … = quad N Sy fun q => ∑ i, c i * b x (z i).1 (z i).2 q
      · exact (quad_conj _ _ _).symm
    have := (k.mul ((m.g2_pos Ψ).comp fun I : Fin 6 × Fin 6 => ((I.1 : ℕ), (I.2 : ℕ)))).sum_nonneg univ (fun _ => 1) id
    --> this : 0 ≤ ∑ i, ∑ j, 1 * ((∑ q ∈ range P, a x (id i).1 (id i).2 q * a x (id j).1 (id j).2 q + bil N N Sy (b x (id i).1 (id i).2) (b x (id j).1 (id j).2) - ∫ (y : Space), v x (id i).1 (id i).2 y * v x (id j).1 (id j).2 y) * m.g2 Ψ Ψ (↑(id i).1, ↑(id i).2).1 (↑(id i).1, ↑(id i).2).2 (↑(id j).1, ↑(id j).2).1 (↑(id j).1, ↑(id j).2).2) * 1
    simpa only [id, one_mul, mul_one, sub_mul, sum_sub_distrib, sub_nonneg] using this
  refine (sum_nonneg (s := univ) fun x _ => (m.amp_le Ψ (v x) (rv x) (ξ x) t).trans (add_le_add (add_le_add_right (o x) _) (g x))).trans_eq ?_
  have e1 : ∑ x, ∑ i : Fin 6, ∑ j : Fin 6, m.amp Ψ i j (ξ x) (v x i j) = ∑ i : Fin 6, ∑ j : Fin 6,
      (∑ q ∈ range P, ∑ a ∈ range K, τ i j q a * m.amp Ψ i j (src a) (md q) + ∑ f ∈ range N, w i j f * m.amp Ψ i j (src (e f)) (src (p f))) := by
    rw [← sum_comm_cycle]; congr! 2 with i _ j
    --> i : Fin 6;  a✝¹ : i ∈ univ;  j : Fin 6;  a✝ : j ∈ univ
    --> ⊢ ∑ z, m.amp Ψ (↑i) (↑j) (ξ z) (v z i j) = … + …
    simp only [v, m.amp_add _ _ _ _ (r1 _) (r2 _), sum_add_distrib]; unfold comb
    --> ⊢ ((∑ x, m.amp Ψ (↑i) (↑j) (ξ x) fun x_1 => ∑ i_1 ∈ range P, a x i j i_1 * md i_1 x_1) + ∑ x, m.amp Ψ (↑i) (↑j) (ξ x) fun x_1 => ∑ i_1 ∈ range N, b x i j i_1 * (src ∘ p) i_1 x_1) = …
    simp only [Function.comp, m.amp_right _ _ _ _ rs, m.amp_right _ _ _ _ fun q (_ : q ∈ range P) => rm q]
    --> ⊢ ∑ x, ∑ a_1 ∈ range P, a x i j a_1 * m.amp Ψ (↑i) (↑j) (ξ x) (md a_1) + ∑ x, ∑ a ∈ range N, b x i j a * m.amp Ψ (↑i) (↑j) (ξ x) (src (p a)) = …
    congr 1 <;> rw [sum_comm] <;> refine scg fun q hq => ?_
    --> q : ℕ;  hq : q < P
    --> ⊢ ∑ x, a x i j q * m.amp Ψ (↑i) (↑j) (ξ x) (md q) = ∑ a ∈ range K, τ i j q a * m.amp Ψ (↑i) (↑j) (src a) (md q)
    · simp only [ea, sum_mul]; rw [sum_comm]; refine scg fun k hk => ?_; rw [hs k hk, m.amp_left _ _ _ _ fun y _ => rξ y, mul_sum]; /-> k : ℕ;  hk : k < K  ⊢ ∑ x, τ i j q k * B k x * m.amp Ψ (↑i) (↑j) (ξ x) (md q) = ∑ i_1, τ i j q k * (B k i_1 * m.amp Ψ (↑i) (↑j) (ξ i_1) (md q)) -/ sring
    --> q : ℕ;  hq : q < N
    --> ⊢ ∑ x, b x i j q * m.amp Ψ (↑i) (↑j) (ξ x) (src (p q)) = w i j q * m.amp Ψ (↑i) (↑j) (src (e q)) (src (p q))
    · rw [hs _ (he q hq).1, m.amp_left _ _ _ _ fun y _ => rξ y, mul_sum]; /-> ⊢ … = ∑ i_1, w i j q * (B (e q) i_1 * m.amp Ψ (↑i) (↑j) (ξ i_1) (src (p q))) -/ simp only [b, mul_assoc]
  have e2 (i j k l) : ∑ x, bil N N Sy (b x i j) (b x k l) = bil N N (fun f g => M (e f) (e g) * Sy f g) (w i j) (w k l) := by
    simp only [bil]; rw [← sum_comm_cycle]; refine scg fun c hc => scg fun d hd => ?_
    --> c : ℕ;  hc : c < N;  d : ℕ;  hd : d < N
    --> ⊢ ∑ z, b z i j c * Sy c d * b z k l d = w i j c * (M (e c) (e d) * Sy c d) * w k l d
    simp only [hM _ (he c hc).1 _ (he d hd).1, mul_sum, sum_mul, b]; /-> ⊢ ∑ x, w i j c * B (e c) x * Sy c d * (w k l d * B (e d) x) = ∑ i_1, w i j c * (B (e c) i_1 * B (e d) i_1 * Sy c d) * w k l d -/ sring
  rw [sum_add_distrib, sum_add_distrib, sum_add_distrib, sum_add_distrib, ← mul_sum, ← mul_sum, ← mul_sum, ← mul_sum, ← sum_mul, e1, Gex_sum, sum_comm, ← hA]
  have cy {α β : Type} [Fintype α] [Fintype β] (f : Fin K → α → β → ℝ) : ∑ x, ∑ i, ∑ j, f x i j = ∑ i, ∑ j, ∑ x, f x i j := sum_comm_cycle.symm
  rw [cy, cy]
  have cz (f : Fin K → ℕ → ℝ) : ∑ x, ∑ q ∈ range P, f x q = ∑ q ∈ range P, ∑ x, f x q := sum_comm
  simp only [← sum_mul, sum_add_distrib, ← mul_sum, TT, e2, cz, aa]; ring
end CAR
end HO
end
end

-- Module Low
section
noncomputable section
set_option maxHeartbeats 600000
namespace HO
open QM Numerics Finset Fock
local notation "⟪" x ", " y "⟫" => inner ℝ x y

theorem metric_tri (n) (x y : ℕ → ℝ) : bil n n metric x y = ∑ a ∈ range n, x a * (∑ b ∈ range a, metricT a b * y b + metricT a a * y a / 2) +
    ∑ a ∈ range n, y a * (∑ b ∈ range a, metricT a b * x b + metricT a a * x a / 2) := by
  induction n with
  --> ⊢ bil 0 0 metric x y = ∑ a ∈ range 0, … + ∑ a ∈ range 0, …
  | zero => simp [bil]
  | succ n ih =>
    --> ih : bil n n metric x y = ∑ a ∈ range n, x a * (∑ b ∈ range a, metricT a b * y b + metricT a a * y a / 2) + ∑ a ∈ range n, y a * (∑ b ∈ range a, metricT a b * x b + metricT a a * x a / 2)
    --> ⊢ bil (n + 1) (n + 1) metric x y = ∑ a ∈ range (n + 1), … + ∑ a ∈ range (n + 1), …
    have a : ∑ i ∈ range n, x i * metric i n * y n = y n * ∑ b ∈ range n, metricT n b * x b := by rw [mul_sum]; /-> ⊢ ∑ i ∈ range n, x i * metric i n * y n = ∑ i ∈ range n, y n * (metricT n i * x i) -/ exact scg fun i hi => by rw [metric, if_neg (by omega)]; /-> i : ℕ;  hi : i < n  ⊢ x i * metricT n i * y n = y n * (metricT n i * x i) -/ ring
    have b : ∑ i ∈ range n, x n * metric n i * y i = x n * ∑ b ∈ range n, metricT n b * y b := by rw [mul_sum]; /-> ⊢ ∑ i ∈ range n, x n * metric n i * y i = ∑ i ∈ range n, x n * (metricT n i * y i) -/ exact scg fun i hi => by rw [metric, if_pos hi.le]; /-> i : ℕ;  hi : i < n  ⊢ x n * metricT n i * y i = x n * (metricT n i * y i) -/ ring
    simp only [bil, sum_range_succ, sum_add_distrib] at ih ⊢; rw [ih, a, b, metric, if_pos le_rfl]; /-> ih : ∑ i ∈ range n, ∑ j ∈ range n, x i * metric i j * y j = …  ⊢ (long) -/ ring
theorem tau_tri (i j q k l r) : bil nK nK metric (tau i j q) (tau k l r) = tauK i j q k l r + tauK k l r i j q := metric_tri _ _ _
theorem src_lo {p} (hp : p < nB) : src p = md 0 p := funext fun _ => if_pos hp
theorem thc_eq (f) : thc f = fun y => src (nB + f) y + comb (nP 0) (md 0) (fm 0 (nB + f)) y := by
  ext y; rw [src, tr, if_neg (by omega)]; /-> y : Space  ⊢ thc f y = sg 0 (nB + f) y - ∑ p ∈ range (nP 0), fm 0 (nB + f) p * ∑ m ∈ range nB, mc 0 p m * sg 0 m y + … -/ exact (sub_add_cancel _ _).symm

theorem tail_bound (h : OneFacts) (hp : Pair.Facts) (hc : Cert.Facts) (m : CAR) (Ψ : Fock) (ph : ∀ s, ∀ p < nB, m.a s p Ψ = destroy s (md 0 p) Ψ)
    {B : ℕ → Fin nK → ℝ} {ξ : Fin nK → Space → ℝ} (hB : ∀ a < nK, ∀ b < nK, metric a b = ∑ x, B a x * B b x) (tξ : ∀ x, Trial (ξ x))
    (hs : ∀ a < nK, src a = fun y => ∑ x, B a x * ξ x y) (p2 : ∀ i j, ∀ p < nB, ∀ q < nB, m.amp Ψ i j (md 0 p) (md 0 q) = m.g2 Ψ Ψ i j p q) :
    (S4 fun p q r s => (if p < 6 ∧ q < 6 ∧ s < nP 0 then finT p q r s else 0) * m.g2 Ψ Ψ p q r s) - ExF (m.g1 Ψ Ψ) (m.g2 Ψ Ψ) ≤
    ∑ k : Fin 2, ∑ x, ⟪destroy k (ξ x) Ψ, destroy k (ξ x) Ψ⟫ + ∑ i ∈ range 6, ∑ j ∈ range 6, ∑ f ∈ range nT, wij i j f * m.amp Ψ i j (thc f) (thc (mate f)) := by
  obtain ⟨-, h6, hP⟩ := h.s.1
  --> h6 : 6 ≤ nP 0;  hP : nP 0 ≤ nB
  have h6' := h6.trans hP
  --> h6' : 6 ≤ nB
  obtain ⟨t0, s0, kap⟩ := hc.2.2.2.2.1
  --> t0 : 0 < parT;  s0 : 0 < parS;  kap : 4 * parT ^ 2 + (1 + 1 / parS) * kappa ≤ 4 * parT
  have mt := hp.2.2.2.1
  --> mt : ∀ f < nT, mate f < nT ∧ mate (mate f) = f
  have lk {f} (hf : f < nT) : nB + f < nK := by unfold nK; omega
  have tm := tmd h
  --> tm : ∀ (p : ℕ), Trial (md 0 p)
  have rm (p) (_ : p ∈ range (nP 0)) := (tm p).rapid
  --> rm : ∀ p ∈ range (nP 0), Rapid (md 0 p)
  have T := m.tail_le Ψ (N := nT) (P := nP 0) B metric hB ξ (fun x => (tξ x).rapid) src (md 0) hs (fun p => (tm p).rapid) (fun s p hp => ph s p (by omega))
    (nB + ·) (fun f => nB + mate f) (fun f hf => ⟨lk hf, lk (mt f hf).1⟩) (fun i j => tau i j) (fun i j => wij i j) outS
    (fun f g => by simp only [outS, pW, mul_comm (fm 0 (nB + mate f) _), add_comm (fa 0 (nB + mate f)), mul_comm (fa 0 (nB + mate f)), sub_sq_comm (fx 0 (nB + mate f) _)])
    (fun a b => by
      --> a b : ℕ → ℝ
      --> ⊢ ∫ (y : Space), (comb (nP 0) (md 0) a y + comb nT (src ∘ fun f => nB + mate f) b y) ^ 2 ≤ ∑ q ∈ range (nP 0), a q ^ 2 + quad nT outS b
      let u (p) := ∑ f ∈ range nT, b f * fm 0 (nB + mate f) p
      have e (y) : comb (nP 0) (md 0) a y + comb nT (src ∘ fun f => nB + mate f) b y = comb nT (fun f => thc (mate f)) b y + comb (nP 0) (md 0) (fun p => a p - u p) y := by
        simp only [thc_eq, comb, u, sub_mul, mul_add, sum_add_distrib, sum_sub_distrib, sum_mul, mul_sum, mul_assoc, Function.comp]; rw [sum_comm]; /-> ⊢ ∑ i ∈ range (nP 0), a i * md 0 i y + ∑ x ∈ range nT, b x * src (nB + mate x) y = ∑ x ∈ range nT, b x * src (nB + mate x) y + ∑ y_1 ∈ range (nP 0), ∑ x ∈ range nT, b x * (fm 0 (nB + mate x) y_1 * md 0 y_1 y) + (∑ x ∈ range (nP 0), a x * md 0 x y - ∑ x ∈ range (nP 0), ∑ x_1 ∈ range nT, b x_1 * (fm 0 (nB + mate x_1) x * md 0 x y)) -/ ring
      have tt : ∀ f < nT, Trial (thc (mate f)) := fun f hf => tthc h (mt f hf).1
      have tm' : ∀ p < nP 0, Trial (md 0 p) := fun p _ => tm p
      have t1 := trial_comb tt b; have t2 := trial_comb tm' fun p => a p - u p
      --> t1 : Trial (comb nT (fun i => thc (mate i)) b);  t2 : Trial (comb (nP 0) (md 0) fun p => a p - u p)
      simp only [e, add_sq, mul_assoc]; simp only [sq]
      --> ⊢ ∫ (y : Space), comb nT (fun f => thc (mate f)) b y * comb nT (fun f => thc (mate f)) b y + 2 * (comb nT (fun f => thc (mate f)) b y * comb (nP 0) (md 0) (fun p => a p - u p) y) + comb (nP 0) (md 0) (fun p => a p - u p) y * comb (nP 0) (md 0) (fun p => a p - u p) y ≤ ∑ x ∈ range (nP 0), a x * a x + quad nT outS b
      rw [integral_add (by fun_prop) (by fun_prop), integral_add (by fun_prop) (by fun_prop), integral_const_mul,
        int_comb1 tt tt fun f hf g hg => pW_eq (fa0 h (lk (mt f hf).1)) (fa0 h (lk (mt g hg).1)),
        int_comb1 tt tm' fun f hf p _ => fm_eq h.g two_pos (h.s.1.1 ▸ lk (mt f hf).1) p, int_comb1 tm' tm' fun p _ q _ => mm_eq h.g two_pos p q]
      --> ⊢ ((bil nT nT (fun f g => pW 0 (nB + mate f) (nB + mate g)) b b + 2 * bil nT (nP 0) (fun f p => fm 0 (nB + mate f) p) b fun p => a p - u p) + bil (nP 0) (nP 0) (mm 0) (fun p => a p - u p) fun p => a p - u p) ≤ …
      have q := quad_le hc.2.2.2.1.2 fun p => a p - u p
      --> q : (quad (nP 0) (mm 0) fun p => a p - u p) ≤ quad (nP 0) dl fun p => a p - u p
      have e1 (x : ℕ → ℝ) : quad (nP 0) dl x = ∑ p ∈ range (nP 0), x p * x p := scg fun p hp => by simp [dl_eq, hp]
      have e2 (x : ℕ → ℝ) : bil nT (nP 0) (fun f p => fm 0 (nB + mate f) p) b x = ∑ p ∈ range (nP 0), u p * x p := by simp only [u, sum_mul]; /-> ⊢ … = ∑ x_1 ∈ range (nP 0), ∑ i ∈ range nT, b i * fm 0 (nB + mate i) x_1 * x x_1 -/ exact sum_comm
      have e3 : quad nT (fun f g => ∑ p ∈ range (nP 0), fm 0 (nB + mate f) p * fm 0 (nB + mate g) p) b = ∑ p ∈ range (nP 0), u p * u p := by
        rw [quad_sum]; simp only [quad, u, sum_mul_sum]; /-> ⊢ ∑ a ∈ range (nP 0), ∑ x ∈ range nT, ∑ x_1 ∈ range nT, b x * (fm 0 (nB + mate x) a * fm 0 (nB + mate x_1) a) * b x_1 = ∑ x ∈ range (nP 0), ∑ i ∈ range nT, ∑ j ∈ range nT, b i * fm 0 (nB + mate i) x * (b j * fm 0 (nB + mate j) x) -/ sring
      unfold outS; rw [quad_sub, e3, e2, bil_self, bil_self]; rw [e1] at q
      --> q : (quad (nP 0) (mm 0) fun p => a p - u p) ≤ ∑ p ∈ range (nP 0), (a p - u p) * (a p - u p)
      --> ⊢ (quad nT … b + 2 * ∑ p ∈ range (nP 0), u p * (a p - u p) + quad (nP 0) (mm 0) fun p => a p - u p) ≤ ∑ x ∈ range (nP 0), a x * a x + (quad nT (fun f g => pW 0 (nB + mate f) (nB + mate g)) b - ∑ p ∈ range (nP 0), u p * u p)
      simp only [mul_sub, sub_mul, sum_sub_distrib, mul_comm (u _) (a _)] at q ⊢; linarith) s0 parT
  have A0 : 0 ≤ ∑ k : Fin 2, ∑ x, ⟪destroy k (ξ x) Ψ, destroy k (ξ x) Ψ⟫ := sum_nonneg fun _ _ => sum_nonneg fun _ _ => real_inner_self_nonneg
  have hk (x i j k l) : bil nT nT (had x) (wij i j) (wij k l) = hadK x i j k l := bil_eq ..
  let X (i j a q : ℕ) := (if a < nP 0 then ∑ f ∈ range nT, wij i j f * fm 0 (nB + f) a * fm 0 (nB + mate f) q else 0) - tauM i j q a
  have fin {A k U G X F E W Z : ℝ} (A0 : 0 ≤ A) (T : 0 ≤ (4 * parT ^ 2 + (1 + 1 / parS) * k) * A + 4 * parT * U + G + (1 + parS) * X)
      (a : k = kappa) (b : W = U + Z) (c : F = Z - G / (4 * parT)) (d : E = exC * X) : F - E ≤ A + W := by
    subst a b c d; rw [exC]; field_simp; /-> T : 0 ≤ (4 * parT ^ 2 + (1 + 1 / parS) * kappa) * A + 4 * parT * U + G + (1 + parS) * X  ⊢ Z * 4 * parT - G - (1 + parS) * X ≤ 4 * parT * (A + (U + Z)) -/ linarith [mul_le_mul_of_nonneg_right kap A0]
  refine fin (Z := ∑ i : Fin 6, ∑ j : Fin 6, ∑ a ∈ range nB, ∑ q ∈ range (nP 0), X i j a q * m.g2 Ψ Ψ i j a q) A0 T ?_ ?_ ?_ ?_ <;> clear T fin
  --> ⊢ ∑ i, ∑ j, (3 / 2 * quad nT (fun f g => metric (nB + f) (nB + g) * metric (nB + mate f) (nB + mate g)) (wij ↑i ↑j) + quad nT (fun f g => metric (nB + f) (nB + g) * metric (nB + mate f) (nB + mate g)) (wij ↑j ↑i) + 3 * quad nT (fun f g => metric (nB + f) (nB + g) * metric (nB + mate f) (nB + mate g)) fun f => wij (↑i) (↑j) f - wij (↑j) (↑i) f) = kappa
  · rw [kappa, sum_range]; refine sum_congr rfl fun i _ => ?_; rw [sum_range]; refine sum_congr rfl fun j _ => ?_
    --> i : Fin 6;  x✝¹ : i ∈ univ;  j : Fin 6;  x✝ : j ∈ univ
    --> ⊢ … = 9 / 2 * hadK 1 ↑i ↑j ↑i ↑j + 4 * hadK 1 ↑j ↑i ↑j ↑i - 3 * hadK 1 ↑i ↑j ↑j ↑i - 3 * hadK 1 ↑j ↑i ↑i ↑j
    simp only [← hk, bil, quad, had, one_ne_zero, if_false, mul_sum, ← sum_add_distrib, ← sum_sub_distrib]; sring
  --> ⊢ … = ∑ i, ∑ j, (∑ q ∈ range (nP 0), ∑ a ∈ range nK, tau (↑i) (↑j) q a * m.amp Ψ (↑i) (↑j) (src a) (md 0 q) + ∑ f ∈ range nT, wij (↑i) (↑j) f * m.amp Ψ (↑i) (↑j) (src (nB + f)) (src (nB + mate f))) + ∑ i, ∑ j, ∑ a ∈ range nB, ∑ q ∈ range (nP 0), X (↑i) (↑j) a q * m.g2 Ψ Ψ (↑i) (↑j) a q
  · rw [sum_range, ← sum_add_distrib]; simp only [sum_range (n := 6), ← sum_add_distrib (s := univ)]
    --> ⊢ ∑ x, ∑ i, ∑ f ∈ range nT, wij (↑x) (↑i) f * m.amp Ψ (↑x) (↑i) (thc f) (thc (mate f)) = ∑ x, ∑ x_1, (∑ q ∈ range (nP 0), ∑ a ∈ range nK, tau (↑x) (↑x_1) q a * m.amp Ψ (↑x) (↑x_1) (src a) (md 0 q) + ∑ f ∈ range nT, wij (↑x) (↑x_1) f * m.amp Ψ (↑x) (↑x_1) (src (nB + f)) (src (nB + mate f)) + ∑ a ∈ range nB, ∑ q ∈ range (nP 0), X (↑x) (↑x_1) a q * m.g2 Ψ Ψ (↑x) (↑x_1) a q)
    let pr (f) := comb (nP 0) (md 0) (fm 0 (nB + f))
    have rp (f) : Rapid (pr f) := (trial_comb (fun p _ => tm p) _).rapid
    have sw : ∑ i : Fin 6, ∑ j : Fin 6, ∑ f ∈ range nT, wij i j f * m.amp Ψ i j (pr f) (src (nB + mate f)) =
        ∑ i : Fin 6, ∑ j : Fin 6, ∑ f ∈ range nT, wij i j f * m.amp Ψ i j (src (nB + f)) (pr (mate f)) := by
      rw [sum_comm]; refine sum_congr rfl fun i _ => sum_congr rfl fun j _ => ?_
      --> i : Fin 6;  x✝¹ : i ∈ univ;  j : Fin 6;  x✝ : j ∈ univ
      --> ⊢ ∑ f ∈ range nT, wij (↑j) (↑i) f * m.amp Ψ (↑j) (↑i) (pr f) (src (nB + mate f)) = …
      rw [← sum_perm (g := mate) fun f hf => ⟨(mt f hf).1, fun g hg => by have := mt f hf; have := mt g hg; /-> f : ℕ;  hf : f < nT;  g : ℕ;  hg : g < nT;  this✝ : mate f < nT ∧ mate (mate f) = f;  this : mate g < nT ∧ mate (mate g) = g  ⊢ mate f ≠ mate g ∨ f = g -/ grind⟩]
      --> ⊢ ∑ k ∈ range nT, wij (↑j) (↑i) (mate k) * m.amp Ψ (↑j) (↑i) (pr (mate k)) (src (nB + mate (mate k))) = …
      exact scg fun f hf => by rw [hc.1 i i.2 j j.2 f hf, (mt f hf).2, m.amp_swap]
    have can {x y a b : ℝ} (e : a = b) (k : x + b = y + a) : x = y := by linarith
    refine can sw ?_; simp only [← sum_add_distrib (s := univ)]; refine sum_congr rfl fun i _ => sum_congr rfl fun j _ => ?_
    --> i : Fin 6;  x✝¹ : i ∈ univ;  j : Fin 6;  x✝ : j ∈ univ  ⊢ (long)
    have a1 (g f) : m.amp Ψ i j g (pr f) = ∑ q ∈ range (nP 0), fm 0 (nB + f) q * m.amp Ψ i j g (md 0 q) := m.amp_right _ _ _ _ rm _
    have a2 (g f) : m.amp Ψ i j (pr f) g = ∑ q ∈ range (nP 0), fm 0 (nB + f) q * m.amp Ψ i j (md 0 q) g := m.amp_left _ _ _ _ rm _
    have e1 : ∑ q ∈ range (nP 0), ∑ a ∈ range nK, tau i j q a * m.amp Ψ i j (src a) (md 0 q) =
        ∑ a ∈ range nB, ∑ q ∈ range (nP 0), tauM i j q a * m.g2 Ψ Ψ i j a q + 2 * ∑ f ∈ range nT, wij i j f * m.amp Ψ i j (src (nB + f)) (pr (mate f)) := by
      rw [sum_comm, nK, sum_range_add]; congr 1
      --> ⊢ ∑ x ∈ range nB, ∑ x_1 ∈ range (nP 0), tau (↑i) (↑j) x_1 x * m.amp Ψ (↑i) (↑j) (src x) (md 0 x_1) = …
      · exact scg fun a ha => scg fun q hq => by rw [tau, if_pos ha, src_lo ha, p2 _ _ a ha q (by omega)]
      --> ⊢ ∑ x ∈ range nT, ∑ x_1 ∈ range (nP 0), tau (↑i) (↑j) x_1 (nB + x) * m.amp Ψ (↑i) (↑j) (src (nB + x)) (md 0 x_1) = …
      · simp only [a1, mul_sum]; /-> ⊢ … = ∑ x ∈ range nT, ∑ i_1 ∈ range (nP 0), 2 * (wij (↑i) (↑j) x * (fm 0 (nB + mate x) i_1 * m.amp Ψ (↑i) (↑j) (src (nB + x)) (md 0 i_1))) -/ exact scg fun f _ => scg fun q _ => by rw [tau, if_neg (by omega), Nat.add_sub_cancel_left]; /-> f : ℕ;  x✝¹ : f < nT;  q : ℕ;  x✝ : q < nP 0  ⊢ 2 * wij (↑i) (↑j) f * fm 0 (nB + mate f) q * m.amp Ψ (↑i) (↑j) (src (nB + f)) (md 0 q) = 2 * (wij (↑i) (↑j) f * (fm 0 (nB + mate f) q * m.amp Ψ (↑i) (↑j) (src (nB + f)) (md 0 q))) -/ ring
    have e2 : ∑ a ∈ range nB, ∑ q ∈ range (nP 0), X i j a q * m.g2 Ψ Ψ i j a q = ∑ f ∈ range nT, wij i j f * m.amp Ψ i j (pr f) (pr (mate f)) -
        ∑ a ∈ range nB, ∑ q ∈ range (nP 0), tauM i j q a * m.g2 Ψ Ψ i j a q := by
      simp only [X, sub_mul, sum_sub_distrib, ite_mul, zero_mul, sum_ite_irrel, sum_const_zero, cut hP, a2]; congr 1
      --> ⊢ ∑ i_1 ∈ range (nP 0), ∑ x ∈ range (nP 0), (∑ f ∈ range nT, wij (↑i) (↑j) f * fm 0 (nB + f) i_1 * fm 0 (nB + mate f) x) * m.g2 Ψ Ψ (↑i) (↑j) i_1 x = ∑ x ∈ range nT, wij (↑i) (↑j) x * ∑ q ∈ range (nP 0), fm 0 (nB + x) q * m.amp Ψ (↑i) (↑j) (md 0 q) (pr (mate x))
      simp only [a1, mul_sum, sum_mul]; rw [sum_comm_cycle]
      --> ⊢ ∑ z ∈ range nT, ∑ x ∈ range (nP 0), ∑ y ∈ range (nP 0), wij (↑i) (↑j) z * fm 0 (nB + z) x * fm 0 (nB + mate z) y * m.g2 Ψ Ψ (↑i) (↑j) x y = ∑ x ∈ range nT, ∑ x_1 ∈ range (nP 0), ∑ i_1 ∈ range (nP 0), wij (↑i) (↑j) x * (fm 0 (nB + x) x_1 * (fm 0 (nB + mate x) i_1 * m.amp Ψ (↑i) (↑j) (md 0 x_1) (md 0 i_1)))
      exact scg fun f _ => scg fun a ha => scg fun q hq => by rw [p2 _ _ a (by omega) q (by omega)]; /-> f : ℕ;  x✝ : f < nT;  a : ℕ;  ha : a < nP 0;  q : ℕ;  hq : q < nP 0  ⊢ wij (↑i) (↑j) f * fm 0 (nB + f) a * fm 0 (nB + mate f) q * m.g2 Ψ Ψ (↑i) (↑j) a q = wij (↑i) (↑j) f * (fm 0 (nB + f) a * (fm 0 (nB + mate f) q * m.g2 Ψ Ψ (↑i) (↑j) a q)) -/ ring
    rw [e1, e2, scg fun f hf => by
      --> f : ℕ;  hf : f < nT  ⊢ wij (↑i) (↑j) f * m.amp Ψ (↑i) (↑j) (thc f) (thc (mate f)) = ?m.2080 f
      rw [thc_eq f, thc_eq (mate f), m.amp_add' _ _ _ _ (trial_src h _ (lk hf)).rapid (rp f), m.amp_add _ _ _ _ (trial_src h _ (lk (mt f hf).1)).rapid (rp _),
        m.amp_add _ _ _ _ (trial_src h _ (lk (mt f hf).1)).rapid (rp _)]]
    simp only [mul_add, sum_add_distrib]; ring
  --> ⊢ … = ∑ i, ∑ j, ∑ a ∈ range nB, ∑ q ∈ range (nP 0), X (↑i) (↑j) a q * m.g2 Ψ Ψ (↑i) (↑j) a q - (∑ I, ∑ J, (∑ q ∈ range (nP 0), bil nK nK metric (tau (↑I.1) (↑I.2) q) (tau (↑J.1) (↑J.2) q) + bil nT nT (fun f g => metric (nB + f) (nB + g) * outS f g) (wij ↑I.1 ↑I.2) (wij ↑J.1 ↑J.2)) * m.g2 Ψ Ψ ↑I.1 ↑I.2 ↑J.1 ↑J.2) / (4 * parT)
  · simp only [S4, ite_and, ite_mul, zero_mul, sum_ite_irrel, sum_const_zero, cut h6', cut hP]
    --> ⊢ ∑ i ∈ range 6, ∑ i_1 ∈ range 6, ∑ x ∈ range nB, ∑ i_2 ∈ range (nP 0), finT i i_1 x i_2 * m.g2 Ψ Ψ i i_1 x i_2 = …
    rw [Fintype.sum_prod_type, sum_range, sum_div, ← sum_sub_distrib]; refine sum_congr rfl fun i _ => ?_
    --> i : Fin 6;  x✝ : i ∈ univ
    --> ⊢ ∑ i_1 ∈ range 6, ∑ x ∈ range nB, ∑ i_2 ∈ range (nP 0), finT (↑i) i_1 x i_2 * m.g2 Ψ Ψ (↑i) i_1 x i_2 = … - (∑ y, ∑ J, (∑ q ∈ range (nP 0), bil nK nK metric (tau (↑(i, y).1) (↑(i, y).2) q) (tau (↑J.1) (↑J.2) q) + bil nT nT … (wij ↑(i, y).1 ↑(i, y).2) (wij ↑J.1 ↑J.2)) * m.g2 Ψ Ψ ↑(i, y).1 ↑(i, y).2 ↑J.1 ↑J.2) / (4 * parT)
    rw [sum_range, sum_div, ← sum_sub_distrib]; refine sum_congr rfl fun j _ => ?_
    --> j : Fin 6;  x✝ : j ∈ univ
    --> ⊢ ∑ x ∈ range nB, ∑ i_1 ∈ range (nP 0), finT (↑i) (↑j) x i_1 * m.g2 Ψ Ψ (↑i) (↑j) x i_1 = … - (∑ J, (∑ q ∈ range (nP 0), bil nK nK metric (tau (↑(i, j).1) (↑(i, j).2) q) (tau (↑J.1) (↑J.2) q) + bil nT nT … (wij ↑(i, j).1 ↑(i, j).2) (wij ↑J.1 ↑J.2)) * m.g2 Ψ Ψ ↑(i, j).1 ↑(i, j).2 ↑J.1 ↑J.2) / (4 * parT)
    simp only [finT, sub_mul (_ - _), sum_sub_distrib]; congr 1
    --> ⊢ ∑ x ∈ range nB, ∑ x_1 ∈ range (nP 0), (if x < 6 ∧ x_1 < 6 then (∑ r ∈ range (nP 0), (tauK (↑i) (↑j) r x x_1 r + tauK x x_1 r (↑i) (↑j) r) + hadK 0 (↑i) (↑j) x x_1) / (4 * parT) else 0) * m.g2 Ψ Ψ (↑i) (↑j) x x_1 = (∑ x, (∑ x_1 ∈ range (nP 0), bil nK nK metric (tau (↑i) (↑j) x_1) (tau (↑x.1) (↑x.2) x_1) + bil nT nT … (wij ↑i ↑j) (wij ↑x.1 ↑x.2)) * m.g2 Ψ Ψ ↑i ↑j ↑x.1 ↑x.2) / (4 * parT)
    simp only [ite_and, ite_mul, zero_mul, sum_ite_irrel, sum_const_zero, cut h6', cut h6, tau_tri, ← hk]
    --> ⊢ ∑ i_1 ∈ range 6, ∑ i_2 ∈ range 6, (∑ r ∈ range (nP 0), (tauK (↑i) (↑j) r i_1 i_2 r + tauK i_1 i_2 r (↑i) (↑j) r) + bil nT nT (had 0) (wij ↑i ↑j) (wij i_1 i_2)) / (4 * parT) * m.g2 Ψ Ψ (↑i) (↑j) i_1 i_2 = (∑ x, (∑ x_1 ∈ range (nP 0), (tauK (↑i) (↑j) x_1 (↑x.1) (↑x.2) x_1 + tauK (↑x.1) (↑x.2) x_1 (↑i) (↑j) x_1) + …) * m.g2 Ψ Ψ ↑i ↑j ↑x.1 ↑x.2) / (4 * parT)
    simp only [sum_range (n := 6), Fintype.sum_prod_type, sum_div, div_mul_eq_mul_div]; /-> ⊢ ∑ i_1, ∑ i_2, (∑ r ∈ range (nP 0), (tauK (↑i) (↑j) r (↑i_1) (↑i_2) r + tauK (↑i_1) (↑i_2) r (↑i) (↑j) r) + bil nT nT (had 0) (wij ↑i ↑j) (wij ↑i_1 ↑i_2)) * m.g2 Ψ Ψ ↑i ↑j ↑i_1 ↑i_2 / (4 * parT) = ∑ x, ∑ i_1, (∑ x_1 ∈ range (nP 0), (tauK (↑i) (↑j) x_1 (↑x) (↑i_1) x_1 + tauK (↑x) (↑i_1) x_1 (↑i) (↑j) x_1) + bil nT nT … (wij ↑i ↑j) (wij ↑x ↑i_1)) * m.g2 Ψ Ψ ↑i ↑j ↑x ↑i_1 / (4 * parT) -/ rfl
  --> ⊢ ExF (m.g1 Ψ Ψ) (m.g2 Ψ Ψ) = exC * CAR.Gex (m.g1 Ψ Ψ) (m.g2 Ψ Ψ) (nP 0) fun i j q k l r => bil nK nK metric (tau (↑i) (↑j) q) (tau (↑k) (↑l) r)
  · simp only [ExF, S4, ite_mul, zero_mul, ← ite_add_zero]; simp only [ite_and, sum_ite_irrel, sum_const_zero, cut h6', cut hP]
    --> ⊢ ∑ i ∈ range (nP 0), ∑ i_1 ∈ range 6, ∑ i_2 ∈ range (nP 0), ∑ i_3 ∈ range 6, (exC * (exA i i_1 i_2 i_3 + exA i_2 i_3 i i_1) * eA (m.g1 Ψ Ψ) (m.g2 Ψ Ψ) i i_1 i_2 i_3 + exC * (exB i i_1 i_2 i_3 + exB i_2 i_3 i i_1) * eB (m.g1 Ψ Ψ) (m.g2 Ψ Ψ) i i_1 i_2 i_3) = …
    rw [CAR.Gex, ← sum_comm_cycle (u := univ)]; simp only [sum_product, mul_sum (s := range _)]
    refine scg fun q _ => ?_; rw [sum_range, mul_sum]; refine sum_congr rfl fun j _ => ?_; rw [mul_sum]
    --> q : ℕ;  x✝¹ : q < nP 0;  j : Fin 6;  x✝ : j ∈ univ  ⊢ (long)
    refine scg fun r _ => ?_; rw [sum_range, mul_sum]; refine sum_congr rfl fun l _ => ?_
    --> r : ℕ;  x✝¹ : r < nP 0;  l : Fin 6;  x✝ : l ∈ univ  ⊢ (long)
    have e (i j q l r) : ∑ a ∈ range nK, tau i j q a * tauV i l r a = 2 * tauK i j q i l r - tauK i j q l i r := by
      simp only [tauK, tauV, mul_sum, ← sum_sub_distrib]; /-> ⊢ ∑ a ∈ range nK, tau i j q a * (2 * tauU i l r a - tauU l i r a) = ∑ x ∈ range nK, (2 * (tau i j q x * tauU i l r x) - tau i j q x * tauU l i r x) -/ sring
    simp only [exA, exB, e, tau_tri, sum_range (n := 6), sum_add_distrib, ← sum_mul, sum_sub_distrib, ← mul_sum, eA, eB]; ring

def Oth (i : Fin 10) : Finset (Fin 10) := {j | j ≠ i}
theorem energy_split (hb : Base.Facts) {ψ : Config 10 → ℝ} (ht : Test ψ) (n1 : ∫ x, ψ x ^ 2 = 1) :
    ENN + softConst + 10 * rho + ∑ i, ((∫ x, gradSqOf i ψ x) / 2 + ∫ x, Ve (x i) * ψ x ^ 2) + (∑ i, ∑ j ∈ Oth i, ∫ x, Wp ‖x i - x j‖ * ψ x ^ 2) / 2 ≤ states.energy ψ := by
  have pr (F : Fin 10 → Fin 10 → ℝ) : ∑ i, ∑ j ∈ Oth i, F i j = ∑ i, ∑ j ∈ Iio i, (F i j + F j i) := by
    simp only [sum_add_distrib]; rw [sum_comm' (f := fun i j => F j i) (t' := univ) (s' := Ioi) (by simp), ← sum_add_distrib]
    --> ⊢ ∑ i, ∑ j ∈ Oth i, F i j = ∑ x, (∑ x_1 < x, F x x_1 + ∑ x_1 > x, F x x_1)
    refine sum_congr rfl fun i _ => ?_; rw [← sum_union (disjoint_Ioi_Iio i).symm]; congr 1; ext; /-> i : Fin 10;  x✝ : i ∈ univ;  a✝ : Fin 10  ⊢ a✝ ∈ Oth i ↔ a✝ ∈ Iio i ∪ Ioi i -/ simp [Oth]
  rw [pr, sum_congr (s₁ := univ) (f := fun i => ∑ j ∈ Iio i, _) rfl fun i _ => sum_congr rfl fun j _ =>
    show _ = 2 * ∫ x : Config 10, Wp ‖x i - x j‖ * ψ x ^ 2 by simp only [fun x : Config 10 => norm_sub_rev (x j) (x i)]; /-> ⊢ … + … = 2 * ∫ (x : Config 10), Wp ‖x i - x j‖ * ψ x ^ 2 -/ ring]
  --> ⊢ … + (∑ i, ∑ j < i, 2 * …) / 2 ≤ states.energy ψ
  have wP : Weight states.potential := (regular_molecule 10 5 nuclei).weight
  have wV := weight_Ve hb
  --> wV : Weight Ve
  obtain ⟨W, wW, eW⟩ : ∃ V : Fin 10 → Fin 10 → Config 10 → ℝ, (∀ i j, Weight (V i j)) ∧ ∀ i j x, Wp ‖x i - x j‖ = V i j x := ⟨_, fun i j => weight_Wp hb (i := i) (j := j), fun _ _ _ => rfl⟩
  rw [energy_eq wP ht.trial]
  --> ⊢ … ≤ ∑ i, (∫ (x : Config 10), gradSqOf i ψ x) / (2 * states.mass i) + ∫ (x : Fin 10 → Space), states.potential x * ψ x ^ 2
  have : ∫ x, ((ENN + softConst + 10 * rho) * ψ x ^ 2 + ∑ i, Ve (x i) * ψ x ^ 2 + ∑ i, ∑ j ∈ Iio i, W i j x * ψ x ^ 2) ≤ ∫ x, states.potential x * ψ x ^ 2 := by
    refine integral_mono (by fun_prop) (by generalize states.potential = V at wP; fun_prop) fun x => ?_
    --> x : Config 10  ⊢ … ≤ states.potential x * ψ x ^ 2
    simp only [← sum_mul, ← add_mul]; gcongr
    --> ⊢ ENN + softConst + 10 * rho + ∑ i, Ve (x i) + ∑ i, ∑ i_1 < i, W i i_1 x ≤ states.potential x
    show _ ≤ coulomb nuclei x + nuclearRepulsion nuclei
    --> ⊢ … ≤ coulomb nuclei x + nuclearRepulsion nuclei
    have c : ∑ i : Fin 10, ∑ _j ∈ Iio i, kEps = 45 * kEps := by simp [Fin.sum_univ_succ]; /-> ⊢ kEps + ((1 + 1) * kEps + ((1 + 1 + 1) * kEps + ((1 + 1 + 1 + 1) * kEps + ((1 + 1 + 1 + 1 + 1) * kEps + ((1 + 1 + 1 + 1 + 1 + 1) * kEps + ((1 + 1 + 1 + 1 + 1 + 1 + 1) * kEps + ((1 + 1 + 1 + 1 + 1 + 1 + 1 + 1) * kEps + (1 + 1 + 1 + 1 + 1 + 1 + 1 + 1 + 1) * kEps))))))) = 45 * kEps -/ ring
    have d : ∑ _i : Fin 10, rho = 10 * rho := by simp
    simp only [coulomb, sub_eq_add_neg _ (List.sum _), Vn_eq, enn_eq, ← eW, Ve, Wp, sum_add_distrib, sum_sub_distrib, c, d]; /-> ⊢ ENN + softConst + 10 * rho + (∑ x_1, Vn (x x_1) + ∑ x_1, VK ‖x x_1 - nuc 0‖ - 10 * rho) + (∑ x_1, ∑ x_2 < x_1, 1 / ‖x x_1 - x x_2‖ - ∑ x_1, ∑ x_2 < x_1, soft ‖x x_1 - x x_2‖ + 45 * kEps) ≤ ∑ x_1, ∑ j < x_1, 1 / ‖x x_1 - x j‖ + ∑ x_1, Vn (x x_1) + ENN -/ linarith [onsager_soft hb x]
  simp (disch := fun_prop) only [integral_add, integral_finsetSum, integral_const_mul, n1] at this
  --> this : ((ENN + softConst + 10 * rho) * 1 + ∑ i, ∫ (a : Config 10), Ve (a i) * ψ a ^ 2) + ∑ x, ∑ i < x, ∫ (a : Config 10), W x i a * ψ a ^ 2 ≤ …
  simp only [eW, ← mul_sum, sum_add_distrib, show ∀ i, states.mass i = 1 from fun _ => rfl, mul_one]; /-> ⊢ ENN + softConst + 10 * rho + (∑ x, (∫ (x_1 : Config 10), gradSqOf x ψ x_1) / 2 + ∑ x, ∫ (x_1 : Config 10), Ve (x_1 x) * ψ x_1 ^ 2) + (2 * ∑ i, ∑ i_1 < i, ∫ (x : Config 10), W i i_1 x * ψ x ^ 2) / 2 ≤ ∑ x, (∫ (x_1 : Config 10), gradSqOf x ψ x_1) / 2 + … -/ linarith

theorem energy_ge (h : OneFacts) (hk : Cone.Facts) (hp : Pair.Facts) (hc : Cert.Facts) : ∃ l k : Fock →ₗ[ℝ] ℝ, ∀ ψ, states.IsState ψ →
    l (embed 5 ψ) ^ 2 + k (embed 5 ψ) ^ 2 / 2 ≤ 1 ∧ lowE - lowGap * l (embed 5 ψ) ^ 2 - lowGap2 / 2 * k (embed 5 ψ) ^ 2 ≤ states.energy ψ := by
  have tm := tmd h
  --> tm : ∀ (p : ℕ), Trial (md 0 p)
  obtain ⟨m, hm⟩ := exists_car (n := nB) (f := md 0) (fun p _ => (tm p).rapid) (by simpa only [mm_eq h.g two_pos] using hc.2.2.2.1.1)
  --> m : CAR
  --> hm : ∀ (ψ : Config 10 → ℝ), Test ψ → (∀ (s : Fin 2), ∀ p < nB, (m.a s p) (embed 5 ψ) = (destroy (↑s) (md 0 p)) (embed 5 ψ)) ∧ (Pauli 5 ψ → PureSpin 5 ψ → m.Sing (embed 5 ψ))
  refine ⟨m.vac ∘ₗ m.Str 5, m.vac ∘ₗ m.Str 5 ∘ₗ m.Down, fun ψ ⟨sm, cs, ⟨hP, hS, _⟩, n1⟩ => ?_⟩
  --> ψ : (Fin 10 → Space) → ℝ;  x✝ : states.IsState ψ;  sm : ContDiff ℝ (↑⊤) ψ;  cs : HasCompactSupport ψ
  --> hP : (molecule 10 5 nuclei).Allowed ψ;  hS : PureSpin 5 ψ
  --> right✝ : HasSign (fun r => !₂[r.ofLp 0, r.ofLp 2, r.ofLp 1]) 1 ψ
  --> n1 : ∫ (x : Fin 10 → Space), ψ x ^ 2 = 1
  --> ⊢ (m.vac ∘ₗ m.Str 5) (embed 5 ψ) ^ 2 + (m.vac ∘ₗ m.Str 5 ∘ₗ m.Down) (embed 5 ψ) ^ 2 / 2 ≤ 1 ∧ lowE - lowGap * (m.vac ∘ₗ m.Str 5) (embed 5 ψ) ^ 2 - lowGap2 / 2 * (m.vac ∘ₗ m.Str 5 ∘ₗ m.Down) (embed 5 ψ) ^ 2 ≤ states.energy ψ
  have ht : Test ψ := ⟨sm, cs⟩
  have rψ := ht.trial.rapid
  --> rψ : Rapid ψ
  replace hP : Pauli 5 ψ := hP
  obtain ⟨ph, sing⟩ := hm ψ ht
  --> ph : ∀ (s : Fin 2), ∀ p < nB, (m.a s p) (embed 5 ψ) = (destroy (↑s) (md 0 p)) (embed 5 ψ)
  --> sing : Pauli 5 ψ → PureSpin 5 ψ → m.Sing (embed 5 ψ)
  obtain ⟨Φ, S⟩ := CAR.split (sing hP hS)
  --> Φ : ℤ → Fock;  S : m.Split (embed 5 ψ) Φ
  have M := S.moments
  --> M : Moments (fun n => ⟪Φ ↑n, embed 5 ψ⟫) (fun n => m.g1 (Φ ↑n) (embed 5 ψ)) fun n => m.g2 (Φ ↑n) (embed 5 ψ)
  have one : ∑ n ∈ range 11, ⟪Φ n, embed 5 ψ⟫ = 1 := by rw [← sum_inner, S.sum, inner_embed hP rψ rψ, ← n1]; /-> ⊢ ∫ (x : Config 10), ψ x * ψ x = ∫ (x : Fin 10 → Space), ψ x ^ 2 -/ simp only [sq]
  have tot := total_embed rψ
  --> tot : (FockSpace.total fun x => 1) (embed 5 ψ) = ↑10 • embed 5 ψ
  rw [Nat.cast_ofNat] at tot
  --> tot : (FockSpace.total fun x => 1) (embed 5 ψ) = 10 • embed 5 ψ
  obtain ⟨x1, x2⟩ := S.excited tot
  --> x1 : dl 2 2 * m.g1 (Φ 1) (embed 5 ψ) 5 5 + m.g2 (Φ 1) (embed 5 ψ) 5 2 2 5 = m.vac ((m.Str 5) (m.Down (embed 5 ψ))) ^ 2
  --> x2 : m.vac ((m.Str 5) (m.Down (embed 5 ψ))) ^ 2 ≤ 2 * ⟪Φ 1, embed 5 ψ⟫
  have le := (add_le_sum (fun n _ => M.P0 n) (show 0 ∈ range 11 by simp) (show 1 ∈ range 11 by simp) zero_ne_one).trans_eq one
  --> le : ⟪Φ ↑0, embed 5 ψ⟫ + ⟪Φ ↑1, embed 5 ψ⟫ ≤ 1
  simp only [LinearMap.comp_apply]
  --> ⊢ m.vac ((m.Str 5) (embed 5 ψ)) ^ 2 + m.vac ((m.Str 5) (m.Down (embed 5 ψ))) ^ 2 / 2 ≤ 1 ∧ lowE - lowGap * m.vac ((m.Str 5) (embed 5 ψ)) ^ 2 - lowGap2 / 2 * m.vac ((m.Str 5) (m.Down (embed 5 ψ))) ^ 2 ≤ states.energy ψ
  rw [← CAR.ground (m := m) (Φ := fun n => Φ n) (j := 0) (by simp) S.sum (fun n => (S.eig n).of (by omega)) tot, ← x1]
  --> ⊢ ⟪Φ ↑0, embed 5 ψ⟫ + (dl 2 2 * m.g1 (Φ 1) (embed 5 ψ) 5 5 + m.g2 (Φ 1) (embed 5 ψ) 5 2 2 5) / 2 ≤ 1 ∧ lowE - lowGap * ⟪Φ ↑0, embed 5 ψ⟫ - lowGap2 / 2 * (dl 2 2 * m.g1 (Φ 1) (embed 5 ψ) 5 5 + m.g2 (Φ 1) (embed 5 ψ) 5 2 2 5) ≤ states.energy ψ
  refine ⟨by rw [x1]; rw [Nat.cast_one] at le; exact le_trans (add_le_add_right ((div_le_iff₀' two_pos).2 x2) _) le, (finite_le h.s.1.2.1 h.s.1.2.2 hk hc M one).trans (le_trans ?_ (energy_split h.b ht n1))⟩
  --> ⊢ ENN + softConst + 10 * rho + ∑ n ∈ range 11, Hfin (m.g1 (Φ ↑n) (embed 5 ψ)) (m.g2 (Φ ↑n) (embed 5 ψ)) ≤ ENN + softConst + 10 * rho + ∑ i, ((∫ (x : Config 10), gradSqOf i ψ x) / 2 + ∫ (x : Config 10), Ve (x i) * ψ x ^ 2) + (∑ i, ∑ j ∈ Oth i, ∫ (x : Config 10), Wp ‖x i - x j‖ * ψ x ^ 2) / 2
  have r1 {f g} (a : Trial f) (b : Trial g) : ∑ i, rdm₁ ψ i f g = ∑ s : Fin 2, ⟪destroy s f (embed 5 ψ), destroy s g (embed 5 ψ)⟫ := by
    rw [sum_by_spin 5, sum_range]; simp only [inner_destroy₁ _ hP rψ a.rapid b.rapid]; /-> ⊢ ∑ i, ∑ i with spin 5 i = ↑i, rdm₁ ψ i f g = ∑ x, spinRdm₁ 5 ψ (↑x) f g -/ rfl
  have two (s t : Fin 2) {p q} (hp : p < nB) (hq : q < nB) : m.a t q (m.a s p (embed 5 ψ)) = destroy t (md 0 q) (destroy s (md 0 p) (embed 5 ψ)) := by
    rw [ph s p hp, destroy_destroy, ← ph t q hq, m.ab, neg_neg]
  have r2 {p q} (hp : p < nB) (hq : q < nB) {f g} (a : Trial f) (b : Trial g) : ∑ i, ∑ j ∈ Oth i, rdm₂ ψ i j (tp (md 0 p) (md 0 q)) (tp f g) = m.amp (embed 5 ψ) p q f g := by
    simp only [CAR.amp, two _ _ hp hq, inner_destroy₂ _ _ hP rψ (tm p).rapid (tm q).rapid a.rapid b.rapid, spinRdm₂]
    --> ⊢ … = ∑ x, ∑ t, ∑ i with spin 5 i = ↑x, ∑ j with spin 5 j = ↑t ∧ j ≠ i, rdm₂ ψ i j (fun y => md 0 p (y 0) * md 0 q (y 1)) fun y => f (y 0) * g (y 1)
    rw [sum_by_spin 5, sum_range]; refine sum_congr rfl fun s _ => ?_; rw [sum_comm (s := univ)]; refine sum_congr rfl fun i _ => ?_
    --> s : Fin 2;  x✝¹ : s ∈ univ;  i : Fin 10;  x✝ : i ∈ {i | spin 5 i = ↑s}
    --> ⊢ … = ∑ x, ∑ j with spin 5 j = ↑x ∧ j ≠ i, …
    rw [Oth, sum_filter, sum_by_spin 5, sum_range]; simp only [sum_filter, ite_and]; /-> ⊢ (∑ x, ∑ a, if spin 5 a = ↑x then if a ≠ i then rdm₂ ψ i a (tp (md 0 p) (md 0 q)) (tp f g) else 0 else 0) = ∑ x, ∑ x_1, if spin 5 x_1 = ↑x then if x_1 ≠ i then rdm₂ ψ i x_1 … fun y => f (y 0) * g (y 1) else 0 else 0 -/ rfl
  have sum := S.sum
  --> sum : ∑ n ∈ range 11, Φ ↑n = embed 5 ψ
  clear M one S sing hm tot x1 x2 le
  generalize embed 5 ψ = Ψ at *
  --> Ψ : Fock;  ph : ∀ (s : Fin 2), ∀ p < nB, (m.a s p) Ψ = (destroy (↑s) (md 0 p)) Ψ
  --> r1 : ∀ {f g : Space → ℝ}, Trial f → Trial g → ∑ i, rdm₁ ψ i f g = ∑ s, ⟪(destroy (↑s) f) Ψ, (destroy (↑s) g) Ψ⟫
  --> two : ∀ (s t : Fin 2) {p q : ℕ}, p < nB → q < nB → (m.a t q) ((m.a s p) Ψ) = (destroy (↑t) (md 0 q)) ((destroy (↑s) (md 0 p)) Ψ)
  --> r2 : ∀ {p q : ℕ}, p < nB → q < nB → ∀ {f g : Space → ℝ}, Trial f → Trial g → … = m.amp Ψ p q f g
  --> sum : ∑ n ∈ range 11, Φ ↑n = Ψ
  --> ⊢ ENN + softConst + 10 * rho + ∑ n ∈ range 11, Hfin (m.g1 (Φ ↑n) Ψ) (m.g2 (Φ ↑n) Ψ) ≤ …
  have p2 (i j) (p) (hp : p < nB) (q) (hq : q < nB) : m.amp Ψ i j (md 0 p) (md 0 q) = m.g2 Ψ Ψ i j p q := by simp only [CAR.amp, ← two _ _ hp hq]; /-> ⊢ ∑ x, ∑ x_1, ⟪(m.a x_1 j) ((m.a x i) Ψ), (m.a x_1 q) ((m.a x p) Ψ)⟫ = m.g2 Ψ Ψ i j p q -/ rfl
  rw [← Hfin_sum, show (fun p q => ∑ n ∈ range 11, m.g1 (Φ n) Ψ p q) = m.g1 Ψ Ψ by
    ext; /-> x✝¹ x✝ : ℕ  ⊢ ∑ n ∈ range 11, m.g1 (Φ ↑n) Ψ x✝¹ x✝ = m.g1 Ψ Ψ x✝¹ x✝ -/ simp only [CAR.g1, Fin.sum_univ_two, sum_add_distrib, ← sum_inner, ← map_sum, sum],
    show (fun p q r s => ∑ n ∈ range 11, m.g2 (Φ n) Ψ p q r s) = m.g2 Ψ Ψ by
    ext; /-> x✝³ x✝² x✝¹ x✝ : ℕ  ⊢ ∑ n ∈ range 11, m.g2 (Φ ↑n) Ψ x✝³ x✝² x✝¹ x✝ = m.g2 Ψ Ψ x✝³ x✝² x✝¹ x✝ -/ simp only [CAR.g2, CAR.g1, Fin.sum_univ_two, sum_add_distrib, ← sum_inner, ← map_sum, sum]]
  --> ⊢ ENN + softConst + 10 * rho + Hfin (m.g1 Ψ Ψ) (m.g2 Ψ Ψ) ≤ …
  obtain ⟨B, ξ, hB, tξ, hs, sl⟩ := whiten h
  --> B : ℕ → Fin nK → ℝ;  ξ : Fin nK → Space → ℝ;  hB : ∀ a < nK, ∀ b < nK, metric a b = ∑ x, B a x * B b x
  --> tξ : ∀ (x : Fin nK), Trial (ξ x);  hs : ∀ a < nK, src a = fun y => ∑ x, B a x * ξ x y
  --> sl : ∀ (u : Space → ℝ), Trial u → (∑ x, (∫ (y : Space), ξ x y * u y) ^ 2 + quad nB oneF fun p => ∫ (x : Space), src p x * u x) ≤ form₁ Ve u u
  have T := tail_bound h hp hc m Ψ ph hB tξ hs p2
  --> T : (S4 fun p q r s => (if p < 6 ∧ q < 6 ∧ s < nP 0 then finT p q r s else 0) * m.g2 Ψ Ψ p q r s) - ExF (m.g1 Ψ Ψ) (m.g2 Ψ Ψ) ≤ ∑ k, ∑ x, ⟪(destroy (↑k) (ξ x)) Ψ, (destroy (↑k) (ξ x)) Ψ⟫ + ∑ i ∈ range 6, ∑ j ∈ range 6, ∑ f ∈ range nT, wij i j f * m.amp Ψ i j (thc f) (thc (mate f))
  have O : ∑ k : Fin 2, ∑ x, ⟪destroy k (ξ x) Ψ, destroy k (ξ x) Ψ⟫ + (S2 fun p q => oneF p q * m.g1 Ψ Ψ p q) ≤
      ∑ i, ((∫ x, gradSqOf i ψ x) / 2 + ∫ x, Ve (x i) * ψ x ^ 2) := by
    have wV := weight_Ve h.b
    --> wV : Weight Ve
    have (i : Fin 10) := ((Slice.Lifts.sum univ fun x _ => (Slice.one i).lifts_overlaps rψ (wt (tξ x)) (wt (tξ x))).add
      (Slice.Lifts.sum (range nB) fun p _ => Slice.Lifts.sum (range nB) fun q _ => ((Slice.one i).lifts_overlaps rψ (wt (tm p)) (wt (tm q))).const_mul (oneF p q))).le
      (((lifts_gradSq ht i (w := fun _ => 1) (by fun_prop)).div_const 2).add ((Slice.one i).lifts_mean rψ wV)) fun x => by
        --> i : Fin 10;  x : Config 10  ⊢ (long)
        have tu := ((Slice.one i).test ht x).trial
        --> tu : Trial fun y => ψ ((Slice.one i).put x y)  ⊢ (long)
        refine le_of_eq_of_le ?_ ((sl _ tu).trans_eq ((form₁_self wV tu).trans (by simp only [one_mul])))
        simp only [sq]; exact congrArg _ (scg fun p hp => scg fun q hq => by simp only [src_lo hp, src_lo hq]; /-> p : ℕ;  hp : p < nB;  q : ℕ;  hq : q < nB  ⊢ oneF p q * ((∫ (y : Space), md 0 p y * ψ ((Slice.one i).put x y)) * ∫ (y : Space), md 0 q y * ψ ((Slice.one i).put x y)) = (∫ (y : Space), md 0 p y * ψ ((Slice.one i).put x y)) * oneF p q * ∫ (y : Space), md 0 q y * ψ ((Slice.one i).put x y) -/ ring)
    --> this : ∀ (i : Fin 10), ∑ a, (Slice.one i).rdm ψ (ξ a) (ξ a) + ∑ a ∈ range nB, ∑ a_1 ∈ range nB, oneF a a_1 * (Slice.one i).rdm ψ (md 0 a) (md 0 a_1) ≤ (∫ (x : Config 10), 1 * gradSqOf i ψ x) / 2 + ∫ (x : Config 10), Ve ((Slice.one i).get x) * ψ x ^ 2
    simp only [Slice.one_rdm, one_mul] at this
    --> this : ∀ (i : Fin 10), ∑ x, rdm₁ ψ i (ξ x) (ξ x) + ∑ x ∈ range nB, ∑ x_1 ∈ range nB, oneF x x_1 * rdm₁ ψ i (md 0 x) (md 0 x_1) ≤ (∫ (x : Config 10), gradSqOf i ψ x) / 2 + …
    refine le_of_eq_of_le ?_ (sum_le_sum fun i _ => this i)
    --> ⊢ … = ∑ i, (∑ x, rdm₁ ψ i (ξ x) (ξ x) + ∑ x ∈ range nB, ∑ x_1 ∈ range nB, oneF x x_1 * rdm₁ ψ i (md 0 x) (md 0 x_1))
    rw [sum_add_distrib]; congr 1
    --> ⊢ ∑ k, ∑ x, ⟪(destroy (↑k) (ξ x)) Ψ, (destroy (↑k) (ξ x)) Ψ⟫ = ∑ x, ∑ x_1, rdm₁ ψ x (ξ x_1) (ξ x_1)
    · rw [sum_comm]; symm; rw [sum_comm]; /-> ⊢ ∑ y, ∑ x, rdm₁ ψ x (ξ y) (ξ y) = ∑ y, ∑ x, ⟪(destroy (↑x) (ξ y)) Ψ, (destroy (↑x) (ξ y)) Ψ⟫ -/ simp only [r1 (tξ _) (tξ _)]
    --> ⊢ (S2 fun p q => oneF p q * m.g1 Ψ Ψ p q) = ∑ x, ∑ x_1 ∈ range nB, ∑ x_2 ∈ range nB, oneF x_1 x_2 * rdm₁ ψ x (md 0 x_1) (md 0 x_2)
    · rw [← sum_comm_cycle]; /-> ⊢ … = ∑ x ∈ range nB, ∑ y ∈ range nB, ∑ z, oneF x y * rdm₁ ψ z (md 0 x) (md 0 y) -/ exact scg fun p hp => scg fun q hq => by simp only [← mul_sum, r1 (tm p) (tm q), CAR.g1, ph _ p hp, ph _ q hq]
  have mt := hp.2.2.2.1
  --> mt : ∀ f < nT, mate f < nT ∧ mate (mate f) = f
  let G (i j : Fin 10) (e a : ℕ) (f g : Space → ℝ) := (rdm₂ ψ i j (tp (md 0 (dp 0 a)) (md 0 (dq 0 a))) (tp f g) + sgn e * rdm₂ ψ i j (tp (md 0 (dp 0 a)) (md 0 (dq 0 a))) (tp g f) +
    sgn e * (rdm₂ ψ i j (tp (md 0 (dq 0 a)) (md 0 (dp 0 a))) (tp f g) + sgn e * rdm₂ ψ i j (tp (md 0 (dq 0 a)) (md 0 (dp 0 a))) (tp g f))) / 4
  have L (i j) (hij : j ∈ Oth i) : PairForm (G i j) ≤ ∫ x, Wp ‖x i - x j‖ * ψ x ^ 2 := by
    have inj := Slice.injective_pair (mem_filter.1 hij).2.symm
    --> inj : Function.Injective ![i, j]
    let s := Slice.several ![i, j] inj
    have w2 {F : Config 2 → ℝ} (r : Rapid F) : Weight F := by fun_prop
    have o (p q) {f g} (a : Trial f) (b : Trial g) := s.lifts_overlaps rψ (w2 (rapid_tp (tm p) (tm q))) (w2 (rapid_tp a b))
    --> o : ∀ (p q : ℕ) {f g : Space → ℝ}, Trial f → Trial g → s.Lifts ψ (fun u => (∫ (y : Config (Nat.succ 0).succ), tp (md 0 p) (md 0 q) y * u y) * ∫ (y : Config (Nat.succ 0).succ), tp f g y * u y) (s.rdm ψ (tp (md 0 p) (md 0 q)) (tp f g))
    have l (e a) {f g} (x : Trial f) (y : Trial g) := (((o (dp 0 a) (dq 0 a) x y).add ((o (dp 0 a) (dq 0 a) y x).const_mul (sgn e))).add
      (((o (dq 0 a) (dp 0 a) x y).add ((o (dq 0 a) (dp 0 a) y x).const_mul (sgn e))).const_mul (sgn e))).div_const 4
    have := (Slice.Lifts.sum (range 2) fun e _ => (Slice.Lifts.sum (range (nD 0)) fun a _ => Slice.Lifts.sum (range (nD 0)) fun b _ =>
      (l e a (tm (dp 0 b)) (tm (dq 0 b))).const_mul (pairW e a b)).add ((Slice.Lifts.sum (range 21) fun a _ => Slice.Lifts.sum (range nT) fun f hf =>
      (l e a (tthc h (mem_range.1 hf)) (tthc h (mt f (mem_range.1 hf)).1)).const_mul (wv e a f)).const_mul 2)).le
      (s.lifts_mean rψ (weight_Wp h.b (N := 2) (i := 0) (j := 1))) fun x => by
        --> x : Config 10  ⊢ (long)
        obtain ⟨u, ru, eu⟩ : ∃ u, Rapid u ∧ ∀ y, ψ (s.put x y) = u y := ⟨_, (s.test ht x).trial.rapid, fun _ => rfl⟩
        simp only [eu]
        have k (e) {f g} (a : Trial f) (b : Trial g) : ∫ y, se e f g y * u y = ((∫ y, tp f g y * u y) + sgn e * ∫ y, tp g f y * u y) / 2 := by
          have := rapid_tp a b; have := rapid_tp b a
          --> this✝ : Rapid (tp f g);  this : Rapid (tp g f)
          rw [← integral_const_mul, ← integral_add (by fun_prop) (by fun_prop), ← integral_div]; congr 1; ext; unfold se; /-> x✝ : Config 2  ⊢ (tp f g x✝ + sgn e * tp g f x✝) / 2 * u x✝ = (tp f g x✝ * u x✝ + sgn e * (tp g f x✝ * u x✝)) / 2 -/ ring
        refine le_of_eq_of_le (scg fun e _ => congrArg₂ _ (scg fun a _ => scg fun b _ => ?_) (congrArg _ (scg fun a _ => scg fun f hf => ?_))) (pair_le h hp ru)
        --> e : ℕ;  x✝² : e < 2;  a : ℕ;  x✝¹ : a < nD 0;  b : ℕ;  x✝ : b < nD 0  ⊢ (long)
        · simp only [gem, k e (tm _) (tm _)]; ring
        --> e : ℕ;  x✝¹ : e < 2;  a : ℕ;  x✝ : a < 21;  f : ℕ;  hf : f < nT  ⊢ (long)
        · simp only [gem, k e (tm _) (tm _), k e (tthc h hf) (tthc h (mt f hf).1)]; ring
    simp only [s, Slice.pair_rdm] at this; exact this
  have L := sum_le_sum (s := univ) fun i _ => sum_le_sum (L i)
  --> L : ∑ i, ∑ i_1 ∈ Oth i, PairForm (G i i_1) ≤ ∑ i, ∑ i_1 ∈ Oth i, ∫ (x : Fin 10 → Space), Wp ‖x i - x i_1‖ * ψ x ^ 2
  have ps (I : Finset (Fin 10)) (G : Fin 10 → _) : ∑ i ∈ I, PairForm (G i) = PairForm fun e a f g => ∑ i ∈ I, G i e a f g := by
    simp only [PairForm]; rw [sum_comm]; refine scg fun e _ => ?_
    --> e : ℕ;  x✝ : e < 2
    --> ⊢ ∑ x ∈ I, (∑ a ∈ range (nD 0), ∑ b ∈ range (nD 0), pairW e a b * G x e a (md 0 (dp 0 b)) (md 0 (dq 0 b)) + 2 * ∑ a ∈ range 21, ∑ f ∈ range nT, wv e a f * G x e a (thc f) (thc (mate f))) = ∑ x ∈ range (nD 0), ∑ x_1 ∈ range (nD 0), pairW e x x_1 * ∑ i ∈ I, G i e x (md 0 (dp 0 x_1)) (md 0 (dq 0 x_1)) + 2 * ∑ x ∈ range 21, ∑ x_1 ∈ range nT, wv e x x_1 * ∑ i ∈ I, G i e x (thc x_1) (thc (mate x_1))
    rw [sum_add_distrib, ← mul_sum]; /-> ⊢ ∑ x ∈ I, … + 2 * ∑ i ∈ I, ∑ a ∈ range 21, ∑ f ∈ range nT, wv e a f * G i e a (thc f) (thc (mate f)) = … -/ refine congrArg₂ _ ?_ (congrArg _ ?_) <;> simp only [mul_sum] <;> exact sum_comm_cycle.symm
  have eG (e) {a} (ha : a < nD 0) {f g} (x : Trial f) (y : Trial g) : ∑ i, ∑ j ∈ Oth i, G i j e a f g = (m.amp Ψ (dp 0 a) (dq 0 a) f g + sgn e * m.amp Ψ (dq 0 a) (dp 0 a) f g) / 2 := by
    obtain ⟨p, q⟩ := hc.2.1.2 a ha
    --> p : dp 0 a < nB;  q : dq 0 a < nB
    simp only [G, ← sum_div, sum_add_distrib, ← mul_sum, r2 p q x y, r2 p q y x, r2 q p x y, r2 q p y x, m.amp_swap Ψ _ _ f g]
    --> ⊢ (m.amp Ψ (dp 0 a) (dq 0 a) f g + … + sgn e * (m.amp Ψ (dq 0 a) (dp 0 a) f g + sgn e * m.amp Ψ (dp 0 a) (dq 0 a) f g)) / 4 = (m.amp Ψ (dp 0 a) (dq 0 a) f g + sgn e * m.amp Ψ (dq 0 a) (dp 0 a) f g) / 2
    linear_combination m.amp Ψ (dp 0 a) (dq 0 a) f g / 4 * sgn_sq e
  simp only [ps] at L
  --> L : (PairForm fun e a f g => ∑ i, ∑ i_1 ∈ Oth i, G i i_1 e a f g) ≤ …
  rw [PairForm, sum_add_distrib, ← mul_sum] at L
  --> L : ∑ x ∈ range 2, ∑ a ∈ range (nD 0), ∑ b ∈ range (nD 0), pairW x a b * ∑ i, ∑ i_1 ∈ Oth i, G i i_1 x a (md 0 (dp 0 b)) (md 0 (dq 0 b)) + 2 * ∑ i ∈ range 2, ∑ a ∈ range 21, ∑ f ∈ range nT, wv i a f * ∑ i_1, ∑ i_2 ∈ Oth i_1, G i_1 i_2 i a (thc f) (thc (mate f)) ≤ …
  have e1 : ∑ e ∈ range 2, ∑ a ∈ range (nD 0), ∑ b ∈ range (nD 0), pairW e a b * ∑ i, ∑ j ∈ Oth i, G i j e a (md 0 (dp 0 b)) (md 0 (dq 0 b)) =
      ∑ e ∈ range 2, ∑ a ∈ range (nD 0), ∑ b ∈ range (nD 0), pairW e a b * Ge (m.g2 Ψ Ψ) e a b := scg fun e _ => scg fun a ha => scg fun b hb => by
    --> e : ℕ;  x✝ : e < 2;  a : ℕ;  ha : a < nD 0;  b : ℕ;  hb : b < nD 0
    --> ⊢ pairW e a b * ∑ i, ∑ j ∈ Oth i, G i j e a (md 0 (dp 0 b)) (md 0 (dq 0 b)) = pairW e a b * Ge (m.g2 Ψ Ψ) e a b
    obtain ⟨p, q⟩ := hc.2.1.2 b hb
    --> p : dp 0 b < nB;  q : dq 0 b < nB
    rw [eG e ha (tm _) (tm _), p2 _ _ _ p _ q, p2 _ _ _ p _ q, m.g2_swap Ψ Ψ (dp 0 a) (dq 0 a), Ge]
  have e2 : ∑ e ∈ range 2, ∑ a ∈ range 21, ∑ f ∈ range nT, wv e a f * ∑ i, ∑ j ∈ Oth i, G i j e a (thc f) (thc (mate f)) =
      ∑ i ∈ range 6, ∑ j ∈ range 6, ∑ f ∈ range nT, wij i j f * m.amp Ψ i j (thc f) (thc (mate f)) := by
    rw [sum_comm_cycle, sum_comm_cycle (s := range 6)]; refine scg fun f hf => ?_
    --> f : ℕ;  hf : f < nT
    --> ⊢ ∑ x ∈ range 2, ∑ y ∈ range 21, wv x y f * ∑ i, ∑ j ∈ Oth i, G i j x y (thc f) (thc (mate f)) = ∑ x ∈ range 6, ∑ y ∈ range 6, wij x y f * m.amp Ψ x y (thc f) (thc (mate f))
    simp only [wij, sum_mul]; rw [comm22]; refine scg fun e _ => scg fun a ha => ?_
    --> e : ℕ;  x✝ : e < 2;  a : ℕ;  ha : a < 21
    --> ⊢ wv e a f * ∑ i, ∑ j ∈ Oth i, G i j e a (thc f) (thc (mate f)) = ∑ a_1 ∈ range 6, ∑ b ∈ range 6, wv e a f * ((dl (dp 0 a) a_1 * dl (dq 0 a) b + sgn e * (dl (dq 0 a) a_1 * dl (dp 0 a) b)) / 2) * m.amp Ψ a_1 b (thc f) (thc (mate f))
    obtain ⟨p, q⟩ := hc.2.1.1 a ha
    --> p : dp 0 a < 6;  q : dq 0 a < 6
    rw [eG e (ha.trans_le hp.2.2.1.1) (tthc h hf) (tthc h (mt f hf).1), ← pick2 p q fun i j => m.amp Ψ i j (thc f) (thc (mate f)), ← pick2 q p fun i j => m.amp Ψ i j (thc f) (thc (mate f))]
    --> ⊢ wv e a f * ((∑ p ∈ range 6, ∑ q ∈ range 6, dl (dp 0 a) p * dl (dq 0 a) q * m.amp Ψ p q (thc f) (thc (mate f)) + sgn e * ∑ p ∈ range 6, ∑ q ∈ range 6, dl (dq 0 a) p * dl (dp 0 a) q * m.amp Ψ p q (thc f) (thc (mate f))) / 2) = …
    simp only [mul_sum, ← sum_add_distrib, sum_div]; /-> ⊢ ∑ x ∈ range 6, ∑ i ∈ range 6, wv e a f * ((dl (dp 0 a) x * dl (dq 0 a) i * m.amp Ψ x i (thc f) (thc (mate f)) + sgn e * (dl (dq 0 a) x * dl (dp 0 a) i * m.amp Ψ x i (thc f) (thc (mate f)))) / 2) = … -/ sring
  rw [e1, e2] at L; unfold Hfin; linarith

theorem level_ge {n k : ℕ} (hk : k ≤ n) (l : Fin k → Fock →ₗ[ℝ] ℝ) {E : ℝ} (neg : E ≤ 0)
    (H : ∀ ψ, states.IsState ψ → (∀ i, l i (embed 5 ψ) = 0) → E ≤ states.energy ψ) : E ≤ states.level n := by
  refine Real.le_sInf ?_ neg
  --> ⊢ ∀ x ∈ {E | ∃ ψ, ∀ (c : Fin (n + 1) → ℝ), ∑ a, c a ^ 2 = 1 → states.IsState (∑ a, c a • ψ a) ∧ states.energy (∑ a, c a • ψ a) ≤ E}, E ≤ x
  rintro F ⟨ψ, h⟩
  --> F : ℝ;  ψ : Fin (n + 1) → (Fin 10 → Space) → ℝ
  --> h : ∀ (c : Fin (n + 1) → ℝ), ∑ a, c a ^ 2 = 1 → states.IsState (∑ a, c a • ψ a) ∧ states.energy (∑ a, c a • ψ a) ≤ F
  --> ⊢ E ≤ F
  have r (a) : Rapid (ψ a) := by
    have s := (h (Pi.single a 1) (by simp [Pi.single_apply])).1
    --> s : states.IsState (∑ a_1, Pi.single a 1 a_1 • ψ a_1)
    simpa [Pi.single_apply] using (Test.trial ⟨s.1, s.2.1⟩).rapid
  obtain ⟨c, z, c0⟩ := (Submodule.ne_bot_iff _).1 (LinearMap.ker_ne_bot_of_finrank_lt (f := (Matrix.of fun a i => l i (embed 5 (ψ a))).vecMulLinear) (by simp; /-> ⊢ k ≤ n -/ omega))
  --> c : Fin (n + 1) → ℝ;  z : c ∈ (Matrix.of fun a i => (l i) (embed 5 (ψ a))).vecMulLinear.ker
  --> c0 : c ≠ 0
  have p : 0 < ∑ a, c a ^ 2 := by
    obtain ⟨a, (e : c a ≠ 0)⟩ := Function.ne_iff.1 c0
    --> a : Fin (n + 1);  e : c a ≠ 0
    exact sum_pos' (fun _ _ => sq_nonneg _) ⟨a, mem_univ _, by positivity⟩
  obtain ⟨s, e⟩ := h (fun a => (√(∑ a, c a ^ 2))⁻¹ * c a) (by simp only [mul_pow, ← mul_sum, inv_pow, Real.sq_sqrt p.le, inv_mul_cancel₀ p.ne'])
  --> s : states.IsState (∑ a, ((√(∑ a, c a ^ 2))⁻¹ * c a) • ψ a)
  --> e : states.energy (∑ a, ((√(∑ a, c a ^ 2))⁻¹ * c a) • ψ a) ≤ F
  have lin (d : Fin (n + 1) → ℝ) (I : Finset _) : Rapid (∑ a ∈ I, d a • ψ a) ∧ embed 5 (∑ a ∈ I, d a • ψ a) = ∑ a ∈ I, d a • embed 5 (ψ a) := by
    induction I using Finset.cons_induction with
    --> ⊢ Rapid (∑ a ∈ ∅, d a • ψ a) ∧ embed 5 (∑ a ∈ ∅, d a • ψ a) = ∑ a ∈ ∅, d a • embed 5 (ψ a)
    | empty => exact ⟨by simpa [Pi.zero_def] using (r 0).const_mul 0, by simpa [Pi.zero_def] using embed_smul (up := 5) (r 0) 0⟩
    --> a : Fin (n + 1);  h✝ : a ∉ I
    --> ih : Rapid (∑ a ∈ I, d a • ψ a) ∧ embed 5 (∑ a ∈ I, d a • ψ a) = ∑ a ∈ I, d a • embed 5 (ψ a)
    --> ⊢ Rapid (∑ a ∈ cons a I h✝, d a • ψ a) ∧ embed 5 (∑ a ∈ cons a I h✝, d a • ψ a) = ∑ a ∈ cons a I h✝, d a • embed 5 (ψ a)
    | cons a I _ ih => rw [sum_cons, sum_cons, ← ih.2, ← embed_smul (r a)]; /-> ⊢ Rapid (d a • ψ a + ∑ x ∈ I, d x • ψ x) ∧ embed 5 (d a • ψ a + ∑ x ∈ I, d x • ψ x) = (embed 5 fun x => d a * ψ a x) + embed 5 (∑ a ∈ I, d a • ψ a) -/ exact ⟨((r a).const_mul _).add ih.1, embed_add ((r a).const_mul _) ih.1⟩
  refine (H _ s fun i => ?_).trans e
  --> i : Fin k  ⊢ (l i) (embed 5 (∑ a, ((√(∑ a, c a ^ 2))⁻¹ * c a) • ψ a)) = 0
  simp only [(lin _ _).2, map_sum, map_smul, smul_eq_mul, mul_assoc, ← mul_sum]
  --> ⊢ (√(∑ a, c a ^ 2))⁻¹ * ∑ i_1, c i_1 * (l i) (embed 5 (ψ i_1)) = 0
  exact mul_eq_zero_of_right _ (congrFun (LinearMap.mem_ker.1 z) i)

theorem lower (h : OneFacts) (hk : Cone.Facts) (hp : Pair.Facts) (hc : Cert.Facts) (neg : lowE ≤ 0) : lowE - (lowGap + lowGap2) / 4 ≤ quantity := by
  obtain ⟨l, k, H⟩ := energy_ge h hk hp hc
  --> l k : Fock →ₗ[ℝ] ℝ
  --> H : ∀ (ψ : (Fin 10 → Space) → ℝ), states.IsState ψ → l (embed 5 ψ) ^ 2 + k (embed 5 ψ) ^ 2 / 2 ≤ 1 ∧ lowE - lowGap * l (embed 5 ψ) ^ 2 - lowGap2 / 2 * k (embed 5 ψ) ^ 2 ≤ states.energy ψ
  obtain ⟨g0, g1⟩ := hc.2.2.2.2.2.1.1
  --> g0 : 0 ≤ lowGap2;  g1 : lowGap2 ≤ lowGap
  have a : lowE - lowGap ≤ states.level 0 := level_ge le_rfl ![] (by linarith) fun ψ s _ => by
    --> ψ : (Fin 10 → Space) → ℝ;  s : states.IsState ψ;  x✝ : ∀ (i : Fin 0), (![] i) (embed 5 ψ) = 0
    --> ⊢ lowE - lowGap ≤ states.energy ψ
    obtain ⟨x, y⟩ := H _ s; /-> x : l (embed 5 ψ) ^ 2 + k (embed 5 ψ) ^ 2 / 2 ≤ 1;  y : lowE - lowGap * l (embed 5 ψ) ^ 2 - lowGap2 / 2 * k (embed 5 ψ) ^ 2 ≤ states.energy ψ -/ linarith [mul_le_mul_of_nonneg_left x (g0.trans g1), mul_le_mul_of_nonneg_right g1 (sq_nonneg (k (embed 5 ψ)))]
  have b : lowE - lowGap2 ≤ states.level 1 := level_ge le_rfl ![l] (by linarith) fun ψ s z => by
    --> ψ : (Fin 10 → Space) → ℝ;  s : states.IsState ψ
    --> z : ∀ (i : Fin (Nat.succ 0)), (![l] i) (embed 5 ψ) = 0  ⊢ lowE - lowGap2 ≤ states.energy ψ
    obtain ⟨x, y⟩ := H _ s; rw [show l (embed 5 ψ) = 0 from z 0] at x y; /-> x : 0 ^ 2 + k (embed 5 ψ) ^ 2 / 2 ≤ 1;  y : lowE - lowGap * 0 ^ 2 - lowGap2 / 2 * k (embed 5 ψ) ^ 2 ≤ states.energy ψ -/ linarith [mul_le_mul_of_nonneg_left x g0]
  have c (n) (hn : 2 ≤ n) : lowE ≤ states.level n := level_ge hn ![l, k] neg fun ψ s z => by
    --> n : ℕ;  hn : 2 ≤ n;  ψ : (Fin 10 → Space) → ℝ;  s : states.IsState ψ
    --> z : ∀ (i : Fin 2), (![l, k] i) (embed 5 ψ) = 0  ⊢ lowE ≤ states.energy ψ
    have y := (H _ s).2; rw [show l (embed 5 ψ) = 0 from z 0, show k (embed 5 ψ) = 0 from z 1] at y; /-> y : lowE - lowGap * 0 ^ 2 - lowGap2 / 2 * 0 ^ 2 ≤ states.energy ψ -/ linarith
  simp only [quantity, sum_range_succ, sum_range_zero]; /-> ⊢ lowE - (lowGap + lowGap2) / 4 ≤ (0 + states.level 0 + states.level 1 + states.level 2 + states.level 3) / 4 -/ linarith [c 2 le_rfl, c 3 (by omega)]
end HO
end
end

-- Module Main
def Main.Facts : Prop :=
  (((Numerics.«lowE») ≤ (0 : ℝ)) ∧ (((-(76.73741 : ℝ)) ≤ (((Numerics.«lowE») - (((Numerics.«lowGap») + (Numerics.«lowGap2»)) / (4 : ℝ))))) ∧ ((Numerics.«upperValue») < (-(76.1255 : ℝ))))) ∧
  True
theorem Facts.Base (h : _root_.Facts) : Base.Facts :=
  ⟨h.1, trivial⟩
theorem Facts.Cart (h : _root_.Facts) : Cart.Facts :=
  ⟨h.2.1, trivial⟩
theorem Facts.SG (h : _root_.Facts) : SG.Facts :=
  ⟨h.2.2.1, h.2.2.2.1, trivial⟩
theorem Facts.Orb (h : _root_.Facts) : Orb.Facts :=
  ⟨h.2.2.2.2.1, h.2.2.2.2.2.1, h.2.2.2.2.2.2.1, trivial⟩
theorem Facts.Up (h : _root_.Facts) : Up.Facts :=
  ⟨h.2.2.2.2.2.2.2.1, h.2.2.2.2.2.2.2.2.1, h.2.2.2.2.2.2.2.2.2.1, trivial⟩
theorem Facts.Cone (h : _root_.Facts) : Cone.Facts :=
  ⟨h.2.2.2.2.2.2.2.2.2.2.1, trivial⟩
theorem Facts.Rad (h : _root_.Facts) : Rad.Facts := …  -- left out, as it's much like another proof
theorem Facts.One (h : _root_.Facts) : One.Facts := …  -- left out, as it's much like another proof
theorem Facts.Slack (h : _root_.Facts) : Slack.Facts := …  -- left out, as it's much like another proof
theorem Facts.Pair (h : _root_.Facts) : Pair.Facts := …  -- left out, as it's much like another proof
theorem Facts.Cert (h : _root_.Facts) : Cert.Facts := …  -- left out, as it's much like another proof
theorem Facts.Main (h : _root_.Facts) : Main.Facts :=
  ⟨h.2.2.2.2.2.2.2.2.2.2.2.2.2.2.2.2.2.2.2.2.2.2.2.2.2.2.2.2.2.2.2.2.2.2.1, trivial⟩
section
theorem main : Facts → Claim (-76.73741) ∧ ¬Claim (-76.1255) := fun h =>
  ⟨h.Main.1.2.1.trans (HO.lower ⟨h.Base, h.Cart, h.Rad, h.One, h.SG, h.Slack⟩ h.Cone h.Pair h.Cert h.Main.1.1),
    not_le.2 (HO.upper h.Up h.SG h.Orb h.Main.1.2.2)⟩
end
```
